# The barrier to moving carbon through a carbon–oxygen crystal in a white dwarf: bounds proved in Lean

## Problem

I want rigorous lower and upper bounds on the energy barrier to moving carbon through a carbon–oxygen crystal in a white dwarf, in hartree per CO unit. It has the caesium chloride structure, and the conventional cubic cell has a side of 0.3 bohr. All the carbon nuclei are displaced together, while the others stay where they are. The displacement may follow any continuous path from 0 to the lattice vector (0.3, 0, 0) bohr. A path's barrier is the highest ground-state energy along it, less that at its start, and the quantity is the lowest barrier of any path. The Hamiltonian is the nonrelativistic Coulomb one for all the electrons, with point nuclei that don't vibrate, and the energy includes the nuclei's repulsion. The crystal is a neutral block of n × n × n cells in empty three-dimensional space, in the limit of large n.

## Result

The exact value is between 0 and 52.3444.

## The claim in Lean 4

```lean
import Mathlib

open MeasureTheory

abbrev Space := EuclideanSpace ℝ (Fin 3)

/-- `ψ` is a normalised state of `N` electrons, of which the first `up` have spin up. -/
def IsState (N up : ℕ) (ψ : (Fin N → Space) → ℝ) : Prop :=
  ContDiff ℝ (⊤ : ℕ∞) ψ ∧ HasCompactSupport ψ ∧
    (∀ i j : Fin N, i ≠ j → (i.val < up ↔ j.val < up) → ∀ x, ψ (x ∘ Equiv.swap i j) = -ψ x) ∧
    ∫ x, ψ x ^ 2 = 1

noncomputable def kinetic {N : ℕ} (ψ : (Fin N → Space) → ℝ) : ℝ :=
  1 / 2 * ∫ x, ∑ i, ∑ k, fderiv ℝ ψ x (Pi.single i (EuclideanSpace.single k 1)) ^ 2

/-- The mean energy of `ψ`, if particles at `x` have the potential energy `V x`. -/
noncomputable def energy {N : ℕ} (V ψ : (Fin N → Space) → ℝ) : ℝ :=
  kinetic ψ + ∫ x, V x * ψ x ^ 2

/-- The Coulomb energy of electrons at `x` and of nuclei, each given as (charge, position). -/
noncomputable def coulomb {N : ℕ} {ι : Type} [Fintype ι] [DecidableEq ι]
    (nucleus : ι → ℝ × Space) (x : Fin N → Space) : ℝ :=
  (∑ i, ∑ j ∈ Finset.Iio i, 1 / ‖x i - x j‖) -
    (∑ i, ∑ a, (nucleus a).1 / ‖x i - (nucleus a).2‖) +
    (∑ a, ∑ b ∈ {a}ᶜ, (nucleus a).1 * (nucleus b).1 / ‖(nucleus a).2 - (nucleus b).2‖) / 2

/-- The nuclei of a block that repeats `cell` `n` times along each `edge`. -/
noncomputable def block {d m : ℕ} (n : ℕ) (edge : Fin d → Space) (cell : Fin m → ℝ × Space)
    (a : (Fin d → Fin n) × Fin m) : ℝ × Space :=
  ((cell a.2).1, (cell a.2).2 + ∑ k, ((a.1 k).val : ℝ) • edge k)

/-- The mean energies of all the states of `N` electrons among the given nuclei. -/
def energies (N : ℕ) {ι : Type} [Fintype ι] [DecidableEq ι] (nucleus : ι → ℝ × Space) : Set ℝ :=
  {E | ∃ ψ, IsState N (N / 2) ψ ∧ energy (coulomb nucleus) ψ = E}

noncomputable def crystal (u : Fin 3 → ℝ) (n : ℕ) : (Fin 3 → Fin n) × Fin 2 → ℝ × Space :=
  block n
    (edge := ![!₂[0.3, 0, 0], !₂[0, 0.3, 0], !₂[0, 0, 0.3]])
    (cell := ![(8, !₂[0, 0, 0]), (6, !₂[0.15 + u 0, 0.15 + u 1, 0.15 + u 2])])

/-- In the limit of large size, every path climbs by at least `bound` per cell. -/
def Claim (bound : ℝ) : Prop :=
  ∀ γ : Path (0 : Fin 3 → ℝ) ![0.3, 0, 0], ∃ t, ∀ᶠ n : ℕ in Filter.atTop,
    ∀ E ∈ energies (14 * n ^ 3) (crystal (γ t) n),
    ∃ F ∈ energies (14 * n ^ 3) (crystal 0 n), n ^ 3 * bound ≤ E - F
```

## Numerical facts

These assertions were checked in ball arithmetic. The proof assumes them, as the proposition `Facts` about exact real numbers, with their definitions in the namespace `Numerics`. A body of `...` stands for an array in the certificate.

```python
bits = 64
gg = 2 * pi / 0.3
k0 = 1 / real(10)**100
def dd(a: Nat, b: Nat) -> Nat: return (a - b + (b - a)) * (a - b + (b - a))
def ad(a: Nat, b: Nat) -> Nat: return a - b + (b - a)
def bY(c: Real, k: Real, R: Real) -> Real: return (R - c * (arctan((R + k) / c) + arctan((R - k) / c)) + (R**2 - k**2 + c**2) / (4 * k) * log(((R + k)**2 + c**2) / ((R - k)**2 + c**2))) / pi
def Bh(k: Real, l: Real, q: Real) -> Real: return 4 * pi / (q**2 + k**2) - 4 * pi / (q**2 + l**2)
def vl(x: Real) -> Real: return (x - 1e-9)**3 / (6 * pi**2) / 1.000000001
def vu(x: Real) -> Real: return 1.000000001 * ((x + 1e-9)**3 / (6 * pi**2))

# Lower bound at u = 0, part 1: the repulsion is at least a convex functional of the one-body density matrix.
def Nkd(i: Nat) -> Real: ...
def Nu(s: Nat, i: Nat) -> Real: ...
def Nw(s: Nat, i: Nat) -> Real: ...
def Nbd(b: Nat, i: Nat) -> Real: ...
def NA(d: Nat, i: Nat) -> Real: ...
def NB(d: Nat, i: Nat) -> Real: ...
def Nnd(j: Nat) -> Real: ...
def Nfd(j: Nat) -> Real: ...
def Nsl(k: Nat, j: Nat) -> Real: ...
def Ncd(n: Nat) -> Real: ...
@table(7)
def Nk(i: Nat) -> Real: return k0 + sum(abs(Nkd(j)) for j in range(i))
assert all(all(0 <= Nu(s, i) and 0 <= Nw(s, i) and Nw(s, i) <= 1 for i in range(6)) and sum(Nu(s, i) for i in range(6)) <= 100 and sum(Nw(s, i) for i in range(6)) <= 100 and Nu(s, 0) == 0 and Nw(s, 0) == 1 for s in range(2)) #uw
def Nbs(b: Nat, i: Nat) -> Real: return 1 if i == 0 else Nbd(b, i)
@table(14501, 6)
def Na(b: Nat, d: Nat) -> Real: return sum(NA(d, i) * Nbs(b, i) for i in range(7))
@table(14501, 6)
def Nb(b: Nat, d: Nat) -> Real: return sum(NB(d, i) * Nbs(b, i) for i in range(7))
def NG(i: Nat, j: Nat) -> Real: return (real(1) if i + j == 0 else 0) - sum(NA(d, i) * NB(d, j) + NA(d, j) * NB(d, i) for d in range(6))
assert psd(7, lambda i, j: NG(i, j)) #G
def NF(b: Nat, c: Nat) -> Real: return sum(Na(b, d) * Nb(c, d) for d in range(6))
assert all(0 <= NF(b, b) for b in range(14501)) #F
def Nn(c: Nat) -> Real: return abs(Nnd(c))
@table(14501)
def Nf(c: Nat) -> Real: return exp(Nfd(c))
def Nb2(b: Nat) -> Real: return sum(Nb(b, d)**2 for d in range(6))
NBB = show(sum(max((Nb2(j) - Nb2(j + 1)) * vl((real(j) + 1) / 250), (Nb2(j) - Nb2(j + 1)) * vu((real(j) + 1) / 250)) for j in range(14500)))
assert all(0 <= sum(min((Nw(1, i) - Nu(1, i) + (Nw(0, i) - Nu(0, i))) * Bh(Nk(i), Nk(i + 1), ((real(j) + 1) / 2000)**2), (Nw(1, i) - Nu(1, i) + (Nw(0, i) - Nu(0, i))) * Bh(Nk(i), Nk(i + 1), (j / 2000)**2)) for i in range(6)) - NBB * sum(abs(Nu(1, i) + Nu(0, i)) * Bh(Nk(i), Nk(i + 1), (j / 2000)**2) for i in range(6))**2 / 2 for j in range(1000000)) and 0 <= sum(min((Nw(1, i) - Nu(1, i) + (Nw(0, i) - Nu(0, i))) * Bh(Nk(i), Nk(i + 1), 250000), (Nw(1, i) - Nu(1, i) + (Nw(0, i) - Nu(0, i))) * (4 * pi * (Nk(i + 1)**2 - Nk(i)**2) / real(250000)**4)) for i in range(6)) - NBB * sum(abs(Nu(1, i) + Nu(0, i)) * (4 * pi * (Nk(i + 1)**2 - Nk(i)**2) / real(250000)**4) for i in range(6))**2 / 2 #cp
assert all(0 <= sum(min((Nw(1, i) - Nu(1, i) - (Nw(0, i) - Nu(0, i))) * Bh(Nk(i), Nk(i + 1), ((real(j) + 1) / 2000)**2), (Nw(1, i) - Nu(1, i) - (Nw(0, i) - Nu(0, i))) * Bh(Nk(i), Nk(i + 1), (j / 2000)**2)) for i in range(6)) - NBB * sum(abs(Nu(1, i) - Nu(0, i)) * Bh(Nk(i), Nk(i + 1), (j / 2000)**2) for i in range(6))**2 / 2 for j in range(1000000)) and 0 <= sum(min((Nw(1, i) - Nu(1, i) - (Nw(0, i) - Nu(0, i))) * Bh(Nk(i), Nk(i + 1), 250000), (Nw(1, i) - Nu(1, i) - (Nw(0, i) - Nu(0, i))) * (4 * pi * (Nk(i + 1)**2 - Nk(i)**2) / real(250000)**4)) for i in range(6)) - NBB * sum(abs(Nu(1, i) - Nu(0, i)) * (4 * pi * (Nk(i + 1)**2 - Nk(i)**2) / real(250000)**4) for i in range(6))**2 / 2 #cm
def Ned(j: Nat) -> Nat: ...
def Nshl(c: Nat) -> Nat: ...
assert all(Nshl(c) <= 400 for c in range(14501)) and all(1 <= Ned(j) and Ned(j) <= 14500 and all(Nshl(c) <= j if c < Ned(j) else j < Nshl(c) for c in range(14501)) for j in range(400)) #sh
def Ng(k: Nat, x: Real, y: Real, c: Nat) -> Real: return x if k == 0 else (x + y) * Nn(c) if k == 1 else -((x + y) * Nn(c)) if k == 2 else abs(x + y) * Nf(c)
def Ng2(k: Nat, b: Nat, c: Nat) -> Real: return Ng(k, NF(b, c), NF(c, b), c)
@table(14501, 4, 401)
def NFb(b: Nat, k: Nat, j: Nat) -> Real: return max(Ng2(k, b, 0 if j == 0 else Ned(j - 1)), Ng2(k, b, Ned(j) - 1)) + Nsl(k, j)
def Nck(x: Real, y: Real, b: Nat, c: Nat) -> Nat: return sum(0 if Ng(k, x, y, c) <= NFb(b, k, Nshl(c)) else 1 for k in range(4))
assert all(Nck(NF(b, c), NF(c, b), b, c) == 0 for b in range(14501) for c in range(14501)) #ck
def NBI(k: Real, R: Real) -> Real:
    @table(7)
    def y(i: Nat) -> Real: return bY(Nk(i), k, R)
    return sum(Nu(1, i) * (y(i) - y(i + 1)) for i in range(6))
@table(14501, 400)
def Nlo(b: Nat, j: Nat) -> Real: return 0 if b == 14500 else NBI((b + 0.5) / 250, Ned(j) / 250 - 0.0021) / 1.000000001
@table(14501, 400)
def Nup(b: Nat, j: Nat) -> Real: return 1.000000001 * NBI((b + 0.5) / 250, Ned(j) / 250 + 0.0021)
NZu = sum(Nu(1, i) * (Nk(i + 1) - Nk(i)) for i in range(6))
NZw = sum(Nw(1, i) * (Nk(i + 1) - Nk(i)) for i in range(6))
@table(4, 14501)
def NU(k: Nat, b: Nat) -> Real: return max(0, NFb(b, k, 400)) * (NZu + 1e-6) + sum(max((NFb(b, k, j) - NFb(b, k, j + 1)) * Nlo(b, j), (NFb(b, k, j) - NFb(b, k, j + 1)) * Nup(b, j)) for j in range(400))
def Nx(b: Nat) -> Real: return NU(3, b) / 2 / Nf(b) * Nn(b)**2 + Nn(b) * NU(2, b) / 2
NX0 = show(sum(max((Nx(j) - Nx(j + 1)) * vl((real(j) + 1) / 250), (Nx(j) - Nx(j + 1)) * vu((real(j) + 1) / 250)) for j in range(14500)))
assert Nb2(14500) <= 0 and Nx(14500) <= 0 and 0 <= NBB #z
@table(120001)
def NHu(n: Nat) -> Real: return sum(Nu(1, i) * Bh(Nk(i), Nk(i + 1), gg * sqrt(n)) for i in range(6)) + sum(Nu(0, i) * Bh(Nk(i), Nk(i + 1), gg * sqrt(n)) for i in range(6))
def Ntl(s: Nat) -> Real: return sum(Nu(s, i) * (4 * pi * Nk(i + 1)**2 / gg**4) for i in range(6)) * (24 / 200)
NC4 = show((sum(NHu(dd(a, 200) + dd(b, 200) + dd(c, 200)) for a in range(2 * 200 + 1) for b in range(2 * 200 + 1) for c in range(2 * 200 + 1)) + (Ntl(1) + Ntl(0))) / 0.027 / 4)
def Nc(n: Nat) -> Real: return 0 if 100 <= n else 7 if n == 0 else Ncd(n)
def NYi(i: Nat, n: Nat) -> Real: return 0 if i + n == 0 else 4 * pi / (gg**2 * n + Nk(i)**2)
def Nru(s: Nat, n: Nat) -> Real: return sum(Nu(s, i) * (NYi(i, n) - NYi(i + 1, n)) for i in range(6))
def Nrw(s: Nat, n: Nat) -> Real: return sum(Nw(s, i) * (NYi(i, n) - NYi(i + 1, n)) for i in range(6))
Npen = show(sum((Nru(1, dd(a, 10) + dd(b, 10) + dd(c, 10)) + Nru(0, dd(a, 10) + dd(b, 10) + dd(c, 10))) / 0.027 * abs(Nc(dd(a, 10) + dd(b, 10) + dd(c, 10))) for a in range(2 * 10 + 1) for b in range(2 * 10 + 1) for c in range(2 * 10 + 1)) / 2)
Nh0 = show(sum((Nrw(1, dd(a, 10) + dd(b, 10) + dd(c, 10)) + Nrw(0, dd(a, 10) + dd(b, 10) + dd(c, 10))) / 0.027 * Nc(dd(a, 10) + dd(b, 10) + dd(c, 10))**2 for a in range(2 * 10 + 1) for b in range(2 * 10 + 1) for c in range(2 * 10 + 1)))
@table(120001)
def NV(n: Nat) -> Real: return ((Nrw(1, n) + Nrw(0, n)) * Nc(n) - (8 + 6 * (-1)**n) * NYi(0, n)) / 0.027
NpA = Npen + NC4 * 0.15 / 2
NpB = Npen + NC4 * (7 + 0.15) / 2
NeA = real(0)
NeB = 7 * NC4 * 0.15
def Nmn(x: Real) -> Real: return min(x**2, (x + 0.5)**2)
# A fixed-point number n stands for (n - 2**27) / 2**26.
Nep = 1 / 4503599627370496
def Nzz(n: Nat, s: Nat) -> Nat: return 134217728 + n // 2 * s if n % 2 == 0 else 134217728 - (n // 2 + 1) * s
def Nsc(n: Nat, s: Nat) -> Nat: return (n * s + 9007199254740992 - 134217728 * s) // 67108864
def NVt(n: Nat) -> Nat: ...
assert all(abs(NV(n) + NVt(n) / 65536) <= 1e-5 for n in range(120001)) #Vt
def Nm4(R: Nat, a: Nat) -> Nat: return min(4 * dd(a, R), dd(2 * a + 1, 2 * R))
def Nix(a: Nat, b: Nat, c: Nat) -> Nat: return a * (a + 1) * (a + 2) // 6 + b * (b + 1) // 2 + c

# Lower bound, part 2 (case B): certificates for the Bloch blocks at a grid of quasimomenta.
def NparB(i: Nat) -> Nat: ...
def NrpB(i: Nat) -> Real: ...
NHB = NparB(0)
NnB = NparB(1)
NRB = NparB(2)
NzmB = NparB(3)
NDB = gg / (2 * real(NHB))
def NgXB(z: Nat) -> Real: ...
def NgSB(z: Nat) -> Real: ...
def NbaB(b: Nat) -> Real: return NU(3, b) / Nf(b) * Nn(b) - NU(1, b) - NrpB(0) - NpB * (1 - 2 * NF(b, b))
@table(14501)
def NcXB(b: Nat) -> Real: return NbaB(b) - sum(Na(b, d)**2 for d in range(6)) - NU(0, b)
@table(14501)
def NcSB(b: Nat) -> Real: return NbaB(b) - NU(3, b) / 2 / Nf(b)
@table(NzmB + 1)
def NrzB(z: Nat) -> Real: return NDB * sqrt(z)
@table(14501)
def NrlB(b: Nat) -> Real: return b / 250 - 1.74 * NDB
@table(14501)
def NruB(b: Nat) -> Real: return (real(b) + 1) / 250 + 1.74 * NDB
def NzlB(b: Nat) -> Nat: ...
def NzuB(b: Nat) -> Nat: ...
assert all((NzlB(b) == 0 or NrzB(NzlB(b) - 1) < NrlB(b)) and NruB(b) < NrzB(NzuB(b)) for b in range(14501)) #zlB
def NLXB(b: Nat) -> Real: ...
def NmXB(b: Nat) -> Real: ...
assert (NLXB(14500) == 0 and NmXB(14500) == 0) and all(z < NzlB(b) or (b < 14500 and NzuB(b) <= z) or (NgXB(z) <= NcXB(b) - abs(NmXB(b)) * (NrzB(z) - b / 250) + NLXB(b) * (NDB**2 * z - (b / 250)**2) - max(0, NLXB(b)) * (0.75 * NDB**2 + 1 / 62500) - max(0, NLXB(b) * b / 125 - abs(NmXB(b))) / 250) for b in range(14501) for z in range(NzmB + 1)) #mXB
def NLSB(b: Nat) -> Real: ...
def NmSB(b: Nat) -> Real: ...
assert (NLSB(14500) == 0 and NmSB(14500) == 0) and all(z < NzlB(b) or (b < 14500 and NzuB(b) <= z) or (NgSB(z) <= NcSB(b) - abs(NmSB(b)) * (NrzB(z) - b / 250) + NLSB(b) * (NDB**2 * z - (b / 250)**2) - max(0, NLSB(b)) * (0.75 * NDB**2 + 1 / 62500) - max(0, NLSB(b) * b / 125 - abs(NmSB(b))) / 250) for b in range(14501) for z in range(NzmB + 1)) #mSB
assert all(-10000 <= NcXB(b) and -10000 <= NcSB(b) for b in range(14501)) #bdB
assert all(NgXB(z) <= NgSB(z) and NDB**2 - NrpB(1) <= NgXB(z) for z in range(NzmB + 1)) #gB
assert 0 < NHB and 59 + 1.74 * NDB <= NDB * sqrt(NzmB) and (20 <= NRB and NRB <= 100) and NrpB(1) <= 2000 and 2 * NrpB(0) - NZw + NZu <= 2000 #pB
def NcoB(i: Nat, k: Nat) -> Nat: ...
def NwtB(i: Nat) -> Real: ...
def NdsB(R: Nat, a: Nat, b: Nat, c: Nat, i: Nat) -> Nat: return dd(a + 5, NcoB(i, 0) + R) + dd(b + 5, NcoB(i, 1) + R) + dd(c + 5, NcoB(i, 2) + R)
def NdcB(i: Nat, j: Nat) -> Nat: return NdsB(5, NcoB(i, 0), NcoB(i, 1), NcoB(i, 2), j)
assert all(dd(NcoB(i, 0), 5) + dd(NcoB(i, 1), 5) + dd(NcoB(i, 2), 5) <= 25 and 0 < NwtB(i) and all(NdcB(i, j) != 0 or i == j for j in range(NnB)) for i in range(NnB)) #coB
def NisB(R: Nat, a: Nat, b: Nat, c: Nat) -> Nat: return prod(min(1, NdsB(R, a, b, c, i)) for i in range(NnB)) if dd(a, R) + dd(b, R) + dd(c, R) <= 25 else 1
@table(480001)
def NLtB(n: Nat) -> Real: return 219 * (n / 4) - NrpB(1)
@table(480001)
def NLiB(n: Nat) -> Real: return 1 / NLtB(n)
def NLaB(R: Nat, a: Nat, b: Nat, c: Nat) -> Real: return NLtB(Nm4(R, a) + Nm4(R, b) + Nm4(R, c))
def NiLB(R: Nat, a: Nat, b: Nat, c: Nat) -> Real: return 0 if NisB(R, a, b, c) == 0 else NLiB(Nm4(R, a) + Nm4(R, b) + Nm4(R, c))
assert all(NisB(200, a, b, c) == 0 or 0 < NLaB(200, a, b, c) for a in range(2 * 200 + 1) for b in range(2 * 200 + 1) for c in range(2 * 200 + 1)) #LaB
NetB = show((sum(NV(dd(a, 200) + dd(b, 200) + dd(c, 200))**2 for a in range(2 * 200 + 1) for b in range(2 * 200 + 1) for c in range(2 * 200 + 1)) + 27) / 7000 + 1750 * (sum(NiLB(200, a, b, c)**2 for a in range(2 * 200 + 1) for b in range(2 * 200 + 1) for c in range(2 * 200 + 1)) + 4e-6))
@table(120001)
def NfrB(n: Nat) -> Real: return (15 / (sqrt(n) - 5)**2)**2
NtaB = show((sum(NiLB(200, a, b, c) * 2e-7 if ad(a, 200) <= NRB and ad(b, 200) <= NRB and ad(c, 200) <= NRB else NiLB(200, a, b, c) * NfrB(dd(a, 200) + dd(b, 200) + dd(c, 200)) for a in range(2 * 200 + 1) for b in range(2 * 200 + 1) for c in range(2 * 200 + 1)) + 2e-5) * sum(NwtB(i) for i in range(NnB)))
assert NetB < 1 #etB
@table(2 * NRB + 1, 2 * NRB + 1, 2 * NRB + 1)
def NiUB(a: Nat, b: Nat, c: Nat) -> Nat: return 0 if NisB(NRB, a, b, c) == 0 else 4299262264 // (219 * (Nm4(NRB, a) + Nm4(NRB, b) + Nm4(NRB, c)) - NparB(6)) + 1
assert all(1.001 * NiLB(NRB, a, b, c) <= NiUB(a, b, c) / 1073741824 for a in range(2 * NRB + 1) for b in range(2 * NRB + 1) for c in range(2 * NRB + 1)) #iUB
@table(NnB, 2 * NRB + 1, 2 * NRB + 1, 2 * NRB + 1)
def NLVB(i: Nat, a: Nat, b: Nat, c: Nat) -> Nat: return NVt(NdsB(NRB, a, b, c, i))
@table(NnB, NnB)
def NS0B(i: Nat, j: Nat) -> Real: return 0 if i < j else (sum(NiUB(a, b, c) * NLVB(i, a, b, c) * NLVB(j, a, b, c) for a in range(2 * NRB + 1) for b in range(2 * NRB + 1) for c in range(2 * NRB + 1)) / 4611686018427387904 + (NtaB / NwtB(i) if i == j else 0)) / (1 - NetB)
@table(NnB, NnB)
def NMB(i: Nat, j: Nat) -> Real: return NV(NdcB(i, j)) - NS0B(max(i, j), min(i, j))
def NUvB(i: Nat, e: Nat) -> Nat: ...
def NCvB(e: Nat, s: Nat, x: Nat) -> Nat: ...
def NstB(e: Nat) -> Nat: ...
def NcnB(x: Nat) -> Nat: ...
def NypB(k: Nat, x: Nat, s: Nat) -> Nat: ...
@table(Nix(NHB + 1, 0, 0), NparB(4), NparB(5))
def NCwB(x: Nat, s: Nat, e: Nat) -> Nat: return Nzz(NCvB(e, s, x), NstB(e))
@table(2, Nix(NHB + 1, 0, 0), NnB, NparB(4))
def NvB(k: Nat, x: Nat, i: Nat, s: Nat) -> Nat: return Nsc((sum(NUvB(i, e) * NCwB(x, s, e) + 18014398509481984 for e in range(NparB(5))) + 9007199288295424 - 134217728 * sum(NUvB(i, e) + NCwB(x, s, e) for e in range(NparB(5)))) // 67108864, NypB(k, x, s)) if s < NcnB(x) else 0
def NzB(a: Nat, b: Nat, c: Nat, i: Nat) -> Nat: return dd(a + 2 * NHB * NcoB(i, 0), 10 * NHB) + dd(b + 2 * NHB * NcoB(i, 1), 10 * NHB) + dd(c + 2 * NHB * NcoB(i, 2), 10 * NHB)
@table(150 * NHB**2)
def NWB(z: Nat) -> Real: return NgSB(min(z, NzmB)) - NgXB(min(z, NzmB))
def NdB(z: Nat) -> Real: return 0.4999995 * NDB**2 * (z - 0.75) + NgXB(min(z, NzmB))
@table(2, Nix(NHB + 1, 0, 0), NnB)
def NvSB(k: Nat, x: Nat, i: Nat) -> Nat: return sum(NvB(k, x, i, s) for s in range(NcnB(x)))
def NYB(k: Nat, x: Nat, i: Nat, j: Nat) -> Real: return (real(sum(NvB(k, x, i, s) * NvB(k, x, j, s) + 18014398509481984 for s in range(NcnB(x)))) - 134217728 * (NvSB(k, x, i) + NvSB(k, x, j))) * Nep
def NZB(x: Nat, i: Nat, j: Nat, w: Real) -> Real: return 256 * NYB(0, x, i, j) + NYB(1, x, i, j) * w
def NEB(a: Nat, b: Nat, c: Nat, i: Nat, j: Nat) -> Real: return (NdB(NzB(a, b, c, i)) if i == j else 0) + NMB(i, j) + NZB(Nix(a, b, c), i, j, NWB(NzB(a, b, c, i)) + NWB(NzB(a, b, c, j)))
assert all(all(x // 64 < x % 64 or psd(NnB, lambda i, j: 0 if i < j else NEB(x // 64, x % 64, c, i, j) / 2 if i == j else NEB(x // 64, x % 64, c, i, j)) for c in range(x % 64 + 1)) for x in range(64 * (NHB + 1))) and NHB < 64 #psdB
def Nv0B(a: Nat, b: Nat, c: Nat) -> Real:
    x = Nix(a, b, c)
    @table(NcnB(x), NcnB(x))
    def G(s: Nat, t: Nat) -> Real: return (real(sum(NvB(1, x, j, s) * NvB(1, x, j, t) + 18014398509481984 for j in range(NnB))) - 134217728 * sum(NvB(1, x, j, s) + NvB(1, x, j, t) for j in range(NnB))) * Nep
    @table(NnB, NcnB(x))
    def v(i: Nat, s: Nat) -> Real: return (real(NvB(1, x, i, s)) - 134217728) / 67108864
    return 256 * sum(NYB(0, x, i, i) for i in range(NnB)) + sum(NWB(NzB(a, b, c, i)) * sum(v(i, s) * sum(v(i, t) * G(s, t) for t in range(NcnB(x))) for s in range(NcnB(x))) for i in range(NnB))
@table(NHB + 1, NHB + 1, NHB + 1)
def Nv1B(a: Nat, b: Nat, c: Nat) -> Real: return Nv0B(a, b, c) if b <= a and c <= b else 0
def NsrB(a: Nat, b: Nat, c: Nat) -> Real: return Nv1B(max(a, max(b, c)), a + b + c - max(a, max(b, c)) - min(a, min(b, c)), min(a, min(b, c)))
NvsB = sum(NsrB(ad(a + d, NHB), ad(b + e, NHB), ad(c + g, NHB)) for a in range(2 * NHB) for b in range(2 * NHB) for c in range(2 * NHB) for d in range(2) for e in range(2) for g in range(2))
assert 2459.8147 <= show(14 * NrpB(0) - 7 * (NZw - NZu) - Nh0 - 0.054 * NX0 + NeB - 0.001 - 2 * (1.000000001 * NvsB / (4 * real(NHB))**3)) #loB

# Lower bound, part 2 (case A): certificates for the Bloch blocks at a grid of quasimomenta.
def NparA(i: Nat) -> Nat: ...
def NrpA(i: Nat) -> Real: ...
NHA = NparA(0)
NnA = NparA(1)
NRA = NparA(2)
NzmA = NparA(3)
NDA = gg / (2 * real(NHA))
def NgXA(z: Nat) -> Real: ...
def NgSA(z: Nat) -> Real: ...
def NbaA(b: Nat) -> Real: return NU(3, b) / Nf(b) * Nn(b) - NU(1, b) - NrpA(0) - NpA * (1 - 2 * NF(b, b))
@table(14501)
def NcXA(b: Nat) -> Real: return NbaA(b) - sum(Na(b, d)**2 for d in range(6)) - NU(0, b)
@table(14501)
def NcSA(b: Nat) -> Real: return NbaA(b) - NU(3, b) / 2 / Nf(b)
@table(NzmA + 1)
def NrzA(z: Nat) -> Real: return NDA * sqrt(z)
@table(14501)
def NrlA(b: Nat) -> Real: return b / 250 - 1.74 * NDA
@table(14501)
def NruA(b: Nat) -> Real: return (real(b) + 1) / 250 + 1.74 * NDA
def NzlA(b: Nat) -> Nat: ...
def NzuA(b: Nat) -> Nat: ...
assert all((NzlA(b) == 0 or NrzA(NzlA(b) - 1) < NrlA(b)) and NruA(b) < NrzA(NzuA(b)) for b in range(14501)) #zlA
def NLXA(b: Nat) -> Real: ...
def NmXA(b: Nat) -> Real: ...
assert (NLXA(14500) == 0 and NmXA(14500) == 0) and all(z < NzlA(b) or (b < 14500 and NzuA(b) <= z) or (NgXA(z) <= NcXA(b) - abs(NmXA(b)) * (NrzA(z) - b / 250) + NLXA(b) * (NDA**2 * z - (b / 250)**2) - max(0, NLXA(b)) * (0.75 * NDA**2 + 1 / 62500) - max(0, NLXA(b) * b / 125 - abs(NmXA(b))) / 250) for b in range(14501) for z in range(NzmA + 1)) #mXA
def NLSA(b: Nat) -> Real: ...
def NmSA(b: Nat) -> Real: ...
assert (NLSA(14500) == 0 and NmSA(14500) == 0) and all(z < NzlA(b) or (b < 14500 and NzuA(b) <= z) or (NgSA(z) <= NcSA(b) - abs(NmSA(b)) * (NrzA(z) - b / 250) + NLSA(b) * (NDA**2 * z - (b / 250)**2) - max(0, NLSA(b)) * (0.75 * NDA**2 + 1 / 62500) - max(0, NLSA(b) * b / 125 - abs(NmSA(b))) / 250) for b in range(14501) for z in range(NzmA + 1)) #mSA
assert all(-10000 <= NcXA(b) and -10000 <= NcSA(b) for b in range(14501)) #bdA
assert all(NgXA(z) <= NgSA(z) and NDA**2 - NrpA(1) <= NgXA(z) for z in range(NzmA + 1)) #gA
assert 0 < NHA and 59 + 1.74 * NDA <= NDA * sqrt(NzmA) and (20 <= NRA and NRA <= 100) and NrpA(1) <= 2000 and 2 * NrpA(0) - NZw + NZu <= 2000 #pA
def NcoA(i: Nat, k: Nat) -> Nat: ...
def NwtA(i: Nat) -> Real: ...
def NdsA(R: Nat, a: Nat, b: Nat, c: Nat, i: Nat) -> Nat: return dd(a + 5, NcoA(i, 0) + R) + dd(b + 5, NcoA(i, 1) + R) + dd(c + 5, NcoA(i, 2) + R)
def NdcA(i: Nat, j: Nat) -> Nat: return NdsA(5, NcoA(i, 0), NcoA(i, 1), NcoA(i, 2), j)
assert all(dd(NcoA(i, 0), 5) + dd(NcoA(i, 1), 5) + dd(NcoA(i, 2), 5) <= 25 and 0 < NwtA(i) and all(NdcA(i, j) != 0 or i == j for j in range(NnA)) for i in range(NnA)) #coA
def NisA(R: Nat, a: Nat, b: Nat, c: Nat) -> Nat: return prod(min(1, NdsA(R, a, b, c, i)) for i in range(NnA)) if dd(a, R) + dd(b, R) + dd(c, R) <= 25 else 1
@table(480001)
def NLtA(n: Nat) -> Real: return 219 * (n / 4) - NrpA(1)
@table(480001)
def NLiA(n: Nat) -> Real: return 1 / NLtA(n)
def NLaA(R: Nat, a: Nat, b: Nat, c: Nat) -> Real: return NLtA(Nm4(R, a) + Nm4(R, b) + Nm4(R, c))
def NiLA(R: Nat, a: Nat, b: Nat, c: Nat) -> Real: return 0 if NisA(R, a, b, c) == 0 else NLiA(Nm4(R, a) + Nm4(R, b) + Nm4(R, c))
assert all(NisA(200, a, b, c) == 0 or 0 < NLaA(200, a, b, c) for a in range(2 * 200 + 1) for b in range(2 * 200 + 1) for c in range(2 * 200 + 1)) #LaA
NetA = show((sum(NV(dd(a, 200) + dd(b, 200) + dd(c, 200))**2 for a in range(2 * 200 + 1) for b in range(2 * 200 + 1) for c in range(2 * 200 + 1)) + 27) / 7000 + 1750 * (sum(NiLA(200, a, b, c)**2 for a in range(2 * 200 + 1) for b in range(2 * 200 + 1) for c in range(2 * 200 + 1)) + 4e-6))
@table(120001)
def NfrA(n: Nat) -> Real: return (15 / (sqrt(n) - 5)**2)**2
NtaA = show((sum(NiLA(200, a, b, c) * 2e-7 if ad(a, 200) <= NRA and ad(b, 200) <= NRA and ad(c, 200) <= NRA else NiLA(200, a, b, c) * NfrA(dd(a, 200) + dd(b, 200) + dd(c, 200)) for a in range(2 * 200 + 1) for b in range(2 * 200 + 1) for c in range(2 * 200 + 1)) + 2e-5) * sum(NwtA(i) for i in range(NnA)))
assert NetA < 1 #etA
@table(2 * NRA + 1, 2 * NRA + 1, 2 * NRA + 1)
def NiUA(a: Nat, b: Nat, c: Nat) -> Nat: return 0 if NisA(NRA, a, b, c) == 0 else 4299262264 // (219 * (Nm4(NRA, a) + Nm4(NRA, b) + Nm4(NRA, c)) - NparA(6)) + 1
assert all(1.001 * NiLA(NRA, a, b, c) <= NiUA(a, b, c) / 1073741824 for a in range(2 * NRA + 1) for b in range(2 * NRA + 1) for c in range(2 * NRA + 1)) #iUA
@table(NnA, 2 * NRA + 1, 2 * NRA + 1, 2 * NRA + 1)
def NLVA(i: Nat, a: Nat, b: Nat, c: Nat) -> Nat: return NVt(NdsA(NRA, a, b, c, i))
@table(NnA, NnA)
def NS0A(i: Nat, j: Nat) -> Real: return 0 if i < j else (sum(NiUA(a, b, c) * NLVA(i, a, b, c) * NLVA(j, a, b, c) for a in range(2 * NRA + 1) for b in range(2 * NRA + 1) for c in range(2 * NRA + 1)) / 4611686018427387904 + (NtaA / NwtA(i) if i == j else 0)) / (1 - NetA)
@table(NnA, NnA)
def NMA(i: Nat, j: Nat) -> Real: return NV(NdcA(i, j)) - NS0A(max(i, j), min(i, j))
def NUvA(i: Nat, e: Nat) -> Nat: ...
def NCvA(e: Nat, s: Nat, x: Nat) -> Nat: ...
def NstA(e: Nat) -> Nat: ...
def NcnA(x: Nat) -> Nat: ...
def NypA(k: Nat, x: Nat, s: Nat) -> Nat: ...
@table(Nix(NHA + 1, 0, 0), NparA(4), NparA(5))
def NCwA(x: Nat, s: Nat, e: Nat) -> Nat: return Nzz(NCvA(e, s, x), NstA(e))
@table(2, Nix(NHA + 1, 0, 0), NnA, NparA(4))
def NvA(k: Nat, x: Nat, i: Nat, s: Nat) -> Nat: return Nsc((sum(NUvA(i, e) * NCwA(x, s, e) + 18014398509481984 for e in range(NparA(5))) + 9007199288295424 - 134217728 * sum(NUvA(i, e) + NCwA(x, s, e) for e in range(NparA(5)))) // 67108864, NypA(k, x, s)) if s < NcnA(x) else 0
def NzA(a: Nat, b: Nat, c: Nat, i: Nat) -> Nat: return dd(a + 2 * NHA * NcoA(i, 0), 10 * NHA) + dd(b + 2 * NHA * NcoA(i, 1), 10 * NHA) + dd(c + 2 * NHA * NcoA(i, 2), 10 * NHA)
@table(150 * NHA**2)
def NWA(z: Nat) -> Real: return NgSA(min(z, NzmA)) - NgXA(min(z, NzmA))
def NdA(z: Nat) -> Real: return 0.4999995 * NDA**2 * (z - 0.75) + NgXA(min(z, NzmA))
@table(2, Nix(NHA + 1, 0, 0), NnA)
def NvSA(k: Nat, x: Nat, i: Nat) -> Nat: return sum(NvA(k, x, i, s) for s in range(NcnA(x)))
def NYA(k: Nat, x: Nat, i: Nat, j: Nat) -> Real: return (real(sum(NvA(k, x, i, s) * NvA(k, x, j, s) + 18014398509481984 for s in range(NcnA(x)))) - 134217728 * (NvSA(k, x, i) + NvSA(k, x, j))) * Nep
def NZA(x: Nat, i: Nat, j: Nat, w: Real) -> Real: return 256 * NYA(0, x, i, j) + NYA(1, x, i, j) * w
def NEA(a: Nat, b: Nat, c: Nat, i: Nat, j: Nat) -> Real: return (NdA(NzA(a, b, c, i)) if i == j else 0) + NMA(i, j) + NZA(Nix(a, b, c), i, j, NWA(NzA(a, b, c, i)) + NWA(NzA(a, b, c, j)))
assert all(all(x // 64 < x % 64 or psd(NnA, lambda i, j: 0 if i < j else NEA(x // 64, x % 64, c, i, j) / 2 if i == j else NEA(x // 64, x % 64, c, i, j)) for c in range(x % 64 + 1)) for x in range(64 * (NHA + 1))) and NHA < 64 #psdA
def Nv0A(a: Nat, b: Nat, c: Nat) -> Real:
    x = Nix(a, b, c)
    @table(NcnA(x), NcnA(x))
    def G(s: Nat, t: Nat) -> Real: return (real(sum(NvA(1, x, j, s) * NvA(1, x, j, t) + 18014398509481984 for j in range(NnA))) - 134217728 * sum(NvA(1, x, j, s) + NvA(1, x, j, t) for j in range(NnA))) * Nep
    @table(NnA, NcnA(x))
    def v(i: Nat, s: Nat) -> Real: return (real(NvA(1, x, i, s)) - 134217728) / 67108864
    return 256 * sum(NYA(0, x, i, i) for i in range(NnA)) + sum(NWA(NzA(a, b, c, i)) * sum(v(i, s) * sum(v(i, t) * G(s, t) for t in range(NcnA(x))) for s in range(NcnA(x))) for i in range(NnA))
@table(NHA + 1, NHA + 1, NHA + 1)
def Nv1A(a: Nat, b: Nat, c: Nat) -> Real: return Nv0A(a, b, c) if b <= a and c <= b else 0
def NsrA(a: Nat, b: Nat, c: Nat) -> Real: return Nv1A(max(a, max(b, c)), a + b + c - max(a, max(b, c)) - min(a, min(b, c)), min(a, min(b, c)))
NvsA = sum(NsrA(ad(a + d, NHA), ad(b + e, NHA), ad(c + g, NHA)) for a in range(2 * NHA) for b in range(2 * NHA) for c in range(2 * NHA) for d in range(2) for e in range(2) for g in range(2))
assert 2459.8147 <= show(14 * NrpA(0) - 7 * (NZw - NZu) - Nh0 - 0.054 * NX0 + NeA - 0.001 - 2 * (1.000000001 * NvsA / (4 * real(NHA))**3)) #loA

# Upper bound along the straight path: three quasi-free trial states, and the Madelung energy.
@table(100000)
def NSL(i: Nat) -> Real: return bY(k0, (i + 0.5) / 500, 24.8 - 0.0011) / 1.000000001
def NSU(i: Nat) -> Real: return 1.000000001 * bY(k0, (i + 0.5) / 250, 24.8 + 0.0021) if i < 6200 else 0
NXX = sum(max((NSU(j) - NSU(j + 1)) * vl((real(j) + 1) / 250), (NSU(j) - NSU(j + 1)) * vu((real(j) + 1) / 250)) for j in range(6200))
def Ndg(H: Nat, x: Nat, i: Nat) -> Nat: return x // H**i % H
def Ny1(H: Nat, c: Nat, p: Nat, i: Nat) -> Nat: return ad(Ndg(H, c, i) + 2 * H * Ndg(10, p, i), 10 * H) * ad(Ndg(H, c, i) + 2 * H * Ndg(10, p, i) + 1, 10 * H)
def qq(t: Real) -> Real: return exp(-(gg**2 / (4 * t**2)))
def pp(t: Real) -> Real: return exp(-(0.0225 * t**2))
def f1(a: Real, b: Real) -> Real: return 160 / 3 / a * qq(b) * (pp(a) / (1 - pp(a)**8))**2
def f2(b: Real) -> Real: return 2 * qq(b)**8 / (1 - qq(b)**3)
def tg1(j: Nat) -> Real: return 1 + j / 10000
NM1 = sum(f1(tg1(j), tg1(j + 1)) for j in range(400000))
NM2 = sum(f1(tg1(j), tg1(j + 1)) * f2(tg1(j + 1)) for j in range(400000))
def Nsh(j: Nat) -> Real: ...

def NparP(i: Nat) -> Nat: ...
NHP = NparP(0)
NnaP = NparP(1)
def NUP(p: Nat, e: Nat) -> Nat: ...
def NCP(e: Nat, b: Nat, x: Nat) -> Nat: ...
def NilP(y: Nat) -> Nat: ...
def NbeP(y: Nat) -> Nat: ...
def NwiP(y: Nat) -> Nat: ...
NDP = gg / (2 * real(NHP))
@table(300 * NHP**2 + 1)
def NwtP(y: Nat) -> Real: return NwiP(y) / 2000 - 32 + NDP**2 * (y + 1)
def NrdP(y: Nat, x: Real) -> Real: return NwtP(y) + NbeP(y) / 16384 * (x - NDP**2 * (real(4 * y + 3) + 1) / 4) - x
assert all((NilP(y) == 0 or NilP(y) <= 500 * (NDP / 2 * sqrt(4 * y + 3) - 0.87 * NDP)) and 500 * (NDP / 2 * sqrt(4 * y + 3) + 0.87 * NDP) < real(NilP(y)) + NparP(3) and all(0 <= 2 * NSL(NilP(y) + i) + NrdP(y, ((NilP(y) + i + (1 if NbeP(y) <= 16384 else 0)) / 500)**2) for i in range(NparP(3))) for y in range(300 * NHP**2 + 1)) #radP
@table(NHP**3, 9, NnaP)
def Nc0P(c: Nat, b: Nat, e: Nat) -> Nat:
    y = max(Ndg(NHP, c, 1), Ndg(NHP, c, 2))
    return Nzz(NCP(e, b, (y * (y + 1) // 2 + min(Ndg(NHP, c, 1), Ndg(NHP, c, 2))) * NHP + c % NHP), 16777)
@table(NHP**3, 9, 9)
def NG0P(c: Nat, b: Nat, d: Nat) -> Nat: return (sum(Nc0P(c, b, e) * Nc0P(c, d, e) + 18014398509481984 for e in range(NnaP)) + 9007199288295424 - 134217728 * sum(Nc0P(c, b, e) + Nc0P(c, d, e) for e in range(NnaP))) // 67108864 + (16 if b == d else 0)
@table(NHP**3, 9, NnaP)
def Nc1P(c: Nat, b: Nat, e: Nat) -> Nat: return (3 * Nc0P(c, b, e) - (sum(NG0P(c, b, d) * Nc0P(c, d, e) + 18014398509481984 for d in range(9)) + 9007199288295424 - 134217728 * sum(NG0P(c, b, d) + Nc0P(c, d, e) for d in range(9))) // 67108864) // 2
@table(NHP**3, 9, 9)
def NG1P(c: Nat, b: Nat, d: Nat) -> Nat: return (sum(Nc1P(c, b, e) * Nc1P(c, d, e) + 18014398509481984 for e in range(NnaP)) + 9007199288295424 - 134217728 * sum(Nc1P(c, b, e) + Nc1P(c, d, e) for e in range(NnaP))) // 67108864 + (16 if b == d else 0)
@table(NHP**3, 9, NnaP)
def Nc2P(c: Nat, b: Nat, e: Nat) -> Nat: return (3 * Nc1P(c, b, e) - (sum(NG1P(c, b, d) * Nc1P(c, d, e) + 18014398509481984 for d in range(9)) + 9007199288295424 - 134217728 * sum(NG1P(c, b, d) + Nc1P(c, d, e) for d in range(9))) // 67108864) // 2
def NG2P(c: Nat, b: Nat, d: Nat) -> Real: return (real(sum(Nc2P(c, b, e) * Nc2P(c, d, e) + 18014398509481984 for e in range(NnaP))) - 134217728 * sum(Nc2P(c, b, e) + Nc2P(c, d, e) for e in range(NnaP))) * Nep
def NswP(c: Nat) -> Nat: return min(1, Ndg(NHP, c, 2) - Ndg(NHP, c, 1))
@table(2, 1000, NnaP)
def NUsP(s: Nat, p: Nat, e: Nat) -> Nat: return NUP(p if s == 0 else p % 10 + p // 100 * 10 + p // 10 % 10 * 100, e)
assert all(psd(NnaP, lambda i, j: (real(1) if i == j else 0) - (sum(real(NUsP(s, p, i) * NUsP(s, p, j) + 18014398509481984) for p in range(10**3)) - real(134217728) * sum(NUsP(s, p, i) + NUsP(s, p, j) for p in range(10**3))) * Nep) for s in range(2)) #UP
assert all(psd(9, lambda i, j: (real(1) if i == j else 0) - NG2P(c, i, j)) for c in range(NHP**3)) #CP
@table(2, NnaP, NnaP)
def NCCP(s: Nat, e: Nat, f: Nat) -> Real: return sum((real(sum(Nc2P(c, b, e) * Nc2P(c, b, f) + 18014398509481984 for b in range(9))) - 134217728 * sum(Nc2P(c, b, e) + Nc2P(c, b, f) for b in range(9))) * Nep if NswP(c) == s else 0 for c in range(NHP**3))
@table(2, 1000, NnaP)
def NUrP(s: Nat, p: Nat, e: Nat) -> Real: return (real(NUsP(s, p, e)) - 134217728) / 67108864
@table(2, 1000, NnaP)
def NCUP(s: Nat, q: Nat, e: Nat) -> Real: return sum(NCCP(s, e, f) * NUrP(s, q, f) for f in range(NnaP))
def NGaP(p: Nat, q: Nat) -> Real: return sum(NUrP(s, p, e) * NCUP(s, q, e) for s in range(2) for e in range(NnaP))
NtP = sum(NGaP(p, p) for p in range(10**3))
assert 0 < NHP and 7 * real(NHP)**3 <= NtP #tP
@table(NHP**3, 9)
def NcTP(c: Nat, b: Nat) -> Nat: return sum(Nc2P(c, b, e) for e in range(NnaP))
@table(2, 1000)
def NUTP(s: Nat, p: Nat) -> Nat: return sum(NUsP(s, p, e) for e in range(NnaP))
def NcfP(s: Nat, c: Nat, b: Nat, p: Nat) -> Real: return (real(sum(Nc2P(c, b, e) * NUsP(s, p, e) + 18014398509481984 for e in range(NnaP))) - 134217728 * (NcTP(c, b) + NUTP(s, p))) * Nep
NeP = 0.027 * NXX + 7 / NtP * sum(NcfP(NswP(c), c, b, p)**2 * NwtP(Ny1(NHP, c, p, 0) + Ny1(NHP, c, p, 1) + Ny1(NHP, c, p, 2)) for c in range(NHP**3) for b in range(9) for p in range(10**3))
def Nr1P(p: Nat, x: Nat, y: Nat, z: Nat) -> Real: return NGaP(p, x - 10 + 10 * (y - 10) + 100 * (z - 10)) if x // 10 == 1 and y // 10 == 1 and z // 10 == 1 else 0
@table(19, 19, 19)
def Nr0P(a: Nat, b: Nat, c: Nat) -> Real: return sum(Nr1P(p, p % 10 + 19 - a, p // 10 % 10 + 19 - b, p // 100 % 10 + 19 - c) for p in range(10**3))
@table(19, 19, 19)
def NrP(a: Nat, b: Nat, c: Nat) -> Real: return 7 / 0.216 / NtP * sum(Nr0P(a if x == 0 else 18 - a, b if y == 0 else 18 - b, c if z == 0 else 18 - c) for x in range(2) for y in range(2) for z in range(2))
def NrYP(a: Nat, b: Nat, c: Nat) -> Real: return NrP(a, b, c) * NYi(0, dd(a, 9) + dd(b, 9) + dd(c, 9))
@table(19)
def NPP(a: Nat) -> Real: return sum(NrYP(a, b, c) for b in range(19) for c in range(19))
@table(19)
def NQP(a: Nat) -> Real: return sum(NrYP(a, b, c) * (-1)**(b + c) for b in range(19) for c in range(19))
@table(19)
def NRP(a: Nat) -> Real: return sum(NrYP(a, b, c) * NrP(a, b, c) for b in range(19) for c in range(19))
def NEP(x: Real, s: Real) -> Real: return NeP + sum(0.054 * NRP(a) - 16 * NPP(a) * cos(gg * (real(a) - 9) * s) - 12 * NQP(a) * cos(gg * (real(a) - 9) * (x + s)) + 12e-6 * abs(NQP(a) * (gg * (real(a) - 9))) for a in range(19))

def NparQ(i: Nat) -> Nat: ...
NHQ = NparQ(0)
NnaQ = NparQ(1)
def NUQ(p: Nat, e: Nat) -> Nat: ...
def NCQ(e: Nat, b: Nat, x: Nat) -> Nat: ...
def NilQ(y: Nat) -> Nat: ...
def NbeQ(y: Nat) -> Nat: ...
def NwiQ(y: Nat) -> Nat: ...
NDQ = gg / (2 * real(NHQ))
@table(300 * NHQ**2 + 1)
def NwtQ(y: Nat) -> Real: return NwiQ(y) / 2000 - 32 + NDQ**2 * (y + 1)
def NrdQ(y: Nat, x: Real) -> Real: return NwtQ(y) + NbeQ(y) / 16384 * (x - NDQ**2 * (real(4 * y + 3) + 1) / 4) - x
assert all((NilQ(y) == 0 or NilQ(y) <= 500 * (NDQ / 2 * sqrt(4 * y + 3) - 0.87 * NDQ)) and 500 * (NDQ / 2 * sqrt(4 * y + 3) + 0.87 * NDQ) < real(NilQ(y)) + NparQ(3) and all(0 <= 2 * NSL(NilQ(y) + i) + NrdQ(y, ((NilQ(y) + i + (1 if NbeQ(y) <= 16384 else 0)) / 500)**2) for i in range(NparQ(3))) for y in range(300 * NHQ**2 + 1)) #radQ
@table(NHQ**3, 9, NnaQ)
def Nc0Q(c: Nat, b: Nat, e: Nat) -> Nat:
    y = max(Ndg(NHQ, c, 1), Ndg(NHQ, c, 2))
    return Nzz(NCQ(e, b, (y * (y + 1) // 2 + min(Ndg(NHQ, c, 1), Ndg(NHQ, c, 2))) * NHQ + c % NHQ), 16777)
@table(NHQ**3, 9, 9)
def NG0Q(c: Nat, b: Nat, d: Nat) -> Nat: return (sum(Nc0Q(c, b, e) * Nc0Q(c, d, e) + 18014398509481984 for e in range(NnaQ)) + 9007199288295424 - 134217728 * sum(Nc0Q(c, b, e) + Nc0Q(c, d, e) for e in range(NnaQ))) // 67108864 + (16 if b == d else 0)
@table(NHQ**3, 9, NnaQ)
def Nc1Q(c: Nat, b: Nat, e: Nat) -> Nat: return (3 * Nc0Q(c, b, e) - (sum(NG0Q(c, b, d) * Nc0Q(c, d, e) + 18014398509481984 for d in range(9)) + 9007199288295424 - 134217728 * sum(NG0Q(c, b, d) + Nc0Q(c, d, e) for d in range(9))) // 67108864) // 2
@table(NHQ**3, 9, 9)
def NG1Q(c: Nat, b: Nat, d: Nat) -> Nat: return (sum(Nc1Q(c, b, e) * Nc1Q(c, d, e) + 18014398509481984 for e in range(NnaQ)) + 9007199288295424 - 134217728 * sum(Nc1Q(c, b, e) + Nc1Q(c, d, e) for e in range(NnaQ))) // 67108864 + (16 if b == d else 0)
@table(NHQ**3, 9, NnaQ)
def Nc2Q(c: Nat, b: Nat, e: Nat) -> Nat: return (3 * Nc1Q(c, b, e) - (sum(NG1Q(c, b, d) * Nc1Q(c, d, e) + 18014398509481984 for d in range(9)) + 9007199288295424 - 134217728 * sum(NG1Q(c, b, d) + Nc1Q(c, d, e) for d in range(9))) // 67108864) // 2
def NG2Q(c: Nat, b: Nat, d: Nat) -> Real: return (real(sum(Nc2Q(c, b, e) * Nc2Q(c, d, e) + 18014398509481984 for e in range(NnaQ))) - 134217728 * sum(Nc2Q(c, b, e) + Nc2Q(c, d, e) for e in range(NnaQ))) * Nep
def NswQ(c: Nat) -> Nat: return min(1, Ndg(NHQ, c, 2) - Ndg(NHQ, c, 1))
@table(2, 1000, NnaQ)
def NUsQ(s: Nat, p: Nat, e: Nat) -> Nat: return NUQ(p if s == 0 else p % 10 + p // 100 * 10 + p // 10 % 10 * 100, e)
assert all(psd(NnaQ, lambda i, j: (real(1) if i == j else 0) - (sum(real(NUsQ(s, p, i) * NUsQ(s, p, j) + 18014398509481984) for p in range(10**3)) - real(134217728) * sum(NUsQ(s, p, i) + NUsQ(s, p, j) for p in range(10**3))) * Nep) for s in range(2)) #UQ
assert all(psd(9, lambda i, j: (real(1) if i == j else 0) - NG2Q(c, i, j)) for c in range(NHQ**3)) #CQ
@table(2, NnaQ, NnaQ)
def NCCQ(s: Nat, e: Nat, f: Nat) -> Real: return sum((real(sum(Nc2Q(c, b, e) * Nc2Q(c, b, f) + 18014398509481984 for b in range(9))) - 134217728 * sum(Nc2Q(c, b, e) + Nc2Q(c, b, f) for b in range(9))) * Nep if NswQ(c) == s else 0 for c in range(NHQ**3))
@table(2, 1000, NnaQ)
def NUrQ(s: Nat, p: Nat, e: Nat) -> Real: return (real(NUsQ(s, p, e)) - 134217728) / 67108864
@table(2, 1000, NnaQ)
def NCUQ(s: Nat, q: Nat, e: Nat) -> Real: return sum(NCCQ(s, e, f) * NUrQ(s, q, f) for f in range(NnaQ))
def NGaQ(p: Nat, q: Nat) -> Real: return sum(NUrQ(s, p, e) * NCUQ(s, q, e) for s in range(2) for e in range(NnaQ))
NtQ = sum(NGaQ(p, p) for p in range(10**3))
assert 0 < NHQ and 7 * real(NHQ)**3 <= NtQ #tQ
@table(NHQ**3, 9)
def NcTQ(c: Nat, b: Nat) -> Nat: return sum(Nc2Q(c, b, e) for e in range(NnaQ))
@table(2, 1000)
def NUTQ(s: Nat, p: Nat) -> Nat: return sum(NUsQ(s, p, e) for e in range(NnaQ))
def NcfQ(s: Nat, c: Nat, b: Nat, p: Nat) -> Real: return (real(sum(Nc2Q(c, b, e) * NUsQ(s, p, e) + 18014398509481984 for e in range(NnaQ))) - 134217728 * (NcTQ(c, b) + NUTQ(s, p))) * Nep
NeQ = 0.027 * NXX + 7 / NtQ * sum(NcfQ(NswQ(c), c, b, p)**2 * NwtQ(Ny1(NHQ, c, p, 0) + Ny1(NHQ, c, p, 1) + Ny1(NHQ, c, p, 2)) for c in range(NHQ**3) for b in range(9) for p in range(10**3))
def Nr1Q(p: Nat, x: Nat, y: Nat, z: Nat) -> Real: return NGaQ(p, x - 10 + 10 * (y - 10) + 100 * (z - 10)) if x // 10 == 1 and y // 10 == 1 and z // 10 == 1 else 0
@table(19, 19, 19)
def Nr0Q(a: Nat, b: Nat, c: Nat) -> Real: return sum(Nr1Q(p, p % 10 + 19 - a, p // 10 % 10 + 19 - b, p // 100 % 10 + 19 - c) for p in range(10**3))
@table(19, 19, 19)
def NrQ(a: Nat, b: Nat, c: Nat) -> Real: return 7 / 0.216 / NtQ * sum(Nr0Q(a if x == 0 else 18 - a, b if y == 0 else 18 - b, c if z == 0 else 18 - c) for x in range(2) for y in range(2) for z in range(2))
def NrYQ(a: Nat, b: Nat, c: Nat) -> Real: return NrQ(a, b, c) * NYi(0, dd(a, 9) + dd(b, 9) + dd(c, 9))
@table(19)
def NPQ(a: Nat) -> Real: return sum(NrYQ(a, b, c) for b in range(19) for c in range(19))
@table(19)
def NQQ(a: Nat) -> Real: return sum(NrYQ(a, b, c) * (-1)**(b + c) for b in range(19) for c in range(19))
@table(19)
def NRQ(a: Nat) -> Real: return sum(NrYQ(a, b, c) * NrQ(a, b, c) for b in range(19) for c in range(19))
def NEQ(x: Real, s: Real) -> Real: return NeQ + sum(0.054 * NRQ(a) - 16 * NPQ(a) * cos(gg * (real(a) - 9) * s) - 12 * NQQ(a) * cos(gg * (real(a) - 9) * (x + s)) + 12e-6 * abs(NQQ(a) * (gg * (real(a) - 9))) for a in range(19))

def NEE(x: Real, s: Real) -> Real: return min(NEP(x, s), NEQ(x, s)) + 48 * (((1.0001 + cos(gg * x)) * NM1 + NM2) / 10000) + 0.005
assert all(NEE(0.15 + j / 1000000, Nsh(j // 300)) <= 2512.159 for j in range(300001)) #path
```

The certificate's arrays, by value or by size: Nkd = [8.253443394153715, 0.4183359378699727, 6.194061447093688, 0.7242977434415003, 58.15080390340913, 99.96051869404937]; Nw = [[1.0, 1.0, 1.0, 1.0, 1.0, 1.0], [1.0, 1.0, 1.0, 1.0, 1.0, 0.0]]; Nu = [[0.0, 13.7827786, 0.0432135, 4.0359706, 1.0113261, 0.9996422], [0.0, 13.524128, 0.0547386, 4.1204869, 1.0090237, 0.0]]; Nbd: 14501 × 7; NA: 6 × 7; NB: 6 × 7; Nnd: 14501; Nfd: 14501; Ned: 401; Nshl: 14501; Nsl: 4 × 401; Ncd: 100; NVt: 120001; NzlB: 14501; NzuB: 14501; NgXB: 1265; NLXB: 14501; NmXB: 14501; NgSB: 1265; NLSB: 14501; NmSB: 14501; NparB = [6, 150, 20, 1264, 12, 36, 4020]; NrpB = [295.0, 1004.9986839090843]; NcoB: 150 × 3; NwtB: 150; NstB: 36; NUvB: 150 × 36; NCvB: 36 × 12 × 84; NcnB: 84; NypB: 2 × 84 × 12; NzlA: 14501; NzuA: 14501; NgXA: 39576; NLXA: 14501; NmXA: 14501; NgSA: 39576; NLSA: 14501; NmSA: 14501; NparA = [35, 340, 30, 39575, 12, 54, 3090]; NrpA = [301.6, 772.4636607965499]; NcoA: 340 × 3; NwtA: 340; NstA: 54; NUvA: 340 × 54; NCvA: 54 × 12 × 8436; NcnA: 8436; NypA: 2 × 8436 × 12; Nsh: 1001; NUP: 1000 × 56; NCP: 56 × 9 × 11368; NilP: 235201; NbeP: 235201; NwiP: 235201; NparP = [28, 56, 9, 327]; NUQ: 1000 × 52; NCQ: 52 × 9 × 11368; NilQ: 235201; NbeQ: 235201; NwiQ: 235201; NparQ = [28, 52, 9, 327].

The calls to `show` printed:

```text
[4.223653590276774483312089 +/- 2.53e-14]
[1189.193089033172406665528 +/- 9.51e-9]
[64.49881445359646534032372 +/- 1.26e-13]
[83.83675348345504945574147 +/- 1.13e-15]
[-4.105337051900722785974934 +/- 2.06e-15]
[0.5207439590558345579715191 +/- 1.89e-17]
[0.007819655537478415413901473 +/- 2.77e-19]
[2495.773092730060829458338 +/- 5.14e-10]
[0.3593622098550796205469748 +/- 1.27e-17]
[0.002029816515273805827171514 +/- 7.10e-20]
[2459.814800439181360802721 +/- 5.14e-10]
```

## Proof

Comments that start with `-->` or `/->` are Lean's own output: what is new in the first goal and its hypotheses before the next tactic, apart from very long entries. In them, … is a subterm that hasn't changed since that goal or hypothesis was last shown.

```lean
/-! Bounds on the barrier. The lower bound is the trivial one. The upper bound compares
an upper bound on the energy along the straight path with a lower bound at its start.

* A1, A2: a sum-of-squares bound on the repulsion of fermions by their one-body density matrix.
* P1, C1, S1: Yukawa kernels, Poisson summation, neutrality, and the passage to a torus.
* D1: the passage from the continuum to arbitrarily fine lattices.
* O1, O2, L1, L2: certificates for the one-body problem, and the lower bound on the energy.
* U1 to U4: Slater determinants, dipole-free localised Bloch states, and their energy.
* B1, B2, F1, F2: the link to the numerical facts. -/
-- Part A1
noncomputable section
open Finset Function Filter Topology MeasureTheory Real
set_option maxHeartbeats 1000000
namespace W
macro "sc " x:ident : tactic => `(tactic| refine Finset.sum_congr rfl fun $x _ => ?_)
macro "sring" : tactic => `(tactic| ((repeat (refine Finset.sum_congr rfl fun _ _ => ?_)); ring1))
macro "sin1" : tactic => `(tactic| simp only [Finset.mul_sum, Finset.sum_mul, Finset.sum_div, ← Finset.sum_add_distrib, ← Finset.sum_sub_distrib, ← Finset.sum_neg_distrib])
lemma sum3 {α β γ : Type*} (s : Finset α) (t : Finset β) (u : Finset γ) (f : α → β → γ → ℝ) :
    ∑ a ∈ s, ∑ b ∈ t, ∑ c ∈ u, f a b c = ∑ b ∈ t, ∑ c ∈ u, ∑ a ∈ s, f a b c := by
  rw [sum_comm]; sc b; rw [sum_comm]
lemma sum4 {α β γ δ : Type*} (s : Finset α) (t : Finset β) (u : Finset γ) (v : Finset δ) (f : α → β → γ → δ → ℝ) :
    ∑ a ∈ s, ∑ b ∈ t, ∑ c ∈ u, ∑ d ∈ v, f a b c d = ∑ c ∈ u, ∑ d ∈ v, ∑ a ∈ s, ∑ b ∈ t, f a b c d := by
  rw [← sum3]; sc c; rw [← sum3]
section
variable {S : Type} [Fintype S] [Nonempty S] {N : ℕ}
def An (i : Fin N) (f : S → ℝ) (ψ : (Fin N → S) → ℝ) (X : Fin N → S) : ℝ := ∑ y, f y * ψ (update X i y)
def av (F : (Fin N → S) → ℝ) : ℝ := ∑ X, F X / Fintype.card S
def TT (i : Fin N) (f g : S → ℝ) (ψ φ : (Fin N → S) → ℝ) : ℝ := av fun X => An i f ψ X * An i g φ X
lemma av_nn {F : (Fin N → S) → ℝ} (h : ∀ X, 0 ≤ F X) : 0 ≤ av F := sum_nonneg fun X _ => div_nonneg (h X) (by positivity)
lemma sum_upd (i : Fin N) (F : (Fin N → S) → S → ℝ) : ∑ X, ∑ y, F (update X i y) (X i) = ∑ X, ∑ y, F X y := by
  rw [← Fintype.sum_prod_type', ← Fintype.sum_prod_type']
  --> ⊢ ∑ x, F (update x.1 i x.2) (x.1 i) = ∑ x, F x.1 x.2
  exact Fintype.sum_bijective (fun p => (update p.1 i p.2, p.1 i)) (Involutive.bijective fun p => by simp) _ _ fun _ => rfl
lemma av_upd (i : Fin N) (F : (Fin N → S) → ℝ) : av (fun X => ∑ y, F (update X i y)) = ∑ X, F X := by
  rw [av, ← sum_div, sum_upd i fun X _ => F X]; /-> ⊢ (∑ X, ∑ y, F X) / ↑(Fintype.card S) = ∑ X, F X -/ simp [← mul_sum]
lemma TT_eq (i : Fin N) (f g : S → ℝ) (ψ φ) : TT i f g ψ φ = ∑ X, f (X i) * ψ X * An i g φ X := by
  rw [← av_upd i, TT]; congr; ext X; rw [An, sum_mul]; /-> X : Fin N → S  ⊢ ∑ i_1, f i_1 * ψ (update X i i_1) * An i g φ X = ∑ y, f (update X i y i) * ψ (update X i y) * An i g φ (update X i y) -/ simp [An]
lemma TT_symm (i : Fin N) (f g : S → ℝ) (ψ φ) : TT i f g ψ φ = TT i g f φ ψ := by simp [TT, mul_comm]
def Anti (I : Finset (Fin N)) (ψ : (Fin N → S) → ℝ) : Prop := ∀ i ∈ I, ∀ j ∈ I, i ≠ j → ∀ X, ψ (X ∘ Equiv.swap i j) = - ψ X
lemma pauli (I : Finset (Fin N)) (Θ : S → (Fin N → S) → ℝ) (h : ∀ y, Anti I (Θ y)) :
    ∑ i ∈ I, ∑ X, ∑ y, Θ y X * Θ (X i) (update X i y) ≤ ∑ X, ∑ y, Θ y X * Θ y X := by
  set t := ∑ X, ∑ y, Θ y X * Θ y X
  --> ⊢ ∑ i ∈ I, ∑ X, ∑ y, Θ y X * Θ (X i) (update X i y) ≤ t
  let s := fun i => ∑ X, ∑ y, Θ y X * Θ (X i) (update X i y)
  have h1 : ∀ i ∈ I, ∀ j ∈ I, ∑ X : Fin N → S, ∑ y, Θ (X i) (update X i y) * Θ (X j) (update X j y) = (if i = j then t + s j else 0) - s j := by
    intro i hi j hj
    --> i : Fin N;  hi : i ∈ I;  j : Fin N;  hj : j ∈ I
    rw [← sum_upd i]
    --> ⊢ ∑ X, ∑ y, Θ (update X i y i) (update (update X i y) i (X i)) * Θ (update X i y j) (update (update X i y) j (X i)) = …
    by_cases e : i = j
    --> e : i = j
    · subst e; /-> hj : i ∈ I  ⊢ ∑ X, ∑ y, … * Θ (update X i y i) (update (update X i y) i (X i)) = (if i = i then t + s i else 0) - s i -/ simp [t]
    --> e : ¬i = j
    · simp only [e, if_false, zero_sub, s, ← sum_neg_distrib]; sc X; sc y
      --> X : Fin N → S;  x✝¹ : X ∈ univ;  y : S;  x✝ : y ∈ univ  ⊢ … = -(Θ y X * Θ (X j) (update X j y))
      have : update (update X i y) j (X i) = update X j y ∘ Equiv.swap i j := by
        ext k; simp only [comp, update_apply, Equiv.swap_apply_def]; /-> k : Fin N  ⊢ (if k = j then X i else if k = i then y else X k) = if (if k = i then j else if k = j then i else k) = j then y else X (if k = i then j else if k = j then i else k) -/ grind
      rw [this, h _ i hi j hj e]; /-> ⊢ … * -Θ (update X i y j) (update X j y) = -(Θ y X * Θ (X j) (update X j y)) -/ simp [Ne.symm e]
  have h2 : 0 ≤ ∑ X, ∑ y, (Θ y X - ∑ i ∈ I, Θ (X i) (update X i y))^2 := by positivity
  simp only [sub_sq] at h2
  --> h2 : 0 ≤ ∑ x, ∑ x_1, (Θ x_1 x ^ 2 - 2 * Θ x_1 x * ∑ i ∈ I, Θ (x i) (update x i x_1) + (∑ i ∈ I, Θ (x i) (update x i x_1)) ^ 2)
  simp only [sq, sum_mul_sum, sum_add_distrib, sum_sub_distrib] at h2
  --> h2 : 0 ≤ ∑ x, ∑ x_1, Θ x_1 x * Θ x_1 x - ∑ x, ∑ x_1, … + ∑ x, ∑ x_1, ∑ i ∈ I, ∑ j ∈ I, Θ (x i) (update x i x_1) * Θ (x j) (update x j x_1)
  rw [sum4, sum_congr rfl fun i hi => sum_congr rfl (h1 i hi)] at h2
  --> h2 : 0 ≤ … + ∑ i ∈ I, ∑ x ∈ I, ((if i = x then t + s x else 0) - s x)
  have h3 : ∑ X, ∑ y, 2 * Θ y X * ∑ i ∈ I, Θ (X i) (update X i y) = 2 * ∑ i ∈ I, s i := by
    simp only [s]; rw [sum3]; sin1; /-> ⊢ ∑ x, ∑ x_1, ∑ i ∈ I, 2 * Θ x_1 x * Θ (x i) (update x i x_1) = ∑ x, ∑ x_1, ∑ i ∈ I, 2 * (Θ x_1 x * Θ (x i) (update x i x_1)) -/ sring
  simp [h3, sum_add_distrib] at h2
  --> h2 : 0 ≤ ∑ x, ∑ x_1, Θ x_1 x * Θ x_1 x - 2 * ∑ i ∈ I, s i + (↑(#I) * t + ∑ i ∈ I, s i - ↑(#I) * ∑ i ∈ I, s i)
  change ∑ i ∈ I, s i ≤ t
  have : (0:ℝ) ≤ I.card := by positivity
  change 0 ≤ t - _ + _ at h2
  --> h2 : 0 ≤ t - 2 * ∑ i ∈ I, s i + (↑(#I) * t + ∑ i ∈ I, s i - ↑(#I) * ∑ i ∈ I, s i)
  nlinarith
lemma pauli2 {I : Finset (Fin N)} {ψ φ : (Fin N → S) → ℝ} (h : Anti I ψ) (h' : Anti I φ) (f g : S → ℝ) (c : ℝ) :
    ∑ i ∈ I, (TT i f f ψ ψ + c * TT i g f ψ φ + c * TT i f g φ ψ + c^2 * TT i g g φ φ) ≤
    (∑ y, f y ^2) * (∑ X, ψ X^2) + 2 * c * (∑ y, g y * f y) * (∑ X, ψ X * φ X) + c^2 * (∑ y, g y ^2) * (∑ X, φ X^2) := by
  have := pauli I (fun y X => f y * ψ X + c * g y * φ X) (fun y i hi j hj e X => by simp only [h i hi j hj e, h' i hi j hj e]; /-> y : S;  i : Fin N;  hi : i ∈ I;  j : Fin N;  hj : j ∈ I;  e : i ≠ j;  X : Fin N → S  ⊢ f y * -ψ X + c * g y * -φ X = -(f y * ψ X + c * g y * φ X) -/ ring)
  --> this : ∑ i ∈ I, ∑ X, ∑ y, (f y * ψ X + c * g y * φ X) * (f (X i) * ψ (update X i y) + c * g (X i) * φ (update X i y)) ≤ ∑ X, ∑ y, (f y * ψ X + c * g y * φ X) * (f y * ψ X + c * g y * φ X)
  refine le_trans (le_of_eq ?_) (this.trans_eq ?_)
  --> ⊢ … = ∑ i ∈ I, ∑ X, ∑ y, (f y * ψ X + c * g y * φ X) * (f (X i) * ψ (update X i y) + c * g (X i) * φ (update X i y))
  · simp only [TT_eq, An]; sin1; /-> ⊢ ∑ x ∈ I, ∑ x_1, ∑ x_2, (f (x_1 x) * ψ x_1 * (f x_2 * ψ (update x_1 x x_2)) + c * (g (x_1 x) * ψ x_1 * (f x_2 * φ (update x_1 x x_2))) + c * (f (x_1 x) * φ x_1 * (g x_2 * ψ (update x_1 x x_2))) + c ^ 2 * (g (x_1 x) * φ x_1 * (g x_2 * φ (update x_1 x x_2)))) = … -/ sring
  --> ⊢ ∑ X, ∑ y, (f y * ψ X + c * g y * φ X) * (f y * ψ X + c * g y * φ X) = …
  · sin1; /-> ⊢ … = ∑ x, ∑ x_1, (f x_1 ^ 2 * ψ x ^ 2 + 2 * c * (g x_1 * f x_1) * (ψ x * φ x) + c ^ 2 * g x_1 ^ 2 * φ x ^ 2) -/ sring
def TW (i : Fin N) (W : (Fin N → S) → ℝ) (f g : S → ℝ) (ψ : (Fin N → S) → ℝ) : ℝ := av fun X => W X * (An i f ψ X * An i g ψ X)
lemma core {I : Finset (Fin N)} {ψ : (Fin N → S) → ℝ} (h : Anti I ψ) (hn : ∑ X, ψ X^2 = 1) (U : Fin N → S → ℝ) (φ : S → ℝ)
    (hU : ∀ i ∈ I, U i = φ) (c : ℝ) (f f2 g : S → ℝ) :
    (∑ y, g y * f2 y) * (∑ X, ψ X^2 * (∑ j, U j (X j) - c)) - (∑ y, g y^2) / 4 * (∑ X, ψ X^2 * (∑ j, U j (X j) - c)^2) - ∑ y, f2 y^2
    ≤ ∑ i ∈ I, (TW i (fun X => ∑ j ∈ {i}ᶜ, U j (X j)) f g ψ - c * TT i f g ψ ψ + TT i (f - f2) (φ * g) ψ ψ + TT i g (φ * f2) ψ ψ
      + TT i (f - f2) (f - f2) ψ ψ - TT i f2 f2 ψ ψ) := by
  let Φ := fun X : Fin N → S => (∑ j, U j (X j) - c) * ψ X
  have h' : Anti I Φ := by
    intro i hi j hj e X
    --> i : Fin N;  hi : i ∈ I;  j : Fin N;  hj : j ∈ I;  e : i ≠ j;  X : Fin N → S
    --> ⊢ Φ (X ∘ ⇑(Equiv.swap i j)) = -Φ X
    simp only [Φ, h i hi j hj e, mul_neg]
    --> ⊢ -((∑ j_1, U j_1 ((X ∘ ⇑(Equiv.swap i j)) j_1) - c) * ψ X) = -((∑ j, U j (X j) - c) * ψ X)
    congr 3
    --> ⊢ ∑ j_1, U j_1 ((X ∘ ⇑(Equiv.swap i j)) j_1) = ∑ j, U j (X j)
    refine Fintype.sum_equiv (Equiv.swap i j) _ _ fun k => ?_
    --> k : Fin N  ⊢ U k ((X ∘ ⇑(Equiv.swap i j)) k) = U ((Equiv.swap i j) k) (X ((Equiv.swap i j) k))
    simp only [comp, Equiv.swap_apply_def]; /-> ⊢ U k (X (if k = i then j else if k = j then i else k)) = U (if k = i then j else if k = j then i else k) (X (if k = i then j else if k = j then i else k)) -/ split_ifs <;> simp [*]
  have h1 := pauli2 h h' f2 g (-1/2)
  --> h1 : ∑ i ∈ I, (TT i f2 f2 ψ ψ + -1 / 2 * TT i g f2 ψ Φ + -1 / 2 * TT i f2 g Φ ψ + (-1 / 2) ^ 2 * TT i g g Φ Φ) ≤ (∑ y, f2 y ^ 2) * ∑ X, ψ X ^ 2 + (2 * (-1 / 2) * ∑ y, g y * f2 y) * ∑ X, ψ X * Φ X + ((-1 / 2) ^ 2 * ∑ y, g y ^ 2) * ∑ X, Φ X ^ 2
  have h2 : ∀ i ∈ I, ∀ g X, An i g Φ X = (∑ j ∈ {i}ᶜ, U j (X j) - c) * An i g ψ X + An i (φ * g) ψ X := by
    intro i hi g X
    --> h1 : ∑ i ∈ I, (TT i f2 f2 ψ ψ + -1 / 2 * TT i g✝ f2 ψ Φ + -1 / 2 * TT i f2 g✝ Φ ψ + (-1 / 2) ^ 2 * TT i g✝ g✝ Φ Φ) ≤ (∑ y, f2 y ^ 2) * ∑ X, ψ X ^ 2 + (2 * (-1 / 2) * ∑ y, g✝ y * f2 y) * ∑ X, ψ X * Φ X + ((-1 / 2) ^ 2 * ∑ y, g✝ y ^ 2) * ∑ X, Φ X ^ 2
    --> i : Fin N;  hi : i ∈ I;  X : Fin N → S
    simp only [An, mul_sum, ← sum_add_distrib, Φ]; sc y
    --> y : S;  x✝ : y ∈ univ
    --> ⊢ g y * ((∑ j, U j (update X i y j) - c) * ψ (update X i y)) = (∑ j ∈ {i}ᶜ, U j (X j) - c) * (g y * ψ (update X i y)) + (φ * g) y * ψ (update X i y)
    rw [Fintype.sum_eq_add_sum_compl i, sum_congr rfl (g := fun j => U j (X j)) (fun j hj => by rw [update_of_ne (by simpa using hj)])]
    --> ⊢ g y * ((U i (update X i y i) + ∑ j ∈ {i}ᶜ, U j (X j) - c) * ψ (update X i y)) = …
    simp only [hU i hi, update_self, Pi.mul_apply]; /-> ⊢ g y * ((φ y + ∑ j ∈ {i}ᶜ, U j (X j) - c) * ψ (update X i y)) = … + φ y * g y * ψ (update X i y) -/ ring
  have e1 : ∑ X, ψ X * Φ X = ∑ X, ψ X^2 * (∑ j, U j (X j) - c) := by simp only [Φ]; /-> ⊢ ∑ x, ψ x * ((∑ j, U j (x j) - c) * ψ x) = ∑ X, ψ X ^ 2 * (∑ j, U j (X j) - c) -/ sring
  have e2 : ∑ X, Φ X^2 = ∑ X, ψ X^2 * (∑ j, U j (X j) - c)^2 := by simp only [Φ]; /-> ⊢ ∑ x, ((∑ j, U j (x j) - c) * ψ x) ^ 2 = ∑ X, ψ X ^ 2 * (∑ j, U j (X j) - c) ^ 2 -/ sring
  rw [hn, e1, e2, ← neg_le_neg_iff, ← sum_neg_distrib] at h1
  --> h1 : -((∑ y, f2 y ^ 2) * 1 + (2 * (-1 / 2) * ∑ y, g y * f2 y) * ∑ X, ψ X ^ 2 * (∑ j, U j (X j) - c) + ((-1 / 2) ^ 2 * ∑ y, g y ^ 2) * ∑ X, ψ X ^ 2 * (∑ j, U j (X j) - c) ^ 2) ≤ ∑ x ∈ I, -(TT x f2 f2 ψ ψ + -1 / 2 * TT x g f2 ψ Φ + -1 / 2 * TT x f2 g Φ ψ + (-1 / 2) ^ 2 * TT x g g Φ Φ)
  refine le_trans (by linarith) (h1.trans (sum_le_sum fun i hi => ?_))
  --> i : Fin N;  hi : i ∈ I
  --> ⊢ -(TT i f2 f2 ψ ψ + -1 / 2 * TT i g f2 ψ Φ + -1 / 2 * TT i f2 g Φ ψ + (-1 / 2) ^ 2 * TT i g g Φ Φ) ≤ … - TT i f2 f2 ψ ψ
  rw [← sub_nonneg]
  --> ⊢ 0 ≤ … - -(TT i f2 f2 ψ ψ + -1 / 2 * TT i g f2 ψ Φ + -1 / 2 * TT i f2 g Φ ψ + (-1 / 2) ^ 2 * TT i g g Φ Φ)
  refine (av_nn fun X => sq_nonneg (An i (f - f2) ψ X + An i g Φ X / 2)).trans_eq ?_
  --> ⊢ (av fun X => (An i (f - f2) ψ X + An i g Φ X / 2) ^ 2) = …
  simp only [TT, TW, av, mul_sum univ, ← sum_add_distrib, ← sum_sub_distrib, ← sum_neg_distrib]; sc X
  --> X : Fin N → S;  x✝ : X ∈ univ  ⊢ (long)
  have : An i (f - f2) ψ X = An i f ψ X - An i f2 ψ X := by simp [An, sub_mul]
  simp only [h2 i hi, this]; ring
end
def bil {Γ : Type} [Fintype Γ] (γ : Γ → Γ → ℝ) (f g : Γ → ℝ) : ℝ := ∑ y, ∑ z, γ y z * (f y * g z)
structure DM {Γ : Type} [Fintype Γ] (γ : Γ → Γ → ℝ) : Prop where
  sym : ∀ x y, γ x y = γ y x
  pos : ∀ f, 0 ≤ bil γ f f
  le : ∀ f, bil γ f f ≤ ∑ x, f x^2
section
variable {Γ O : Type} [Fintype Γ] [AddCommGroup Γ] [Fintype O] {N : ℕ}
def ind : Γ ⊕ O → ℝ := Sum.elim 1 0
def loc : Γ ⊕ O → Γ := Sum.elim id 0
def ex (f : Γ → ℝ) (s : Γ ⊕ O) : ℝ := ind s * f (loc s)
@[simp] lemma ex_l (f : Γ → ℝ) (x) : ex f (.inl x : Γ ⊕ O) = f x := by simp [ex, ind, loc]
@[simp] lemma ex_r (f : Γ → ℝ) (x) : ex f (.inr x : Γ ⊕ O) = 0 := by simp [ex, ind, loc]
variable (ψ : (Fin N → Γ ⊕ O) → ℝ) (sp : Fin N → Bool)
def gam (y z : Γ) : ℝ := ∑ i, av fun X => ψ (update X i (.inl y)) * ψ (update X i (.inl z)) / 2
lemma An_ex (i f X) : An i (ex f) ψ X = ∑ y, f y * ψ (update X i (.inl y)) := by simp [An]
lemma TT_gam (f g : Γ → ℝ) : ∑ i, TT i (ex f) (ex g) ψ ψ = 2 * bil (gam ψ) f g := by
  simp only [TT, av, An_ex, sum_mul_sum, bil, gam]; sin1; rw [sum4]; /-> ⊢ ∑ c, ∑ d, ∑ a, ∑ b, f c * ψ (update b a (Sum.inl c)) * (g d * ψ (update b a (Sum.inl d))) / ↑(Fintype.card (Γ ⊕ O)) = ∑ x, ∑ x_1, ∑ x_2, ∑ i, 2 * (ψ (update i x_2 (Sum.inl x)) * ψ (update i x_2 (Sum.inl x_1)) / 2 / ↑(Fintype.card (Γ ⊕ O)) * (f x * g x_1)) -/ sring
lemma gam_diag (f : Γ → ℝ) : ∑ X, ψ X^2 * ∑ i, ex f (X i) = 2 * ∑ x, gam ψ x x * f x := by
  simp only [gam]; sin1; rw [sum_comm]; conv_rhs => rw [sum_comm]
  --> ⊢ ∑ y, ∑ x, ψ x ^ 2 * ex f (x y) = ∑ y, ∑ x, 2 * ((av fun X => ψ (update X y (Sum.inl x)) * ψ (update X y (Sum.inl x)) / 2) * f x)
  sc i; rw [← av_upd i]; simp [av]; sin1; rw [sum_comm]; /-> i : Fin N;  x✝ : i ∈ univ  ⊢ ∑ y, ∑ x, ψ (update x i (Sum.inl y)) ^ 2 * f y / (↑(Fintype.card Γ) + ↑(Fintype.card O)) = ∑ x, ∑ i_1, 2 * (ψ (update i_1 i (Sum.inl x)) * ψ (update i_1 i (Sum.inl x)) / 2 / (↑(Fintype.card Γ) + ↑(Fintype.card O)) * f x) -/ sring
structure St : Prop where
  anti : ∀ σ, Anti {i | sp i = σ} ψ
  nrm : ∑ X, ψ X^2 = 1
def pairE (u : Bool → Γ → ℝ) (X : Fin N → Γ ⊕ O) : ℝ := ∑ i, ∑ j ∈ {i}ᶜ, ind (X i) * ind (X j) * u (sp i == sp j) (loc (X i) - loc (X j)) / 2
def fld (u : Bool → Γ → ℝ) (σ : Bool) (x : Γ) (X : Fin N → Γ ⊕ O) : ℝ := ∑ j, ex (fun y => u (σ == sp j) (x - y)) (X j)
variable {ψ sp}
lemma St.dm (h : St ψ sp) : DM (gam ψ) := by
  refine ⟨fun x y => by simp [gam, mul_comm], fun f => ?_, fun f => ?_⟩
  --> f : Γ → ℝ  ⊢ 0 ≤ bil (gam ψ) f f
  · have : 0 ≤ ∑ i, TT i (ex f) (ex f) ψ ψ := sum_nonneg fun i _ => av_nn fun X => mul_self_nonneg _
    linarith [TT_gam ψ f f]
  --> f : Γ → ℝ  ⊢ bil (gam ψ) f f ≤ ∑ x, f x ^ 2
  · have := sum_le_sum (s := univ) fun σ _ => pauli2 (h.anti σ) (h.anti σ) (ex f) 0 0
    --> this : ∑ i, ∑ i with sp i = i, (TT i (ex f) (ex f) ψ ψ + 0 * TT i 0 (ex f) ψ ψ + 0 * TT i (ex f) 0 ψ ψ + 0 ^ 2 * TT i 0 0 ψ ψ) ≤ ∑ i, ((∑ y, ex f y ^ 2) * ∑ X, ψ X ^ 2 + (2 * 0 * ∑ y, 0 y * ex f y) * ∑ X, ψ X * ψ X + (0 ^ 2 * ∑ y, 0 y ^ 2) * ∑ X, ψ X ^ 2)
    rw [sum_fiberwise] at this
    --> this : ∑ i, (TT i (ex f) (ex f) ψ ψ + 0 * TT i 0 (ex f) ψ ψ + 0 * TT i (ex f) 0 ψ ψ + 0 ^ 2 * TT i 0 0 ψ ψ) ≤ ∑ i, ((∑ y, ex f y ^ 2) * ∑ X, ψ X ^ 2 + (2 * 0 * ∑ y, 0 y * ex f y) * ∑ X, ψ X * ψ X + (0 ^ 2 * ∑ y, 0 y ^ 2) * ∑ X, ψ X ^ 2)
    simpa [TT_gam, h.nrm] using this
def exch (γ : Γ → Γ → ℝ) (φ f f2 g : Γ → ℝ) : ℝ := bil γ (f - f2) (φ * g) + bil γ g (φ * f2) + bil γ (f - f2) (f - f2) - bil γ f2 f2 + ∑ y, f2 y^2
lemma St.core (h : St ψ sp) (u : Bool → Γ → ℝ) (x : Γ) (c : ℝ) (f f2 g : Γ → ℝ) :
    ∑ X, ψ X^2 * ∑ σ, ((∑ y, g y * f2 y) * (fld sp u σ x X - c) - (∑ y, g y^2) / 4 * (fld sp u σ x X - c)^2)
    + 2 * (c * bil (gam ψ) f g) - 2 * exch (gam ψ) (fun y => u true (x - y)) f f2 g
    ≤ ∑ i, TW i (fun X => ∑ j ∈ {i}ᶜ, ex (fun y => u (sp i == sp j) (x - y)) (X j)) (ex f) (ex g) ψ := by
  have := sum_le_sum (s := univ) fun σ _ => W.core (h.anti σ) h.nrm (fun j => ex (fun y => u (σ == sp j) (x - y))) (ex fun y => u true (x - y))
    (by simp +contextual) c (ex f) (ex f2) (ex g)
  have e : ∀ F : Bool → Fin N → ℝ, ∑ σ, ∑ i with sp i = σ, F σ i = ∑ i, F (sp i) i := fun F => by
    --> F : Bool → Fin N → ℝ  ⊢ ∑ σ, ∑ i with sp i = σ, F σ i = ∑ i, F (sp i) i
    simp only [sum_filter]; rw [sum_comm]; /-> ⊢ (∑ y, ∑ x, if sp y = x then F x y else 0) = ∑ i, F (sp i) i -/ simp
  have e1 : ∀ f g : Γ → ℝ, ex (O := O) f - ex g = ex (f - g) := fun f g => by ext (s|s) <;> simp
  have e2 : ∀ f g : Γ → ℝ, ex (O := O) f * ex g = ex (f * g) := fun f g => by ext (s|s) <;> simp
  rw [e] at this
  simp [e1, e2, sum_add_distrib, ← mul_sum, TT_gam, -Fintype.sum_bool, -Fintype.univ_bool] at this
  have e3 (a b : ℝ) : ∑ X, ψ X^2 * ∑ σ, (a * (fld sp u σ x X - c) - b * (fld sp u σ x X - c)^2) =
      a * ∑ σ, ∑ X, ψ X^2 * (fld sp u σ x X - c) - b * ∑ σ, ∑ X, ψ X^2 * (fld sp u σ x X - c)^2 := by
    sin1; rw [sum_comm]; /-> ⊢ ∑ y, ∑ x_1, ψ x_1 ^ 2 * (a * (fld sp u y x x_1 - c) - b * (fld sp u y x x_1 - c) ^ 2) = ∑ x_1, ∑ x_2, (a * (ψ x_2 ^ 2 * (fld sp u x_1 x x_2 - c)) - b * (ψ x_2 ^ 2 * (fld sp u x_1 x x_2 - c) ^ 2)) -/ sring
  rw [e3]; simp only [fld, exch]; /-> ⊢ (∑ y, g y * f2 y) * ∑ σ, ∑ X, ψ X ^ 2 * (∑ j, ex (fun y => u (σ == sp j) (x - y)) (X j) - c) - (∑ y, g y ^ 2) / 4 * ∑ σ, ∑ X, ψ X ^ 2 * (∑ j, ex (fun y => u (σ == sp j) (x - y)) (X j) - c) ^ 2 + 2 * (c * bil (gam ψ) f g) - 2 * (bil (gam ψ) (f - f2) ((fun y => u true (x - y)) * g) + bil (gam ψ) g ((fun y => u true (x - y)) * f2) + bil (gam ψ) (f - f2) (f - f2) - bil (gam ψ) f2 f2 + ∑ y, f2 y ^ 2) ≤ … -/ linarith
lemma St.pos {D E : Type} [Fintype D] [Fintype E] (h : St ψ sp) (u : Bool → Γ → ℝ) (ε : ℝ) (hε : 0 ≤ ε) (hu : ∀ b x, -ε ≤ u b x) (c : Γ → ℝ)
    (f f2 g : D → Γ → Γ → ℝ) (G : E → Γ → Γ → ℝ)
    (hr : ∀ x (v : Γ → ℝ), v x^2 = 2 * ∑ d, (∑ y, f d x y * v y) * (∑ y, g d x y * v y) + ∑ e, (∑ y, G e x y * v y)^2) :
    ∑ X, ψ X^2 * ∑ σ, ∑ x, ((∑ d, ∑ y, g d x y * f2 d x y) * (fld sp u σ x X - c x) - (∑ d, ∑ y, g d x y^2) / 4 * (fld sp u σ x X - c x)^2)
    + 2 * ∑ d, ∑ x, c x * bil (gam ψ) (f d x) (g d x) - 2 * ∑ d, ∑ x, exch (gam ψ) (fun y => u true (x - y)) (f d x) (f2 d x) (g d x)
    ≤ ∑ X, ψ X^2 * pairE sp u X + ε * N * ∑ e, ∑ x, bil (gam ψ) (G e x) (G e x) := by
  have := sum_le_sum (s := univ) fun d _ => sum_le_sum (s := univ) fun x _ => h.core u x (c x) (f d x) (f2 d x) (g d x)
  --> this : ∑ i, ∑ i_1, (∑ X, ψ X ^ 2 * ∑ σ, ((∑ y, g i i_1 y * f2 i i_1 y) * (fld sp u σ i_1 X - c i_1) - (∑ y, g i i_1 y ^ 2) / 4 * (fld sp u σ i_1 X - c i_1) ^ 2) + 2 * (c i_1 * bil (gam ψ) (f i i_1) (g i i_1)) - 2 * exch (gam ψ) (fun y => u true (i_1 - y)) (f i i_1) (f2 i i_1) (g i i_1)) ≤ ∑ i, ∑ i_1, ∑ i_2, TW i_2 (fun X => ∑ j ∈ {i_2}ᶜ, ex (fun y => u (sp i_2 == sp j) (i_1 - y)) (X j)) (ex (f i i_1)) (ex (g i i_1)) ψ
  refine le_trans (le_of_eq ?_) (this.trans ?_)
  --> ⊢ … = ∑ i, ∑ i_1, (∑ X, ψ X ^ 2 * ∑ σ, ((∑ y, g i i_1 y * f2 i i_1 y) * (fld sp u σ i_1 X - c i_1) - (∑ y, g i i_1 y ^ 2) / 4 * (fld sp u σ i_1 X - c i_1) ^ 2) + 2 * (c i_1 * bil (gam ψ) (f i i_1) (g i i_1)) - 2 * exch (gam ψ) (fun y => u true (i_1 - y)) (f i i_1) (f2 i i_1) (g i i_1))
  · conv_rhs => enter [2, d]; rw [sum_sub_distrib, sum_add_distrib, ← mul_sum, ← mul_sum]
    --> ⊢ … = ∑ d, (∑ x, ∑ X, ψ X ^ 2 * ∑ σ, ((∑ y, g d x y * f2 d x y) * (fld sp u σ x X - c x) - (∑ y, g d x y ^ 2) / 4 * (fld sp u σ x X - c x) ^ 2) + 2 * ∑ i, c i * bil (gam ψ) (f d i) (g d i) - 2 * ∑ i, exch (gam ψ) (fun y => u true (i - y)) (f d i) (f2 d i) (g d i))
    rw [sum_sub_distrib, sum_add_distrib, ← mul_sum, ← mul_sum]; congr 2
    --> ⊢ … = ∑ x, ∑ x_1, ∑ X, ψ X ^ 2 * ∑ σ, ((∑ y, g x x_1 y * f2 x x_1 y) * (fld sp u σ x_1 X - c x_1) - (∑ y, g x x_1 y ^ 2) / 4 * (fld sp u σ x_1 X - c x_1) ^ 2)
    rw [← sum3]; sc X; simp only [← mul_sum]; congr 1; rw [← sum3]; sc σ; rw [sum_comm]; sc x
    --> X : Fin N → Γ ⊕ O;  x✝² : X ∈ univ;  σ : Bool;  x✝¹ : σ ∈ univ;  x : Γ;  x✝ : x ∈ univ
    --> ⊢ … - … = ∑ x_1, ((∑ y, g x_1 x y * f2 x_1 x y) * (fld sp u σ x X - c x) - (∑ y, g x_1 x y ^ 2) / 4 * (fld sp u σ x X - c x) ^ 2)
    rw [sum_sub_distrib, ← sum_mul, ← sum_mul, ← sum_div]
  --> ⊢ ∑ i, ∑ i_1, ∑ i_2, TW i_2 (fun X => ∑ j ∈ {i_2}ᶜ, ex (fun y => u (sp i_2 == sp j) (i_1 - y)) (X j)) (ex (f i i_1)) (ex (g i i_1)) ψ ≤ …
  clear this
  let w := fun i x (X : Fin N → Γ ⊕ O) => ∑ j ∈ {i}ᶜ, ex (fun y => u (sp i == sp j) (x - y)) (X j)
  have hw (i x X) : -(ε * N) ≤ w i x X := by
    refine le_trans ?_ (sum_le_sum (f := fun _ => -ε) fun j _ => by cases X j <;> simp [hu, hε])
    --> ⊢ -(ε * ↑N) ≤ ∑ i ∈ {i}ᶜ, -ε
    have : (#({i}ᶜ : Finset _) : ℝ) ≤ N := by simpa using card_le_univ ({i}ᶜ : Finset _)
    --> this : ↑(#{i}ᶜ) ≤ ↑N
    simp; /-> ⊢ ↑(#{i}ᶜ) * ε ≤ ε * ↑N -/ nlinarith
  have e1 : ∑ X, ψ X^2 * pairE sp u X = ∑ x, ∑ i, av fun X => w i x X * ψ (update X i (.inl x))^2 / 2 := by
    simp only [pairE, mul_sum univ]; rw [sum_comm]; conv_rhs => rw [sum_comm]
    --> ⊢ ∑ y, ∑ x, ψ x ^ 2 * ∑ j ∈ {y}ᶜ, ind (x y) * ind (x j) * u (sp y == sp j) (loc (x y) - loc (x j)) / 2 = ∑ y, ∑ x, av fun X => w y x X * ψ (update X y (Sum.inl x)) ^ 2 / 2
    sc i; rw [← av_upd i]; simp only [av]; rw [sum_comm]; sc X
    --> i : Fin N;  x✝¹ : i ∈ univ;  X : Fin N → Γ ⊕ O;  x✝ : X ∈ univ
    --> ⊢ (∑ y, ψ (update X i y) ^ 2 * ∑ j ∈ {i}ᶜ, ind (update X i y i) * ind (update X i y j) * u (sp i == sp j) (loc (update X i y i) - loc (update X i y j)) / 2) / ↑(Fintype.card (Γ ⊕ O)) = ∑ x, w i x X * ψ (update X i (Sum.inl x)) ^ 2 / 2 / ↑(Fintype.card (Γ ⊕ O))
    rw [← sum_div]; congr 1; simp [w, ex, ind, loc]; sc x; sin1
    --> x : Γ;  x✝ : x ∈ univ
    --> ⊢ ∑ i_1 ∈ {i}ᶜ, ψ (update X i (Sum.inl x)) ^ 2 * (Sum.elim 1 0 (update X i (Sum.inl x) i_1) * u (sp i == sp i_1) (x - Sum.elim id 0 (update X i (Sum.inl x) i_1)) / 2) = ∑ i_1 ∈ {i}ᶜ, Sum.elim 1 0 (X i_1) * u (sp i == sp i_1) (x - Sum.elim id 0 (X i_1)) * ψ (update X i (Sum.inl x)) ^ 2 / 2
    refine sum_congr rfl fun j hj => ?_
    --> j : Fin N;  hj : j ∈ {i}ᶜ
    --> ⊢ ψ (update X i (Sum.inl x)) ^ 2 * (Sum.elim 1 0 (update X i (Sum.inl x) j) * u (sp i == sp j) (x - Sum.elim id 0 (update X i (Sum.inl x) j)) / 2) = Sum.elim 1 0 (X j) * u (sp i == sp j) (x - Sum.elim id 0 (X j)) * ψ (update X i (Sum.inl x)) ^ 2 / 2
    rw [update_of_ne (by simpa using hj)]; /-> ⊢ ψ (update X i (Sum.inl x)) ^ 2 * (… / 2) = Sum.elim 1 0 (X j) * u (sp i == sp j) (x - Sum.elim id 0 (X j)) * ψ (update X i (Sum.inl x)) ^ 2 / 2 -/ ring
  have e2 : ∑ e, ∑ x, bil (gam ψ) (G e x) (G e x) = ∑ x, ∑ i, av fun X => (∑ e, An i (ex (G e x)) ψ X^2) / 2 := by
    rw [sum_comm]; sc x
    --> x : Γ;  x✝ : x ∈ univ
    --> ⊢ ∑ x_1, bil (gam ψ) (G x_1 x) (G x_1 x) = ∑ i, av fun X => (∑ e, An i (ex (G e x)) ψ X ^ 2) / 2
    have (f : Γ → ℝ) : bil (gam ψ) f f = (∑ i, TT i (ex f) (ex f) ψ ψ) / 2 := by rw [TT_gam]; /-> ⊢ bil (gam ψ) f f = 2 * bil (gam ψ) f f / 2 -/ ring
    simp only [this, TT, av]; sin1; rw [sum3]; /-> ⊢ ∑ b, ∑ c, ∑ a, An b (ex (G a x)) ψ c * An b (ex (G a x)) ψ c / ↑(Fintype.card (Γ ⊕ O)) / 2 = ∑ x_1, ∑ x_2, ∑ i, An x_1 (ex (G i x)) ψ x_2 ^ 2 / 2 / ↑(Fintype.card (Γ ⊕ O)) -/ sring
  rw [e1, e2, sum3]
  --> ⊢ ∑ b, ∑ c, ∑ a, TW c (fun X => ∑ j ∈ {c}ᶜ, ex (fun y => u (sp c == sp j) (b - y)) (X j)) (ex (f a b)) (ex (g a b)) ψ ≤ (∑ x, ∑ i, av fun X => w i x X * ψ (update X i (Sum.inl x)) ^ 2 / 2) + ε * ↑N * ∑ x, ∑ i, av fun X => (∑ e, An i (ex (G e x)) ψ X ^ 2) / 2
  simp only [TW, av, mul_sum _ _ (ε * N), ← sum_add_distrib]
  --> ⊢ ∑ x, ∑ x_1, ∑ a, ∑ x_2, (∑ j ∈ {x_1}ᶜ, ex (fun y => u (sp x_1 == sp j) (x - y)) (x_2 j)) * (An x_1 (ex (f a x)) ψ x_2 * An x_1 (ex (g a x)) ψ x_2) / ↑(Fintype.card (Γ ⊕ O)) ≤ ∑ x, ∑ x_1, ∑ x_2, (w x_1 x x_2 * ψ (update x_2 x_1 (Sum.inl x)) ^ 2 / 2 / ↑(Fintype.card (Γ ⊕ O)) + ε * ↑N * ((∑ e, An x_1 (ex (G e x)) ψ x_2 ^ 2) / 2 / ↑(Fintype.card (Γ ⊕ O))))
  refine sum_le_sum fun x _ => sum_le_sum fun i _ => ?_
  --> x : Γ;  x✝¹ : x ∈ univ;  i : Fin N;  x✝ : i ∈ univ
  --> ⊢ ∑ a, ∑ x_1, (∑ j ∈ {i}ᶜ, ex (fun y => u (sp i == sp j) (x - y)) (x_1 j)) * (An i (ex (f a x)) ψ x_1 * An i (ex (g a x)) ψ x_1) / ↑(Fintype.card (Γ ⊕ O)) ≤ ∑ x_1, (w i x x_1 * ψ (update x_1 i (Sum.inl x)) ^ 2 / 2 / ↑(Fintype.card (Γ ⊕ O)) + ε * ↑N * ((∑ e, An i (ex (G e x)) ψ x_1 ^ 2) / 2 / ↑(Fintype.card (Γ ⊕ O))))
  rw [sum_comm]; refine sum_le_sum fun X _ => ?_
  --> X : Fin N → Γ ⊕ O;  x✝ : X ∈ univ
  --> ⊢ ∑ x_1, (∑ j ∈ {i}ᶜ, ex (fun y => u (sp i == sp j) (x - y)) (X j)) * (An i (ex (f x_1 x)) ψ X * An i (ex (g x_1 x)) ψ X) / ↑(Fintype.card (Γ ⊕ O)) ≤ w i x X * ψ (update X i (Sum.inl x)) ^ 2 / 2 / ↑(Fintype.card (Γ ⊕ O)) + ε * ↑N * ((∑ e, An i (ex (G e x)) ψ X ^ 2) / 2 / ↑(Fintype.card (Γ ⊕ O)))
  rw [← sum_div, ← mul_sum, ← mul_div_assoc, ← add_div]; gcongr
  --> ⊢ … * ∑ i_1, An i (ex (f i_1 x)) ψ X * An i (ex (g i_1 x)) ψ X ≤ … + ε * ↑N * ((∑ e, An i (ex (G e x)) ψ X ^ 2) / 2)
  have := hr x fun y => ψ (update X i (.inl y))
  --> this : ψ (update X i (Sum.inl x)) ^ 2 = 2 * ∑ d, (∑ y, f d x y * ψ (update X i (Sum.inl y))) * ∑ y, g d x y * ψ (update X i (Sum.inl y)) + ∑ e, (∑ y, G e x y * ψ (update X i (Sum.inl y))) ^ 2
  simp only [← An_ex] at this
  --> this : ψ (update X i (Sum.inl x)) ^ 2 = 2 * ∑ x_1, An i (ex (f x_1 x)) ψ X * An i (ex (g x_1 x)) ψ X + ∑ x_1, An i (ex (G x_1 x)) ψ X ^ 2
  rw [this]; change w i x X * _ ≤ _
  --> ⊢ w i x X * … ≤ w i x X * (2 * ∑ x_1, An i (ex (f x_1 x)) ψ X * An i (ex (g x_1 x)) ψ X + ∑ x_1, An i (ex (G x_1 x)) ψ X ^ 2) / 2 + …
  have : 0 ≤ ∑ e, An i (ex (G e x)) ψ X^2 := by positivity
  nlinarith [hw i x X]
end
end W
end
-- Part A2
noncomputable section
open Finset Function Filter Topology MeasureTheory Real
set_option maxHeartbeats 1000000
namespace W
class Ch (Γ : Type) [Fintype Γ] [AddCommGroup Γ] [DecidableEq Γ] where
  co : Γ → Γ → ℝ
  si : Γ → Γ → ℝ
  co_comm : ∀ k x, co k x = co x k
  si_comm : ∀ k x, si k x = si x k
  co_add : ∀ k l x, co (k + l) x = co k x * co l x - si k x * si l x
  si_add : ∀ k l x, si (k + l) x = si k x * co l x + co k x * si l x
  co_neg : ∀ k x, co (-k) x = co k x
  si_neg : ∀ k x, si (-k) x = - si k x
  co_zero : ∀ k, co k 0 = 1
  co_sum : ∀ k, ∑ x, co k x = if k = 0 then (Fintype.card Γ : ℝ) else 0
section
open Ch
variable {Γ : Type} [Fintype Γ] [AddCommGroup Γ] [DecidableEq Γ] [Ch Γ]
local notation "nG" => (Fintype.card Γ : ℝ)
lemma co_sub (k l x : Γ) : co (k - l) x = co k x * co l x + si k x * si l x := by
  rw [sub_eq_add_neg, co_add, co_neg, si_neg]; /-> ⊢ co k x * co l x - si k x * -si l x = co k x * co l x + si k x * si l x -/ ring
lemma co_sub' (k x y : Γ) : co k (x - y) = co k x * co k y + si k x * si k y := by
  simp only [co_comm k, si_comm k, co_sub]
def cs (u : Γ → ℝ) (x : Γ) : ℝ := ∑ q, u q * co q x
def tg (A S : Γ → ℝ) (x : Γ) : ℝ := ∑ q, (A q * co q x + S q * si q x)
lemma sneg (f : Γ → ℝ) : ∑ k, f k = ∑ k, f (-k) := (Equiv.sum_comp (Equiv.neg Γ) f).symm
lemma sshift (q : Γ) (f : Γ → ℝ) : ∑ k, f k = ∑ k, f (k + q) := (Equiv.sum_comp (Equiv.addRight q) f).symm
lemma ssym {f g : Γ → ℝ} (h : ∀ q, f q + f (-q) = 2 * g q) : ∑ q, g q = ∑ q, f q := by
  have := sum_congr (s₁ := univ) rfl fun q _ => h q
  --> this : ∑ q, (f q + f (-q)) = ∑ q, 2 * g q
  rw [sum_add_distrib, ← sneg, ← mul_sum] at this; /-> this : ∑ x, f x + ∑ k, f k = 2 * ∑ i, g i -/ linarith
lemma orth (k l : Γ) (a b c d : ℝ) : ∑ x, (a * co k x + b * si k x) * (c * co l x + d * si l x) =
    (if l = k then nG else 0) * ((a * c + b * d) / 2) + (if l = -k then nG else 0) * ((a * c - b * d) / 2) := by
  have h1 := co_sum (l - k); have h2 := co_sum (l + k)
  --> h1 : ∑ x, co (l - k) x = if l - k = 0 then ↑(Fintype.card Γ) else 0
  --> h2 : ∑ x, co (l + k) x = if l + k = 0 then ↑(Fintype.card Γ) else 0
  simp only [sub_eq_zero, add_eq_zero_iff_eq_neg, co_sub, co_add] at h1 h2
  --> h1 : ∑ x, (co l x * co k x + si l x * si k x) = if l = k then ↑(Fintype.card Γ) else 0
  --> h2 : ∑ x, (co l x * co k x - si l x * si k x) = if l = -k then ↑(Fintype.card Γ) else 0
  rw [← h1, ← h2]; sin1; symm; refine ssym fun x => ?_
  --> x : Γ
  --> ⊢ … + (a * co k (-x) + b * si k (-x)) * (c * co l (-x) + d * si l (-x)) = 2 * ((co l x * co k x + si l x * si k x) * ((a * c + b * d) / 2) + (co l x * co k x - si l x * si k x) * ((a * c - b * d) / 2))
  simp only [co_comm k, co_comm l, si_comm k, si_comm l, co_neg, si_neg]; /-> ⊢ (a * co x k + b * si x k) * (c * co x l + d * si x l) + (a * co x k + b * -si x k) * (c * co x l + d * -si x l) = 2 * ((co x l * co x k + si x l * si x k) * ((a * c + b * d) / 2) + (co x l * co x k - si x l * si x k) * ((a * c - b * d) / 2)) -/ ring
lemma orth1 {A S : Γ → ℝ} (hA : ∀ q, A (-q) = A q) (hS : ∀ q, S (-q) = - S q) (k : Γ) (a b : ℝ) :
    ∑ x, (a * co k x + b * si k x) * tg A S x = nG * (a * A k + b * S k) := by
  simp only [tg, mul_sum]; rw [sum_comm]; simp [orth, sum_add_distrib, hA, hS]; /-> ⊢ ↑(Fintype.card Γ) * ((a * A k + b * S k) / 2) + ↑(Fintype.card Γ) * ((a * A k + b * S k) / 2) = … -/ ring
lemma parseval {A S : Γ → ℝ} (hA : ∀ q, A (-q) = A q) (hS : ∀ q, S (-q) = - S q) (a b : Γ → ℝ) :
    ∑ x, tg a b x * tg A S x = ∑ k, nG * (a k * A k + b k * S k) := by
  simp only [← orth1 hA hS]; rw [sum_comm]; sc x; rw [← sum_mul]; /-> x : Γ;  x✝ : x ∈ univ  ⊢ tg a b x * tg A S x = (∑ i, (a i * co i x + b i * si i x)) * tg A S x -/ rfl
def kk (k l x y : Γ) : ℝ := (co k x * co l y + si k x * si l y) / nG
def hat (A : Γ → Γ → ℝ) (x y : Γ) : ℝ := ∑ k, ∑ l, A k l * kk k l x y
def Ev (A : Γ → Γ → ℝ) : Prop := ∀ k l, A (-k) (-l) = A k l
lemma hat_tg (A : Γ → Γ → ℝ) (x y) : hat A x y = tg (fun k => ∑ l, A k l * co l y / nG) (fun k => ∑ l, A k l * si l y / nG) x := by
  simp only [hat, tg, kk]; sin1; /-> ⊢ ∑ k, ∑ l, A k l * ((co k x * co l y + si k x * si l y) / ↑(Fintype.card Γ)) = ∑ x_1, ∑ x_2, (A x_1 x_2 * co x_2 y / ↑(Fintype.card Γ) * co x_1 x + A x_1 x_2 * si x_2 y / ↑(Fintype.card Γ) * si x_1 x) -/ sring
lemma hat_mul (A) {B : Γ → Γ → ℝ} (h : Ev B) (y z) : ∑ x, hat A x y * hat B x z = hat (fun l m => ∑ k, A k l * B k m) y z := by
  conv_lhs => simp only [hat_tg]
  --> ⊢ ∑ x, tg (fun k => ∑ l, A k l * co l y / ↑(Fintype.card Γ)) (fun k => ∑ l, A k l * si l y / ↑(Fintype.card Γ)) x * tg (fun k => ∑ l, B k l * co l z / ↑(Fintype.card Γ)) (fun k => ∑ l, B k l * si l z / ↑(Fintype.card Γ)) x = …
  rw [parseval]
  --> ⊢ ∑ k, ↑(Fintype.card Γ) * ((∑ l, A k l * co l y / ↑(Fintype.card Γ)) * … + (∑ l, A k l * si l y / ↑(Fintype.card Γ)) * …) = …
  · simp only [hat, kk, sum_mul_sum]; sin1; rw [sum3]; sc l; sc m; sc k; /-> l : Γ;  x✝² : l ∈ univ;  m : Γ;  x✝¹ : m ∈ univ;  k : Γ;  x✝ : k ∈ univ  ⊢ ↑(Fintype.card Γ) * (A k l * co l y / ↑(Fintype.card Γ) * (B k m * co m z / ↑(Fintype.card Γ)) + A k l * si l y / ↑(Fintype.card Γ) * (B k m * si m z / ↑(Fintype.card Γ))) = A k l * B k m * ((co l y * co m z + si l y * si m z) / ↑(Fintype.card Γ)) -/ field_simp
  --> ⊢ ∀ (q : Γ), ∑ l, B (-q) l * co l z / ↑(Fintype.card Γ) = ∑ l, B q l * co l z / ↑(Fintype.card Γ)
  · intro q; rw [sneg]; /-> q : Γ  ⊢ ∑ k, B (-q) (-k) * co (-k) z / ↑(Fintype.card Γ) = ∑ l, B q l * co l z / ↑(Fintype.card Γ) -/ simp [h q, co_neg]
  --> ⊢ ∀ (q : Γ), ∑ l, B (-q) l * si l z / ↑(Fintype.card Γ) = -∑ l, B q l * si l z / ↑(Fintype.card Γ)
  · intro q; rw [sneg]; /-> q : Γ  ⊢ ∑ k, B (-q) (-k) * si (-k) z / ↑(Fintype.card Γ) = -∑ l, B q l * si l z / ↑(Fintype.card Γ) -/ simp [h q, si_neg, neg_div]
lemma hat_adj (A B : Γ → Γ → ℝ) : ∑ y, ∑ z, A y z * hat B y z = ∑ k, ∑ l, hat A k l * B k l := by
  simp only [hat]; sin1; rw [sum4]; sc k; sc l; sc x; sc y
  --> k : Γ;  x✝³ : k ∈ univ;  l : Γ;  x✝² : l ∈ univ;  x : Γ;  x✝¹ : x ∈ univ;  y : Γ;  x✝ : y ∈ univ
  --> ⊢ A x y * (B k l * kk k l x y) = A x y * kk x y k l * B k l
  rw [kk, kk, co_comm k, co_comm l, si_comm k, si_comm l]; /-> ⊢ A x y * (B k l * ((co x k * co y l + si x k * si y l) / ↑(Fintype.card Γ))) = A x y * ((co x k * co y l + si x k * si y l) / ↑(Fintype.card Γ)) * B k l -/ ring
lemma bil_hat (γ A) {B : Γ → Γ → ℝ} (h : Ev B) : ∑ x, bil γ (hat A x) (hat B x) = ∑ k, bil (hat γ) (A k) (B k) := by
  simp only [bil]; rw [sum3]; conv_rhs => rw [sum3]
  --> ⊢ ∑ b, ∑ c, ∑ a, γ b c * (hat A a b * hat B a c) = ∑ b, ∑ c, ∑ a, hat γ b c * (A a b * B a c)
  simp only [← mul_sum _ _ (γ _ _), ← mul_sum _ _ (hat γ _ _), hat_mul A h]; /-> ⊢ ∑ x, ∑ x_1, γ x x_1 * hat (fun l m => ∑ k, A k l * B k m) x x_1 = ∑ x, ∑ x_1, hat γ x x_1 * ∑ i, A i x * B i x_1 -/ exact hat_adj _ _
lemma hat_diag (A : Γ → Γ → ℝ) (x) : hat A x x = ∑ k, ∑ l, A k l * (co (k - l) x / nG) := by simp [hat, kk, co_sub]
lemma hat_tr (A : Γ → Γ → ℝ) : ∑ x, hat A x x = ∑ k, A k k := by
  simp only [hat_diag]; rw [sum3]; /-> ⊢ ∑ b, ∑ c, ∑ a, A b c * (co (b - c) a / ↑(Fintype.card Γ)) = ∑ k, A k k -/ simp [← mul_sum, ← sum_div, co_sum, sub_eq_zero, ite_div]
lemma hat_T (A : Γ → Γ → ℝ) (x y) : hat A x y = hat (swap A) y x := by
  simp only [hat, kk, swap]; rw [sum_comm]; /-> ⊢ ∑ y_1, ∑ x_1, A x_1 y_1 * ((co x_1 x * co y_1 y + si x_1 x * si y_1 y) / ↑(Fintype.card Γ)) = ∑ k, ∑ l, A l k * ((co k y * co l x + si k y * si l x) / ↑(Fintype.card Γ)) -/ sring
lemma hat_ev (A : Γ → Γ → ℝ) : Ev (hat A) := by
  intro x y; sc k; sc l; simp only [kk, co_comm k, si_comm k, co_comm l, si_comm l, co_neg, si_neg]; /-> x y k : Γ;  x✝¹ : k ∈ univ;  l : Γ;  x✝ : l ∈ univ  ⊢ A k l * ((co x k * co y l + -si x k * -si y l) / ↑(Fintype.card Γ)) = A k l * ((co x k * co y l + si x k * si y l) / ↑(Fintype.card Γ)) -/ ring
lemma hat_conv {u : Γ → ℝ} (hu : ∀ q, u (-q) = u q) (B : Γ → Γ → ℝ) (x) :
    (fun y => cs u (x - y)) * hat B x = hat (fun k l => ∑ q, u q * B (k - q) (l - q)) x := by
  ext y; simp only [Pi.mul_apply, hat]
  --> y : Γ
  --> ⊢ cs u (x - y) * ∑ k, ∑ l, B k l * kk k l x y = ∑ x_1, ∑ x_2, (∑ q, u q * B (x_1 - q) (x_2 - q)) * kk x_1 x_2 x y
  trans ∑ q, ∑ k, ∑ l, u q * B k l * kk (k + q) (l + q) x y
  --> ⊢ cs u (x - y) * ∑ k, ∑ l, B k l * kk k l x y = ∑ q, ∑ k, ∑ l, u q * B k l * kk (k + q) (l + q) x y
  · rw [sum3]; sin1; sc k; sc l; rw [cs, sum_mul]; refine ssym fun q => ?_
    --> k : Γ;  x✝¹ : k ∈ univ;  l : Γ;  x✝ : l ∈ univ;  q : Γ
    --> ⊢ … + u (-q) * B k l * kk (k + -q) (l + -q) x y = 2 * (u q * co q (x - y) * (B k l * kk k l x y))
    simp only [kk, co_sub', co_add, si_add, co_neg, si_neg, hu]; ring
  --> ⊢ ∑ q, ∑ k, ∑ l, u q * B k l * kk (k + q) (l + q) x y = …
  · symm; sin1; rw [← sum3]; sc q; rw [sshift q]; sc k; rw [sshift q]; /-> q : Γ;  x✝¹ : q ∈ univ;  k : Γ;  x✝ : k ∈ univ  ⊢ ∑ k_1, u q * B (k + q - q) (k_1 + q - q) * kk (k + q) (k_1 + q) x y = … -/ simp
lemma hat_row {u : Γ → ℝ} (hu : ∀ q, u (-q) = u q) (B : Γ → Γ → ℝ) (x y) :
    hat (fun k l => ∑ q, u q * B (k - q) l) x y = cs u x * hat B x y := by
  symm; simp only [hat]
  --> ⊢ cs u x * ∑ k, ∑ l, B k l * kk k l x y = ∑ x_1, ∑ x_2, (∑ q, u q * B (x_1 - q) x_2) * kk x_1 x_2 x y
  trans ∑ q, ∑ k, ∑ l, u q * B k l * kk (k + q) l x y
  --> ⊢ cs u x * ∑ k, ∑ l, B k l * kk k l x y = ∑ q, ∑ k, ∑ l, u q * B k l * kk (k + q) l x y
  · rw [sum3]; sin1; sc k; sc l; rw [cs, sum_mul]; refine ssym fun q => ?_
    --> k : Γ;  x✝¹ : k ∈ univ;  l : Γ;  x✝ : l ∈ univ;  q : Γ
    --> ⊢ u q * B k l * kk (k + q) l x y + u (-q) * B k l * kk (k + -q) l x y = 2 * (u q * co q x * (B k l * kk k l x y))
    simp only [kk, co_sub', co_add, si_add, co_neg, si_neg, hu]; /-> ⊢ u q * B k l * (((co k x * co q x - si k x * si q x) * co l y + (si k x * co q x + co k x * si q x) * si l y) / ↑(Fintype.card Γ)) + u q * B k l * (((co k x * co q x - si k x * -si q x) * co l y + (si k x * co q x + co k x * -si q x) * si l y) / ↑(Fintype.card Γ)) = 2 * (u q * co q x * (B k l * ((co k x * co l y + si k x * si l y) / ↑(Fintype.card Γ)))) -/ ring
  --> ⊢ ∑ q, ∑ k, ∑ l, u q * B k l * kk (k + q) l x y = ∑ x_1, ∑ x_2, (∑ q, u q * B (x_1 - q) x_2) * kk x_1 x_2 x y
  · symm; sin1; rw [← sum3]; sc q; rw [sshift q]; /-> q : Γ;  x✝ : q ∈ univ  ⊢ ∑ k, ∑ c, u q * B (k + q - q) c * kk (k + q) c x y = ∑ k, ∑ l, u q * B k l * kk (k + q) l x y -/ simp
def dg (a : Γ → ℝ) (k l : Γ) : ℝ := if k = l then a k else 0
lemma dg_ev {a : Γ → ℝ} (h : ∀ q, a (-q) = a q) : Ev (dg a) := by intro k l; /-> k l : Γ  ⊢ dg a (-k) (-l) = dg a k l -/ simp [dg, h]
lemma hat_dg (a : Γ → ℝ) (x y) : hat (dg a) x y = ∑ k, a k * kk k k x y := by simp [hat, dg]
lemma kk_sum (x y : Γ) : ∑ k, kk k k x y = if x = y then 1 else 0 := by
  simp [kk, ← co_sub', co_comm _ (x - y), ← sum_div, co_sum, sub_eq_zero, ite_div]
lemma DM.hat {γ : Γ → Γ → ℝ} (h : DM γ) : DM (hat γ) := by
  have e (f : Γ → ℝ) : bil (W.hat γ) f f = (bil γ (cs f) (cs f) + bil γ (fun x => ∑ q, f q * si q x) (fun x => ∑ q, f q * si q x)) / nG := by
    rw [bil, ← hat_adj]; simp only [bil, W.hat, cs, sum_mul_sum, kk]; sin1; /-> ⊢ ∑ x, ∑ x_1, ∑ x_2, ∑ i, γ x x_1 * (f x_2 * f i * ((co x_2 x * co i x_1 + si x_2 x * si i x_1) / ↑(Fintype.card Γ))) = ∑ x, ∑ x_1, ∑ x_2, ∑ i, (γ x x_1 * (f x_2 * co x_2 x * (f i * co i x_1)) + γ x x_1 * (f x_2 * si x_2 x * (f i * si i x_1))) / ↑(Fintype.card Γ) -/ sring
  refine ⟨fun x y => ?_, fun f => ?_, fun f => ?_⟩
  --> x y : Γ  ⊢ W.hat γ x y = W.hat γ y x
  · rw [hat_T]; congr; ext; /-> ⊢ γ x✝¹ x✝ = γ x✝ x✝¹ -/ apply h.sym
  --> f : Γ → ℝ  ⊢ 0 ≤ bil (W.hat γ) f f
  · rw [e]; /-> ⊢ 0 ≤ (bil γ (cs f) (cs f) + bil γ (fun x => ∑ q, f q * si q x) fun x => ∑ q, f q * si q x) / ↑(Fintype.card Γ) -/ exact div_nonneg (add_nonneg (h.pos _) (h.pos _)) (by positivity)
  --> f : Γ → ℝ  ⊢ bil (W.hat γ) f f ≤ ∑ x, f x ^ 2
  · grw [e, h.le, h.le]
    --> ⊢ (∑ x, cs f x ^ 2 + ∑ x, (∑ q, f q * si q x) ^ 2) / ↑(Fintype.card Γ) ≤ ∑ x, f x ^ 2
    apply le_of_eq
    --> ⊢ (∑ x, cs f x ^ 2 + ∑ x, (∑ q, f q * si q x) ^ 2) / ↑(Fintype.card Γ) = ∑ x, f x ^ 2
    trans ∑ k, ∑ l, f k * f l * ∑ x, kk x x k l
    --> ⊢ (∑ x, cs f x ^ 2 + ∑ x, (∑ q, f q * si q x) ^ 2) / ↑(Fintype.card Γ) = ∑ k, ∑ l, f k * f l * ∑ x, kk x x k l
    · simp only [cs, sq, sum_mul_sum]; sin1; rw [sum3]; sc k; sc l; sc x; simp only [kk, co_comm x, si_comm x]; /-> k : Γ;  x✝² : k ∈ univ;  l : Γ;  x✝¹ : l ∈ univ;  x : Γ;  x✝ : x ∈ univ  ⊢ (f k * co k x * (f l * co l x) + f k * si k x * (f l * si l x)) / ↑(Fintype.card Γ) = f k * f l * ((co k x * co l x + si k x * si l x) / ↑(Fintype.card Γ)) -/ ring
    --> ⊢ ∑ k, ∑ l, f k * f l * ∑ x, kk x x k l = ∑ x, f x ^ 2
    · simp [kk_sum, sq]
def rho (p : Γ → Γ → ℝ) (q : Γ) : ℝ := ∑ k, p k (k - q)
lemma rho_hat (γ : Γ → Γ → ℝ) (q) : rho (hat γ) q = ∑ x, γ x x * co q x := by
  have (x y : Γ) : ∑ k, kk x y k (k - q) = if x = y then co q y else 0 := by
    trans (∑ k, (1 * co x k + 0 * si x k) * (co q y * co y k + si q y * si y k) + ∑ k, (0 * co x k + 1 * si x k) * (- si q y * co y k + co q y * si y k)) / nG
    --> ⊢ ∑ k, kk x y k (k - q) = (∑ k, (1 * co x k + 0 * si x k) * (co q y * co y k + si q y * si y k) + ∑ k, (0 * co x k + 1 * si x k) * (-si q y * co y k + co q y * si y k)) / ↑(Fintype.card Γ)
    · sin1; sc k; simp only [kk, co_comm y, si_comm y, sub_eq_add_neg, co_add, si_add, co_neg, si_neg]; /-> k : Γ;  x✝ : k ∈ univ  ⊢ (co x k * (co k y * co q y + -(si k y * -si q y)) + si x k * (si k y * co q y + co k y * -si q y)) / ↑(Fintype.card Γ) = ((1 * co x k + 0 * si x k) * (co q y * co k y + si q y * si k y) + (0 * co x k + 1 * si x k) * (-si q y * co k y + co q y * si k y)) / ↑(Fintype.card Γ) -/ ring
    --> ⊢ (∑ k, (1 * co x k + 0 * si x k) * (co q y * co y k + si q y * si y k) + ∑ k, (0 * co x k + 1 * si x k) * (-si q y * co y k + co q y * si y k)) / ↑(Fintype.card Γ) = if x = y then co q y else 0
    · rw [orth, orth]; simp only [eq_comm (a := x)]; /-> ⊢ ((if y = x then ↑(Fintype.card Γ) else 0) * ((1 * co q y + 0 * si q y) / 2) + (if y = -x then ↑(Fintype.card Γ) else 0) * ((1 * co q y - 0 * si q y) / 2) + ((if y = x then ↑(Fintype.card Γ) else 0) * ((0 * -si q y + 1 * co q y) / 2) + (if y = -x then ↑(Fintype.card Γ) else 0) * ((0 * -si q y - 1 * co q y) / 2))) / ↑(Fintype.card Γ) = if y = x then co q y else 0 -/ split_ifs <;> field_simp <;> ring
  simp only [rho, hat]; rw [sum3]; /-> ⊢ ∑ b, ∑ c, ∑ a, γ b c * kk b c a (a - q) = ∑ x, γ x x * co q x -/ simp [← mul_sum, this]
def Xi (P : Γ → Γ → ℝ) (k : Γ) : ℝ := P k k - ∑ l, P k l^2
open Classical in
def mask (H : AddSubgroup Γ) (p : Γ → Γ → ℝ) (k l : Γ) : ℝ := if k - l ∈ H then p k l else 0
lemma mask_ev (H : AddSubgroup Γ) {p} (h : Ev p) : Ev (mask H p) := by
  intro k l; /-> k l : Γ  ⊢ mask H p (-k) (-l) = mask H p k l -/ classical exact if_congr (by rw [neg_sub_neg, H.sub_mem_comm_iff]) (h k l) rfl
@[simp] lemma mask_self (H : AddSubgroup Γ) (p k) : mask H p k k = p k k := by simp [mask]
lemma mask_sym (H : AddSubgroup Γ) {p} (h : DM p) (k l) : mask H p k l = mask H p l k := by
  classical exact if_congr H.sub_mem_comm_iff (h.sym k l) rfl
lemma bil_dg (p : Γ → Γ → ℝ) (a k f) : bil p (dg a k) f = ∑ l, p k l * (a k * f l) := by simp [bil, dg]
lemma DM.comm {ι : Type} [Fintype ι] {p : ι → ι → ℝ} (h : DM p) (f g) : bil p f g = bil p g f := by
  rw [bil, sum_comm]; sc x; sc y; rw [h.sym]; /-> x : ι;  x✝¹ : x ∈ univ;  y : ι;  x✝ : y ∈ univ  ⊢ p x y * (f y * g x) = p x y * (g x * f y) -/ ring
lemma bil_sub {ι : Type} [Fintype ι] (p : ι → ι → ℝ) (f g h) : bil p (f - g) h = bil p f h - bil p g h := by simp [bil, sub_mul, mul_sub]
lemma bil_sub' {ι : Type} [Fintype ι] (p : ι → ι → ℝ) (f g h) : bil p h (f - g) = bil p h f - bil p h g := by simp [bil, sub_mul, mul_sub]
def exM (P : Γ → Γ → ℝ) (u a b : Γ → ℝ) (k : Γ) : ℝ :=
  (a k^2 + ∑ q, u q * (a k * b (k - q))) * Xi P k + ∑ q, ∑ l, u q * (a (k - q) * b k) * (P k l * P (k - q) (l - q))
lemma exch_hat (H : AddSubgroup Γ) {γ : Γ → Γ → ℝ} (h : DM γ) {u a b : Γ → ℝ} (hu : ∀ q, u (-q) = u q) (ha : ∀ q, a (-q) = a q) (hb : ∀ q, b (-q) = b q) :
    ∑ x, exch γ (fun y => cs u (x - y)) (hat (dg a) x) (hat (fun k l => a k * mask H (hat γ) k l) x) (hat (dg b) x) = ∑ k, exM (mask H (hat γ)) u a b k := by
  have e (A B : Γ → Γ → ℝ) (x : Γ) : hat A x - hat B x = hat (A - B) x := by ext; /-> ⊢ (hat A x - hat B x) x✝ = hat (A - B) x x✝ -/ simp [hat, sub_mul]
  have hP : ∀ k l, _ := mask_ev H (hat_ev γ)
  --> hP : ∀ (k l : Γ), mask H (hat γ) (-k) (-l) = mask H (hat γ) k l
  have hc (B : Γ → Γ → ℝ) (h : Ev B) : Ev fun k l => ∑ q, u q * B (k - q) (l - q) := by
    intro k l; dsimp only; rw [sneg]; sc q; rw [hu, ← h]; /-> k l q : Γ;  x✝ : q ∈ univ  ⊢ u q * B (-(-k - -q)) (-(-l - -q)) = u q * B (k - q) (l - q) -/ congr 2 <;> abel
  have h2 : Ev fun k l => a k * mask H (hat γ) k l := by intro k l; /-> k l : Γ  ⊢ (fun k l => a k * mask H (hat γ) k l) (-k) (-l) = (fun k l => a k * mask H (hat γ) k l) k l -/ simp [ha, hP]
  have h3 : Ev (dg a - fun k l => a k * mask H (hat γ) k l) := by intro k l; /-> k l : Γ  ⊢ (dg a - fun k l => a k * mask H (hat γ) k l) (-k) (-l) = (dg a - fun k l => a k * mask H (hat γ) k l) k l -/ simp [ha, hP, dg]
  simp only [exch, e, hat_conv hu, sum_add_distrib, sum_sub_distrib]
  rw [bil_hat _ _ (hc _ (dg_ev hb)), bil_hat _ _ (hc _ h2), bil_hat _ _ h2, bil_hat _ _ h3, sum_comm]
  simp only [sq, hat_mul _ h2]; rw [hat_tr, sum_comm]; simp only [← sum_add_distrib, ← sum_sub_distrib]; sc k
  --> k : Γ;  x✝ : k ∈ univ  ⊢ (long)
  have hp := h.hat
  --> hp : DM (hat γ)  ⊢ (long)
  generalize hat γ = p at *
  --> p : Γ → Γ → ℝ;  hP : ∀ (k l : Γ), mask H p (-k) (-l) = mask H p k l
  --> h2 : Ev fun k l => a k * mask H p k l;  h3 : Ev (dg a - fun k l => a k * mask H p k l);  hp : DM p
  --> ⊢ (((bil p ((dg a - fun k l => a k * mask H p k l) k) fun l => ∑ q, u q * dg b (k - q) (l - q)) + bil p (dg b k) fun l => ∑ q, u q * (a (k - q) * mask H p (k - q) (l - q))) + bil p ((dg a - fun k l => a k * mask H p k l) k) ((dg a - fun k l => a k * mask H p k l) k) - bil p (fun l => a k * mask H p k l) fun l => a k * mask H p k l) + ∑ x, a k * mask H p k x * (a k * mask H p k x) = exM (mask H p) u a b k
  have e1 : (fun l => ∑ q, u q * dg b (k - q) (l - q)) = dg (fun k => ∑ q, u q * b (k - q)) k := by ext; /-> ⊢ ∑ q, u q * dg b (k - q) (x✝ - q) = dg (fun k => ∑ q, u q * b (k - q)) k x✝ -/ simp [dg]
  have e2 (c : Γ → ℝ) : bil p (dg c k) (fun l => a k * mask H p k l) = c k * a k * ∑ l, mask H p k l^2 := by
    rw [bil_dg, mul_sum]; sc l; unfold mask; /-> l : Γ;  x✝ : l ∈ univ  ⊢ p k l * (c k * (a k * if k - l ∈ H then p k l else 0)) = c k * a k * (if k - l ∈ H then p k l else 0) ^ 2 -/ split_ifs <;> ring
  have e3 (c : Γ → ℝ) : bil p (dg c k) (dg a k) = p k k * (c k * a k) := by rw [bil_dg]; /-> ⊢ ∑ l, p k l * (c k * dg a k l) = p k k * (c k * a k) -/ simp [dg]
  have e4 : bil p (dg b k) (fun l => ∑ q, u q * (a (k - q) * mask H p (k - q) (l - q))) = ∑ q, ∑ l, u q * (a (k - q) * b k) * (mask H p k l * mask H p (k - q) (l - q)) := by
    rw [bil_dg, sum_comm]; sin1; sc l; sc q; by_cases hq : k - l ∈ H <;> simp [mask, hq]; /-> l : Γ;  x✝¹ : l ∈ univ;  q : Γ;  x✝ : q ∈ univ;  hq : k - l ∈ H  ⊢ p k l * (b k * (u q * (a (k - q) * p (k - q) (l - q)))) = u q * (a (k - q) * b k) * (p k l * p (k - q) (l - q)) -/ ring
  have e5 : ∑ q, u q * (a k * b (k - q)) = a k * ∑ q, u q * b (k - q) := by sin1; /-> ⊢ ∑ q, u q * (a k * b (k - q)) = ∑ i, a k * (u i * b (k - i)) -/ sring
  have e6 : ∑ l, a k * mask H p k l * (a k * mask H p k l) = a k^2 * ∑ l, mask H p k l^2 := by sin1; /-> ⊢ ∑ l, a k * mask H p k l * (a k * mask H p k l) = ∑ i, a k ^ 2 * mask H p k i ^ 2 -/ sring
  rw [e1, e4, e6, hp.comm]; simp only [Pi.sub_apply, bil_sub, bil_sub', hp.comm (fun l => a k * mask H p k l) (dg a k), e2, e3, exM, Xi, e5, mask_self]; ring
variable {O : Type} [Fintype O] {N : ℕ} {ψ : (Fin N → Γ ⊕ O) → ℝ} {sp : Fin N → Bool}
def QQ (sp : Fin N → Bool) (X : Fin N → Γ ⊕ O) (σ : Bool) (f : Γ → ℝ) : ℝ := ∑ j, (if sp j = σ then 1 else 0) * ex f (X j)
lemma QQ_co (X : Fin N → Γ ⊕ O) (σ q) : QQ sp X σ (co (-q)) = QQ sp X σ (co q) := by simp only [QQ, ex, co_neg]
lemma QQ_si (X : Fin N → Γ ⊕ O) (σ q) : QQ sp X σ (si (-q)) = -QQ sp X σ (si q) := by simp only [QQ, ex, si_neg, mul_neg, sum_neg_distrib]
lemma QQ_av (f : Γ → ℝ) : ∑ X, ψ X^2 * (QQ sp X true f + QQ sp X false f) = 2 * ∑ x, gam ψ x x * f x := by
  rw [← gam_diag]; simp only [QQ]; sin1; sc X; sc j; /-> X : Fin N → Γ ⊕ O;  x✝¹ : X ∈ univ;  j : Fin N;  x✝ : j ∈ univ  ⊢ ψ X ^ 2 * ((if sp j = true then 1 else 0) * ex f (X j) + (if sp j = false then 1 else 0) * ex f (X j)) = ψ X ^ 2 * ex f (X j) -/ cases sp j <;> simp
lemma fld_tg (u : Bool → Γ → ℝ) (c : Γ → ℝ) (σ x) (X : Fin N → Γ ⊕ O) : fld sp (fun b => cs (u b)) σ x X - cs c x =
    tg (fun q => u true q * QQ sp X σ (co q) + u false q * QQ sp X (!σ) (co q) - c q) (fun q => u true q * QQ sp X σ (si q) + u false q * QQ sp X (!σ) (si q)) x := by
  simp only [tg, sub_mul, sub_add_eq_add_sub, sum_sub_distrib]; congr 1
  --> ⊢ fld sp (fun b => cs (u b)) σ x X = ∑ x_1, ((u true x_1 * QQ sp X σ (co x_1) + u false x_1 * QQ sp X (!σ) (co x_1)) * co x_1 x + (u true x_1 * QQ sp X σ (si x_1) + u false x_1 * QQ sp X (!σ) (si x_1)) * si x_1 x)
  simp only [fld, QQ, ex, cs, co_sub']; sin1; rw [sum_comm]; sc q; sc j; cases σ <;> cases sp j <;> simp <;> ring
def QF (a b x y : ℝ) : ℝ := a * (x * x + y * y) / 2 + b * (x * y + y * x) / 2
lemma pairE_cs (u : Bool → Γ → ℝ) (X : Fin N → Γ ⊕ O) : pairE sp (fun b => cs (u b)) X + (∑ q, u true q) / 2 * ∑ i, ex 1 (X i) =
    ∑ q, (QF (u true q) (u false q) (QQ sp X true (co q)) (QQ sp X false (co q)) + QF (u true q) (u false q) (QQ sp X true (si q)) (QQ sp X false (si q))) := by
  trans ∑ i, ∑ j, ind (X i) * ind (X j) * cs (u (sp i == sp j)) (loc (X i) - loc (X j)) / 2
  --> ⊢ … = ∑ i, ∑ j, ind (X i) * ind (X j) * cs (u (sp i == sp j)) (loc (X i) - loc (X j)) / 2
  · rw [pairE, mul_sum, ← sum_add_distrib]; sc i; rw [Fintype.sum_eq_add_sum_compl i, add_comm]; congr 1
    --> i : Fin N;  x✝ : i ∈ univ
    --> ⊢ (∑ q, u true q) / 2 * ex 1 (X i) = ind (X i) * ind (X i) * cs (u (sp i == sp i)) (loc (X i) - loc (X i)) / 2
    cases X i <;> simp [ind, cs, co_zero]
  --> ⊢ ∑ i, ∑ j, ind (X i) * ind (X j) * cs (u (sp i == sp j)) (loc (X i) - loc (X j)) / 2 = …
  · simp only [QF, QQ, sum_mul_sum, cs, ex, co_sub']; sin1; rw [← sum3]; sc q; sc i; sc j
    --> q : Γ;  x✝² : q ∈ univ;  i : Fin N;  x✝¹ : i ∈ univ;  j : Fin N;  x✝ : j ∈ univ  ⊢ (long)
    cases sp i <;> cases sp j <;> simp <;> ring
def Cond (B ws wo us uo : ℝ) : Prop := B * (us + uo)^2 / 2 ≤ ws - us + (wo - uo) ∧ B * (us - uo)^2 / 2 ≤ ws - us - (wo - uo)
lemma Cond.le {B ws wo us uo : ℝ} (h : Cond B ws wo us uo) (x y r : ℝ) :
    QF us uo x y + B / 4 * ((us * x + uo * y - (us + uo) * r)^2 + (us * y + uo * x - (us + uo) * r)^2) + (ws + wo - us - uo) * r * (x + y - r) ≤ QF ws wo x y := by
  have := mul_le_mul_of_nonneg_right h.1 (sq_nonneg (x + y - 2 * r))
  --> this : B * (us + uo) ^ 2 / 2 * (x + y - 2 * r) ^ 2 ≤ (ws - us + (wo - uo)) * (x + y - 2 * r) ^ 2
  have := mul_le_mul_of_nonneg_right h.2 (sq_nonneg (x - y))
  --> this : B * (us - uo) ^ 2 / 2 * (x - y) ^ 2 ≤ (ws - us - (wo - uo)) * (x - y) ^ 2
  unfold QF; /-> ⊢ us * (x * x + y * y) / 2 + uo * (x * y + y * x) / 2 + … + … ≤ ws * (x * x + y * y) / 2 + wo * (x * y + y * x) / 2 -/ linarith
theorem St.mom {D E : Type} [Fintype D] [Fintype E] (h : St ψ sp) (H : AddSubgroup Γ) (u w : Bool → Γ → ℝ) (ε : ℝ) (hε : 0 ≤ ε) (hp : ∀ b x, -ε ≤ cs (u b) x)
    (a b : D → Γ → ℝ) (G : E → Γ → ℝ) (hu : ∀ b q, u b (-q) = u b q) (ha : ∀ d q, a d (-q) = a d q) (hb : ∀ d q, b d (-q) = b d q) (hG : ∀ d q, G d (-q) = G d q)
    (hr : ∀ k l, ∑ d, a d k * b d l + ∑ d, a d l * b d k + ∑ e, G e k * G e l = 1)
    (hc : ∀ q, Cond (∑ d, ∑ k, b d k^2) (w true q) (w false q) (u true q) (u false q)) (p P) (ep : hat (gam ψ) = p) (eP : mask H p = P) :
    ∑ q, ((w true q + w false q) * rho P q^2 - (u true q + u false q) * rho P q * ∑ k, (∑ e, G e k * G e (k - q)) * p k (k - q))
      - 2 * ∑ d, ∑ k, exM P (u true) (a d) (b d) k
    ≤ ∑ X, ψ X^2 * pairE sp (fun b => cs (w b)) X + (∑ q, w true q - ∑ q, u true q) * ∑ k, p k k + ε * N * ∑ k, (∑ e, G e k^2) * p k k := by
  let c := fun q => (u true q + u false q) * rho P q
  have hP : Ev P := eP ▸ ep ▸ mask_ev H (hat_ev _)
  have hce (q : Γ) : c (-q) = c q := by
    simp only [c, hu, rho]; congr 1; rw [sneg]; sc k; rw [← hP]; /-> k : Γ;  x✝ : k ∈ univ  ⊢ P (- -k) (-(-k - -q)) = P k (k - q) -/ congr 1 <;> abel
  have r1 (q) (hq : q ∈ H) : rho P q = rho p q := by simp [rho, ← eP, mask, hq]
  have r2 (q) (hq : q ∉ H) : rho P q = 0 := by simp [rho, ← eP, mask, hq]
  have r3 (q : Γ) : rho P q * rho p q = rho P q^2 := by by_cases hq : q ∈ H <;> simp [r1, r2, hq, sq]
  have hav (q : Γ) (s t : ℝ) : ∑ X, ψ X^2 * (s * (QQ sp X true (co q) + QQ sp X false (co q) - t)) = s * (2 * rho p q - t) := by
    conv_rhs => rw [← ep, rho_hat, ← QQ_av (sp := sp), ← mul_one t, ← h.nrm]
    --> ⊢ … = s * (∑ X, ψ X ^ 2 * (QQ sp X true (co q) + QQ sp X false (co q)) - t * ∑ X, ψ X ^ 2)
    sin1; /-> ⊢ … = ∑ i, s * (ψ i ^ 2 * (QQ sp i true (co q) + QQ sp i false (co q)) - t * ψ i ^ 2) -/ sring
  have m := h.pos (fun b => cs (u b)) ε hε hp (cs c) (fun d => hat (dg (a d))) (fun d => hat fun k l => a d k * mask H (hat (gam ψ)) k l)
    (fun d => hat (dg (b d))) (fun d => hat (dg (G d))) (by
      --> ⊢ ∀ (x : Γ) (v : Γ → ℝ), v x ^ 2 = 2 * ∑ d, (∑ y, hat (dg (a d)) x y * v y) * ∑ y, hat (dg (b d)) x y * v y + ∑ e, (∑ y, hat (dg (G e)) x y * v y) ^ 2
      intro x v
      --> x : Γ;  v : Γ → ℝ
      let t := fun k => ∑ y, kk k k x y * v y
      have e (f : Γ → ℝ) : ∑ y, hat (dg f) x y * v y = ∑ k, f k * t k := by simp only [hat_dg, t]; sin1; rw [sum_comm]; /-> ⊢ ∑ y, ∑ x_1, f y * kk y y x x_1 * v x_1 = ∑ x_1, ∑ i, f x_1 * (kk x_1 x_1 x i * v i) -/ sring
      have e2 : v x = ∑ k, t k := by simp only [t]; rw [sum_comm]; /-> ⊢ v x = ∑ y, ∑ x_1, kk x_1 x_1 x y * v y -/ simp [← sum_mul, kk_sum]
      simp only [e]; rw [e2]; clear_value t
      --> ⊢ (∑ k, t k) ^ 2 = 2 * ∑ x, (∑ k, a x k * t k) * ∑ k, b x k * t k + ∑ x, (∑ k, G x k * t k) ^ 2
      trans ∑ k, ∑ l, (∑ d, a d k * b d l + ∑ d, a d l * b d k + ∑ e, G e k * G e l) * (t k * t l)
      --> ⊢ (∑ k, t k) ^ 2 = ∑ k, ∑ l, (∑ d, a d k * b d l + ∑ d, a d l * b d k + ∑ e, G e k * G e l) * (t k * t l)
      · simp [hr, sq, sum_mul_sum]
      --> ⊢ ∑ k, ∑ l, (∑ d, a d k * b d l + ∑ d, a d l * b d k + ∑ e, G e k * G e l) * (t k * t l) = …
      simp only [add_mul, two_mul, sum_add_distrib, sq, sum_mul_sum]; simp only [sum_mul]
      --> ⊢ ∑ x, ∑ x_1, ∑ i, a i x * b i x_1 * (t x * t x_1) + ∑ x, ∑ x_1, ∑ i, a i x_1 * b i x * (t x * t x_1) + ∑ x, ∑ x_1, ∑ i, G i x * G i x_1 * (t x * t x_1) = ∑ x, ∑ i, ∑ j, a x i * t i * (b x j * t j) + ∑ x, ∑ i, ∑ j, a x i * t i * (b x j * t j) + ∑ x, ∑ i, ∑ j, G x i * t i * (G x j * t j)
      congr 1; congr 1
      --> ⊢ ∑ x, ∑ x_1, ∑ i, a i x * b i x_1 * (t x * t x_1) = ∑ x, ∑ i, ∑ j, a x i * t i * (b x j * t j)
      · rw [← sum3]; /-> ⊢ ∑ a_1, ∑ b_1, ∑ c, a a_1 b_1 * b a_1 c * (t b_1 * t c) = ∑ x, ∑ i, ∑ j, a x i * t i * (b x j * t j) -/ sring
      --> ⊢ ∑ x, ∑ x_1, ∑ i, a i x_1 * b i x * (t x * t x_1) = ∑ x, ∑ i, ∑ j, a x i * t i * (b x j * t j)
      · rw [sum_comm, ← sum3]; /-> ⊢ ∑ a_1, ∑ b_1, ∑ c, a a_1 b_1 * b a_1 c * (t c * t b_1) = ∑ x, ∑ i, ∑ j, a x i * t i * (b x j * t j) -/ sring
      --> ⊢ ∑ x, ∑ x_1, ∑ i, G i x * G i x_1 * (t x * t x_1) = ∑ x, ∑ i, ∑ j, G x i * t i * (G x j * t j)
      · rw [← sum3]; /-> ⊢ ∑ a, ∑ b, ∑ c, G a b * G a c * (t b * t c) = ∑ x, ∑ i, ∑ j, G x i * t i * (G x j * t j) -/ sring)
  simp only [exch_hat H h.dm (hu true) (ha _) (hb _), bil_hat _ _ (dg_ev (hG _))] at m
  rw [ep, eP] at m
  have e1 : ∑ e, ∑ k, bil p (dg (G e) k) (dg (G e) k) = ∑ k, (∑ e, G e k^2) * p k k := by
    simp [bil_dg, dg]; sin1; rw [sum_comm]; /-> ⊢ ∑ y, ∑ x, p y y * (G x y * G x y) = ∑ x, ∑ i, G i x ^ 2 * p x x -/ sring
  have e2 : 2 * ∑ d, ∑ x, cs c x * bil (gam ψ) (hat (dg (a d)) x) (hat (dg (b d)) x) = ∑ q, c q * (rho p q - ∑ k, (∑ e, G e k * G e (k - q)) * p k (k - q)) := by
    have (f g : Γ → ℝ) (hg : ∀ q, g (-q) = g q) : ∑ x, cs c x * bil (gam ψ) (hat (dg f) x) (hat (dg g) x) = ∑ q, ∑ k, c q * (f k * g (k - q)) * p k (k - q) := by
      trans ∑ x, bil (gam ψ) (hat (dg f) x) (hat (fun k l => ∑ q, c q * dg g (k - q) l) x)
      --> ⊢ … = ∑ x, bil (gam ψ) (hat (dg f) x) (hat (fun k l => ∑ q, c q * dg g (k - q) l) x)
      · simp only [bil, hat_row hce]; sin1; /-> ⊢ ∑ x, ∑ x_1, ∑ i, cs c x * (gam ψ x_1 i * (hat (dg f) x x_1 * hat (dg g) x i)) = ∑ x, ∑ x_1, ∑ x_2, gam ψ x_1 x_2 * (hat (dg f) x x_1 * (cs c x * hat (dg g) x x_2)) -/ sring
      --> ⊢ ∑ x, bil (gam ψ) (hat (dg f) x) (hat (fun k l => ∑ q, c q * dg g (k - q) l) x) = …
      rw [bil_hat, ep, sum_comm]
      --> ⊢ (∑ k, bil p (dg f k) fun l => ∑ q, c q * dg g (k - q) l) = ∑ y, ∑ x, c x * (f y * g (y - x)) * p y (y - x)
      · sc k; rw [bil_dg]; sin1; rw [sum_comm]; sc q; simp [dg]; /-> k : Γ;  x✝¹ : k ∈ univ;  q : Γ;  x✝ : q ∈ univ  ⊢ p k (k - q) * (f k * (c q * g (k - q))) = c q * (f k * g (k - q)) * p k (k - q) -/ ring
      --> ⊢ Ev fun k l => ∑ q, c q * dg g (k - q) l
      · intro k l; dsimp only; rw [sneg]; sc q; rw [hce, ← dg_ev hg]; /-> k l q : Γ;  x✝ : q ∈ univ  ⊢ c q * dg g (-(-k - -q)) (- -l) = c q * dg g (k - q) l -/ congr 2 <;> abel
    rw [two_mul]; conv_lhs => enter [2, 2, d, 2, x]; rw [h.dm.comm]
    --> ⊢ … + ∑ d, ∑ x, cs c x * bil (gam ψ) (hat (dg (b d)) x) (hat (dg (a d)) x) = …
    simp only [this _ _ (ha _), this _ _ (hb _), fun k l => eq_sub_of_add_eq' (hr k l), rho, sub_mul, one_mul, sum_sub_distrib, sub_sub_cancel]
    --> ⊢ ∑ x, ∑ q, ∑ k, c q * (a x k * b x (k - q)) * p k (k - q) + ∑ x, ∑ q, ∑ k, c q * (b x k * a x (k - q)) * p k (k - q) = ∑ x, c x * ∑ x_1, (∑ d, a d x_1 * b d (x_1 - x) + ∑ d, a d (x_1 - x) * b d x_1) * p x_1 (x_1 - x)
    sin1; rw [sum3]; /-> ⊢ ∑ b_1, ∑ c_1, ∑ a_1, (c b_1 * (a a_1 c_1 * b a_1 (c_1 - b_1)) * p c_1 (c_1 - b_1) + c b_1 * (b a_1 c_1 * a a_1 (c_1 - b_1)) * p c_1 (c_1 - b_1)) = ∑ x, ∑ x_1, ∑ i, c x * ((a i x_1 * b i (x_1 - x) + a i (x_1 - x) * b i x_1) * p x_1 (x_1 - x)) -/ sring
  have e3 (x : Γ) : ∑ d, ∑ y, hat (dg (b d)) x y^2 = (∑ d, ∑ k, b d k^2) / nG := by
    rw [sum_div]; sc d; simp only [hat_T _ x, sq]; rw [hat_mul _ (fun k l => dg_ev (hb d) l k), hat_diag]
    --> d : D;  x✝ : d ∈ univ
    --> ⊢ ∑ k, ∑ l, (∑ k_1, swap (dg (b d)) k_1 k * swap (dg (b d)) k_1 l) * (co (k - l) x / ↑(Fintype.card Γ)) = (∑ x, b d x * b d x) / ↑(Fintype.card Γ)
    simp [swap, dg, co_comm 0 x, co_zero]; sin1; /-> ⊢ ∑ x, b d x * b d x * (↑(Fintype.card Γ))⁻¹ = ∑ i, b d i * b d i / ↑(Fintype.card Γ) -/ sring
  have e4 (d : D) : ∑ X, ψ X^2 * ∑ σ, ∑ x, (∑ y, hat (dg (b d)) x y * hat (fun k l => a d k * P k l) x y) * (fld sp (fun b => cs (u b)) σ x X - cs c x) = 0 := by
    have (x : Γ) : ∑ y, hat (dg (b d)) x y * hat (fun k l => a d k * P k l) x y = ∑ k, ∑ l, b d k * (a d l * P l k) / nG * (1 * co (k - l) x + 0 * si (k - l) x) := by
      simp only [hat_T _ x]; rw [hat_mul _ (fun k l => by simp [swap, ha, hP l k]), hat_diag]; simp [swap, dg]; /-> ⊢ ∑ x_1, ∑ x_2, b d x_1 * (a d x_2 * P x_2 x_1) * (co (x_1 - x_2) x / ↑(Fintype.card Γ)) = ∑ x_1, ∑ x_2, b d x_1 * (a d x_2 * P x_2 x_1) / ↑(Fintype.card Γ) * co (x_1 - x_2) x -/ sring
    trans ∑ k, ∑ l, b d k * (a d l * P l k) / nG * ∑ X, ψ X^2 * ∑ σ, ∑ x, (1 * co (k - l) x + 0 * si (k - l) x) * (fld sp (fun b => cs (u b)) σ x X - cs c x)
    --> ⊢ … = ∑ k, ∑ l, b d k * (a d l * P l k) / ↑(Fintype.card Γ) * ∑ X, ψ X ^ 2 * ∑ σ, ∑ x, (1 * co (k - l) x + 0 * si (k - l) x) * (fld sp (fun b => cs (u b)) σ x X - cs c x)
    · simp only [this]; sin1; symm; rw [sum4]; sc X; sc σ; rw [← sum3]; /-> X : Fin N → Γ ⊕ O;  x✝¹ : X ∈ univ;  σ : Bool;  x✝ : σ ∈ univ  ⊢ ∑ a_1, ∑ b_1, ∑ c_1, b d b_1 * (a d c_1 * P c_1 b_1) / ↑(Fintype.card Γ) * (ψ X ^ 2 * ((1 * co (b_1 - c_1) a_1 + 0 * si (b_1 - c_1) a_1) * (fld sp (fun b => cs (u b)) σ a_1 X - cs c a_1))) = ∑ x, ∑ x_1, ∑ i, ψ X ^ 2 * (b d x_1 * (a d i * P i x_1) / ↑(Fintype.card Γ) * (1 * co (x_1 - i) x + 0 * si (x_1 - i) x) * …) -/ sring
    --> ⊢ ∑ k, ∑ l, b d k * (a d l * P l k) / ↑(Fintype.card Γ) * ∑ X, ψ X ^ 2 * ∑ σ, ∑ x, (1 * co (k - l) x + 0 * si (k - l) x) * … = 0
    refine sum_eq_zero fun k _ => sum_eq_zero fun l _ => ?_
    --> k : Γ;  x✝¹ : k ∈ univ;  l : Γ;  x✝ : l ∈ univ
    by_cases hq : k - l ∈ H
    --> hq : k - l ∈ H
    · refine mul_eq_zero_of_right _ (Eq.trans ?_ ((hav (k - l) (nG * (u true (k - l) + u false (k - l))) (2 * rho p (k - l))).trans (by ring)))
      --> ⊢ … = ∑ X, ψ X ^ 2 * (↑(Fintype.card Γ) * (u true (k - l) + u false (k - l)) * (QQ sp X true (co (k - l)) + QQ sp X false (co (k - l)) - 2 * rho p (k - l)))
      sc X; simp only [fld_tg, Fintype.sum_bool]; rw [orth1, orth1]
      --> X : Fin N → Γ ⊕ O;  x✝ : X ∈ univ  ⊢ (long)
      · simp only [c, r1 _ hq, Bool.not_true, Bool.not_false]; ring
      --> X : Fin N → Γ ⊕ O;  x✝ : X ∈ univ
      --> ⊢ ∀ (q : Γ), u true (-q) * QQ sp X false (co (-q)) + u false (-q) * QQ sp X (!false) (co (-q)) - c (-q) = u true q * QQ sp X false (co q) + u false q * QQ sp X (!false) (co q) - c q
      all_goals intro q; simp only [hu, hce, QQ_co, QQ_si] <;> ring
    --> hq : k - l ∉ H
    · rw [H.sub_mem_comm_iff] at hq; /-> hq : l - k ∉ H -/ simp [← eP, mask, hq]
  simp only [e3] at m; rw [e1, e2] at m
  generalize ∑ d, ∑ k, b d k^2 = B at *
  --> B : ℝ;  hc : ∀ (q : Γ), Cond B (w true q) (w false q) (u true q) (u false q)
  --> e3 : ∀ (x : Γ), ∑ d, ∑ y, hat (dg (b d)) x y ^ 2 = B / ↑(Fintype.card Γ)
  have e5 (X : Fin N → Γ ⊕ O) : (pairE sp (fun b => cs (u b)) X + (∑ q, u true q) / 2 * ∑ i, ex 1 (X i)) + ∑ σ, ∑ x, B / nG / 4 * (fld sp (fun b => cs (u b)) σ x X - cs c x)^2
      + ∑ q, (w true q + w false q - u true q - u false q) * rho P q * (QQ sp X true (co q) + QQ sp X false (co q) - rho P q)
      ≤ pairE sp (fun b => cs (w b)) X + (∑ q, w true q) / 2 * ∑ i, ex 1 (X i) := by
    simp only [pairE_cs, fld_tg, ← mul_sum _ _ (B / nG / 4), Fintype.sum_bool, sq]; rw [parseval, parseval]
    · sin1; refine sum_le_sum fun q _ => le_trans (le_of_eq ?_) (add_le_add ((hc q).le _ _ (rho P q)) ((hc q).le _ _ 0))
      --> q : Γ;  x✝ : q ∈ univ  ⊢ (long)
      simp only [c, Bool.not_true, Bool.not_false]; field_simp; ring
    --> ⊢ ∀ (q : Γ), u true (-q) * QQ sp X false (co (-q)) + u false (-q) * QQ sp X (!false) (co (-q)) - c (-q) = u true q * QQ sp X false (co q) + u false q * QQ sp X (!false) (co q) - c q
    all_goals intro q; simp only [hu, hce, QQ_co, QQ_si] <;> ring
  have e6 := sum_le_sum (s := univ) fun X _ => mul_le_mul_of_nonneg_left (e5 X) (sq_nonneg (ψ X))
  --> e6 : ∑ i, ψ i ^ 2 * (pairE sp (fun b => cs (u b)) i + (∑ q, u true q) / 2 * ∑ i_1, ex 1 (i i_1) + ∑ σ, ∑ x, B / ↑(Fintype.card Γ) / 4 * (fld sp (fun b => cs (u b)) σ x i - cs c x) ^ 2 + ∑ q, (w true q + w false q - u true q - u false q) * rho P q * (QQ sp i true (co q) + QQ sp i false (co q) - rho P q)) ≤ ∑ i, ψ i ^ 2 * (pairE sp (fun b => cs (w b)) i + (∑ q, w true q) / 2 * ∑ i_1, ex 1 (i i_1))
  have e7 (s : ℝ) : ∑ X, ψ X^2 * (s / 2 * ∑ i, ex 1 (X i)) = s * ∑ k, p k k := by
    simp only [mul_left_comm _ (s / 2), ← mul_sum _ _ (s / 2), gam_diag, ← ep, hat_tr]; simp; /-> ⊢ s / 2 * (2 * ∑ x, gam ψ x x) = s * ∑ x, gam ψ x x -/ ring
  simp only [mul_add (ψ _^2), sum_add_distrib, e7] at e6
  --> e6 : ∑ x, ψ x ^ 2 * pairE sp (fun b => cs (u b)) x + (∑ q, u true q) * ∑ k, p k k + ∑ x, ψ x ^ 2 * ∑ σ, ∑ x_1, B / ↑(Fintype.card Γ) / 4 * (fld sp (fun b => cs (u b)) σ x_1 x - cs c x_1) ^ 2 + ∑ x, ψ x ^ 2 * ∑ q, … * (QQ sp x true (co q) + QQ sp x false (co q) - rho P q) ≤ ∑ x, ψ x ^ 2 * pairE sp (fun b => cs (w b)) x + (∑ q, w true q) * ∑ k, p k k
  conv at e6 => enter [1, 2]; simp only [mul_sum]; rw [sum_comm]; simp only [hav]
  --> e6 : … + ∑ x, (w true x + w false x - u true x - u false x) * rho P x * (2 * rho p x - rho P x) ≤ …
  conv at m => enter [1, 1, 1]; simp only [sum_sub_distrib, mul_sub (ψ _^2)]
  have e8 : ∑ X, ψ X^2 * ∑ σ, ∑ x, (∑ d, ∑ y, hat (dg (b d)) x y * hat (fun k l => a d k * P k l) x y) * (fld sp (fun b => cs (u b)) σ x X - cs c x) = 0 := by
    rw [← sum_eq_zero (s := univ) fun d _ => e4 d, sum_comm]; sc X; rw [← mul_sum, sum3]; /-> X : Fin N → Γ ⊕ O;  x✝ : X ∈ univ  ⊢ … = ψ X ^ 2 * ∑ b_1, ∑ c_1, ∑ a_1, (∑ y, hat (dg (b a_1)) c_1 y * hat (fun k l => a a_1 k * P k l) c_1 y) * (fld sp (fun b => cs (u b)) b_1 c_1 X - cs c c_1) -/ simp only [sum_mul]
  have e9 : ∑ q, ((w true q + w false q) * rho P q^2 - (u true q + u false q) * rho P q * ∑ k, (∑ e, G e k * G e (k - q)) * p k (k - q)) =
      ∑ q, c q * (rho p q - ∑ k, (∑ e, G e k * G e (k - q)) * p k (k - q)) + ∑ q, (w true q + w false q - u true q - u false q) * rho P q * (2 * rho p q - rho P q) := by
    rw [← sum_add_distrib]; sc q; simp only [c]; /-> q : Γ;  x✝ : q ∈ univ  ⊢ … - … = (u true q + u false q) * rho P q * … + … -/ linear_combination (u true q + u false q - 2 * (w true q + w false q)) * r3 q
  rw [e8] at m; rw [e9]; linarith
end
end W
end
-- Part P1
noncomputable section
open Finset Function Filter Topology MeasureTheory Real
set_option maxHeartbeats 1000000
namespace W
structure HI {α : Type} [MeasurableSpace α] (μ : Measure α) (f : α → ℝ) (I : ℝ) : Prop where
  int : Integrable f μ
  eq : ∫ x, f x ∂μ = I
section
variable {α β : Type} [MeasurableSpace α] [MeasurableSpace β] {μ : Measure α} {ν : Measure β} {f g : α → ℝ} {I J : ℝ}
lemma hi (h : Integrable f μ) : HI μ f (∫ x, f x ∂μ) := ⟨h, rfl⟩
lemma HI.add (h : HI μ f I) (k : HI μ g J) : HI μ (fun x => f x + g x) (I + J) := ⟨h.1.add k.1, by rw [integral_add h.1 k.1, h.2, k.2]⟩
lemma HI.sub (h : HI μ f I) (k : HI μ g J) : HI μ (fun x => f x - g x) (I - J) := ⟨h.1.sub k.1, by rw [integral_sub h.1 k.1, h.2, k.2]⟩
lemma HI.mul (h : HI μ f I) (c : ℝ) : HI μ (fun x => c * f x) (c * I) := ⟨h.1.const_mul c, by rw [integral_const_mul, h.2]⟩
lemma HI.sum {ι : Type} (s : Finset ι) {f : ι → α → ℝ} {I : ι → ℝ} (h : ∀ i ∈ s, HI μ (f i) (I i)) : HI μ (fun x => ∑ i ∈ s, f i x) (∑ i ∈ s, I i) :=
  ⟨integrable_finset_sum _ fun i k => (h i k).1, by rw [integral_finset_sum _ fun i k => (h i k).1]; exact sum_congr rfl fun i k => (h i k).2⟩
lemma HI.ae (h : HI μ f I) (e : ∀ᵐ x ∂μ, f x = g x) (k : I = J) : HI μ g J := ⟨h.1.congr e, by rw [← integral_congr_ae e, h.2, k]⟩
lemma HI.cg (h : HI μ f I) (e : ∀ x, f x = g x) (k : I = J) : HI μ g J := h.ae (.of_forall e) k
lemma HI.le_ae (h : HI μ f I) (k : HI μ g J) (e : ∀ᵐ x ∂μ, f x ≤ g x) : I ≤ J := by rw [← h.2, ← k.2]; exact integral_mono_ae h.1 k.1 e
lemma HI.le (h : HI μ f I) (k : HI μ g J) (e : ∀ x, f x ≤ g x) : I ≤ J := h.le_ae k (.of_forall e)
lemma HI.zero : HI μ (fun _ => 0) 0 := ⟨by simp, by simp⟩
lemma HI.of_ne (h : ∫ x, f x ∂μ = I) (k : I ≠ 0) : HI μ f I := ⟨.of_integral_ne_zero (h ▸ k), h⟩
lemma HI.prod [SFinite μ] [SFinite ν] {F G : α → β → ℝ} (h : HI μ f I) (hg : Integrable g μ) (hF : ∀ᵐ x ∂μ, HI ν (F x) (f x))
    (hG : ∀ᵐ x ∂μ, HI ν (G x) (g x)) (m : Measurable fun p : α × β => F p.1 p.2) (le : ∀ᵐ x ∂μ, ∀ y, |F x y| ≤ G x y) : HI (μ.prod ν) (fun p => F p.1 p.2) I := by
  have : Integrable (fun p : α × β => F p.1 p.2) (μ.prod ν) := by
    refine (integrable_prod_iff m.aestronglyMeasurable).2 ⟨hF.mono fun x k => k.1, hg.mono' m.aestronglyMeasurable.norm.integral_prod_right' ?_⟩
    --> ⊢ ∀ᵐ (a : α) ∂μ, ‖∫ (y : β), ‖F (a, y).1 (a, y).2‖ ∂ν‖ ≤ g a
    filter_upwards [hF, hG, le] with x a b c
    --> x : α;  a : HI ν (F x) (f x);  b : HI ν (G x) (g x);  c : ∀ (y : β), |F x y| ≤ G x y
    --> ⊢ ‖∫ (y : β), ‖F x y‖ ∂ν‖ ≤ g x
    rw [norm_of_nonneg (by positivity)]; /-> ⊢ ∫ (y : β), ‖F x y‖ ∂ν ≤ g x -/ exact (hi a.1.norm).le b c
  exact ⟨this, by rw [integral_prod _ this, ← h.2]; /-> ⊢ ∫ (x : α), ∫ (y : β), F (x, y).1 (x, y).2 ∂ν ∂μ = ∫ (x : α), f x ∂μ -/ exact integral_congr_ae (hF.mono fun x k => k.2)⟩
lemma HI.right [SFinite μ] [SFinite ν] {F : α × β → ℝ} (h : HI (μ.prod ν) F I) : HI ν (fun y => ∫ x, F (x, y) ∂μ) I :=
  ⟨h.1.integral_prod_right, by rw [← h.2, integral_prod_symm _ h.1]⟩
lemma HI.left [SFinite μ] [SFinite ν] {F : α × β → ℝ} (h : HI (μ.prod ν) F I) : HI μ (fun x => ∫ y, F (x, y) ∂ν) I :=
  ⟨h.1.integral_prod_left, by rw [← h.2, integral_prod _ h.1]⟩
abbrev Z3 := Fin 3 → ℤ
lemma HI.tsum [SFinite μ] {F G : Z3 → α → ℝ} {I J : Z3 → ℝ} (hF : ∀ m, HI μ (F m) (I m)) (hG : ∀ m, HI μ (G m) (J m)) (hJ : Summable J)
    (m : ∀ m, Measurable (F m)) (le : ∀ m x, |F m x| ≤ G m x) (hs : ∀ᵐ x ∂μ, HasSum (F · x) (f x)) : HI μ f (∑' m, I m) := by
  have c {f : Z3 → ℝ} (h : Summable f) : HI .count f (∑' m, f m) := by
    have := integrable_count_iff.2 h.norm
    --> this : Integrable f Measure.count
    exact ⟨this, by rw [integral_countable' this]; /-> ⊢ ∑' (x : Z3), Measure.count.real {x} • f x = ∑' (m : Z3), f m -/ simp⟩
  have : Summable I := hJ.of_norm_bounded fun m => by
    --> m : Z3  ⊢ ‖I m‖ ≤ J m
    rw [← (hF m).2, ← (hG m).2]; /-> ⊢ ‖∫ (x : α), F m x ∂μ‖ ≤ ∫ (x : α), G m x ∂μ -/ exact norm_integral_le_of_norm_le (hG m).1 (.of_forall (le m))
  refine ((c this).prod (c hJ).1 (.of_forall hF) (.of_forall hG) (measurable_from_prod_countable_right m) (.of_forall le)).right.ae ?_ rfl
  --> ⊢ ∀ᵐ (x : α) ∂μ, ∫ (x_1 : Z3), F (x_1, x).1 (x_1, x).2 ∂Measure.count = f x
  filter_upwards [hs] with x h
  --> x : α;  h : HasSum (fun x_1 => F x_1 x) (f x)  ⊢ ∫ (x_1 : Z3), F x_1 x ∂Measure.count = f x
  exact (c h.summable).2.trans h.tsum_eq
end
lemma HI.shift {f : Space → ℝ} {I} (h : HI volume f I) (a : Space) : HI volume (fun x => f (x - a)) I :=
  ⟨h.1.comp_sub_right a, by rw [integral_sub_right_eq_self, h.2]⟩
lemma HI.refl {f : Space → ℝ} {I} (h : HI volume f I) (a : Space) : HI volume (fun x => f (a - x)) I :=
  ⟨h.1.comp_sub_left a, by rw [integral_sub_left_eq_self, h.2]⟩
abbrev mt : Measure ℝ := volume.restrict (Set.Ioi 0)
lemma aet {p : ℝ → Prop} (h : ∀ t, 0 < t → p t) : ∀ᵐ t ∂mt, p t := ae_restrict_of_forall_mem measurableSet_Ioi h
def gw (k t : ℝ) : ℝ := 2 / √π * exp (-(k^2 / (4 * t^2)))
def ga (t : ℝ) (x : Space) : ℝ := exp (-(t^2 * ‖x‖^2))
def gh (t q : ℝ) : ℝ := (√π / |t|)^3 * exp (-(q^2 / (4 * t^2)))
def Y (k : ℝ) (x : Space) : ℝ := ∫ t, gw k t * ga t x ∂mt
def Bp (k l : ℝ) (x : Space) : ℝ := ∫ t, (gw k t - gw l t) * ga t x ∂mt
def Yh (k q : ℝ) : ℝ := 4 * π / (q^2 + k^2)
def Bh (k l q : ℝ) : ℝ := Yh k q - Yh l q
abbrev dot (x y : Space) : ℝ := inner ℝ x y
lemma dot_eq (x y : Space) : dot x y = x 0 * y 0 + x 1 * y 1 + x 2 * y 2 := by simp [dot, PiLp.inner_apply, Fin.sum_univ_three, mul_comm]
lemma nsq (x : Space) : ‖x‖^2 = x 0^2 + x 1^2 + x 2^2 := by simp [EuclideanSpace.norm_sq_eq, Fin.sum_univ_three]
lemma gw_pos (k t) : 0 < gw k t := by unfold gw; /-> ⊢ 0 < 2 / √π * rexp (-(k ^ 2 / (4 * t ^ 2))) -/ positivity
lemma ga_pos (k t) : 0 < ga k t := exp_pos _
lemma gh_nn (k t) : 0 ≤ gh k t := by unfold gh; /-> ⊢ 0 ≤ (√π / |k|) ^ 3 * rexp (-(t ^ 2 / (4 * k ^ 2))) -/ positivity
lemma ga_le (k t) : ga k t ≤ 1 := by simp [ga]; /-> ⊢ 0 ≤ k ^ 2 * ‖t‖ ^ 2 -/ positivity
lemma gw_sub {k l : ℝ} (h : 0 ≤ k) (h2 : k ≤ l) (t) : 0 ≤ gw k t - gw l t := by rw [sub_nonneg]; unfold gw; /-> ⊢ 2 / √π * rexp (-(l ^ 2 / (4 * t ^ 2))) ≤ 2 / √π * rexp (-(k ^ 2 / (4 * t ^ 2))) -/ gcongr
lemma Y_nn (k x) : 0 ≤ Y k x := by unfold Y gw ga; /-> ⊢ 0 ≤ ∫ (t : ℝ), 2 / √π * rexp (-(k ^ 2 / (4 * t ^ 2))) * rexp (-(t ^ 2 * ‖x‖ ^ 2)) ∂mt -/ positivity
lemma Yh_nn (k x) : 0 ≤ Yh k x := by unfold Yh; /-> ⊢ 0 ≤ 4 * π / (x ^ 2 + k ^ 2) -/ positivity
lemma Bp_nn {k l : ℝ} (h : 0 ≤ k) (h2 : k ≤ l) (x) : 0 ≤ Bp k l x := integral_nonneg fun t => mul_nonneg (gw_sub h h2 t) (ga_pos _ _).le
lemma Bh_nn {k l : ℝ} (h : 0 < k) (h2 : k ≤ l) (x) : 0 ≤ Bh k l x := by rw [Bh, sub_nonneg]; unfold Yh; /-> ⊢ 4 * π / (x ^ 2 + l ^ 2) ≤ 4 * π / (x ^ 2 + k ^ 2) -/ gcongr
lemma Y_rev (k x y) : Y k (x - y) = Y k (y - x) := by simp only [Y, ga, norm_sub_rev x]
lemma Bp_rev (k l x y) : Bp k l (x - y) = Bp k l (y - x) := by simp only [Bp, ga, norm_sub_rev x]
lemma int_inv (f : ℝ → ℝ) : ∫ t, f t⁻¹ / t^2 ∂mt = ∫ t, f t ∂mt := by
  rw [← integral_comp_rpow_Ioi f (p := -1) (by simp)]
  --> ⊢ ∫ (t : ℝ), f t⁻¹ / t ^ 2 ∂mt = ∫ (x : ℝ) in Set.Ioi 0, (|(-1)| * x ^ (-1 - 1)) • f (x ^ (-1))
  refine integral_congr_ae (aet fun t h => ?_); norm_num [rpow_neg_one]; /-> t : ℝ;  h : 0 < t  ⊢ f t⁻¹ / t ^ 2 = (t ^ 2)⁻¹ * f t⁻¹ -/ ring
lemma gauss1 {r : ℝ} (h : 0 < r) : HI mt (fun t => exp (-r^2 * t^2)) (√π / r / 2) :=
  .of_ne (by rw [integral_gaussian_Ioi, sqrt_div pi_pos.le, sqrt_sq h.le]) (by positivity)
lemma gw_int0 {k : ℝ} (h : 0 ≤ k) : HI mt (fun t => gw 0 t - gw k t) k := by
  have a : HI (volume.restrict (Set.Ioc 0 k)) (fun _ => 1) k := ⟨integrable_const _, by simp [h]⟩
  --> a : HI (volume.restrict (Set.Ioc 0 k)) (fun x => 1) k
  have b : ∀ᵐ s ∂volume.restrict (Set.Ioc 0 k), HI mt (fun t => s / (2 * t^2) * gw s t) 1 := by
    refine ae_restrict_of_forall_mem measurableSet_Ioc fun s ⟨hs, _⟩ => ?_
    --> s : ℝ;  x✝ : s ∈ Set.Ioc 0 k;  hs : 0 < s;  right✝ : s ≤ k
    refine ((HI.of_ne ((int_inv _).trans (gauss1 (half_pos hs)).2) (by positivity)).mul (s / √π)).cg (fun t => ?_) (by field_simp)
    --> t : ℝ  ⊢ s / √π * (rexp (-(s / 2) ^ 2 * t⁻¹ ^ 2) / t ^ 2) = s / (2 * t ^ 2) * gw s t
    unfold gw; /-> ⊢ s / √π * (rexp (-(s / 2) ^ 2 * t⁻¹ ^ 2) / t ^ 2) = s / (2 * t ^ 2) * (2 / √π * rexp (-(s ^ 2 / (4 * t ^ 2)))) -/ ring_nf
  refine (a.prod a.1 b b (by unfold gw; fun_prop) (ae_restrict_of_forall_mem measurableSet_Ioc fun s ⟨hs, _⟩ t => (abs_of_nonneg (by unfold gw; positivity)).le)).right.cg (fun t => ?_) rfl
  --> t : ℝ
  --> ⊢ ∫ (x : ℝ) in Set.Ioc 0 k, (x, t).1 / (2 * (x, t).2 ^ 2) * gw (x, t).1 (x, t).2 = gw 0 t - gw k t
  rw [← intervalIntegral.integral_of_le h, intervalIntegral.integral_eq_sub_of_hasDerivAt (f := fun s => -gw s t)]
  --> ⊢ -gw k t - -gw 0 t = gw 0 t - gw k t
  · ring
  --> ⊢ ∀ x ∈ Set.uIcc 0 k, HasDerivAt (fun s => -gw s t) ((x, t).1 / (2 * (x, t).2 ^ 2) * gw (x, t).1 (x, t).2) x
  · intro s _
    --> s : ℝ;  a✝ : s ∈ Set.uIcc 0 k
    --> ⊢ HasDerivAt (fun s => -gw s t) ((s, t).1 / (2 * (s, t).2 ^ 2) * gw (s, t).1 (s, t).2) s
    exact (((hasDerivAt_pow 2 s).div_const (4 * t^2)).fun_neg.exp.const_mul (2 / √π)).fun_neg.congr_deriv (by simp [gw]; /-> ⊢ 2 / √π * (rexp (-(s ^ 2 / (4 * t ^ 2))) * (2 * s / (4 * t ^ 2))) = s / (2 * t ^ 2) * (2 / √π * rexp (-(s ^ 2 / (4 * t ^ 2)))) -/ ring)
  --> ⊢ IntervalIntegrable (fun x => (x, t).1 / (2 * (x, t).2 ^ 2) * gw (x, t).1 (x, t).2) volume 0 k
  · apply Continuous.intervalIntegrable; simp only [gw]; /-> ⊢ Continuous fun x => x / (2 * t ^ 2) * (2 / √π * rexp (-(x ^ 2 / (4 * t ^ 2)))) -/ fun_prop
lemma gw_int {k l : ℝ} (h : 0 ≤ k) (h2 : k ≤ l) : HI mt (fun t => gw k t - gw l t) (l - k) :=
  ((gw_int0 (h.trans h2)).sub (gw_int0 h)).cg (fun _ => by ring) rfl
lemma Bp_dom {k l : ℝ} (h : 0 ≤ k) (h2 : k ≤ l) (x t) : ‖(gw k t - gw l t) * ga t x‖ ≤ gw k t - gw l t := by
  rw [norm_of_nonneg (mul_nonneg (gw_sub h h2 t) (ga_pos _ _).le)]; /-> ⊢ (gw k t - gw l t) * ga t x ≤ gw k t - gw l t -/ exact mul_le_of_le_one_right (gw_sub h h2 t) (ga_le _ _)
lemma Bp_hi {k l : ℝ} (h : 0 ≤ k) (h2 : k ≤ l) (x) : HI mt (fun t => (gw k t - gw l t) * ga t x) (Bp k l x) :=
  hi ((gw_int h h2).1.mono' (Measurable.aestronglyMeasurable (by unfold gw ga; fun_prop)) (.of_forall (Bp_dom h h2 x)))
lemma Bp_cont {k l : ℝ} (h : 0 ≤ k) (h2 : k ≤ l) : Continuous (Bp k l) :=
  continuous_of_dominated (fun x => (Bp_hi h h2 x).1.1) (fun x => .of_forall (Bp_dom h h2 x)) (gw_int h h2).1 (.of_forall fun t => by unfold ga; /-> ⊢ Continuous fun x => (gw k t - gw l t) * rexp (-(t ^ 2 * ‖x‖ ^ 2)) -/ fun_prop)
lemma Bp_zero {k l : ℝ} (h : 0 ≤ k) (h2 : k ≤ l) : Bp k l 0 = l - k := by simpa [Bp, ga] using (gw_int h h2).2
lemma Bp_le {k l : ℝ} (h : 0 ≤ k) (h2 : k ≤ l) (x) : Bp k l x ≤ l - k := (Bp_hi h h2 x).le (gw_int h h2) fun t => (le_abs_self _).trans (Bp_dom h h2 x t)
lemma Y0_hi {x : Space} (h : x ≠ 0) : HI mt (fun t => gw 0 t * ga t x) (1 / ‖x‖) :=
  ((gauss1 (norm_pos_iff.2 h)).mul (2 / √π)).cg (fun t => by simp [gw, ga, mul_comm]) (by field_simp)
lemma Y_hi {k : ℝ} (hk : 0 ≤ k) {x : Space} (h : x ≠ 0) : HI mt (fun t => gw k t * ga t x) (Y k x) :=
  hi (((Y0_hi h).sub (Bp_hi le_rfl hk x)).cg (fun _ => by ring) rfl).1
lemma Y_split {k l : ℝ} (h : 0 ≤ k) (h2 : k ≤ l) {x : Space} (hx : x ≠ 0) : Y k x = Bp k l x + Y l x :=
  (((Bp_hi h h2 x).add (Y_hi (h.trans h2) hx)).cg (fun _ => by ring) rfl).2
lemma C_split {k : ℝ} (h : 0 ≤ k) {x : Space} (hx : x ≠ 0) : 1 / ‖x‖ = Bp 0 k x + Y k x := (Y0_hi hx).2.symm.trans (Y_split le_rfl h hx)
lemma Y_decay {k : ℝ} (h : 0 < k) {x : Space} {r : ℝ} (hr : 0 < r) (hx : r ≤ ‖x‖) : Y k x ≤ 96 / k^3 / r^4 := by
  refine ((Y_hi h.le (norm_pos_iff.1 (hr.trans_le hx))).le_ae (((gauss1 (half_pos hr)).mul (exp (-(k * r / 2)))).mul (2 / √π)) (aet fun t ht => ?_)).trans ?_
  --> t : ℝ;  ht : 0 < t  ⊢ gw k t * ga t x ≤ 2 / √π * (rexp (-(k * r / 2)) * rexp (-(r / 2) ^ 2 * t ^ 2))
  · rw [gw, ga, mul_assoc, ← exp_add, ← exp_add]; grw [← hx]; gcongr _ * exp ?_
    --> ⊢ -(k ^ 2 / (4 * t ^ 2)) + -(t ^ 2 * r ^ 2) ≤ -(k * r / 2) + -(r / 2) ^ 2 * t ^ 2
    have : k^2 / (4 * t^2) = (k / (2 * t) - t * r / 2)^2 + k * r / 2 - (t * r)^2 / 4 := by field_simp; /-> ⊢ k ^ 2 * 2 ^ 2 = 4 * ((k - t ^ 2 * r) ^ 2 + k * t ^ 2 * 2 * r) - t ^ 4 * 2 ^ 2 * r ^ 2 -/ ring
    nlinarith [sq_nonneg (k / (2 * t) - t * r / 2), sq_nonneg (t * r)]
  --> ⊢ 2 / √π * (rexp (-(k * r / 2)) * (√π / (r / 2) / 2)) ≤ 96 / k ^ 3 / r ^ 4
  · rw [exp_neg]; grw [← pow_div_factorial_le_exp (k * r / 2) (by positivity) 3]
    --> ⊢ 2 / √π * (((k * r / 2) ^ 3 / ↑(Nat.factorial 3))⁻¹ * (√π / (r / 2) / 2)) ≤ 96 / k ^ 3 / r ^ 4
    apply le_of_eq; simp [Nat.factorial]; field_simp; /-> ⊢ 2 ^ 4 * 6 = 96 -/ norm_num
lemma Yh_hi {k : ℝ} (h : 0 < k) (q) : HI mt (fun t => gw k t * gh t q) (Yh k q) := by
  have := integral_rpow_mul_exp_neg_mul_rpow (p := 2) (q := 1) (b := (q^2 + k^2) / 4) (by simp) (by simp) (by positivity)
  --> this : ∫ (x : ℝ) in Set.Ioi 0, x ^ 1 * rexp (-((q ^ 2 + k ^ 2) / 4) * x ^ 2) = ((q ^ 2 + k ^ 2) / 4) ^ (-(1 + 1) / 2) * (1 / 2) * Gamma ((1 + 1) / 2)
  norm_num [rpow_neg_one] at this
  --> this : ∫ (x : ℝ) in Set.Ioi 0, x * rexp (-((q ^ 2 + k ^ 2) / 4 * x ^ 2)) = 4 / (q ^ 2 + k ^ 2) * (1 / 2)
  refine ((HI.of_ne ((int_inv _).trans this) (by positivity)).mul (2 * √π^2)).ae (aet fun t ht => ?_) (by rw [sq_sqrt pi_pos.le, Yh]; /-> ⊢ 2 * π * (4 / (q ^ 2 + k ^ 2) * (1 / 2)) = 4 * π / (q ^ 2 + k ^ 2) -/ ring)
  --> t : ℝ;  ht : 0 < t
  --> ⊢ 2 * √π ^ 2 * (t⁻¹ * rexp (-((q ^ 2 + k ^ 2) / 4 * t⁻¹ ^ 2)) / t ^ 2) = gw k t * gh t q
  rw [show -((q^2 + k^2) / 4 * t⁻¹^2) = -(k^2 / (4 * t^2)) + -(q^2 / (4 * t^2)) by ring, exp_add, gw, gh, abs_of_pos ht]; /-> ⊢ 2 * √π ^ 2 * (t⁻¹ * (rexp (-(k ^ 2 / (4 * t ^ 2))) * rexp (-(q ^ 2 / (4 * t ^ 2)))) / t ^ 2) = 2 / √π * rexp (-(k ^ 2 / (4 * t ^ 2))) * ((√π / t) ^ 3 * rexp (-(q ^ 2 / (4 * t ^ 2)))) -/ field_simp
lemma ga_ft {t : ℝ} (h : 0 < t) (q : Space) (θ : ℝ) : HI volume (fun x => ga t x * cos (dot q x + θ)) (gh t ‖q‖ * cos θ) := by
  have hb : 0 < ((t^2 : ℝ) : ℂ).re := by rw [Complex.ofReal_re]; /-> ⊢ 0 < t ^ 2 -/ positivity
  have i := (GaussianFourier.integrable_cexp_neg_mul_sq_norm_add hb Complex.I q).mul_const (Complex.exp (θ * Complex.I))
  --> i : Integrable (fun x => Complex.exp (-↑(t ^ 2) * ↑‖x‖ ^ 2 + Complex.I * ↑(inner ℝ q x)) * Complex.exp (↑θ * Complex.I)) volume
  refine (hi i.re).cg (fun x => ?_) ?_
  --> x : Space
  --> ⊢ RCLike.re (Complex.exp (-↑(t ^ 2) * ↑‖x‖ ^ 2 + Complex.I * ↑(inner ℝ q x)) * Complex.exp (↑θ * Complex.I)) = ga t x * cos (dot q x + θ)
  · rw [← Complex.exp_add]; /-> ⊢ RCLike.re (Complex.exp (-↑(t ^ 2) * ↑‖x‖ ^ 2 + Complex.I * ↑(inner ℝ q x) + ↑θ * Complex.I)) = ga t x * cos (dot q x + θ) -/ simp [Complex.exp_re, ga, sq]
  --> ⊢ ∫ (x : Space), RCLike.re (Complex.exp (-↑(t ^ 2) * ↑‖x‖ ^ 2 + Complex.I * ↑(inner ℝ q x)) * Complex.exp (↑θ * Complex.I)) = gh t ‖q‖ * cos θ
  · rw [integral_re i, integral_mul_const, GaussianFourier.integral_cexp_neg_mul_sq_norm_add hb, mul_assoc, ← Complex.exp_add]
    --> ⊢ RCLike.re ((↑π / ↑(t ^ 2)) ^ (↑(Module.finrank ℝ Space) / 2) * Complex.exp (Complex.I ^ 2 * ↑‖q‖ ^ 2 / (4 * ↑(t ^ 2)) + ↑θ * Complex.I)) = gh t ‖q‖ * cos θ
    have : ((π : ℂ) / (t^2 : ℝ)) ^ ((Module.finrank ℝ Space : ℂ) / 2) = ((√π / |t|)^3 : ℝ) := by
      rw [← sqrt_sq_eq_abs, ← sqrt_div pi_pos.le, ← rpow_natCast (√_), ← rpow_div_two_eq_sqrt _ (by positivity), Complex.ofReal_cpow (by positivity)]; /-> ⊢ (↑π / ↑(t ^ 2)) ^ (↑(Module.finrank ℝ Space) / 2) = ↑(π / t ^ 2) ^ ↑(↑3 / 2) -/ simp
    have e : Complex.I^2 * ‖q‖^2 / (4 * (t^2 : ℝ)) = (-(‖q‖^2 / (4 * t^2)) : ℝ) := by simp [neg_div]
    rw [this, e, RCLike.re_to_complex, Complex.re_ofReal_mul, gh]; generalize -(‖q‖^2 / (4 * t^2)) = s
    --> s : ℝ  ⊢ (√π / |t|) ^ 3 * (Complex.exp (↑s + ↑θ * Complex.I)).re = (√π / |t|) ^ 3 * rexp s * cos θ
    simp [Complex.exp_re, mul_assoc]
lemma ga_int {t : ℝ} (h : 0 < t) : HI volume (ga t) (gh t 0) := by simpa using ga_ft h 0 0
lemma abs_mc {a : ℝ} (h : 0 ≤ a) (x) : |a * cos x| ≤ a := by rw [abs_mul, abs_of_nonneg h]; exact mul_le_of_le_one_right h (abs_cos_le_one _)
lemma Y_ft {k : ℝ} (h : 0 < k) (q : Space) (θ : ℝ) : HI volume (fun x => Y k x * cos (dot q x + θ)) (Yh k ‖q‖ * cos θ) := by
  refine (((Yh_hi h ‖q‖).mul (cos θ)).prod (F := fun t x => gw k t * ga t x * cos (dot q x + θ)) (Yh_hi h 0).1
    (aet fun t ht => ((ga_ft ht q θ).mul (gw k t)).cg (fun _ => by ring) (by ring)) (aet fun t ht => (ga_int ht).mul _) (by unfold gw ga dot; /-> ⊢ Measurable fun p => 2 / √π * rexp (-(k ^ 2 / (4 * p.1 ^ 2))) * rexp (-(p.1 ^ 2 * ‖p.2‖ ^ 2)) * cos (inner ℝ q p.2 + θ) -/ fun_prop)
    (aet fun t ht x => abs_mc (mul_pos (gw_pos _ _) (ga_pos _ _)).le _)).right.cg (fun x => ?_) (mul_comm _ _)
  --> x : Space
  --> ⊢ ∫ (x_1 : ℝ), gw k (x_1, x).1 * ga (x_1, x).1 (x_1, x).2 * cos (dot q (x_1, x).2 + θ) ∂mt = Y k x * cos (dot q x + θ)
  simp only [integral_mul_const, Y]
lemma Y_int {k : ℝ} (h : 0 < k) : HI volume (Y k) (Yh k 0) := by simpa using Y_ft h 0 0
@[fun_prop] lemma Y_meas (k) : Measurable (Y k) :=
  (StronglyMeasurable.integral_prod_right (Measurable.stronglyMeasurable (by unfold gw ga; fun_prop))).measurable
def vec (m : Z3) : Space := WithLp.toLp 2 fun i => (m i : ℝ)
@[simp] lemma vec_ap (m i) : vec m i = m i := rfl
@[simp] lemma vec_zero : vec 0 = 0 := by ext; simp
lemma vec_add (m n) : vec (m + n) = vec m + vec n := by ext; simp
lemma vec_sub (m n) : vec (m - n) = vec m - vec n := by ext; simp
lemma vec_neg (m) : vec (-m) = -vec m := by ext; simp
irreducible_def bx (R : ℕ) : Finset Z3 := Fintype.piFinset fun _ => Icc (-R : ℤ) R
lemma mem_bx {R m} : m ∈ bx R ↔ ∀ i, |m i| ≤ R := by simp [bx_def, abs_le]
lemma bx_mono : Monotone bx := fun a b h m => by simp only [mem_bx]; /-> ⊢ (∀ (i : Fin 3), |m i| ≤ ↑a) → ∀ (i : Fin 3), |m i| ≤ ↑b -/ exact fun k i => (k i).trans (by simpa)
lemma bx_card (R) : #(bx R) = (2 * R + 1)^3 := by simp [bx_def]; /-> ⊢ (↑R + 1 + ↑R).toNat = 2 * R + 1 -/ omega
lemma bx_zero : bx 0 = {0} := by ext; /-> a✝ : Z3  ⊢ a✝ ∈ bx 0 ↔ a✝ ∈ {0} -/ simp [mem_bx, funext_iff]
lemma bx_top : Tendsto bx atTop atTop := tendsto_atTop_finset_of_monotone bx_mono fun m =>
  ⟨∑ i, (m i).natAbs, mem_bx.2 fun i => by push_cast; exact single_le_sum (f := fun i => |m i|) (by simp) (mem_univ i)⟩
lemma co_le (x : Space) (i) : |x i| ≤ ‖x‖ := PiLp.norm_apply_le x i
lemma nbx {R m} (h : m ∉ bx R) : R + 1 ≤ ‖vec m‖ := by
  simp [mem_bx] at h; obtain ⟨i, h⟩ := h
  --> i : Fin 3;  h : ↑R < |m i|
  refine le_trans ?_ (co_le _ i); simp only [vec_ap]; /-> ⊢ ↑R + 1 ≤ |↑(m i)| -/ exact_mod_cast h
lemma tail4 {R : ℕ} (h : 0 < R) (s : Finset Z3) : ∑ m ∈ s \ bx R, 1 / ‖vec m‖^4 ≤ 24 / (R : ℝ) := by
  have (T : ℕ) (hT : R ≤ T) : ∑ m ∈ bx T, 1 / ‖vec m‖^4 - ∑ m ∈ bx R, 1 / ‖vec m‖^4 ≤ 24 / (R : ℝ) - 24 / (T : ℝ) := by
    induction T, hT using Nat.le_induction with
    --> ⊢ ∑ m ∈ bx R, 1 / ‖vec m‖ ^ 4 - ∑ m ∈ bx R, 1 / ‖vec m‖ ^ 4 ≤ 24 / ↑R - 24 / ↑R
    | base => simp
    | succ T hT ih =>
      --> ih : ∑ m ∈ bx T, 1 / ‖vec m‖ ^ 4 - ∑ m ∈ bx R, 1 / ‖vec m‖ ^ 4 ≤ 24 / ↑R - 24 / ↑T
      --> ⊢ ∑ m ∈ bx (T + 1), 1 / ‖vec m‖ ^ 4 - ∑ m ∈ bx R, 1 / ‖vec m‖ ^ 4 ≤ 24 / ↑R - 24 / ↑(T + 1)
      have h1 : ∑ m ∈ bx (T + 1) \ bx T, 1 / ‖vec m‖^4 ≤ ∑ m ∈ bx (T + 1) \ bx T, 1 / (T + 1 : ℝ)^4 :=
        sum_le_sum fun m hm => by grw [← nbx (mem_sdiff.1 hm).2]
      simp only [sum_sdiff_eq_sub (bx_mono T.le_succ), sum_const, bx_card, nsmul_eq_mul] at h1; push_cast at h1 ⊢
      --> h1 : ∑ m ∈ bx T.succ, 1 / ‖vec m‖ ^ 4 - ∑ m ∈ bx T, 1 / ‖vec m‖ ^ 4 ≤ (2 * (↑T + 1) + 1) ^ 3 * (1 / (↑T + 1) ^ 4) - (2 * ↑T + 1) ^ 3 * (1 / (↑T + 1) ^ 4)
      --> ⊢ ∑ m ∈ bx (T + 1), 1 / ‖vec m‖ ^ 4 - ∑ m ∈ bx R, 1 / ‖vec m‖ ^ 4 ≤ 24 / ↑R - 24 / (↑T + 1)
      have : 0 < T := by omega
      have : (2 * (T + 1) + 1)^3 * (1 / (T + 1 : ℝ)^4) - (2 * T + 1)^3 * (1 / (T + 1)^4) + (24 * T^2 + 72 * T + 70 + 24 / T - 24 * (T + 1)^2) / (T + 1)^4 = 24 / T - 24 / (T + 1) := by field_simp; /-> ⊢ ↑T * ((2 * (↑T + 1) + 1) ^ 3 - (2 * ↑T + 1) ^ 3) + (↑T * (↑T * (↑T * 24 + 72) + 70) + 24 - ↑T * (↑T + 1) ^ 2 * 24) = (↑T + 1) ^ 3 * 24 * (↑T + 1 - ↑T) -/ ring
      have : 0 ≤ (24 * T^2 + 72 * T + 70 + 24 / T - 24 * (T + 1)^2) / (T + 1 : ℝ)^4 := div_nonneg (by ring_nf; positivity) (by positivity)
      linarith
  obtain ⟨T, a, b⟩ := ((bx_top.eventually_ge_atTop s).and (eventually_ge_atTop R)).exists
  --> T : ℕ;  a : s ⊆ bx T;  b : R ≤ T
  refine (sum_le_sum_of_subset_of_nonneg (sdiff_subset_sdiff a le_rfl) (by intros; positivity)).trans ?_
  --> ⊢ ∑ i ∈ bx T \ bx R, 1 / ‖vec i‖ ^ 4 ≤ 24 / ↑R
  rw [sum_sdiff_eq_sub (bx_mono b)]; /-> ⊢ ∑ x ∈ bx T, 1 / ‖vec x‖ ^ 4 - ∑ x ∈ bx R, 1 / ‖vec x‖ ^ 4 ≤ 24 / ↑R -/ exact (this T b).trans (sub_le_self _ (by positivity))
lemma tail_le {R : ℕ} (h : 0 < R) {f : Z3 → ℝ} {C : ℝ} (hC : 0 ≤ C) (h0 : ∀ m, 0 ≤ f m) (h1 : ∀ m ∉ bx R, f m ≤ C * (1 / ‖vec m‖^4)) (s : Finset Z3) :
    ∑ m ∈ s, f m ≤ ∑ m ∈ bx R, f m + C * (24 / (R : ℝ)) := by
  rw [← sum_inter_add_sum_sdiff s (bx R)]
  --> ⊢ ∑ x ∈ s ∩ bx R, f x + ∑ x ∈ s \ bx R, f x ≤ ∑ m ∈ bx R, f m + C * (24 / ↑R)
  refine add_le_add (sum_le_sum_of_subset_of_nonneg inter_subset_right fun _ _ _ => h0 _) ?_
  --> ⊢ ∑ x ∈ s \ bx R, f x ≤ C * (24 / ↑R)
  grw [← tail4 h s, mul_sum]; /-> ⊢ ∑ x ∈ s \ bx R, f x ≤ ∑ i ∈ s \ bx R, C * (1 / ‖vec i‖ ^ 4) -/ exact sum_le_sum fun m hm => h1 m (mem_sdiff.1 hm).2
lemma summ4 : Summable fun m => 1 / ‖vec m‖^4 :=
  summable_of_sum_le (fun _ => by positivity) (tail_le one_pos zero_le_one (fun _ => by positivity) (by simp))
lemma Y_summ {k l : ℝ} (h : 0 < k) (hl : 0 < l) (x) : Summable fun m => Y k (x + l • vec m) := by
  obtain ⟨R, hR⟩ := exists_nat_gt (2 * ‖x‖ / l)
  --> R : ℕ;  hR : 2 * ‖x‖ / l < ↑R
  refine (summ4.mul_left (96 / k^3 / (l / 2)^4)).of_norm_bounded_eventually ((bx R).eventually_cofinite_notMem.mono fun m hm => ?_)
  --> m : Z3;  hm : m ∉ bx R  ⊢ ‖Y k (x + l • vec m)‖ ≤ 96 / k ^ 3 / (l / 2) ^ 4 * (1 / ‖vec m‖ ^ 4)
  have a := nbx hm
  --> a : ↑R + 1 ≤ ‖vec m‖
  have b : 0 < ‖vec m‖ := lt_of_lt_of_le (by positivity) a
  rw [norm_of_nonneg (Y_nn _ _)]; refine (Y_decay h (r := l / 2 * ‖vec m‖) (by positivity) ?_).trans_eq (by ring)
  --> ⊢ l / 2 * ‖vec m‖ ≤ ‖x + l • vec m‖
  have := norm_sub_le (x + l • vec m) x
  --> this : ‖x + l • vec m - x‖ ≤ ‖x + l • vec m‖ + ‖x‖
  simp [norm_smul, abs_of_pos hl] at this
  --> this : l * ‖vec m‖ ≤ ‖x + l • vec m‖ + ‖x‖
  rw [div_lt_iff₀ hl] at hR; /-> hR : 2 * ‖x‖ < ↑R * l -/ nlinarith
lemma Bh_eq {k l : ℝ} (h : 0 < k) (h2 : k ≤ l) (q) : Bh k l q = 4 * π * (l^2 - k^2) / ((q^2 + k^2) * (q^2 + l^2)) := by
  have := h.trans_le h2; unfold Bh Yh; field_simp; /-> this : 0 < l  ⊢ q ^ 2 + l ^ 2 - (q ^ 2 + k ^ 2) = l ^ 2 - k ^ 2 -/ ring
lemma nz1 {m : Z3} (h : m ≠ 0) : 1 ≤ ‖vec m‖ := by simpa using nbx (R := 0) (by simpa [bx_zero])
lemma Bh_summ {k l g : ℝ} (h : 0 < k) (h2 : k ≤ l) (hg : 0 < g) : Summable fun m => Bh k l (g * ‖vec m‖) := by
  refine (summ4.mul_left (4 * π * (l^2 - k^2) / g^4)).of_norm_bounded_eventually ((eventually_cofinite_ne 0).mono fun m hm => ?_)
  --> m : Z3;  hm : m ≠ 0  ⊢ ‖Bh k l (g * ‖vec m‖)‖ ≤ 4 * π * (l ^ 2 - k ^ 2) / g ^ 4 * (1 / ‖vec m‖ ^ 4)
  have := nz1 hm
  --> this : 1 ≤ ‖vec m‖
  have : 0 ≤ l^2 - k^2 := by nlinarith
  rw [norm_of_nonneg (Bh_nn h h2 _), Bh_eq h h2, div_mul_div_comm, mul_one, show g^4 * ‖vec m‖^4 = ((g * ‖vec m‖)^2 + 0) * ((g * ‖vec m‖)^2 + 0) by ring]
  --> ⊢ 4 * π * (l ^ 2 - k ^ 2) / (((g * ‖vec m‖) ^ 2 + k ^ 2) * ((g * ‖vec m‖) ^ 2 + l ^ 2)) ≤ 4 * π * (l ^ 2 - k ^ 2) / (((g * ‖vec m‖) ^ 2 + 0) * ((g * ‖vec m‖) ^ 2 + 0))
  gcongr <;> positivity
def th (l t x : ℝ) : ℝ := ∑' n : ℤ, exp (-(t^2 * (x + l * n)^2))
lemma gsumm {a : ℝ} (h : 0 < a) (b : ℂ) : Summable fun n : ℤ => Complex.exp (-π * a * n^2 + 2 * π * b * n) := …  -- left out, as it's much like another proof
lemma th_real {l t : ℝ} (hl : 0 < l) (ht : 0 < t) (x) : HasSum (fun n : ℤ => exp (-(t^2 * (x + l * n)^2))) (th l t x) := by
  refine (Complex.summable_ofReal.1 (((gsumm (a := t^2 * l^2 / π) (by positivity) (-t^2 * x * l / π)).mul_left (Complex.exp (-t^2 * x^2))).congr fun n => ?_)).hasSum
  --> n : ℤ
  --> ⊢ Complex.exp (-↑t ^ 2 * ↑x ^ 2) * Complex.exp (-↑π * ↑(t ^ 2 * l ^ 2 / π) * ↑n ^ 2 + 2 * ↑π * (-↑t ^ 2 * ↑x * ↑l / ↑π) * ↑n) = ↑(rexp (-(t ^ 2 * (x + l * ↑n) ^ 2)))
  push_cast; rw [← Complex.exp_add]; congr 1; field_simp; /-> ⊢ ↑t ^ 2 * (-↑x ^ 2 + ↑l * ↑n * (-(↑l * ↑n) + -(↑x * 2))) = -(↑t ^ 2 * (↑x + ↑l * ↑n) ^ 2) -/ ring
lemma th_four {l t : ℝ} (hl : 0 < l) (ht : 0 < t) (x) :
    HasSum (fun n : ℤ => √π / t / l * (exp (-((2 * π / l * n)^2 / (4 * t^2)))) * Complex.exp ((2 * π / l * n * x : ℝ) * Complex.I)) (th l t x : ℂ) := by
  have ha : 0 < (√π / (l * t))^2 := by positivity
  have h := (gsumm ha (Complex.I * x / l)).hasSum.mul_left (√π / t : ℂ)
  --> h : HasSum (fun i => ↑√π / ↑t * Complex.exp (-↑π * ↑((√π / (l * t)) ^ 2) * ↑i ^ 2 + 2 * ↑π * (Complex.I * ↑x / ↑l) * ↑i)) (↑√π / ↑t * ∑' (b : ℤ), Complex.exp (-↑π * ↑((√π / (l * t)) ^ 2) * ↑b ^ 2 + 2 * ↑π * (Complex.I * ↑x / ↑l) * ↑b))
  have e : (((√π / (l * t))^2 : ℝ) : ℂ) ^ (1 / 2 : ℂ) = (√π / (l * t) : ℝ) := by
    conv_rhs => rw [← sqrt_sq (x := √π / (l * t)) (by positivity), sqrt_eq_rpow, Complex.ofReal_cpow ha.le]
    --> ⊢ ↑((√π / (l * t)) ^ 2) ^ (1 / 2) = ↑((√π / (l * t)) ^ 2) ^ ↑(1 / 2)
    simp
  rw [Complex.tsum_exp_neg_quadratic (by rwa [Complex.ofReal_re]), e, div_pow, sq_sqrt pi_pos.le] at h
  --> h : HasSum (fun i => ↑√π / ↑t * Complex.exp (-↑π * ↑(π / (l * t) ^ 2) * ↑i ^ 2 + 2 * ↑π * (Complex.I * ↑x / ↑l) * ↑i)) (↑√π / ↑t * (1 / ↑(√π / (l * t)) * ∑' (n : ℤ), Complex.exp (-↑π / ↑(π / (l * t) ^ 2) * (↑n + Complex.I * (Complex.I * ↑x / ↑l)) ^ 2)))
  have : (l : ℂ) ≠ 0 := by simp [hl.ne']
  have : (t : ℂ) ≠ 0 := by simp [ht.ne']
  have : (√π : ℂ) ≠ 0 := by norm_cast; /-> ⊢ ¬√π = 0 -/ positivity
  have h := h.div_const (l : ℂ)
  --> h : HasSum (fun i => … / ↑l) (↑√π / ↑t * … / ↑l)
  refine (congrArg₂ (fun f a => HasSum f a) (funext fun n => ?_) ?_).mp h
  --> n : ℤ
  --> ⊢ ↑√π / ↑t * Complex.exp (-↑π * ↑(π / (l * t) ^ 2) * ↑n ^ 2 + 2 * ↑π * (Complex.I * ↑x / ↑l) * ↑n) / ↑l = …
  · push_cast; conv_rhs => rw [mul_assoc, ← Complex.exp_add]
    --> ⊢ ↑√π / ↑t * Complex.exp (-↑π * (↑π / (↑l * ↑t) ^ 2) * ↑n ^ 2 + 2 * ↑π * (Complex.I * ↑x / ↑l) * ↑n) / ↑l = ↑√π / ↑t / ↑l * Complex.exp (-((2 * ↑π / ↑l * ↑n) ^ 2 / (4 * ↑t ^ 2)) + 2 * ↑π / ↑l * ↑n * ↑x * Complex.I)
    rw [mul_div_right_comm]; congr 2; field_simp; /-> ⊢ ↑n * (-(↑π * ↑n) + ↑l * ↑t ^ 2 * 2 * Complex.I * ↑x) * 4 = ↑n * 2 * (-(↑π * ↑n * 2) + ↑l * ↑t ^ 2 * Complex.I * ↑x * 4) -/ ring
  --> ⊢ ↑√π / ↑t * (1 / ↑(√π / (l * t)) * ∑' (n : ℤ), Complex.exp (-↑π / ↑(π / (l * t) ^ 2) * (↑n + Complex.I * (Complex.I * ↑x / ↑l)) ^ 2)) / ↑l = ↑(th l t x)
  · rw [th]; push_cast; rw [← mul_assoc, mul_div_right_comm, show (√π / t * (1 / (√π / (l * t))) / l : ℂ) = 1 by field_simp, one_mul, ← (Equiv.neg ℤ).tsum_eq]
    --> ⊢ ∑' (c : ℤ), Complex.exp (-↑π / (↑π / (↑l * ↑t) ^ 2) * (↑((Equiv.neg ℤ) c) + Complex.I * (Complex.I * ↑x / ↑l)) ^ 2) = ∑' (a : ℤ), Complex.exp (-(↑t ^ 2 * (↑x + ↑l * ↑a) ^ 2))
    congr; ext n; congr 1; simp [← mul_div_assoc, ← mul_assoc]; field_simp; /-> n : ℤ  ⊢ -(-(↑l * ↑n) + -↑x) ^ 2 = -(↑x + ↑l * ↑n) ^ 2 -/ ring
lemma hs3 {f : Fin 3 → ℤ → ℂ} {a : Fin 3 → ℂ} (h : ∀ i, HasSum (f i) (a i)) : HasSum (fun m : Z3 => f 0 (m 0) * f 1 (m 1) * f 2 (m 2)) (a 0 * a 1 * a 2) := by
  have h1 := (h 0).mul (h 1) (summable_mul_of_summable_norm (h 0).summable.norm (h 1).summable.norm)
  --> h1 : HasSum (fun x => f 0 x.1 * f 1 x.2) (a 0 * a 1)
  have h2 := summable_mul_of_summable_norm h1.summable.norm (h 2).summable.norm
  --> h2 : Summable fun x => f 0 x.1.1 * f 1 x.1.2 * f 2 x.2
  have h3 := h1.mul (h 2) h2
  --> h3 : HasSum (fun x => f 0 x.1.1 * f 1 x.1.2 * f 2 x.2) (a 0 * a 1 * a 2)
  let e : Z3 ≃ (ℤ × ℤ) × ℤ := ⟨fun m => ((m 0, m 1), m 2), fun p => ![p.1.1, p.1.2, p.2], fun m => by ext i; fin_cases i <;> rfl, fun _ => rfl⟩
  exact e.hasSum_iff.2 h3
def Th (l t : ℝ) (x : Space) : ℝ := th l t (x 0) * th l t (x 1) * th l t (x 2)
lemma Th_real {l t : ℝ} (hl : 0 < l) (ht : 0 < t) (x) : HasSum (fun m => ga t (x + l • vec m)) (Th l t x) := by
  have := hs3 fun i => Complex.hasSum_ofReal.2 (th_real hl ht (x i))
  --> this : HasSum (fun m => ↑(rexp (-(t ^ 2 * (x.ofLp 0 + l * ↑(m 0)) ^ 2))) * ↑(rexp (-(t ^ 2 * (x.ofLp 1 + l * ↑(m 1)) ^ 2))) * ↑(rexp (-(t ^ 2 * (x.ofLp 2 + l * ↑(m 2)) ^ 2)))) (↑(th l t (x.ofLp 0)) * ↑(th l t (x.ofLp 1)) * ↑(th l t (x.ofLp 2)))
  simp only [← Complex.ofReal_mul, Complex.hasSum_ofReal] at this
  --> this : HasSum (fun x_1 => rexp (-(t ^ 2 * (x.ofLp 0 + l * ↑(x_1 0)) ^ 2)) * rexp (-(t ^ 2 * (x.ofLp 1 + l * ↑(x_1 1)) ^ 2)) * rexp (-(t ^ 2 * (x.ofLp 2 + l * ↑(x_1 2)) ^ 2))) (th l t (x.ofLp 0) * th l t (x.ofLp 1) * th l t (x.ofLp 2))
  refine this.congr_fun fun m => ?_
  --> m : Z3
  --> ⊢ ga t (x + l • vec m) = rexp (-(t ^ 2 * (x.ofLp 0 + l * ↑(m 0)) ^ 2)) * rexp (-(t ^ 2 * (x.ofLp 1 + l * ↑(m 1)) ^ 2)) * rexp (-(t ^ 2 * (x.ofLp 2 + l * ↑(m 2)) ^ 2))
  simp [ga, nsq, ← exp_add]; /-> ⊢ -(t ^ 2 * ((x.ofLp 0 + l * ↑(m 0)) ^ 2 + (x.ofLp 1 + l * ↑(m 1)) ^ 2 + (x.ofLp 2 + l * ↑(m 2)) ^ 2)) = -… + -… + -… -/ ring
lemma Th_four {l t : ℝ} (hl : 0 < l) (ht : 0 < t) (x) : HasSum (fun m => gh t (2 * π / l * ‖vec m‖) / l^3 * cos (2 * π / l * dot (vec m) x)) (Th l t x) := by
  have := Complex.hasSum_re (hs3 fun i => th_four hl ht (x i))
  simp only [← Complex.ofReal_mul, ← Complex.ofReal_div, Complex.ofReal_re] at this
  refine this.congr_fun fun m => ?_
  --> m : Z3
  --> ⊢ … = (↑(√π / t / l * rexp (-((2 * π / l * ↑(m 0)) ^ 2 / (4 * t ^ 2)))) * Complex.exp (↑(2 * π / l * ↑(m 0) * x.ofLp 0) * Complex.I) * (↑(√π / t / l * rexp (-((2 * π / l * ↑(m 1)) ^ 2 / (4 * t ^ 2)))) * Complex.exp (↑(2 * π / l * ↑(m 1) * x.ofLp 1) * Complex.I)) * (↑(√π / t / l * rexp (-((2 * π / l * ↑(m 2)) ^ 2 / (4 * t ^ 2)))) * Complex.exp (↑(2 * π / l * ↑(m 2) * x.ofLp 2) * Complex.I))).re
  have e (a b c d : ℝ) : a * Complex.exp (b * Complex.I) * (c * Complex.exp (d * Complex.I)) = (a * c : ℝ) * Complex.exp ((b + d : ℝ) * Complex.I) := by
    push_cast; rw [add_mul, Complex.exp_add]; /-> ⊢ … = ↑a * ↑c * (Complex.exp (↑b * Complex.I) * Complex.exp (↑d * Complex.I)) -/ ring
  rw [e, e, Complex.re_ofReal_mul, Complex.exp_ofReal_mul_I_re, dot_eq]; congr 1
  --> ⊢ gh t (2 * π / l * ‖vec m‖) / l ^ 3 = √π / t / l * … * … * …
  · simp only [gh, mul_pow, nsq, mul_add, add_div, neg_add, exp_add, abs_of_pos ht, vec_ap]; /-> ⊢ (√π / t) ^ 3 * (rexp (-((2 * π / l) ^ 2 * ↑(m 0) ^ 2 / (4 * t ^ 2))) * rexp (-((2 * π / l) ^ 2 * ↑(m 1) ^ 2 / (4 * t ^ 2))) * rexp (-((2 * π / l) ^ 2 * ↑(m 2) ^ 2 / (4 * t ^ 2)))) / l ^ 3 = √π / t / l * rexp (-((2 * π / l) ^ 2 * ↑(m 0) ^ 2 / (4 * t ^ 2))) * (√π / t / l * rexp (-((2 * π / l) ^ 2 * ↑(m 1) ^ 2 / (4 * t ^ 2)))) * (√π / t / l * rexp (-((2 * π / l) ^ 2 * ↑(m 2) ^ 2 / (4 * t ^ 2)))) -/ ring
  --> ⊢ cos (2 * π / l * ((vec m).ofLp 0 * x.ofLp 0 + (vec m).ofLp 1 * x.ofLp 1 + (vec m).ofLp 2 * x.ofLp 2)) = cos (2 * π / l * ↑(m 0) * x.ofLp 0 + 2 * π / l * ↑(m 1) * x.ofLp 1 + 2 * π / l * ↑(m 2) * x.ofLp 2)
  · simp only [vec_ap]; congr 1; /-> ⊢ 2 * π / l * (↑(m 0) * x.ofLp 0 + ↑(m 1) * x.ofLp 1 + ↑(m 2) * x.ofLp 2) = … + 2 * π / l * ↑(m 2) * x.ofLp 2 -/ ring
lemma lat_ne {l : ℝ} (hl : 0 < l) (x : Space) : ∀ᶠ m in cofinite, x + l • vec m ≠ 0 := by
  refine (Injective.tendsto_cofinite (f := fun m => x + l • vec m) fun a b h => ?_).eventually (eventually_cofinite_ne 0)
  --> a b : Z3;  h : (fun m => x + l • vec m) a = (fun m => x + l • vec m) b  ⊢ a = b
  ext i; /-> i : Fin 3  ⊢ a i = b i -/ simpa [hl.ne'] using congrArg (· i) h
lemma Bp_le_Y {k l : ℝ} (h : 0 ≤ k) (h2 : k ≤ l) {x : Space} (hx : x ≠ 0) : Bp k l x ≤ Y k x := by linarith [Y_split h h2 hx, Y_nn l x]
def Per (k K l : ℝ) (x : Space) : ℝ := ∑' m, Bp k K (x + l • vec m)
lemma Per_real {k K l : ℝ} (h : 0 < k) (h2 : k ≤ K) (hl : 0 < l) (x) : HasSum (fun m => Bp k K (x + l • vec m)) (Per k K l x) :=
  ((Y_summ h hl x).of_norm_bounded_eventually ((lat_ne hl x).mono fun m hm => by rw [norm_of_nonneg (Bp_nn h.le h2 _)]; exact Bp_le_Y h.le h2 hm)).hasSum
lemma Per_four {k K l : ℝ} (h : 0 < k) (h2 : k ≤ K) (hl : 0 < l) (x) :
    HasSum (fun m => Bh k K (2 * π / l * ‖vec m‖) / l^3 * cos (2 * π / l * dot (vec m) x)) (Per k K l x) := by
  have a := fun m => Bp_hi h.le h2 (x + l • vec m)
  --> a : ∀ (m : Z3), HI mt (fun t => (gw k t - gw K t) * ga t (x + l • vec m)) (Bp k K (x + l • vec m))
  have a1 := HI.tsum a a (Per_real h h2 hl x).summable (fun m => by unfold gw ga; fun_prop) (fun m t => (abs_of_nonneg (mul_nonneg (gw_sub h.le h2 t) (ga_pos _ _).le)).le)
    (aet fun t ht => (Th_real hl ht x).mul_left _)
  --> a1 : HI mt (fun t => (gw k t - gw K t) * Th l t x) (∑' (m : Z3), Bp k K (x + l • vec m))
  have b (q c : ℝ) : HI mt (fun t => (gw k t - gw K t) * (gh t q / l^3 * c)) (Bh k K q / l^3 * c) :=
    (((Yh_hi h q).sub (Yh_hi (h.trans_le h2) q)).mul (c / l^3)).cg (fun _ => by ring) (by unfold Bh; /-> q c : ℝ  ⊢ c / l ^ 3 * (Yh k q - Yh K q) = (Yh k q - Yh K q) / l ^ 3 * c -/ ring)
  have s := (Bh_summ h h2 (g := 2 * π / l) (by positivity)).div_const (l^3)
  --> s : Summable fun i => Bh k K (2 * π / l * ‖vec i‖) / l ^ 3
  have b1 := HI.tsum (fun m => b (2 * π / l * ‖vec m‖) (cos (2 * π / l * dot (vec m) x))) (fun m => b (2 * π / l * ‖vec m‖) 1) (s.mul_right 1)
    (fun m => by unfold gw gh; fun_prop) (fun m t => by rw [mul_one, ← mul_assoc]; /-> m : Z3;  t : ℝ  ⊢ |(gw k t - gw K t) * (gh t (2 * π / l * ‖vec m‖) / l ^ 3) * cos (2 * π / l * dot (vec m) x)| ≤ (gw k t - gw K t) * (gh t (2 * π / l * ‖vec m‖) / l ^ 3) -/ exact abs_mc (mul_nonneg (gw_sub h.le h2 t) (by unfold gh; positivity)) _)
    (aet fun t ht => (Th_four hl ht x).mul_left _)
  --> b1 : HI mt (fun t => (gw k t - gw K t) * Th l t x) (∑' (m : Z3), Bh k K (2 * π / l * ‖vec m‖) / l ^ 3 * cos (2 * π / l * dot (vec m) x))
  rw [Per, ← a1.2, b1.2]
  --> ⊢ HasSum … (∑' (m : Z3), Bh k K (2 * π / l * ‖vec m‖) / l ^ 3 * cos (2 * π / l * dot (vec m) x))
  exact (s.of_norm_bounded fun m => abs_mc (div_nonneg (Bh_nn h h2 _) (by positivity)) _).hasSum
def k0 : ℝ := 1 / 10^100
lemma k0p : 0 < k0 := by unfold k0; positivity
def Mad (x : Space) : ℝ := ∑' m, Y k0 (x + (0.3 : ℝ) • vec m)
lemma Mad_hi {x : Space} (h : ∀ m, x + (0.3 : ℝ) • vec m ≠ 0) : HI mt (fun t => gw k0 t * Th 0.3 t x) (Mad x) := by
  have a := fun m => Y_hi k0p.le (h m)
  --> a : ∀ (m : Z3), HI mt (fun t => gw k0 t * ga t (x + 0.3 • vec m)) (Y k0 (x + 0.3 • vec m))
  exact HI.tsum a a (Y_summ k0p (by norm_num) x) (fun m => by unfold gw ga; fun_prop) (fun m t => (abs_of_pos (mul_pos (gw_pos _ _) (ga_pos _ _))).le)
    (aet fun t ht => (Th_real (by norm_num) ht x).mul_left _)
end W
end
-- Part C1
noncomputable section
open Finset Function Filter Topology MeasureTheory Real
set_option maxHeartbeats 1000000
set_option exponentiation.threshold 5000
namespace W
def tau (u : Fin 3 → ℝ) : Space := !₂[0.15 + u 0, 0.15 + u 1, 0.15 + u 2]
def zi {n : ℕ} (R : Fin 3 → Fin n) : Z3 := fun i => (R i : ℕ)
def lat {n : ℕ} (R : Fin 3 → Fin n) : Space := (0.3 : ℝ) • vec (zi R)
@[simp] lemma lat_ap {n : ℕ} (R : Fin 3 → Fin n) (i) : lat R i = 0.3 * (R i : ℕ) := by simp [lat, zi]
@[simp] lemma tau_ap (u i) : tau u i = 0.15 + u i := by fin_cases i <;> rfl
@[simp] lemma cr0 (u n R) : crystal u n (R, 0) = (8, lat R) := by
  refine Prod.ext rfl ?_; ext i; /-> i : Fin 3  ⊢ (crystal u n (R, 0)).2.ofLp i = (8, lat R).2.ofLp i -/ fin_cases i <;> simp [crystal, block, Fin.sum_univ_three, mul_comm]
@[simp] lemma cr1 (u n R) : crystal u n (R, 1) = (6, tau u + lat R) := by
  refine Prod.ext rfl ?_; ext i; /-> i : Fin 3  ⊢ (crystal u n (R, 1)).2.ofLp i = (6, tau u + lat R).2.ofLp i -/ fin_cases i <;> simp [crystal, block, Fin.sum_univ_three, mul_comm]
lemma cr_sum (u n) (f : ℝ × Space → ℝ) : ∑ a, f (crystal u n a) = ∑ R : Fin 3 → Fin n, (f (8, lat R) + f (6, tau u + lat R)) := by simp [Fintype.sum_prod_type]
lemma zi_inj {n} : Injective (@zi n) := fun a b h => by ext i; simpa [zi] using congrFun h i
lemma lat_inj {n} : Injective (@lat n) := fun a b h => by ext i; have := congrArg (· i) h; norm_num at this; /-> i : Fin 3;  this : ↑(a i) = ↑(b i)  ⊢ ↑(a i) = ↑(b i) -/ exact this
def Off (u : Fin 3 → ℝ) : Prop := ∀ m, tau u + (0.3 : ℝ) • vec m ≠ 0
lemma off {u : Fin 3 → ℝ} (h : u 1 = 0) : Off u := fun m e => by
  --> ⊢ False
  have := congrArg (· 1) e; simp [h] at this
  --> this : 0.15 + 0.3 * ↑(m 1) = 0
  have : (2 * m 1 + 1 : ℝ) = 0 := by linarith
  norm_cast at this; /-> this : 2 * m 1 + 1 = 0 -/ omega
lemma lat_sub {n} (x : Space) (R S : Fin 3 → Fin n) : x + lat R - lat S = x + (0.3 : ℝ) • vec (zi R - zi S) := by simp [lat, vec_sub, smul_sub, add_sub_assoc]
lemma cr_ne {u} (h : Off u) {n} (a b) (e : b ≠ a) : (crystal u n a).2 - (crystal u n b).2 ≠ 0 := by
  have k (R S : Fin 3 → Fin n) : tau u + lat R ≠ lat S := by rw [← sub_ne_zero, lat_sub]; /-> ⊢ tau u + 0.3 • vec (zi R - zi S) ≠ 0 -/ apply h
  obtain ⟨R, s⟩ := a; obtain ⟨S, t⟩ := b
  --> R : Fin 3 → Fin n;  s : Fin 2;  S : Fin 3 → Fin n;  t : Fin 2;  e : (S, t) ≠ (R, s)
  --> ⊢ (crystal u n (R, s)).2 - (crystal u n (S, t)).2 ≠ 0
  rw [sub_ne_zero]; have := k R S; have := (k S R).symm; have e := e.symm
  --> this✝ : tau u + lat R ≠ lat S;  this : lat R ≠ tau u + lat S;  e : (R, s) ≠ (S, t)
  --> ⊢ (crystal u n (R, s)).2 ≠ (crystal u n (S, t)).2
  fin_cases s <;> fin_cases t <;> simp_all [lat_inj.eq_iff]
def ds {ι : Type} [Fintype ι] (K : Space → ℝ) (c : ι → ℝ × Space) : ℝ := ∑ a, ∑ b, (c a).1 * (c b).1 * K ((c a).2 - (c b).2)
def NN {ι : Type} [Fintype ι] [DecidableEq ι] (K : Space → ℝ) (c : ι → ℝ × Space) : ℝ := (∑ a, ∑ b ∈ {a}ᶜ, (c a).1 * (c b).1 * K ((c a).2 - (c b).2)) / 2
def pot {ι : Type} [Fintype ι] (K : Space → ℝ) (c : ι → ℝ × Space) (x : Space) : ℝ := ∑ a, (c a).1 * K (x - (c a).2)
def Cb (x : Space) : ℝ := 1 / ‖x‖
lemma Cb_rev (x y) : Cb (x - y) = Cb (y - x) := by simp [Cb, norm_sub_rev]
section
variable {ι : Type} [Fintype ι] [DecidableEq ι] {N : ℕ}
lemma NN_eq (K) (c : ι → ℝ × Space) : NN K c = ds K c / 2 - (∑ a, (c a).1^2) * K 0 / 2 := by
  simp only [NN, ds, sum_mul, ← sub_div, ← sum_sub_distrib]; congr 1; sc a; rw [Fintype.sum_eq_add_sum_compl a]; /-> a : ι;  x✝ : a ∈ univ  ⊢ ∑ b ∈ {a}ᶜ, (c a).1 * (c b).1 * K ((c a).2 - (c b).2) = (c a).1 * (c a).1 * K ((c a).2 - (c a).2) + ∑ i ∈ {a}ᶜ, (c a).1 * (c i).1 * K ((c a).2 - (c i).2) - (c a).1 ^ 2 * K 0 -/ simp [sq]
lemma NN_split {c : ι → ℝ × Space} (h : ∀ a b, b ≠ a → (c a).2 - (c b).2 ≠ 0) : NN Cb c = NN (Bp 0 k0) c + NN (Y k0) c := by
  simp only [NN]; sin1; sc a; refine sum_congr rfl fun b hb => ?_
  --> a : ι;  x✝ : a ∈ univ;  b : ι;  hb : b ∈ {a}ᶜ
  --> ⊢ (c a).1 * (c b).1 * Cb ((c a).2 - (c b).2) / 2 = (c a).1 * (c b).1 * Bp 0 k0 ((c a).2 - (c b).2) / 2 + (c a).1 * (c b).1 * Y k0 ((c a).2 - (c b).2) / 2
  rw [Cb, C_split k0p.le (h a b (by simpa using hb))]; /-> ⊢ (c a).1 * (c b).1 * (Bp 0 k0 ((c a).2 - (c b).2) + Y k0 ((c a).2 - (c b).2)) / 2 = … -/ ring
lemma coul_eq (c : ι → ℝ × Space) (x : Fin N → Space) : coulomb c x = NN Cb (fun i => (1, x i)) - ∑ i, pot Cb c (x i) + NN Cb c := by
  simp only [coulomb, NN, pot, Cb, mul_one_div, one_mul]; congr 2
  --> ⊢ ∑ i, ∑ j < i, 1 / ‖x i - x j‖ = (∑ x_1, ∑ b ∈ {x_1}ᶜ, 1 / ‖x x_1 - x b‖) / 2
  have (i : Fin N) : ({i}ᶜ : Finset _) = Iio i ∪ Ioi i := by ext; /-> ⊢ a✝ ∈ {i}ᶜ ↔ a✝ ∈ Iio i ∪ Ioi i -/ simp
  --> this : ∀ (i : Fin N), {i}ᶜ = Iio i ∪ Ioi i
  simp only [this, fun i : Fin N => sum_union (f := fun j => 1 / ‖x i - x j‖) (disjoint_Ioi_Iio i).symm, sum_add_distrib]
  --> ⊢ ∑ i, ∑ j < i, 1 / ‖x i - x j‖ = (∑ i, ∑ j < i, 1 / ‖x i - x j‖ + ∑ x_1, ∑ x_2 > x_1, 1 / ‖x x_1 - x x_2‖) / 2
  rw [sum_comm' (t := Ioi) (t' := univ) (s' := Iio) (by simp)]
  --> ⊢ ∑ i, ∑ j < i, 1 / ‖x i - x j‖ = (∑ i, ∑ j < i, 1 / ‖x i - x j‖ + ∑ y, ∑ x_1 < y, 1 / ‖x x_1 - x y‖) / 2
  conv_rhs => enter [1, 2, 2, i, 2, j]; rw [norm_sub_rev]
  --> ⊢ ∑ i, ∑ j < i, 1 / ‖x i - x j‖ = (∑ i, ∑ j < i, 1 / ‖x i - x j‖ + ∑ i, ∑ j < i, 1 / ‖x i - x j‖) / 2
  ring
lemma NN_cr (n) : ∃ S, ∀ u, NN (Y k0) (crystal u n) = S + 48 * ∑ R : Fin 3 → Fin n, ∑ S : Fin 3 → Fin n, Y k0 (tau u + lat R - lat S) := by
  refine ⟨50 * ∑ R : Fin 3 → Fin n, ∑ S : Fin 3 → Fin n, Y k0 (lat R - lat S) - 50 * n^3 * Y k0 0, fun u => ?_⟩
  --> u : Fin 3 → ℝ
  --> ⊢ NN (Y k0) (crystal u n) = 50 * ∑ R, ∑ S, Y k0 (lat R - lat S) - 50 * ↑n ^ 3 * Y k0 0 + …
  simp [NN_eq, ds, Fintype.sum_prod_type, sum_add_distrib, ← mul_sum, Y_rev k0 (lat _) (_ + _)]
  --> ⊢ (8 * 8 * ∑ i, ∑ x, Y k0 (lat i - lat x) + 6 * 8 * ∑ i, ∑ x, Y k0 (tau u + lat i - lat x) + (8 * 6 * ∑ i, ∑ x, Y k0 (tau u + lat x - lat i) + 6 * 6 * ∑ i, ∑ x, Y k0 (lat i - lat x))) / 2 - (↑n ^ 3 * 8 ^ 2 + ↑n ^ 3 * 6 ^ 2) * Y k0 0 / 2 = …
  rw [sum_comm (f := fun R S : Fin 3 → Fin n => Y k0 (tau u + lat S - lat R))]; /-> ⊢ (… + (8 * 6 * ∑ y, ∑ x, Y k0 (tau u + lat y - lat x) + …)) / 2 - … = … -/ ring
lemma ga_conv {t : ℝ} (h : 0 < t) (x y) : HI volume (fun z => ga (√2 * t) (z - x) * ga (√2 * t) (z - y)) (gh t 0 / 8 * ga t (x - y)) := by
  refine (((ga_int (t := 2 * t) (by positivity)).shift ((1 / 2 : ℝ) • (x + y))).mul (ga t (x - y))).cg (fun z => ?_) (by simp [gh]; /-> ⊢ ga t (x - y) * (√π / (2 * |t|)) ^ 3 = (√π / |t|) ^ 3 / 8 * ga t (x - y) -/ ring)
  --> z : Space
  --> ⊢ ga t (x - y) * ga (2 * t) (z - (1 / 2) • (x + y)) = ga (√2 * t) (z - x) * ga (√2 * t) (z - y)
  simp [ga, ← exp_add, nsq, mul_pow]; ring
lemma ds_hi {t : ℝ} (h : 0 < t) (c : ι → ℝ × Space) : HI volume (fun z => pot (ga (√2 * t)) c z^2) (gh t 0 / 8 * ds (ga t) c) := by
  refine (HI.sum univ fun a _ => HI.sum univ fun b _ => (ga_conv h (c a).2 (c b).2).mul ((c a).1 * (c b).1)).cg (fun z => ?_) ?_
  --> z : Space
  --> ⊢ ∑ i, ∑ i_1, (c i).1 * (c i_1).1 * (ga (√2 * t) (z - (c i).2) * ga (√2 * t) (z - (c i_1).2)) = pot (ga (√2 * t)) c z ^ 2
  · rw [pot, sq, sum_mul_sum]; /-> ⊢ … = ∑ i, ∑ j, (c i).1 * ga (√2 * t) (z - (c i).2) * ((c j).1 * ga (√2 * t) (z - (c j).2)) -/ sring
  --> ⊢ ∑ i, ∑ i_1, (c i).1 * (c i_1).1 * (gh t 0 / 8 * ga t ((c i).2 - (c i_1).2)) = gh t 0 / 8 * ds (ga t) c
  · rw [ds]; sin1; /-> ⊢ … = ∑ x, ∑ i, gh t 0 / 8 * ((c x).1 * (c i).1 * ga t ((c x).2 - (c i).2)) -/ sring
lemma gh_pos {t : ℝ} (h : 0 < t) : 0 < gh t 0 := by unfold gh; /-> ⊢ 0 < (√π / |t|) ^ 3 * rexp (-(0 ^ 2 / (4 * t ^ 2))) -/ positivity
lemma ds_nn {t : ℝ} (h : 0 < t) (c : ι → ℝ × Space) : 0 ≤ ds (ga t) c := by
  have := HI.zero.le (ds_hi h c) fun _ => sq_nonneg _
  --> this : 0 ≤ gh t 0 / 8 * ds (ga t) c
  nlinarith [gh_pos h]
lemma dsB (c : ι → ℝ × Space) : HI mt (fun t => (gw 0 t - gw k0 t) * ds (ga t) c) (ds (Bp 0 k0) c) := by
  refine (HI.sum univ fun a _ => HI.sum univ fun b _ => (Bp_hi le_rfl k0p.le ((c a).2 - (c b).2)).mul ((c a).1 * (c b).1)).cg (fun z => ?_) rfl
  --> z : ℝ
  --> ⊢ ∑ i, ∑ i_1, (c i).1 * (c i_1).1 * ((gw 0 z - gw k0 z) * ga z ((c i).2 - (c i_1).2)) = (gw 0 z - gw k0 z) * ds (ga z) c
  rw [ds]; sin1; /-> ⊢ … = ∑ x, ∑ i, (gw 0 z - gw k0 z) * ((c x).1 * (c i).1 * ga z ((c x).2 - (c i).2)) -/ sring
lemma HI.ind {α : Type} [MeasurableSpace α] {μ : Measure α} {U : Set α} (m : MeasurableSet U) {v : ℝ} (h0 : 0 ≤ v) (h : μ U = .ofReal v) : HI μ (U.indicator 1) v :=
  ⟨(integrable_indicator_iff m).2 (integrableOn_const (by simp [h])), by rw [integral_indicator_one m]; /-> ⊢ μ.real U = v -/ simp [Measure.real, h, h0]⟩
lemma HI.p3 {f : Fin 3 → ℝ → ℝ} {I : Fin 3 → ℝ} (h : ∀ i, HI volume (f i) (I i)) : HI volume (fun x : Space => ∏ i, f i (x i)) (∏ i, I i) := by
  have m := EuclideanSpace.volume_preserving_symm_measurableEquiv_toLp (Fin 3)
  --> m : MeasurePreserving (⇑(MeasurableEquiv.toLp 2 (Fin 3 → ℝ)).symm) volume volume
  refine ⟨(m.integrable_comp_emb (MeasurableEquiv.measurableEmbedding _)).2 (Integrable.fintype_prod fun i => (h i).1), (m.integral_comp' fun x => ∏ i, f i (x i)).trans ?_⟩
  --> ⊢ ∫ (y : Fin 3 → ℝ), ∏ i, f i (y i) ∂volume = ∏ i, I i
  simp only [integral_fintype_prod_volume_eq_prod, (h _).2]
def inC (c r : ℝ) (x : Space) : Prop := ∀ i, |x i - c| ≤ c + r
open Classical in
lemma inC_hi {c r : ℝ} (h : 0 ≤ c + r) : HI volume (fun x => if inC c r x then 1 else 0) ((2 * (c + r))^3) := by
  refine (HI.p3 fun _ => HI.ind measurableSet_closedBall (by positivity) (volume_closedBall c (c + r))).cg (fun x => ?_) (by simp)
  --> x : Space  ⊢ ∏ i, (Metric.closedBall c (c + r)).indicator 1 (x.ofLp i) = if inC c r x then 1 else 0
  simp [Set.indicator, Fintype.prod_boole, inC, Real.dist_eq]; /-> ⊢ (if ∀ (i : Fin 3), |x.ofLp i - c| ≤ c + r then 1 else 0) = if ∀ (i : Fin 3), |x.ofLp i - c| ≤ c + r then 1 else 0 -/ congr
lemma inC.near {c r s : ℝ} {x y : Space} (h : inC c r x) (k : ¬inC c s y) : s - r ≤ ‖y - x‖ := by
  contrapose! k; intro i; have := co_le (y - x) i; simp at this; /-> k : ‖y - x‖ < s - r;  i : Fin 3;  this : |y.ofLp i - x.ofLp i| ≤ ‖y - x‖  ⊢ |y.ofLp i - c| ≤ c + s -/ linarith [h i, abs_sub_le (y i) (x i) c]
def tot (c : ι → ℝ × Space) (x : Fin N → Space) : ι ⊕ Fin N → ℝ × Space := Sum.elim c fun i => (-1, x i)
structure Cfg (j : ℝ) (c : ι → ℝ × Space) (x : Fin N → Space) (o : Fin N → ℝ) : Prop where
  hj : 10^1100 ≤ j
  hN : (N : ℝ) = 14 * (10^220 * j)^3
  z : ∀ a, 0 ≤ (c a).1
  zs : ∑ a, (c a).1 = N
  zi : ∀ a, inC (0.15 * (10^220 * j)) 0 (c a).2
  xi : ∀ i, o i = 1 ∧ inC (0.15 * (10^220 * j)) (0.6 * j) (x i) ∨ o i = 0 ∧ ¬inC (0.15 * (10^220 * j)) (0.3 * j) (x i)
variable {j : ℝ} {c : ι → ℝ × Space} {x : Fin N → Space} {o : Fin N → ℝ}
lemma Cfg.jp (h : Cfg j c x o) : 0 < j := lt_of_lt_of_le (by positivity) h.hj
lemma Cfg.t (h : Cfg j c x o) (ho : N / 10^9 ≤ N - ∑ i, o i) {t : ℝ} (h1 : 10^7 / j ≤ t) (h2 : t ≤ 2 * 10^7 / j) : j * (N - ∑ i, o i) ≤ ds (ga t) (tot c x) := by
  classical
  have jp := h.jp
  --> jp : 0 < j
  have tp : 0 < t := lt_of_lt_of_le (by positivity) h1
  let U := inC (0.15 * (10^220 * j)) (0.15 * j)
  have far (y : Space) (hy : 0.15 * j ≤ ‖y‖) : ga (√2 * t) y ≤ 1e-12 * ga t y := by
    rw [show ga (√2 * t) y = ga t y * ga t y by simp [ga, ← exp_add, mul_pow]; /-> ⊢ -(2 * t ^ 2 * ‖y‖ ^ 2) = -(t ^ 2 * ‖y‖ ^ 2) + -(t ^ 2 * ‖y‖ ^ 2) -/ ring]
    --> ⊢ ga t y * ga t y ≤ 1e-12 * ga t y
    refine mul_le_mul_of_nonneg_right ?_ (ga_pos _ _).le
    --> ⊢ ga t y ≤ 1e-12
    have : 10^12 ≤ t^2 * ‖y‖^2 := by grw [← hy, ← h1]; field_simp; /-> ⊢ 1 ≤ 10 ^ 2 * 0.15 ^ 2 -/ norm_num
    rw [ga, exp_neg]; grw [← this, ← add_one_le_exp]; /-> ⊢ (10 ^ 12 + 1)⁻¹ ≤ 1e-12 -/ norm_num
  have g1 := ga_int tp
  --> g1 : HI volume (ga t) (gh t 0)
  have g2 := ga_int (t := √2 * t) (by positivity)
  --> g2 : HI volume (ga (√2 * t)) (gh (√2 * t) 0)
  have a := HI.sum univ fun a _ => ((g2.sub (g1.mul 1e-12)).shift (c a).2).mul (c a).1
  --> a : HI volume (fun x => ∑ i, (c i).1 * (ga (√2 * t) (x - (c i).2) - 1e-12 * ga t (x - (c i).2))) (∑ i, (c i).1 * (gh (√2 * t) 0 - 1e-12 * gh t 0))
  have b := HI.sum univ fun i _ => ((g2.mul (o i)).add (g1.mul 1e-12)).shift (x i)
  --> b : HI volume (fun x_1 => ∑ i, (o i * ga (√2 * t) (x_1 - x i) + 1e-12 * ga t (x_1 - x i))) (∑ i, (o i * gh (√2 * t) 0 + 1e-12 * gh t 0))
  have := (((a.sub b).mul (2 * j)).sub ((inC_hi (c := 0.15 * (10^220 * j)) (r := 0.15 * j) (by positivity)).mul (j^2))).le (ds_hi tp (tot c x)) fun z => by
    --> z : Space
    --> ⊢ (2 * j * (∑ i, (c i).1 * (ga (√2 * t) (z - (c i).2) - 1e-12 * ga t (z - (c i).2)) - ∑ i, (o i * ga (√2 * t) (z - x i) + 1e-12 * ga t (z - x i))) - j ^ 2 * if inC (0.15 * (10 ^ 220 * j)) (0.15 * j) z then 1 else 0) ≤ pot (ga (√2 * t)) (tot c x) z ^ 2
    split_ifs with hz
    --> hz : inC (0.15 * (10 ^ 220 * j)) (0.15 * j) z  ⊢ … - j ^ 2 * 1 ≤ pot (ga (√2 * t)) (tot c x) z ^ 2
    · have e1 : ∑ a, (c a).1 * (ga (√2 * t) (z - (c a).2) - 1e-12 * ga t (z - (c a).2)) ≤ pot (ga (√2 * t)) c z :=
        sum_le_sum fun a _ => mul_le_mul_of_nonneg_left (by linarith only [ga_pos t (z - (c a).2)]) (h.z a)
      have e2 : ∑ i, ga (√2 * t) (z - x i) ≤ ∑ i, (o i * ga (√2 * t) (z - x i) + 1e-12 * ga t (z - x i)) := sum_le_sum fun i _ => by
        --> i : Fin N;  x✝ : i ∈ univ
        --> ⊢ ga (√2 * t) (z - x i) ≤ o i * ga (√2 * t) (z - x i) + 1e-12 * ga t (z - x i)
        rcases h.xi i with ⟨e, k⟩ | ⟨e, k⟩ <;> rw [e]
        --> e : o i = 1;  k : inC (0.15 * (10 ^ 220 * j)) (0.6 * j) (x i)
        --> ⊢ ga (√2 * t) (z - x i) ≤ 1 * ga (√2 * t) (z - x i) + 1e-12 * ga t (z - x i)
        · linarith only [ga_pos t (z - x i)]
        --> e : o i = 0;  k : ¬inC (0.15 * (10 ^ 220 * j)) (0.3 * j) (x i)
        --> ⊢ ga (√2 * t) (z - x i) ≤ 0 * ga (√2 * t) (z - x i) + 1e-12 * ga t (z - x i)
        · linarith only [far (z - x i) (by rw [norm_sub_rev]; /-> ⊢ 0.15 * j ≤ ‖x i - z‖ -/ linarith only [hz.near k])]
      have e3 : pot (ga (√2 * t)) c z - ∑ i, ga (√2 * t) (z - x i) = pot (ga (√2 * t)) (tot c x) z := by simp [pot, tot, sub_eq_add_neg]
      grw [e1, ← e2, e3]; /-> ⊢ 2 * j * pot (ga (√2 * t)) (tot c x) z - j ^ 2 * 1 ≤ pot (ga (√2 * t)) (tot c x) z ^ 2 -/ linarith only [sq_nonneg (pot (ga (√2 * t)) (tot c x) z - j)]
    --> hz : ¬inC (0.15 * (10 ^ 220 * j)) (0.15 * j) z  ⊢ … - j ^ 2 * 0 ≤ pot (ga (√2 * t)) (tot c x) z ^ 2
    · rw [mul_zero, sub_zero]
      --> ⊢ … ≤ pot (ga (√2 * t)) (tot c x) z ^ 2
      refine le_trans (mul_nonpos_of_nonneg_of_nonpos (by positivity) (sub_nonpos.2 (le_trans (sum_nonpos fun a _ => ?_) (sum_nonneg fun i _ => ?_)))) (sq_nonneg _)
      --> a : ι;  x✝ : a ∈ univ  ⊢ (c a).1 * (ga (√2 * t) (z - (c a).2) - 1e-12 * ga t (z - (c a).2)) ≤ 0
      · exact mul_nonpos_of_nonneg_of_nonpos (h.z a) (sub_nonpos.2 (far _ (by simpa using (h.zi a).near hz)))
      --> i : Fin N;  x✝ : i ∈ univ  ⊢ 0 ≤ o i * ga (√2 * t) (z - x i) + 1e-12 * ga t (z - x i)
      · rcases h.xi i with ⟨e, k⟩ | ⟨e, k⟩ <;> rw [e] <;> unfold ga <;> positivity
  --> this : 2 * j * (∑ i, (c i).1 * (gh (√2 * t) 0 - 1e-12 * gh t 0) - ∑ i, (o i * gh (√2 * t) 0 + 1e-12 * gh t 0)) - j ^ 2 * (2 * (0.15 * (10 ^ 220 * j) + 0.15 * j)) ^ 3 ≤ gh t 0 / 8 * ds (ga t) (tot c x)
  simp only [sum_add_distrib, ← sum_mul, h.zs, sum_const, card_univ, Fintype.card_fin, nsmul_eq_mul] at this
  --> this : 2 * j * (↑N * (gh (√2 * t) 0 - 1e-12 * gh t 0) - ((∑ i, o i) * gh (√2 * t) 0 + ↑N * 1e-12 * gh t 0)) - … ≤ gh t 0 / 8 * ds (ga t) (tot c x)
  have e1 : gh t 0 / 3 ≤ gh (√2 * t) 0 := by
    simp [gh, div_pow, mul_pow, div_div, mul_comm _ (3 : ℝ)]; gcongr
    --> ⊢ |√2| ^ 3 ≤ 3
    rw [abs_of_nonneg (sqrt_nonneg _), pow_succ, sq_sqrt (by simp)]; /-> ⊢ 2 * √2 ≤ 3 -/ linarith only [sqrt_two_lt_three_halves]
  have e2 : (2 * (0.15 * (10^220 * j) + 0.15 * j))^3 ≤ 10^690 * gh t 0 := by
    have : 1 ≤ √π := by simp; /-> ⊢ 1 ≤ π -/ linarith only [pi_gt_three]
    have e : gh t 0 = (√π / t)^3 := by simp [gh, abs_of_pos tp]
    grw [e, ← this, h2]; field_simp; /-> ⊢ 2 ^ 6 * 0.15 ^ 3 * (10 ^ 220 + 1) ^ 3 ≤ 10 ^ 669 -/ norm_num
  have e3 : 10^700 * j ≤ N - ∑ i, o i := by
    refine le_trans ?_ ho
    --> ⊢ 10 ^ 700 * j ≤ ↑N / 10 ^ 9
    have : 10^1100 * 10^1100 * j ≤ j * j * j := by gcongr <;> exact h.hj
    rw [h.hN]; /-> ⊢ 10 ^ 700 * j ≤ 14 * (10 ^ 220 * j) ^ 3 / 10 ^ 9 -/ linarith only [this, jp]
  have gp := gh_pos tp
  --> gp : 0 < gh t 0
  have p : 0 ≤ N - ∑ i, o i := le_trans (by positivity) ho
  refine le_of_mul_le_mul_left ?_ gp
  --> ⊢ gh t 0 * (j * (↑N - ∑ i, o i)) ≤ gh t 0 * ds (ga t) (tot c x)
  linarith only [this, mul_le_mul_of_nonneg_left ho (mul_pos jp gp).le, mul_le_mul_of_nonneg_left e1 (mul_nonneg jp.le p), mul_le_mul_of_nonneg_left e2 (sq_nonneg j),
    mul_le_mul_of_nonneg_left e3 (mul_pos jp gp).le, mul_pos (mul_pos jp jp) gp]
lemma Cfg.long (h : Cfg j c x o) : 2000 * (N - ∑ i, o i - N / 10^9) ≤ ds (Bp 0 k0) (tot c x) := by
  have p (t : ℝ) (ht : 0 < t) := mul_nonneg (gw_sub le_rfl k0p.le t) (ds_nn ht (tot c x))
  --> p : ∀ (t : ℝ), 0 < t → 0 ≤ (gw 0 t - gw k0 t) * ds (ga t) (tot c x)
  have jp := h.jp
  --> jp : 0 < j
  rcases le_total (N / 10^9 : ℝ) (N - ∑ i, o i) with ho | ho
  swap; /-> ho : ↑N - ∑ i, o i ≤ ↑N / 10 ^ 9 -/ linarith [HI.zero.le_ae (dsB _) (aet p)]
  --> ho : ↑N / 10 ^ 9 ≤ ↑N - ∑ i, o i
  have p2 : 0 ≤ N - ∑ i, o i := le_trans (by positivity) ho
  have a : HI mt ((Set.Ioc (10^7 / j) (2 * 10^7 / j)).indicator 1) (10^7 / j) := HI.ind measurableSet_Ioc (by positivity) (by
    --> ⊢ mt (Set.Ioc (10 ^ 7 / j) (2 * 10 ^ 7 / j)) = ENNReal.ofReal (10 ^ 7 / j)
    rw [Measure.restrict_eq_self, volume_Ioc]; congr 1; /-> ⊢ 2 * 10 ^ 7 / j - 10 ^ 7 / j = 10 ^ 7 / j -/ ring
    --> ⊢ Set.Ioc (10 ^ 7 / j) (2 * 10 ^ 7 / j) ⊆ Set.Ioi 0
    exact fun t ht => lt_trans (show (0 : ℝ) < _ by positivity) ht.1)
  have := ((a.mul (j * (N - ∑ i, o i))).mul (1 / 2)).le_ae (dsB (tot c x)) (aet fun t ht => by
    --> t : ℝ;  ht : 0 < t
    --> ⊢ 1 / 2 * (j * (↑N - ∑ i, o i) * (Set.Ioc (10 ^ 7 / j) (2 * 10 ^ 7 / j)).indicator 1 t) ≤ (gw 0 t - gw k0 t) * ds (ga t) (tot c x)
    unfold Set.indicator; split_ifs with k
    swap; /-> k : t ∉ Set.Ioc (10 ^ 7 / j) (2 * 10 ^ 7 / j)  ⊢ 1 / 2 * (j * (↑N - ∑ i, o i) * 0) ≤ (gw 0 t - gw k0 t) * ds (ga t) (tot c x) -/ simpa using p t ht
    --> k : t ∈ Set.Ioc (10 ^ 7 / j) (2 * 10 ^ 7 / j)
    --> ⊢ 1 / 2 * (j * (↑N - ∑ i, o i) * 1 t) ≤ (gw 0 t - gw k0 t) * ds (ga t) (tot c x)
    rw [Pi.one_apply, mul_one]
    --> ⊢ 1 / 2 * (j * (↑N - ∑ i, o i)) ≤ (gw 0 t - gw k0 t) * ds (ga t) (tot c x)
    refine mul_le_mul ?_ (h.t ho k.1.le k.2) (by positivity) (gw_sub le_rfl k0p.le t)
    --> ⊢ 1 / 2 ≤ gw 0 t - gw k0 t
    have e1 : 1 ≤ k0^2 / (4 * t^2) := by grw [k.2, ← h.hj]; /-> ⊢ 1 ≤ k0 ^ 2 / (4 * (2 * 10 ^ 7 / 10 ^ 1100) ^ 2) -/ norm_num [k0]
    have e2 : 1 ≤ 2 / √π := by rw [one_le_div (by positivity), sqrt_le_iff]; /-> ⊢ 0 ≤ 2 ∧ π ≤ 2 ^ 2 -/ norm_num [pi_le_four]
    have e3 : exp (-(k0^2 / (4 * t^2))) ≤ 1 / 2 := by grw [← e1]; /-> ⊢ rexp (-1) ≤ 1 / 2 -/ exact exp_neg_one_lt_half.le
    rw [show gw 0 t = 2 / √π by simp [gw], gw]; /-> ⊢ 1 / 2 ≤ 2 / √π - 2 / √π * rexp (-(k0 ^ 2 / (4 * t ^ 2))) -/ nlinarith only [e2, e3])
  --> this : 1 / 2 * (j * (↑N - ∑ i, o i) * (10 ^ 7 / j)) ≤ ds (Bp 0 k0) (tot c x)
  rw [show j * (N - ∑ i, o i) * (10^7 / j) = 10^7 * (N - ∑ i, o i) by field_simp] at this
  --> this : 1 / 2 * (10 ^ 7 * (↑N - ∑ i, o i)) ≤ ds (Bp 0 k0) (tot c x)
  linarith [N.cast_nonneg (α := ℝ)]
lemma Per_le {k K l d : ℝ} (h : k0 ≤ k) (h2 : k ≤ K) (hd : 0 < d) {x : Space} (hx : ∀ i, |x i| ≤ l - d) : Per k K l x ≤ Bp k K x + 10^304 / d^4 := by
  have kp := k0p.trans_le h
  --> kp : 0 < k
  have dl : d ≤ l := by linarith [hx 0, abs_nonneg (x 0)]
  have e : ∑' m, 1 / ‖vec m‖^4 ≤ 100 := summ4.tsum_le_of_sum_le fun s => by
    --> s : Finset Z3  ⊢ ∑ i ∈ s, 1 / ‖vec i‖ ^ 4 ≤ 100
    grw [tail_le one_pos zero_le_one (fun _ => by positivity) (by simp) s, sum_le_card_nsmul _ _ 1, bx_card]; /-> ⊢ (2 * 1 + 1) ^ 3 • 1 + 1 * (24 / ↑1) ≤ 100 -/ norm_num
    --> ⊢ ∀ x ∈ bx 1, 1 / ‖vec x‖ ^ 4 ≤ 1
    intro m _; by_cases e : m = 0; simp [e]; grw [← nz1 e]; /-> m : Z3;  a✝ : m ∈ bx 1;  e : ¬m = 0  ⊢ 1 / 1 ^ 4 ≤ 1 -/ simp
  refine (hasSum_le (fun m => ?_) (Per_real kp h2 (hd.trans_le dl) x) ((hasSum_ite_eq 0 (Bp k K x)).add (summ4.hasSum.mul_left (96 / k^3 / d^4)))).trans ?_
  --> m : Z3
  --> ⊢ Bp k K (x + l • vec m) ≤ (if m = 0 then Bp k K x else 0) + 96 / k ^ 3 / d ^ 4 * (1 / ‖vec m‖ ^ 4)
  · by_cases e : m = 0; /-> e : m = 0 -/ simp [e]
    --> e : ¬m = 0
    have := nz1 e
    --> this : 1 ≤ ‖vec m‖
    have a : d * ‖vec m‖ ≤ ‖x + l • vec m‖ := by
      refine le_of_sq_le_sq ?_ (norm_nonneg _)
      --> ⊢ (d * ‖vec m‖) ^ 2 ≤ ‖x + l • vec m‖ ^ 2
      simp only [mul_pow, EuclideanSpace.norm_sq_eq, mul_sum]; refine sum_le_sum fun i _ => ?_
      --> i : Fin 3;  x✝ : i ∈ univ  ⊢ d ^ 2 * ‖(vec m).ofLp i‖ ^ 2 ≤ ‖(x + l • vec m).ofLp i‖ ^ 2
      rw [← mul_pow]; gcongr; simp
      --> ⊢ d * |↑(m i)| ≤ |x.ofLp i + l * ↑(m i)|
      by_cases e : m i = 0; /-> e : m i = 0 -/ simp [e]
      --> e : ¬m i = 0
      have : (1 : ℝ) ≤ |(m i : ℝ)| := by exact_mod_cast Int.one_le_abs e
      have b := abs_sub (x i + l * m i) (x i); simp [abs_of_pos (hd.trans_le dl)] at b
      --> b : l * |↑(m i)| ≤ |x.ofLp i + l * ↑(m i)| + |x.ofLp i|
      nlinarith [hx i]
    grw [Bp_le_Y kp.le h2 (norm_pos_iff.1 (lt_of_lt_of_le (by positivity) a)), Y_decay kp (by positivity) a, if_neg e]; apply le_of_eq; /-> ⊢ 96 / k ^ 3 / (d * ‖vec m‖) ^ 4 = 0 + 96 / k ^ 3 / d ^ 4 * (1 / ‖vec m‖ ^ 4) -/ ring
  --> ⊢ Bp k K x + 96 / k ^ 3 / d ^ 4 * ∑' (b : Z3), 1 / ‖vec b‖ ^ 4 ≤ Bp k K x + 10 ^ 304 / d ^ 4
  · have := k0p; grw [e]; gcongr _ + ?_; grw [← h]; unfold k0; field_simp; /-> this : 0 < k0  ⊢ 96 * 100 ≤ 10 ^ 4 -/ norm_num
structure Kap where
  n : ℕ
  k : ℕ → ℝ
  z : k 0 = k0
  m : Monotone k
lemma Kap.ge (κ : Kap) (i) : k0 ≤ κ.k i := κ.z ▸ κ.m (Nat.zero_le i)
lemma Kap.p (κ : Kap) (i) : 0 < κ.k i := k0p.trans_le (κ.ge i)
lemma Kap.s (κ : Kap) (i) : κ.k i ≤ κ.k (i + 1) := κ.m (Nat.le_succ i)
def Kap.mx (κ : Kap) (w : ℕ → ℝ) (F : ℝ → ℝ → ℝ) : ℝ := ∑ i ∈ range κ.n, w i * F (κ.k i) (κ.k (i + 1))
def Kap.P (κ : Kap) (w : ℕ → ℝ) (l : ℝ) (x : Space) : ℝ := κ.mx w fun k K => Per k K l x
def Kap.H (κ : Kap) (w : ℕ → ℝ) (q : ℝ) : ℝ := κ.mx w fun k K => Bh k K q
def Kap.Z (κ : Kap) (w : ℕ → ℝ) : ℝ := κ.mx w fun k K => K - k
def Kap.OK (κ : Kap) (w : ℕ → ℝ) : Prop := (∀ i ∈ range κ.n, 0 ≤ w i) ∧ ∑ i ∈ range κ.n, w i ≤ 100
lemma Kap.P_le {κ : Kap} {w} (h : κ.OK w) {l d : ℝ} (hd : 0 < d) {x : Space} (hx : ∀ i, |x i| ≤ l - d) : κ.P w l x ≤ κ.mx w (Bp · · x) + 100 * (10^304 / d^4) := by
  grw [← h.2]; simp only [P, mx]; sin1; refine sum_le_sum fun i hi => ?_
  --> i : ℕ;  hi : i ∈ range κ.n
  --> ⊢ w i * Per (κ.k i) (κ.k (i + 1)) l x ≤ w i * Bp (κ.k i) (κ.k (i + 1)) x + w i * (10 ^ 304 / d ^ 4)
  rw [← mul_add]; /-> ⊢ w i * Per (κ.k i) (κ.k (i + 1)) l x ≤ w i * (Bp (κ.k i) (κ.k (i + 1)) x + 10 ^ 304 / d ^ 4) -/ exact mul_le_mul_of_nonneg_left (Per_le (κ.ge i) (κ.s i) hd hx) (h.1 i hi)
def Vn (K : ℝ) (x : Space) : ℝ := 8 * Per k0 K 0.3 x + 6 * Per k0 K 0.3 (x - tau 0)
lemma pot_le {K} (h : k0 ≤ K) (n x) : pot (Bp k0 K) (crystal 0 n) x ≤ Vn K x := by
  have (x : Space) : ∑ R : Fin 3 → Fin n, Bp k0 K (x - lat R) ≤ Per k0 K 0.3 x := by
    refine le_trans (le_of_eq ?_) (sum_le_hasSum (univ.map ⟨fun R => -@zi n R, neg_injective.comp zi_inj⟩) (fun _ _ => Bp_nn k0p.le h _) (Per_real k0p h (by norm_num) x))
    --> ⊢ ∑ R, Bp k0 K (x - lat R) = ∑ i ∈ Finset.map { toFun := fun R => -zi R, inj' := ⋯ } univ, Bp k0 K (x + 0.3 • vec i)
    simp [lat, vec_neg, sub_eq_add_neg]
  grw [Vn, ← this, ← this]; /-> ⊢ pot (Bp k0 K) (crystal 0 n) x ≤ 8 * ∑ R, Bp k0 K (x - lat R) + 6 * ∑ R, Bp k0 K (x - tau 0 - lat R) -/ simp [pot, Fintype.sum_prod_type, sum_add_distrib, mul_sum, sub_sub]
lemma Cfg.main (h : Cfg j c x o) (κ : Kap) (w : Fin N → Fin N → ℕ → ℝ) (hw : ∀ i j, κ.OK (w i j)) (w1 : ∀ i j, ∀ s ∈ range κ.n, w i j s ≤ 1) {K : ℝ} (hK : k0 ≤ K)
    (hv : ∀ x, pot (Bp k0 K) c x ≤ Vn K x) (z2 : ∑ a, (c a).1^2 ≤ 8 * N) (n1 : ∀ a b, b ≠ a → (c a).2 - (c b).2 ≠ 0) (n2 : ∀ a b, b ≠ a → x a - x b ≠ 0) (n3 : ∀ i a, x i - (c a).2 ≠ 0) :
    ∑ a, ∑ b ∈ {a}ᶜ, o a * o b * κ.P (w a b) (0.3 * ((10^220 + 5) * j)) (x a - x b) / 2 - ∑ i, o i * Vn K (x i) + NN (Y k0) c + 1000 * (N - ∑ i, o i) - N / 10^5
      ≤ coulomb c x + ∑ i, pot (Y K) c (x i) := by
  have jp := h.jp
  --> jp : 0 < j
  have Np : (0 : ℝ) < N := by rw [h.hN]; /-> ⊢ 0 < 14 * (10 ^ 220 * j) ^ 3 -/ positivity
  have er : 100 * (10^304 / (0.3 * j)^4) ≤ 1e-6 / N := by rw [h.hN]; field_simp; /-> ⊢ 100 * 10 ^ 964 * 14 ≤ 0.3 ^ 4 * j * 1e-6 -/ linarith [h.hj]
  have e1 : ds (Bp 0 k0) (tot c x) = ds (Bp 0 k0) c - 2 * ∑ i, pot (Bp 0 k0) c (x i) + ds (Bp 0 k0) fun i => (1, x i) := by
    simp [ds, tot, pot, sum_add_distrib, Bp_rev 0 k0 (c _).2 (x _)]; rw [sum_comm (γ := ι) (α := Fin N)]; /-> ⊢ ∑ a₁, ∑ a₁_1, (c a₁).1 * (c a₁_1).1 * Bp 0 k0 ((c a₁).2 - (c a₁_1).2) + -∑ x_1, ∑ x_2, (c x_2).1 * Bp 0 k0 (x x_1 - (c x_2).2) + (∑ x_1, ∑ x_2, Bp 0 k0 (x x_1 - x x_2) + -∑ y, ∑ x_1, (c x_1).1 * Bp 0 k0 (x y - (c x_1).2)) = ∑ a₁, ∑ a₁_1, (c a₁).1 * (c a₁_1).1 * Bp 0 k0 ((c a₁).2 - (c a₁_1).2) - 2 * ∑ i, ∑ a, (c a).1 * Bp 0 k0 (x i - (c a).2) + ∑ x_1, ∑ x_2, Bp 0 k0 (x x_1 - x x_2) -/ ring
  have e2 (i) : pot Cb c (x i) ≤ pot (Bp 0 k0) c (x i) + o i * Vn K (x i) + pot (Y K) c (x i) + 1e-6 := by
    have a : pot Cb c (x i) = pot (Bp 0 k0) c (x i) + pot (Y k0) c (x i) := by simp only [pot, Cb, C_split k0p.le (n3 _ _)]; sin1; /-> ⊢ ∑ x_1, (c x_1).1 * (Bp 0 k0 (x i - (c x_1).2) + Y k0 (x i - (c x_1).2)) = ∑ x_1, ((c x_1).1 * Bp 0 k0 (x i - (c x_1).2) + (c x_1).1 * Y k0 (x i - (c x_1).2)) -/ sring
    have b : pot (Y k0) c (x i) = pot (Bp k0 K) c (x i) + pot (Y K) c (x i) := by simp only [pot, Y_split k0p.le hK (n3 _ _)]; sin1; /-> ⊢ ∑ x_1, (c x_1).1 * (Bp k0 K (x i - (c x_1).2) + Y K (x i - (c x_1).2)) = ∑ x_1, ((c x_1).1 * Bp k0 K (x i - (c x_1).2) + (c x_1).1 * Y K (x i - (c x_1).2)) -/ sring
    have d : 0 ≤ pot (Y K) c (x i) := sum_nonneg fun a _ => mul_nonneg (h.z a) (Y_nn _ _)
    rcases h.xi i with ⟨e, k⟩ | ⟨e, k⟩ <;> rw [e]
    --> e : o i = 1;  k : inC (0.15 * (10 ^ 220 * j)) (0.6 * j) (x i)
    --> ⊢ pot Cb c (x i) ≤ pot (Bp 0 k0) c (x i) + 1 * Vn K (x i) + pot (Y K) c (x i) + 1e-6
    · linarith only [a, b, hv (x i)]
    --> e : o i = 0;  k : ¬inC (0.15 * (10 ^ 220 * j)) (0.3 * j) (x i)
    --> ⊢ pot Cb c (x i) ≤ pot (Bp 0 k0) c (x i) + 0 * Vn K (x i) + pot (Y K) c (x i) + 1e-6
    · have : pot (Y k0) c (x i) ≤ 1e-6 := by
        refine (sum_le_sum fun a _ => mul_le_mul_of_nonneg_left (Y_decay k0p (r := 0.3 * j) (by positivity) (by simpa using (h.zi a).near k)) (h.z a)).trans ?_
        --> ⊢ ∑ i, (c i).1 * (96 / k0 ^ 3 / (0.3 * j) ^ 4) ≤ 1e-6
        rw [← sum_mul, h.zs, h.hN, k0]; field_simp; /-> ⊢ 14 * 10 ^ 960 * 96 ≤ j * 0.3 ^ 4 * 1e-6 -/ linarith only [h.hj]
      linarith only [a, d, this]
  have e3 (a) : ∑ b ∈ {a}ᶜ, o a * o b * κ.P (w a b) (0.3 * ((10^220 + 5) * j)) (x a - x b) ≤ ∑ b ∈ {a}ᶜ, Y k0 (x a - x b) + 1e-6 := by
    trans ∑ b ∈ {a}ᶜ, (Y k0 (x a - x b) + 1e-6 / N)
    swap
    --> ⊢ ∑ b ∈ {a}ᶜ, (Y k0 (x a - x b) + 1e-6 / ↑N) ≤ ∑ b ∈ {a}ᶜ, Y k0 (x a - x b) + 1e-6
    · rw [sum_add_distrib, sum_const, nsmul_eq_mul]; grw [card_le_univ]; simp; field_simp; /-> ⊢ 1 ≤ 1 -/ rfl
    --> ⊢ … ≤ ∑ b ∈ {a}ᶜ, (Y k0 (x a - x b) + 1e-6 / ↑N)
    refine sum_le_sum fun b hb => ?_
    --> b : Fin N;  hb : b ∈ {a}ᶜ
    --> ⊢ o a * o b * κ.P (w a b) (0.3 * ((10 ^ 220 + 5) * j)) (x a - x b) ≤ Y k0 (x a - x b) + 1e-6 / ↑N
    have := Y_nn k0 (x a - x b)
    --> this : 0 ≤ Y k0 (x a - x b)
    have n := n2 a b (by simpa using hb)
    --> n : x a - x b ≠ 0
    rcases h.xi a with ⟨e, k⟩ | ⟨e, k⟩ <;> rcases h.xi b with ⟨e', k'⟩ | ⟨e', k'⟩ <;> simp only [e, e', one_mul, zero_mul]
    any_goals positivity
    --> e : o a = 1;  k : inC (0.15 * (10 ^ 220 * j)) (0.6 * j) (x a);  e' : o b = 1
    --> k' : inC (0.15 * (10 ^ 220 * j)) (0.6 * j) (x b)
    --> ⊢ κ.P (w a b) (0.3 * ((10 ^ 220 + 5) * j)) (x a - x b) ≤ Y k0 (x a - x b) + 1e-6 / ↑N
    refine (κ.P_le (hw a b) (d := 0.3 * j) (by positivity) fun i => ?_).trans (add_le_add ?_ er)
    --> i : Fin 3  ⊢ |(x a - x b).ofLp i| ≤ 0.3 * ((10 ^ 220 + 5) * j) - 0.3 * j
    · have p := abs_le.1 (k i); have q := abs_le.1 (k' i)
      --> p : -(0.15 * (10 ^ 220 * j) + 0.6 * j) ≤ (x a).ofLp i - 0.15 * (10 ^ 220 * j) ∧ (x a).ofLp i - 0.15 * (10 ^ 220 * j) ≤ 0.15 * (10 ^ 220 * j) + 0.6 * j
      --> q : -(0.15 * (10 ^ 220 * j) + 0.6 * j) ≤ (x b).ofLp i - 0.15 * (10 ^ 220 * j) ∧ (x b).ofLp i - 0.15 * (10 ^ 220 * j) ≤ 0.15 * (10 ^ 220 * j) + 0.6 * j
      rw [PiLp.sub_apply, abs_le]; /-> ⊢ -(0.3 * ((10 ^ 220 + 5) * j) - 0.3 * j) ≤ (x a).ofLp i - (x b).ofLp i ∧ (x a).ofLp i - (x b).ofLp i ≤ … -/ constructor <;> linarith only [p.1, p.2, q.1, q.2]
    --> ⊢ (κ.mx (w a b) fun x1 x2 => Bp x1 x2 (x a - x b)) ≤ Y k0 (x a - x b)
    · trans ∑ i ∈ range κ.n, (Y (κ.k i) (x a - x b) - Y (κ.k (i + 1)) (x a - x b))
      --> ⊢ … ≤ ∑ i ∈ range κ.n, (Y (κ.k i) (x a - x b) - Y (κ.k (i + 1)) (x a - x b))
      · refine sum_le_sum fun i hi => (mul_le_of_le_one_left (Bp_nn (κ.p i).le (κ.s i) _) (w1 _ _ i hi)).trans ?_
        --> i : ℕ;  hi : i ∈ range κ.n
        --> ⊢ Bp (κ.k i) (κ.k (i + 1)) (x a - x b) ≤ Y (κ.k i) (x a - x b) - Y (κ.k (i + 1)) (x a - x b)
        rw [Y_split (κ.p i).le (κ.s i) n]; /-> ⊢ … ≤ Bp (κ.k i) (κ.k (i + 1)) (x a - x b) + Y (κ.k (i + 1)) (x a - x b) - Y (κ.k (i + 1)) (x a - x b) -/ simp
      --> ⊢ ∑ i ∈ range κ.n, (Y (κ.k i) (x a - x b) - Y (κ.k (i + 1)) (x a - x b)) ≤ Y k0 (x a - x b)
      · rw [sum_range_sub' (fun i => Y (κ.k i) (x a - x b)), κ.z]; /-> ⊢ Y k0 (x a - x b) - Y (κ.k κ.n) (x a - x b) ≤ Y k0 (x a - x b) -/ exact sub_le_self _ (Y_nn _ _)
  have e2 := sum_le_sum (s := univ) fun i _ => e2 i
  --> e2 : ∑ i, pot Cb c (x i) ≤ ∑ i, (pot (Bp 0 k0) c (x i) + o i * Vn K (x i) + pot (Y K) c (x i) + 1e-6)
  have e3 := sum_le_sum (s := univ) fun i _ => e3 i
  --> e3 : ∑ i, ∑ b ∈ {i}ᶜ, o i * o b * κ.P (w i b) (0.3 * ((10 ^ 220 + 5) * j)) (x i - x b) ≤ ∑ i, (∑ b ∈ {i}ᶜ, Y k0 (x i - x b) + 1e-6)
  simp only [sum_add_distrib, sum_const, card_univ, Fintype.card_fin, nsmul_eq_mul] at e2 e3
  --> e2 : ∑ i, pot Cb c (x i) ≤ ∑ x_1, pot (Bp 0 k0) c (x x_1) + ∑ x_1, o x_1 * Vn K (x x_1) + ∑ x_1, pot (Y K) c (x x_1) + ↑N * 1e-6
  --> e3 : … ≤ ∑ x_1, ∑ b ∈ {x_1}ᶜ, Y k0 (x x_1 - x b) + ↑N * 1e-6
  rw [coul_eq, NN_split n1, NN_split (c := fun i => (1, x i)) n2, NN_eq (Bp 0 k0), NN_eq (Bp 0 k0), show Bp 0 k0 0 = 1 / 10^100 by rw [Bp_zero le_rfl k0p.le, k0, sub_zero], NN.eq_1 _ fun i => (1, x i)]
  --> ⊢ … ≤ (ds (Bp 0 k0) fun i => (1, x i)) / 2 - (∑ a, (1, x a).1 ^ 2) * (1 / 10 ^ 100) / 2 + (∑ a, ∑ b ∈ {a}ᶜ, (1, x a).1 * (1, x b).1 * Y k0 ((1, x a).2 - (1, x b).2)) / 2 - ∑ i, pot Cb c (x i) + (ds (Bp 0 k0) c / 2 - (∑ a, (c a).1 ^ 2) * (1 / 10 ^ 100) / 2 + NN (Y k0) c) + ∑ i, pot (Y K) c (x i)
  simp only [← sum_div, one_mul, sum_const, card_univ, Fintype.card_fin, nsmul_eq_mul]
  --> ⊢ (∑ i, ∑ i_1 ∈ {i}ᶜ, o i * o i_1 * κ.P (w i i_1) (0.3 * ((10 ^ 220 + 5) * j)) (x i - x i_1)) / 2 - ∑ i, o i * Vn K (x i) + NN (Y k0) c + 1000 * (↑N - ∑ i, o i) - ↑N / 10 ^ 5 ≤ … - ↑N * 1 ^ 2 * (1 / 10 ^ 100) / 2 + (∑ x_1, ∑ x_2 ∈ {x_1}ᶜ, Y k0 (x x_1 - x x_2)) / 2 - ∑ i, pot Cb c (x i) + … + ∑ i, pot (Y K) c (x i)
  linarith only [e1, e2, e3, h.long, z2, Np]
end
lemma mad_le (n u) : ∑ R : Fin 3 → Fin n, ∑ S : Fin 3 → Fin n, Y k0 (tau u + lat R - lat S) ≤ n^3 * Mad (tau u) := by
  refine (sum_le_sum (g := fun _ => Mad (tau u)) fun R _ => ?_).trans (by simp)
  --> R : Fin 3 → Fin n;  x✝ : R ∈ univ  ⊢ ∑ S, Y k0 (tau u + lat R - lat S) ≤ Mad (tau u)
  refine le_trans (le_of_eq ?_) ((Y_summ k0p (l := 0.3) (by norm_num) _).sum_le_tsum (univ.map ⟨fun S => zi R - @zi n S, sub_right_injective.comp zi_inj⟩) fun _ _ => Y_nn _ _)
  --> ⊢ ∑ S, Y k0 (tau u + lat R - lat S) = ∑ i ∈ Finset.map { toFun := fun S => zi R - zi S, inj' := ⋯ } univ, Y k0 (tau u + 0.3 • vec i)
  simp [lat_sub]
def inner3 (n D : ℕ) : Finset (Fin 3 → Fin n) := Fintype.piFinset fun _ => {i | D ≤ i.val ∧ i.val + D < n}
lemma inner3_card (D : ℕ) {e : ℝ} (he : e < 1) : ∀ᶠ n : ℕ in atTop, e * n^3 ≤ #(inner3 n D) := by
  have := ((tendsto_const_div_atTop_nhds_zero_nat (2 * D : ℝ)).const_sub 1).pow 3
  --> this : Tendsto (fun x => (1 - 2 * ↑D / ↑x) ^ 3) atTop (𝓝 ((1 - 0) ^ 3))
  filter_upwards [this.eventually_const_le (u := e) (by simpa), eventually_gt_atTop (2 * D)] with n a b
  --> n : ℕ;  a : e ≤ (1 - 2 * ↑D / ↑n) ^ 3;  b : 2 * D < n
  have : #({i | D ≤ i.val ∧ i.val + D < n} : Finset (Fin n)) = n - 2 * D := by
    rw [← card_map Fin.valEmbedding]; trans #(Ico D (n - D))
    --> ⊢ #(Finset.map Fin.valEmbedding {i | D ≤ ↑i ∧ ↑i + D < n}) = #(Ico D (n - D))
    · congr; ext i; simp [Fin.exists_iff]; /-> i : ℕ  ⊢ (D ≤ i ∧ i + D < n) ∧ i < n ↔ D ≤ i ∧ i < n - D -/ omega
    --> ⊢ #(Ico D (n - D)) = n - 2 * D
    · simp; /-> ⊢ n - D - D = n - 2 * D -/ omega
  have np : 0 < n := by omega
  grw [a]; simp [inner3, this, b.le]; field_simp; /-> ⊢ (↑n - 2 * ↑D) ^ 3 ≤ (↑n - 2 * ↑D) ^ 3 -/ rfl
lemma mad_ge : ∀ᶠ n : ℕ in atTop, n^3 * (Mad (tau 0) - 1e-6) ≤ ∑ R : Fin 3 → Fin n, ∑ S : Fin 3 → Fin n, Y k0 (tau 0 + lat R - lat S) := by
  have := (Y_summ k0p (l := 0.3) (by norm_num) (tau 0)).hasSum.comp bx_top
  --> this : Tendsto ((fun s => ∑ b ∈ s, (fun m => Y k0 (tau 0 + 0.3 • vec m)) b) ∘ bx) atTop (𝓝 (∑' (b : Z3), Y k0 (tau 0 + 0.3 • vec b)))
  obtain ⟨D, hD⟩ := (this.eventually_const_le (u := Mad (tau 0) - 1e-7) (sub_lt_self _ (by norm_num))).exists
  --> D : ℕ;  hD : Mad (tau 0) - 1e-7 ≤ ((fun s => ∑ b ∈ s, (fun m => Y k0 (tau 0 + 0.3 • vec m)) b) ∘ bx) D
  dsimp only [comp] at hD
  --> hD : Mad (tau 0) - 1e-7 ≤ ∑ b ∈ bx D, Y k0 (tau 0 + 0.3 • vec b)
  set s := ∑ m ∈ bx D, Y k0 (tau 0 + (0.3 : ℝ) • vec m)
  have sp : 0 ≤ s := sum_nonneg fun _ _ => Y_nn _ _
  filter_upwards [inner3_card D (e := 1 - 1e-7 / (s + 1)) (sub_lt_self _ (by positivity))] with n hn
  --> n : ℕ;  hn : (1 - 1e-7 / (s + 1)) * ↑n ^ 3 ≤ ↑(#(inner3 n D))
  trans ∑ R ∈ inner3 n D, s
  --> ⊢ ↑n ^ 3 * (Mad (tau 0) - 1e-6) ≤ ∑ R ∈ inner3 n D, s
  · rw [sum_const, nsmul_eq_mul]; grw [← hn]; rw [mul_comm, mul_right_comm]; gcongr
    --> ⊢ Mad (tau 0) - 1e-6 ≤ (1 - 1e-7 / (s + 1)) * s
    have : 1e-7 / (s + 1) * s ≤ 1e-7 := by field_simp; /-> ⊢ s ≤ s + 1 -/ linarith
    linarith
  --> ⊢ ∑ R ∈ inner3 n D, s ≤ ∑ R, ∑ S, Y k0 (tau 0 + lat R - lat S)
  refine le_trans (sum_le_sum fun R hR => ?_) (sum_le_univ_sum_of_nonneg fun _ => sum_nonneg fun _ _ => Y_nn _ _)
  --> R : Fin 3 → Fin n;  hR : R ∈ inner3 n D  ⊢ s ≤ ∑ S, Y k0 (tau 0 + lat R - lat S)
  refine (sum_le_sum_of_subset_of_nonneg (t := univ.map ⟨fun S => zi R - @zi n S, sub_right_injective.comp zi_inj⟩) (fun m hm => ?_) fun _ _ _ => Y_nn _ _).trans (by simp [lat_sub])
  --> m : Z3;  hm : m ∈ bx D  ⊢ m ∈ Finset.map { toFun := fun S => zi R - zi S, inj' := ⋯ } univ
  simp [inner3, mem_bx, abs_le] at hR hm ⊢
  --> hR : ∀ (a : Fin 3), D ≤ ↑(R a) ∧ ↑(R a) + D < n;  hm : ∀ (i : Fin 3), -↑D ≤ m i ∧ m i ≤ ↑D
  --> ⊢ ∃ a, zi R - zi a = m
  refine ⟨fun i => ⟨((R i : ℕ) - m i).toNat, by have := hR i; have := hm i; omega⟩, ?_⟩
  --> ⊢ (zi R - zi fun i => ⟨(↑↑(R i) - m i).toNat, ⋯⟩) = m
  ext i; have := hR i; have := hm i; simp [zi]; /-> i : Fin 3;  this✝ : D ≤ ↑(R i) ∧ ↑(R i) + D < n;  this : -↑D ≤ m i ∧ m i ≤ ↑D  ⊢ ↑↑(R i) - max (↑↑(R i) - m i) 0 = m i -/ omega
end W
end
-- Part D1
noncomputable section
open Finset Function Filter Topology MeasureTheory Real
set_option maxHeartbeats 500000
set_option exponentiation.threshold 5000
namespace W
section
variable {N : ℕ}
lemma ae_ne (c : Space) : ∀ᵐ x : Space, x - c ≠ 0 := by simp [ae_iff, sub_eq_zero]
lemma sing (i : Fin N) (g : (Fin N → Space) → Space) (hm : Continuous g) (hg : ∀ x y, g (update x i y) = g x) :
    (∀ᵐ x : Fin N → Space, x i - g x ≠ 0) ∧ ∀ F : (Fin N → Space) → ℝ, Continuous F → HasCompactSupport F → Integrable fun x => Cb (x i - g x) * F x := by
  obtain _ | n := N; /-> i : Fin 0;  g : (Fin 0 → Space) → Space;  hg : ∀ (x : Fin 0 → Space) (y : Space), g (update x i y) = g x  ⊢ (∀ᵐ (x : Fin 0 → Space), x i - g x ≠ 0) ∧ ∀ (F : (Fin 0 → Space) → ℝ), … -/ exact i.elim0
  --> n : ℕ;  i : Fin (n + 1);  g : (Fin (n + 1) → Space) → Space
  --> hg : ∀ (x : Fin (n + 1) → Space) (y : Space), g (update x i y) = g x
  --> ⊢ (∀ᵐ (x : Fin (n + 1) → Space), x i - g x ≠ 0) ∧ ∀ (F : (Fin (n + 1) → Space) → ℝ), …
  have m := volume_preserving_piFinSuccAbove (fun _ => Space) i
  --> m : MeasurePreserving (⇑(MeasurableEquiv.piFinSuccAbove (fun x => Space) i)) volume volume
  have m : MeasurePreserving (fun x : Fin (n + 1) → Space => (i.removeNth x, x i)) volume (volume.prod volume) := Measure.measurePreserving_swap.comp m
  have c : Continuous fun X : Fin n → Space => g (i.insertNth 0 X) := by fun_prop
  have c2 : Measurable fun p : (Fin n → Space) × Space => p.2 - g (i.insertNth 0 p.1) := measurable_snd.sub (c.measurable.comp measurable_fst)
  have a : ∀ᵐ x : Fin (n + 1) → Space, x i - g x ≠ 0 := by
    simpa [hg] using m.quasiMeasurePreserving.ae ((Measure.ae_prod_iff_ae_ae (p := fun p => p.2 - g (i.insertNth 0 p.1) ≠ 0) (c2 (measurableSet_singleton 0)).compl).2 (.of_forall fun X => ae_ne (g (i.insertNth 0 X))))
  refine ⟨a, fun F hF hc => ?_⟩
  --> F : (Fin (n + 1) → Space) → ℝ;  hF : Continuous F;  hc : HasCompactSupport F
  obtain ⟨C, hC⟩ := hc.exists_bound_of_continuous hF
  --> C : ℝ;  hC : ∀ (x : Fin (n + 1) → Space), ‖F x‖ ≤ C
  have K : IsCompact (i.removeNth '' tsupport F) := hc.image (by unfold Fin.removeNth; /-> ⊢ Continuous fun f i_1 => f (i.succAbove i_1) -/ fun_prop)
  let I := (i.removeNth '' tsupport F).indicator fun _ => C
  have iI : Integrable I := (integrable_indicator_iff K.measurableSet).2 (integrableOn_const K.measure_ne_top)
  have b := fun X => ((Y_int k0p).shift (g (i.insertNth 0 X))).mul |I X|
  --> b : ∀ (X : Fin n → Space), HI volume (fun x => |I X| * Y k0 (x - g (i.insertNth 0 X))) (|I X| * Yh k0 0)
  have d := iI.abs.mul_const (Yh k0 0)
  --> d : Integrable (fun x => |I x| * Yh k0 0) volume
  have := m.integrable_comp_of_integrable ((hi d).prod d (.of_forall b) (.of_forall b) (((measurable_const.indicator K.measurableSet).comp measurable_fst).abs.mul ((Y_meas _).comp c2))
    (.of_forall fun _ _ => (abs_of_nonneg (mul_nonneg (abs_nonneg _) (Y_nn _ _))).le)).1
  --> this : Integrable ((fun p => |I p.1| * Y k0 (p.2 - g (i.insertNth 0 p.1))) ∘ fun x => (i.removeNth x, x i)) volume
  refine (((hF.integrable_of_hasCompactSupport hc).norm.const_mul (k0 - 0)).add this).mono' (Measurable.aestronglyMeasurable (by unfold Cb; fun_prop)) (a.mono fun x hx => ?_)
  --> x : Fin (n + 1) → Space;  hx : x i - g x ≠ 0
  --> ⊢ ‖Cb (x i - g x) * F x‖ ≤ ((fun x => (k0 - 0) * ‖F x‖) + (fun p => |I p.1| * Y k0 (p.2 - g (i.insertNth 0 p.1))) ∘ fun x => (i.removeNth x, x i)) x
  rw [norm_mul, Cb, norm_of_nonneg (by positivity), C_split k0p.le hx, add_mul]
  --> ⊢ Bp 0 k0 (x i - g x) * ‖F x‖ + Y k0 (x i - g x) * ‖F x‖ ≤ …
  refine add_le_add (by grw [Bp_le le_rfl k0p.le]) ?_
  --> ⊢ Y k0 (x i - g x) * ‖F x‖ ≤ (… ∘ fun x => (i.removeNth x, x i)) x
  have := Y_nn k0 (x i - g x)
  --> this : 0 ≤ Y k0 (x i - g x)
  simp only [comp, Fin.insertNth_removeNth, hg]; rw [mul_comm]; gcongr
  --> ⊢ ‖F x‖ ≤ |I (i.removeNth x)|
  by_cases e : F x = 0; /-> e : F x = 0 -/ simp [e]
  --> e : ¬F x = 0
  rw [show I _ = C from Set.indicator_of_mem (Set.mem_image_of_mem _ (subset_tsupport _ e)) _]; /-> ⊢ ‖F x‖ ≤ |C| -/ exact (hC x).trans (le_abs_self _)
lemma Y_le_C {K} (h : 0 ≤ K) {x : Space} (hx : x ≠ 0) : Y K x ≤ Cb x := by rw [Cb, C_split h hx]; /-> ⊢ Y K x ≤ Bp 0 K x + Y K x -/ linarith [Bp_nn le_rfl h x]
lemma rem_lim {F : (Fin N → Space) → ℝ} (hF : Continuous F) (hc : HasCompactSupport F) (i c) :
    (∀ K ≥ 0, Integrable fun x => Y K (x i - c) * F x) ∧ Tendsto (fun K => ∫ x, Y K (x i - c) * F x) atTop (𝓝 0) := by
  obtain ⟨a, b⟩ := sing i (fun _ => c) continuous_const (by simp)
  --> a : ∀ᵐ (x : Fin N → Space), x i - c ≠ 0
  --> b : ∀ (F : (Fin N → Space) → ℝ), Continuous F → HasCompactSupport F → Integrable (fun x => Cb (x i - c) * F x) volume
  have b := (b F hF hc).norm
  --> b : Integrable (fun a => ‖Cb (a i - c) * F a‖) volume
  have d (K : ℝ) (h : 0 ≤ K) : ∀ᵐ x, ‖Y K (x i - c) * F x‖ ≤ ‖Cb (x i - c) * F x‖ := a.mono fun x hx => by
    --> K : ℝ;  h : 0 ≤ K;  x : Fin N → Space;  hx : x i - c ≠ 0
    --> ⊢ ‖Y K (x i - c) * F x‖ ≤ ‖Cb (x i - c) * F x‖
    rw [norm_mul, norm_mul]; gcongr; /-> ⊢ ‖Y K (x i - c)‖ ≤ ‖Cb (x i - c)‖ -/ exact abs_le_abs_of_nonneg (Y_nn _ _) (Y_le_C h hx)
  have m (K : ℝ) : AEStronglyMeasurable fun x => Y K (x i - c) * F x := Measurable.aestronglyMeasurable (by fun_prop)
  refine ⟨fun K h => b.mono' (m K) (d K h), ?_⟩
  --> ⊢ Tendsto (fun K => ∫ (x : Fin N → Space), Y K (x i - c) * F x) atTop (𝓝 0)
  rw [← integral_zero (Fin N → Space) ℝ (μ := volume)]
  --> ⊢ Tendsto (fun K => ∫ (x : Fin N → Space), Y K (x i - c) * F x) atTop (𝓝 (∫ (x : Fin N → Space), 0))
  refine tendsto_integral_filter_of_dominated_convergence _ (.of_forall m) ((eventually_ge_atTop 0).mono d) b (a.mono fun x hx => ?_)
  --> x : Fin N → Space;  hx : x i - c ≠ 0  ⊢ Tendsto (fun n => Y n (x i - c) * F x) atTop (𝓝 0)
  rw [← zero_mul (F x)]; refine .mul_const _ (squeeze_zero' (.of_forall fun _ => Y_nn _ _) ((eventually_gt_atTop 0).mono fun K h => Y_decay h (norm_pos_iff.2 hx) le_rfl) ?_)
  --> ⊢ Tendsto (fun K => 96 / K ^ 3 / ‖x i - c‖ ^ 4) atTop (𝓝 0)
  simpa using ((tendsto_pow_atTop (n := 3) (by simp)).const_div_atTop (96 : ℝ)).div_const (‖x i - c‖^4)
variable {ι : Type} [Fintype ι] [DecidableEq ι]
lemma sing2 {a b : Fin N} (h : b ≠ a) : type_of% (sing a (fun x => x b) (by fun_prop) (by simp [h])) := sing a (fun x => x b) (by fun_prop) (by simp [h])
lemma sing1 (a : Fin N) (c : Space) : type_of% (sing a (fun x => c) (by fun_prop) (by simp)) := sing a (fun x => c) (by fun_prop) (by simp)
lemma coul_int (c : ι → ℝ × Space) {F : (Fin N → Space) → ℝ} (hF : Continuous F) (hc : HasCompactSupport F) : Integrable fun x => coulomb c x * F x := by
  have a := HI.sum univ fun a _ => HI.sum {a}ᶜ fun b hb => hi ((sing2 (a := a) (b := b) (by simpa using hb)).2 F hF hc)
  --> a : HI volume (fun x => ∑ i, ∑ i_1 ∈ {i}ᶜ, Cb (x i - x i_1) * F x) (∑ i, ∑ i_1 ∈ {i}ᶜ, ∫ (x : Fin N → Space), Cb (x i - x i_1) * F x ∂volume)
  have b := HI.sum univ fun i _ => HI.sum univ fun a _ => (hi ((sing1 i (c a).2).2 F hF hc)).mul (c a).1
  --> b : HI volume (fun x => ∑ i, ∑ i_1, (c i_1).1 * (Cb (x i - (c i_1).2) * F x)) (∑ i, ∑ i_1, (c i_1).1 * ∫ (x : Fin N → Space), Cb (x i - (c i_1).2) * F x ∂volume)
  refine ((((a.mul (1 / 2)).sub b).add ((hi (hF.integrable_of_hasCompactSupport hc)).mul (NN Cb c))).cg (fun x => ?_) rfl).1
  --> x : Fin N → Space
  --> ⊢ 1 / 2 * ∑ i, ∑ i_1 ∈ {i}ᶜ, Cb (x i - x i_1) * F x - ∑ i, ∑ i_1, (c i_1).1 * (Cb (x i - (c i_1).2) * F x) + NN Cb c * F x = coulomb c x * F x
  simp only [coul_eq, NN, pot, ← mul_assoc, ← sum_mul, one_mul]; /-> ⊢ (1 / 2 * ∑ i, ∑ i_1 ∈ {i}ᶜ, Cb (x i - x i_1)) * F x - (∑ i, ∑ i_1, (c i_1).1 * Cb (x i - (c i_1).2)) * F x + (∑ a, ∑ b ∈ {a}ᶜ, (c a).1 * (c b).1 * Cb ((c a).2 - (c b).2)) / 2 * F x = ((∑ x_1, ∑ x_2 ∈ {x_1}ᶜ, Cb (x x_1 - x x_2)) / 2 - ∑ i, ∑ a, (c a).1 * Cb (x i - (c a).2) + (∑ a, ∑ b ∈ {a}ᶜ, (c a).1 * (c b).1 * Cb ((c a).2 - (c b).2)) / 2) * F x -/ ring
lemma coul_shift (c : ι → ℝ × Space) (x : Fin N → Space) (v) : coulomb (fun a => ((c a).1, (c a).2 - v)) x = coulomb c (x + fun _ => v) := by
  simp [coulomb, sub_sub_eq_add_sub]
lemma en_shift {c : ι → ℝ × Space} {E} (h : E ∈ energies N c) (v) : E ∈ energies N fun a => ((c a).1, (c a).2 - v) := by
  obtain ⟨ψ, ⟨a, b, d, e⟩, rfl⟩ := h
  --> ψ : (Fin N → Space) → ℝ;  a : ContDiff ℝ (↑⊤) ψ;  b : HasCompactSupport ψ
  --> d : ∀ (i j : Fin N), i ≠ j → (↑i < N / 2 ↔ ↑j < N / 2) → ∀ (x : Fin N → Space), ψ (x ∘ ⇑(Equiv.swap i j)) = -ψ x
  --> e : ∫ (x : Fin N → Space), ψ x ^ 2 = 1
  --> ⊢ energy (coulomb c) ψ ∈ energies N fun a => ((c a).1, (c a).2 - v)
  refine ⟨fun x => ψ (x + fun _ => v), ⟨a.comp (contDiff_id.add contDiff_const), ?_, fun i j h k x => (congrArg ψ (by ext1; simp)).trans (d i j h k (x + fun _ => v)), ?_⟩, ?_⟩
  --> ⊢ HasCompactSupport fun x => ψ (x + fun x => v)
  · have := b.comp_homeomorph (Homeomorph.addRight (fun _ => v : Fin N → Space)); /-> this : HasCompactSupport (ψ ∘ ⇑(Homeomorph.addRight fun x => v)) -/ exact this
  --> ⊢ ∫ (x : Fin N → Space), (fun x => ψ (x + fun x => v)) x ^ 2 = 1
  · rw [← e]; /-> ⊢ ∫ (x : Fin N → Space), (fun x => ψ (x + fun x => v)) x ^ 2 = ∫ (x : Fin N → Space), ψ x ^ 2 -/ exact integral_add_right_eq_self (fun x => ψ x^2) _
  --> ⊢ (energy (coulomb fun a => ((c a).1, (c a).2 - v)) fun x => ψ (x + fun x => v)) = energy (coulomb c) ψ
  · simp only [energy, kinetic, coul_shift, fderiv_comp_add_right]
    --> ⊢ (1 / 2 * ∫ (x : Fin N → Space), ∑ x_1, ∑ x_2, (fderiv ℝ ψ (x + fun x => v)) (Pi.single x_1 (EuclideanSpace.single x_2 1)) ^ 2) + ∫ (x : Fin N → Space), coulomb c (x + fun x => v) * ψ (x + fun x => v) ^ 2 = (1 / 2 * ∫ (x : Fin N → Space), ∑ i, ∑ k, (fderiv ℝ ψ x) (Pi.single i (EuclideanSpace.single k 1)) ^ 2) + ∫ (x : Fin N → Space), coulomb c x * ψ x ^ 2
    rw [integral_add_right_eq_self (fun x => coulomb c x * ψ x^2), integral_add_right_eq_self (fun x => ∑ i, ∑ k, fderiv ℝ ψ x (Pi.single i (EuclideanSpace.single k 1)) ^ 2)]
def pt (h : ℝ) (m : Fin N → Z3) : Fin N → Space := fun i => h • vec (m i)
def RS (h : ℝ) (F : (Fin N → Space) → ℝ) : ℝ := (h^3)^N * ∑' m, F (pt h m)
def Sp (R : ℝ) (F : (Fin N → Space) → ℝ) : Prop := ∀ x, F x ≠ 0 → ∀ i k, |x i k| ≤ R
lemma Sp.mem {R h : ℝ} {F : (Fin N → Space) → ℝ} (s : Sp R F) (hp : 0 < h) (m) (e : F (pt h m) ≠ 0) (i) : m i ∈ bx ⌈R / h⌉₊ := by
  refine mem_bx.2 fun k => (Int.cast_le (R := ℝ)).1 ?_
  --> k : Fin 3  ⊢ ↑|m i k| ≤ ↑↑⌈R / h⌉₊
  have := s _ e i k; simp [pt, abs_of_pos hp] at this
  --> this : h * |↑(m i k)| ≤ R
  simp only [Int.cast_natCast, Int.cast_abs]; /-> ⊢ |↑(m i k)| ≤ ↑⌈R / h⌉₊ -/ exact ((le_div_iff₀' hp).2 this).trans (Nat.le_ceil _)
lemma Sp.hs {R h : ℝ} {F : (Fin N → Space) → ℝ} (s : Sp R F) (hp : 0 < h) : ∀ m ∉ Fintype.piFinset fun _ => bx ⌈R / h⌉₊, F (pt h m) = 0 := by
  intro m hm; contrapose! hm; /-> m : Fin N → Z3;  hm : F (pt h m) ≠ 0  ⊢ m ∈ Fintype.piFinset fun x => bx ⌈R / h⌉₊ -/ simpa using s.mem hp m hm
lemma RS_lim {R : ℝ} (F : ℝ → (Fin N → Space) → ℝ) (hc : Continuous (uncurry F)) (s : ∀ h ∈ Set.Ioo (0 : ℝ) 1, Sp R (F h)) :
    Tendsto (fun h => RS h (F h)) (𝓝[>] 0) (𝓝 (∫ x, F 0 x)) := by
  let fl := fun (h : ℝ) (x : Fin N → Space) i k => ⌊x i k / h⌋
  have ev : ∀ᶠ h in 𝓝[>] 0, h ∈ Set.Ioo (0 : ℝ) 1 := Ioo_mem_nhdsGT one_pos
  have a (h) (hp : h ∈ Set.Ioo (0 : ℝ) 1) : HI volume (fun x => F h (pt h (fl h x))) (RS h (F h)) := by
    have a1 (m : ℤ) : HI volume (fun x : ℝ => if ⌊x / h⌋ = m then 1 else 0) h :=
      (HI.ind (U := Set.Ico (m * h) ((m + 1) * h)) measurableSet_Ico hp.1.le (by simp [add_mul])).cg (fun x => by simp [Set.indicator, Int.floor_eq_iff, le_div_iff₀ hp.1, div_lt_iff₀ hp.1]) rfl
    have a2 := fun m : Z3 => HI.p3 fun k => a1 (m k)
    --> a2 : ∀ (m : Z3), HI volume (fun x => ∏ i, if ⌊x.ofLp i / h⌋ = m i then 1 else 0) (∏ i, h)
    have a3 (m) : HI volume (fun x => if fl h x = m then 1 else 0) ((h^3)^N) := by
      refine HI.cg ⟨Integrable.fintype_prod fun i => (a2 (m i)).1, integral_fintype_prod_volume_eq_prod fun i (x : Space) => ∏ k, if ⌊x k / h⌋ = m i k then 1 else 0⟩ (fun x => ?_) ?_
      --> x : Fin N → Space
      --> ⊢ (∏ i, ∏ i_1, if ⌊(x i).ofLp i_1 / h⌋ = m i i_1 then 1 else 0) = if fl h x = m then 1 else 0
      · split_ifs with e
        --> e : fl h x = m  ⊢ (∏ i, ∏ i_1, if ⌊(x i).ofLp i_1 / h⌋ = m i i_1 then 1 else 0) = 1
        · simp [← e, fl]
        --> e : ¬fl h x = m  ⊢ (∏ i, ∏ i_1, if ⌊(x i).ofLp i_1 / h⌋ = m i i_1 then 1 else 0) = 0
        · simpa [prod_eq_zero_iff, funext_iff, fl] using e
      --> ⊢ (∏ i, ∫ (x : Space), ∏ k, if ⌊x.ofLp k / h⌋ = m i k then 1 else 0) = (h ^ 3) ^ N
      · simp only [(a2 _).2]; /-> ⊢ ∏ x, ∏ i, h = (h ^ 3) ^ N -/ simp
    rw [RS, tsum_eq_sum ((s h hp).hs hp.1), mul_comm, sum_mul]
    --> ⊢ HI volume (fun x => F h (pt h (fl h x))) (∑ i ∈ Fintype.piFinset fun x => bx ⌈R / h⌉₊, F h (pt h i) * (h ^ 3) ^ N)
    refine (HI.sum _ fun m _ => (a3 m).mul (F h (pt h m))).cg (fun x => ?_) rfl
    --> x : Fin N → Space  ⊢ (∑ i ∈ …, F h (pt h i) * if fl h x = i then 1 else 0) = F h (pt h (fl h x))
    simp only [mul_boole, sum_ite_eq, ite_eq_left_iff]; /-> ⊢ (fl h x ∉ Fintype.piFinset fun x => bx ⌈R / h⌉₊) → 0 = F h (pt h (fl h x)) -/ exact fun e => ((s h hp).hs hp.1 _ e).symm
  have b (h : ℝ) (hp : 0 < h) (x i k) : |pt h (fl h x) i k - x i k| ≤ h := by
    have := Int.sub_floor_div_mul_nonneg (x i k) hp; have := Int.sub_floor_div_mul_lt (x i k) hp
    --> this✝ : 0 ≤ (x i).ofLp k - ↑⌊(x i).ofLp k / h⌋ * h;  this : (x i).ofLp k - ↑⌊(x i).ofLp k / h⌋ * h < h
    simp [pt, fl, abs_le]; /-> ⊢ (x i).ofLp k ≤ h * ↑⌊(x i).ofLp k / h⌋ + h ∧ h * ↑⌊(x i).ofLp k / h⌋ ≤ h + (x i).ofLp k -/ constructor <;> linarith
  let K : Set (Fin N → Space) := (fun x i => WithLp.toLp 2 (x i)) '' Set.Icc (fun _ _ => -(R + 1)) (fun _ _ => R + 1)
  have Kc : IsCompact K := isCompact_Icc.image (by fun_prop)
  have Km (x : Fin N → Space) (hx : ∀ i k, |x i k| ≤ R + 1) : x ∈ K := ⟨fun i k => x i k, ⟨fun i k => (abs_le.1 (hx i k)).1, fun i k => (abs_le.1 (hx i k)).2⟩, rfl⟩
  obtain ⟨C, hC⟩ := ((isCompact_Icc (a := (0 : ℝ)) (b := 1)).prod Kc).exists_bound_of_continuousOn hc.continuousOn
  --> C : ℝ;  hC : ∀ x ∈ Set.Icc 0 1 ×ˢ K, ‖uncurry F x‖ ≤ C
  refine (tendsto_integral_filter_of_dominated_convergence (K.indicator fun _ => |C|) (ev.mono fun h hp => (a h hp).1.1) (ev.mono fun h hp => .of_forall fun x => ?_)
    ((integrable_indicator_iff Kc.measurableSet).2 (integrableOn_const Kc.measure_ne_top)) (.of_forall fun x => ?_)).congr' (ev.mono fun h hp => (a h hp).2)
  --> h : ℝ;  hp : h ∈ Set.Ioo 0 1;  x : Fin N → Space
  --> ⊢ ‖F h (pt h (fl h x))‖ ≤ K.indicator (fun x => |C|) x
  · by_cases e : F h (pt h (fl h x)) = 0
    --> e : F h (pt h (fl h x)) = 0
    · rw [e, norm_zero]; /-> ⊢ 0 ≤ K.indicator (fun x => |C|) x -/ exact Set.indicator_nonneg (by simp) _
    --> e : ¬F h (pt h (fl h x)) = 0
    have := s h hp _ e
    --> this : ∀ (i : Fin N) (k : Fin 3), |(pt h (fl h x) i).ofLp k| ≤ R
    rw [Set.indicator_of_mem (Km x fun i k => by have d := b h hp.1 x i k; rw [abs_sub_comm] at d; /-> i : Fin N;  k : Fin 3;  d : |(x i).ofLp k - (pt h (fl h x) i).ofLp k| ≤ h  ⊢ |(x i).ofLp k| ≤ R + 1 -/ linarith only [this i k, hp.2, (abs_sub_abs_le_abs_sub _ _).trans d])]
    --> ⊢ ‖F h (pt h (fl h x))‖ ≤ |C|
    exact (hC (h, _) ⟨⟨hp.1.le, hp.2.le⟩, Km (pt h (fl h x)) fun i k => by linarith [this i k]⟩).trans (le_abs_self _)
  --> x : Fin N → Space  ⊢ Tendsto (fun n => F n (pt n (fl n x))) (𝓝[>] 0) (𝓝 (F 0 x))
  · have t0 : Tendsto (fun h : ℝ => h) (𝓝[>] 0) (𝓝 0) := nhdsWithin_le_nhds
    have : Tendsto (fun h => pt h (fl h x)) (𝓝[>] 0) (𝓝 x) := tendsto_pi_nhds.2 fun i =>
      ((PiLp.continuous_toLp 2 _).tendsto (x i).ofLp).comp (f := fun h => (pt h (fl h x) i).ofLp) (tendsto_pi_nhds.2 fun k => tendsto_sub_nhds_zero_iff.1 (squeeze_zero_norm' (ev.mono fun h hp => b h hp.1 x i k) t0))
    exact (hc.tendsto (0, x)).comp (t0.prodMk_nhds this)
abbrev Gm (K : ℕ) := Fin 3 → ZMod K
variable {K : ℕ} [NeZero K]
def rp (q : Gm K) : Z3 := fun i => (q i).valMinAbs
def cz (K : ℕ) (m : Z3) : Gm K := fun i => m i
@[simp] lemma cz_ap (m i) : cz K m i = m i := rfl
@[simp] lemma cz_rp (q : Gm K) : cz K (rp q) = q := by ext; /-> x✝ : Fin 3  ⊢ cz K (rp q) x✝ = q x✝ -/ simp [rp]
lemma cz_add (a b : Z3) : cz K (a + b) = cz K a + cz K b := by ext; /-> x✝ : Fin 3  ⊢ cz K (a + b) x✝ = (cz K a + cz K b) x✝ -/ simp
lemma cz_sub (a b : Z3) : cz K (a - b) = cz K a - cz K b := by ext; /-> x✝ : Fin 3  ⊢ cz K (a - b) x✝ = (cz K a - cz K b) x✝ -/ simp
lemma rp_inj : Injective (@rp K) := LeftInverse.injective cz_rp
lemma rp_cz {m : Z3} (h : ∀ i, |m i| * 2 < K) : rp (cz K m) = m := by
  ext i; have := h i; rw [rp, ZMod.valMinAbs_spec]; simp; /-> i : Fin 3;  this : |m i| * 2 < ↑K  ⊢ -↑K < m i * 2 ∧ m i * 2 ≤ ↑K -/ grind
def chi (k x : Gm K) : ℂ := ZMod.stdAddChar (k ⬝ᵥ x)
instance : Ch (Gm K) where
  co k x := (chi k x).re
  si k x := (chi k x).im
  co_comm k x := by simp [chi, dotProduct_comm]
  si_comm k x := by simp [chi, dotProduct_comm]
  co_add k l x := by simp [chi, AddChar.map_add_eq_mul]
  si_add k l x := by simp [chi, AddChar.map_add_eq_mul]; /-> ⊢ (ZMod.stdAddChar (k ⬝ᵥ x)).re * (ZMod.stdAddChar (l ⬝ᵥ x)).im + (ZMod.stdAddChar (k ⬝ᵥ x)).im * (ZMod.stdAddChar (l ⬝ᵥ x)).re = (ZMod.stdAddChar (k ⬝ᵥ x)).im * (ZMod.stdAddChar (l ⬝ᵥ x)).re + (ZMod.stdAddChar (k ⬝ᵥ x)).re * (ZMod.stdAddChar (l ⬝ᵥ x)).im -/ ring
  co_neg k x := by simp [chi, AddChar.map_neg_eq_conj]
  si_neg k x := by simp [chi, AddChar.map_neg_eq_conj]
  co_zero k := by simp [chi]
  co_sum k := by
    --> ⊢ ∑ x, (chi k x).re = if k = 0 then ↑(Fintype.card (Gm K)) else 0
    have (x : Gm K) : chi k x = ∏ i, ZMod.stdAddChar (x i * k i) := by simp [chi, dotProduct, Fin.sum_univ_three, Fin.prod_univ_three, AddChar.map_add_eq_mul, mul_comm]
    simp only [← Complex.re_sum, this]; rw [← Fintype.prod_sum fun i x => ZMod.stdAddChar (x * k i)]
    --> ⊢ (∏ i, ∑ j, ZMod.stdAddChar (j * k i)).re = if k = 0 then ↑(Fintype.card (Gm K)) else 0
    simp only [AddChar.sum_mulShift _ (ZMod.isPrimitive_stdAddChar K), ← Nat.cast_prod, Complex.natCast_re, Fintype.prod_ite_zero]; /-> ⊢ ↑(if ∀ (i : Fin 3), k i = 0 then ∏ i, Fintype.card (ZMod K) else 0) = … -/ simp [funext_iff]
lemma co_cz (a b : Z3) : Ch.co (cz K a) (cz K b) = cos (2 * π / K * dot (vec a) (vec b)) := by
  change (ZMod.stdAddChar (_ ⬝ᵥ _)).re = _
  --> ⊢ (ZMod.stdAddChar (cz K a ⬝ᵥ cz K b)).re = cos (2 * π / ↑K * dot (vec a) (vec b))
  rw [show cz K a ⬝ᵥ cz K b = (a ⬝ᵥ b : ℤ) by simp [dotProduct], ZMod.stdAddChar_coe, ← Complex.exp_ofReal_mul_I_re]; congr 2
  --> ⊢ 2 * ↑π * Complex.I * ↑(a ⬝ᵥ b) / ↑K = ↑(2 * π / ↑K * dot (vec a) (vec b)) * Complex.I
  simp [dot_eq, dotProduct, Fin.sum_univ_three]; /-> ⊢ 2 * ↑π * Complex.I * (↑(a 0) * ↑(b 0) + ↑(a 1) * ↑(b 1) + ↑(a 2) * ↑(b 2)) / ↑K = 2 * ↑π / ↑K * (↑(a 0) * ↑(b 0) + ↑(a 1) * ↑(b 1) + ↑(a 2) * ↑(b 2)) * Complex.I -/ ring
def lam (h : ℝ) (q : Gm K) : ℝ := ∑ k, (2 - 2 * Ch.co q (cz K (Pi.single k 1))) / h^2
lemma kin_hat {O : Type} [Fintype O] (φ : (Fin N → Gm K ⊕ O) → ℝ) (e : Gm K) :
    ∑ q, (2 - 2 * Ch.co q e) * hat (gam φ) q q = ∑ i, ∑ X, ind (X i) * (φ (update X i (.inl (loc (X i) + e))) - φ X)^2 / 2 := by
  have (x y : Gm K) : ∑ q, (2 - 2 * Ch.co q e) * kk x y q q = 2 * (if x = y then 1 else 0) - (if x + e = y then 1 else 0) - (if x - e = y then 1 else 0) := by
    simp only [← kk_sum]; sin1; sc q; rw [kk, ← co_sub]; simp only [kk, ← co_sub']
    --> q : Gm K;  x✝ : q ∈ univ
    --> ⊢ (2 - 2 * Ch.co q e) * (Ch.co (x - y) q / ↑(Fintype.card (Gm K))) = 2 * (Ch.co q (x - y) / ↑(Fintype.card (Gm K))) - Ch.co q (x + e - y) / ↑(Fintype.card (Gm K)) - Ch.co q (x - e - y) / ↑(Fintype.card (Gm K))
    simp only [Ch.co_comm q, add_sub_right_comm x e, sub_right_comm x e, Ch.co_add, co_sub (x - y)]; /-> ⊢ (2 - 2 * Ch.co e q) * … = 2 * (Ch.co (x - y) q / ↑(Fintype.card (Gm K))) - (Ch.co (x - y) q * Ch.co e q - Ch.si (x - y) q * Ch.si e q) / ↑(Fintype.card (Gm K)) - (Ch.co (x - y) q * Ch.co e q + Ch.si (x - y) q * Ch.si e q) / ↑(Fintype.card (Gm K)) -/ ring
  trans ∑ x, ∑ y, gam φ x y * ∑ q, (2 - 2 * Ch.co q e) * kk x y q q
  --> ⊢ ∑ q, (2 - 2 * Ch.co q e) * hat (gam φ) q q = ∑ x, ∑ y, gam φ x y * ∑ q, (2 - 2 * Ch.co q e) * kk x y q q
  · simp only [hat]; sin1; rw [sum3]; /-> ⊢ ∑ b, ∑ c, ∑ a, (2 - 2 * Ch.co a e) * (gam φ b c * kk b c a a) = ∑ x, ∑ x_1, ∑ i, gam φ x x_1 * ((2 - 2 * Ch.co i e) * kk x x_1 i i) -/ sring
  --> ⊢ ∑ x, ∑ y, gam φ x y * ∑ q, (2 - 2 * Ch.co q e) * kk x y q q = …
  trans ∑ x, (gam φ (x + e) (x + e) + gam φ x x - gam φ x (x + e) - gam φ (x + e) x)
  --> ⊢ … = ∑ x, (gam φ (x + e) (x + e) + gam φ x x - gam φ x (x + e) - gam φ (x + e) x)
  · simp [this, mul_sub, sum_add_distrib, mul_two, sshift e fun x => gam φ x (x - e), ← sshift e fun x => gam φ x x]
  --> ⊢ ∑ x, (gam φ (x + e) (x + e) + gam φ x x - gam φ x (x + e) - gam φ (x + e) x) = …
  simp only [gam]; sin1; rw [sum_comm]; sc i; rw [← av_upd i]; simp only [av]; sin1; rw [sum_comm]; sc X
  --> i : Fin N;  x✝¹ : i ∈ univ;  X : Fin N → Gm K ⊕ O;  x✝ : X ∈ univ  ⊢ (long)
  conv_rhs => simp [ind, loc, -Fintype.card_sum]
  sring
def lab {O : Type} (X : Fin N → Gm K ⊕ O) (i : Fin N) : Bool := (X i).isLeft
def zz {B : ℕ} (X : Fin N → Gm K ⊕ bx B) (i : Fin N) : Z3 := (X i).elim rp Subtype.val
lemma rp_le (q : Gm K) (i) : |rp q i| * 2 ≤ K := by
  have := (q i).natAbs_valMinAbs_le; rw [rp, Int.abs_eq_natAbs]; /-> this : (q i).valMinAbs.natAbs ≤ K / 2  ⊢ ↑(q i).valMinAbs.natAbs * 2 ≤ ↑K -/ omega
lemma transfer {B : ℕ} (hB : K ≤ B) (G : (Fin N → Z3) → (Fin N → Bool) → ℝ) (h : ∀ m σ, G m σ < 0 → ∀ i, σ i → ∀ k, |m i k| * 2 < K) :
    ∑ X : Fin N → Gm K ⊕ bx B, G (zz X) (lab X) ≤ ∑ m ∈ Fintype.piFinset fun _ => bx B, ∑ σ, G m σ := by
  rw [← sum_product']
  --> ⊢ ∑ X, G (zz X) (lab X) ≤ ∑ x ∈ (Fintype.piFinset fun x => bx B) ×ˢ univ, G x.1 x.2
  have inj : Injective fun X : Fin N → Gm K ⊕ bx B => (zz X, lab X) := fun X Y h => by
    --> X Y : Fin N → Gm K ⊕ ↥(bx B);  h : (fun X => (zz X, lab X)) X = (fun X => (zz X, lab X)) Y  ⊢ X = Y
    ext i; have a := congrArg (·.1 i) h; have b := congrArg (·.2 i) h; dsimp only [zz, lab] at a b
    --> i : Fin N;  a : Sum.elim rp Subtype.val (X i) = Sum.elim rp Subtype.val (Y i)
    --> b : (X i).isLeft = (Y i).isLeft  ⊢ X i = Y i
    revert a b; /-> ⊢ Sum.elim rp Subtype.val (X i) = Sum.elim rp Subtype.val (Y i) → (X i).isLeft = (Y i).isLeft → X i = Y i -/ cases X i <;> cases Y i <;> simp [rp_inj.eq_iff]
  obtain ⟨e, he⟩ : ∃ e : (Fin N → Gm K ⊕ bx B) ↪ _, ∀ X, e X = (zz X, lab X) := ⟨⟨_, inj⟩, fun _ => rfl⟩
  --> e : (Fin N → Gm K ⊕ ↥(bx B)) ↪ (Fin N → Z3) × (Fin N → Bool)
  --> he : ∀ (X : Fin N → Gm K ⊕ ↥(bx B)), e X = (zz X, lab X)
  trans ∑ p ∈ univ.map e, G p.1 p.2
  --> ⊢ ∑ X, G (zz X) (lab X) ≤ ∑ p ∈ Finset.map e univ, G p.1 p.2
  · simp [he]
  --> ⊢ ∑ p ∈ Finset.map e univ, G p.1 p.2 ≤ ∑ x ∈ (Fintype.piFinset fun x => bx B) ×ˢ univ, G x.1 x.2
  refine (sum_le_sum_of_subset_of_nonneg (fun p hp => ?_) fun ⟨m, σ⟩ a b => ?_)
  --> p : (Fin N → Z3) × (Fin N → Bool);  hp : p ∈ Finset.map e univ
  --> ⊢ p ∈ (Fintype.piFinset fun x => bx B) ×ˢ univ
  · obtain ⟨X, -, rfl⟩ := Finset.mem_map.1 hp
    --> X : Fin N → Gm K ⊕ ↥(bx B);  hp : e X ∈ Finset.map e univ
    --> ⊢ e X ∈ (Fintype.piFinset fun x => bx B) ×ˢ univ
    refine mem_product.2 ⟨Fintype.mem_piFinset.2 fun i => ?_, mem_univ _⟩
    --> i : Fin N  ⊢ (e X).1 i ∈ bx B
    simp only [he, zz]; rcases X i with q | q
    --> q : Gm K  ⊢ Sum.elim rp Subtype.val (Sum.inl q) ∈ bx B
    · exact mem_bx.2 fun k => by have := rp_le q k; simp; /-> k : Fin 3;  this : |rp q k| * 2 ≤ ↑K  ⊢ |rp q k| ≤ ↑B -/ omega
    --> q : ↥(bx B)  ⊢ Sum.elim rp Subtype.val (Sum.inr q) ∈ bx B
    · simp
  --> x✝ : (Fin N → Z3) × (Fin N → Bool);  m : Fin N → Z3;  σ : Fin N → Bool
  --> a : (m, σ) ∈ (Fintype.piFinset fun x => bx B) ×ˢ univ;  b : (m, σ) ∉ Finset.map e univ
  --> ⊢ 0 ≤ G (m, σ).1 (m, σ).2
  · contrapose! b; simp at a
    --> b : G (m, σ).1 (m, σ).2 < 0;  a : ∀ (a : Fin N), m a ∈ bx B  ⊢ (m, σ) ∈ Finset.map e univ
    refine Finset.mem_map.2 ⟨fun i => if σ i then .inl (cz K (m i)) else .inr ⟨m i, a i⟩, mem_univ _, Prod.ext (funext fun i => ?_) (funext fun i => ?_)⟩
    --> i : Fin N
    --> ⊢ (e fun i => if σ i = true then Sum.inl (cz K (m i)) else Sum.inr ⟨m i, ⋯⟩).1 i = (m, σ).1 i
    · rw [he]; cases c : σ i <;> simp [zz, c]
      --> c : σ i = true  ⊢ rp (cz K (m i)) = m i
      exact rp_cz (h m σ b i c)
    --> i : Fin N
    --> ⊢ (e fun i => if σ i = true then Sum.inl (cz K (m i)) else Sum.inr ⟨m i, ⋯⟩).2 i = (m, σ).2 i
    · rw [he]; /-> ⊢ (zz …, lab fun i => if σ i = true then Sum.inl (cz K (m i)) else Sum.inr ⟨m i, ⋯⟩).2 i = (m, σ).2 i -/ cases c : σ i <;> simp [lab, c]
structure Cut (r : ℝ) (χ : Bool → Space → ℝ) : Prop where
  c : ∀ b, Continuous (χ b)
  one : ∀ x, χ true x^2 + χ false x^2 = 1
  s : ∀ x, χ true x ≠ 0 → ∀ k, |x k| ≤ r
  lip : ∀ x y, |χ true (x + y) - χ true x| ≤ 1e-9 * ‖y‖
def wgt (χ : Bool → Space → ℝ) (σ : Fin N → Bool) (x : Fin N → Space) : ℝ := ∏ i, χ (σ i) (x i)
lemma Cut.sum {r χ} (h : Cut r χ) (x : Fin N → Space) : ∑ σ, wgt χ σ x^2 = 1 := by
  simp only [wgt, ← prod_pow]; rw [← Fintype.prod_sum fun i b => χ b (x i)^2]; /-> ⊢ ∏ i, ∑ j, χ j (x i) ^ 2 = 1 -/ simp [h.one]
lemma Cut.sum' {r χ} (h : Cut r χ) (x : Fin N → Space) (i) : ∑ σ : Fin N → Bool, (if σ i then 1 else 0) * (∏ j ∈ {i}ᶜ, χ (σ j) (x j))^2 = 1 := by
  trans ∏ j, ∑ b : Bool, if j = i then (if b then 1 else 0) else χ b (x j)^2
  --> ⊢ … = ∏ j, ∑ b, if j = i then if b = true then 1 else 0 else χ b (x j) ^ 2
  · rw [Fintype.prod_sum]; sc σ; rw [Fintype.prod_eq_mul_prod_compl i, if_pos rfl, ← prod_pow]; congr 1
    --> σ : Fin N → Bool;  x✝ : σ ∈ univ
    --> ⊢ ∏ x_1 ∈ {i}ᶜ, χ (σ x_1) (x x_1) ^ 2 = ∏ i_1 ∈ {i}ᶜ, if i_1 = i then if σ i_1 = true then 1 else 0 else χ (σ i_1) (x i_1) ^ 2
    exact prod_congr rfl (by simp +contextual)
  --> ⊢ (∏ j, ∑ b, if j = i then if b = true then 1 else 0 else χ b (x j) ^ 2) = 1
  · exact prod_eq_one fun j _ => by split_ifs <;> simp [h.one]
def spin (N : ℕ) (i : Fin N) : Bool := i.val < N / 2
def ev (i : Fin N) (k : Fin 3) : Fin N → Space := Pi.single i (EuclideanSpace.single k 1)
lemma disc1 {r R h : ℝ} {χ} (c : Cut r χ) (hp : 0 < h) (hr : (r + h) * 2 < h * K) (hR : h * K ≤ R) {ψ : (Fin N → Space) → ℝ} (st : IsState N (N / 2) ψ) (s : Sp R ψ)
    (F : (Fin N → Bool) → (Fin N → Space) → ℝ) (Q : Fin N → Fin 3 → (Fin N → Space) → ℝ) (hQ : ∀ i k x, ψ (x + h • ev i k) = ψ x + h * Q i k x)
    (G : (Fin N → Space) → ℝ) (hG : ∀ x, G x = ∑ i, ∑ k, (Q i k x^2 + 1e-9 * ψ x^2) / 2 + (∑ σ, wgt χ σ x^2 * F σ x) * ψ x^2) (sG : Sp R G) (np : 0 < RS h fun x => ψ x^2) :
    ∃ B, ∃ φ : (Fin N → Gm K ⊕ bx B) → ℝ, St φ (spin N) ∧
      (1 - 1e-9) * ∑ q, lam h q * hat (gam φ) q q + ∑ X, φ X^2 * F (lab X) (pt h (zz X)) ≤ RS h G / RS h fun x => ψ x^2 := by
  have s2 : Sp R fun x => ψ x^2 := fun x e => s x (by simpa using e)
  simp only [RS, tsum_eq_sum (s2.hs hp), tsum_eq_sum (sG.hs hp)] at np ⊢
  --> np : 0 < (h ^ 3) ^ N * ∑ m ∈ Fintype.piFinset fun x => bx ⌈R / h⌉₊, ψ (pt h m) ^ 2
  --> ⊢ ∃ B φ, St φ (spin N) ∧ … ≤ ((h ^ 3) ^ N * ∑ m ∈ Fintype.piFinset fun x => bx ⌈R / h⌉₊, G (pt h m)) / ((h ^ 3) ^ N * ∑ m ∈ Fintype.piFinset fun x => bx ⌈R / h⌉₊, ψ (pt h m) ^ 2)
  have hB : K ≤ ⌈R / h⌉₊ := (Nat.cast_le (α := ℝ)).1 (((le_div_iff₀' hp).2 hR).trans (Nat.le_ceil _))
  generalize ⌈R / h⌉₊ = B at *
  --> B : ℕ;  np : 0 < (h ^ 3) ^ N * ∑ m ∈ Fintype.piFinset fun x => bx B, ψ (pt h m) ^ 2;  hB : K ≤ B
  --> ⊢ ∃ B_1 φ, St φ (spin N) ∧ … ≤ ((h ^ 3) ^ N * ∑ m ∈ Fintype.piFinset fun x => bx B, G (pt h m)) / ((h ^ 3) ^ N * ∑ m ∈ Fintype.piFinset fun x => bx B, ψ (pt h m) ^ 2)
  rw [mul_pos_iff_of_pos_left (by positivity)] at np
  --> np : 0 < ∑ m ∈ Fintype.piFinset fun x => bx B, ψ (pt h m) ^ 2
  rw [mul_div_mul_left _ _ (by positivity), div_eq_inv_mul]
  --> ⊢ ∃ B_1 φ, St φ (spin N) ∧ … ≤ (∑ m ∈ Fintype.piFinset fun x => bx B, ψ (pt h m) ^ 2)⁻¹ * …
  obtain ⟨z, hz⟩ : ∃ z : ℝ, z^2 = _ := ⟨_, sq_sqrt (inv_pos.2 np).le⟩
  --> z : ℝ;  hz : z ^ 2 = (∑ m ∈ Fintype.piFinset fun x => bx B, ψ (pt h m) ^ 2)⁻¹
  let Ψ := fun (m : Fin N → Z3) σ => z * wgt χ σ (pt h m) * ψ (pt h m)
  have ins (m : Z3) (e : χ true (h • vec m) ≠ 0) (k) : (|m k| + 1) * 2 < K := by
    have := c.s _ e k; simp [abs_of_pos hp] at this
    --> this : h * |↑(m k)| ≤ r
    rify; /-> ⊢ (|↑(m k)| + 1) * 2 < ↑K -/ nlinarith only [this, hr, hp]
  have t (F : (Fin N → Bool) → (Fin N → Space) → ℝ) : ∑ X : Fin N → Gm K ⊕ bx B, Ψ (zz X) (lab X)^2 * F (lab X) (pt h (zz X)) ≤
      z^2 * ∑ m ∈ Fintype.piFinset fun _ => bx B, (∑ σ, wgt χ σ (pt h m)^2 * F σ (pt h m)) * ψ (pt h m)^2 := by
    refine (transfer hB (fun m σ => Ψ m σ^2 * F σ (pt h m)) fun m σ e i hi k => ?_).trans_eq (by simp only [Ψ]; sin1; /-> ⊢ ∑ x ∈ Fintype.piFinset fun x => bx B, ∑ x_1, (z * wgt χ x_1 (pt h x) * ψ (pt h x)) ^ 2 * F x_1 (pt h x) = ∑ x ∈ Fintype.piFinset fun x => bx B, ∑ i, z ^ 2 * (wgt χ i (pt h x) ^ 2 * F i (pt h x) * ψ (pt h x) ^ 2) -/ sring)
    --> m : Fin N → Z3;  σ : Fin N → Bool;  e : Ψ m σ ^ 2 * F σ (pt h m) < 0;  i : Fin N;  hi : σ i = true
    --> k : Fin 3  ⊢ |m i k| * 2 < ↑K
    have : wgt χ σ (pt h m) ≠ 0 := fun k => by simp [Ψ, k] at e
    have := prod_ne_zero_iff.1 this i (mem_univ _); rw [hi] at this
    --> this : χ true (pt h m i) ≠ 0
    linarith [ins _ this k]
  --> t : ∀ (F : (Fin N → Bool) → (Fin N → Space) → ℝ), ∑ X, Ψ (zz X) (lab X) ^ 2 * F (lab X) (pt h (zz X)) ≤ z ^ 2 * ∑ m ∈ Fintype.piFinset fun x => bx B, (∑ σ, wgt χ σ (pt h m) ^ 2 * F σ (pt h m)) * ψ (pt h m) ^ 2
  refine ⟨B, fun X => Ψ (zz X) (lab X), ⟨fun σ i hi j hj e X => ?_, ?_⟩, ?_⟩
  --> σ : Bool;  i : Fin N;  hi : i ∈ {i | spin N i = σ};  j : Fin N;  hj : j ∈ {i | spin N i = σ}
  --> e : i ≠ j;  X : Fin N → Gm K ⊕ ↥(bx B)
  --> ⊢ Ψ (zz (X ∘ ⇑(Equiv.swap i j))) (lab (X ∘ ⇑(Equiv.swap i j))) = -Ψ (zz X) (lab X)
  · simp only [mem_filter_univ] at hi hj
    --> hi : spin N i = σ;  hj : spin N j = σ
    have a : ψ (pt h (zz (X ∘ Equiv.swap i j))) = _ := st.2.2.1 i j e (decide_eq_decide.1 (hi.trans hj.symm)) (pt h (zz X))
    --> a : ψ (pt h (zz (X ∘ ⇑(Equiv.swap i j)))) = -ψ (pt h (zz X))
    simp only [Ψ, a, mul_neg]; congr 3; /-> ⊢ wgt χ (lab (X ∘ ⇑(Equiv.swap i j))) (pt h (zz (X ∘ ⇑(Equiv.swap i j)))) = wgt χ (lab X) (pt h (zz X)) -/ exact Fintype.prod_equiv (Equiv.swap i j) _ _ fun _ => rfl
  --> ⊢ ∑ X, Ψ (zz X) (lab X) ^ 2 = 1
  · have a := t fun _ _ => 1; have b := t fun _ _ => -1
    --> a : ∑ X, Ψ (zz X) (lab X) ^ 2 * 1 ≤ z ^ 2 * ∑ m ∈ Fintype.piFinset fun x => bx B, (∑ σ, wgt χ σ (pt h m) ^ 2 * 1) * ψ (pt h m) ^ 2
    --> b : ∑ X, Ψ (zz X) (lab X) ^ 2 * -1 ≤ z ^ 2 * ∑ m ∈ Fintype.piFinset fun x => bx B, (∑ σ, wgt χ σ (pt h m) ^ 2 * -1) * ψ (pt h m) ^ 2
    simp [c.sum, hz, np.ne'] at a b; /-> a : ∑ x, Ψ (zz x) (lab x) ^ 2 ≤ 1;  b : 1 ≤ ∑ x, Ψ (zz x) (lab x) ^ 2 -/ exact le_antisymm a b
  --> ⊢ (1 - 1e-9) * ∑ q, lam h q * hat (gam fun X => Ψ (zz X) (lab X)) q q + ∑ X, (fun X => Ψ (zz X) (lab X)) X ^ 2 * F (lab X) (pt h (zz X)) ≤ …
  simp only [hG]; rw [← hz, sum_add_distrib, mul_add]; refine add_le_add ?_ (t F)
  --> ⊢ … ≤ z ^ 2 * ∑ x ∈ Fintype.piFinset fun x => bx B, ∑ i, ∑ k, (Q i k (pt h x) ^ 2 + 1e-9 * ψ (pt h x) ^ 2) / 2
  simp only [lam, sum_mul]; rw [sum_comm]; simp only [div_mul_eq_mul_div, ← sum_div _ _ (h^2), kin_hat]
  --> ⊢ (1 - 1e-9) * ((∑ i, ∑ i_1, ∑ X, ind (X i_1) * (Ψ (zz (update X i_1 (Sum.inl (loc (X i_1) + cz K (Pi.single i 1))))) (lab (update X i_1 (Sum.inl (loc (X i_1) + cz K (Pi.single i 1))))) - Ψ (zz X) (lab X)) ^ 2 / 2) / h ^ 2) ≤ …
  rw [sum_comm]; conv_rhs => rw [sum3]
  --> ⊢ (1 - 1e-9) * ((∑ y, ∑ x, ∑ X, ind (X y) * (Ψ (zz (update X y (Sum.inl (loc (X y) + cz K (Pi.single x 1))))) (lab (update X y (Sum.inl (loc (X y) + cz K (Pi.single x 1))))) - Ψ (zz X) (lab X)) ^ 2 / 2) / h ^ 2) ≤ z ^ 2 * ∑ b, ∑ c, ∑ a ∈ Fintype.piFinset fun x => bx B, (Q b c (pt h a) ^ 2 + 1e-9 * ψ (pt h a) ^ 2) / 2
  sin1; refine sum_le_sum fun i _ => sum_le_sum fun k _ => ?_
  --> i : Fin N;  x✝¹ : i ∈ univ;  k : Fin 3;  x✝ : k ∈ univ
  --> ⊢ ∑ i_1, (1 - 1e-9) * (ind (i_1 i) * (Ψ (zz (update i_1 i (Sum.inl (loc (i_1 i) + cz K (Pi.single k 1))))) (lab (update i_1 i (Sum.inl (loc (i_1 i) + cz K (Pi.single k 1))))) - Ψ (zz i_1) (lab i_1)) ^ 2 / 2 / h ^ 2) ≤ ∑ i_1 ∈ Fintype.piFinset fun x => bx B, z ^ 2 * ((Q i k (pt h i_1) ^ 2 + 1e-9 * ψ (pt h i_1) ^ 2) / 2)
  have sp (m σ y) : Ψ (update m i y) σ = z * (χ (σ i) (h • vec y) * ∏ j ∈ {i}ᶜ, χ (σ j) (pt h m j)) * ψ (pt h (update m i y)) := by
    simp only [Ψ, wgt]; rw [Fintype.prod_eq_mul_prod_compl i]; congr 3; /-> ⊢ χ (σ i) (pt h (update m i y) i) = χ (σ i) (h • vec y) -/ simp [pt]
    --> ⊢ ∏ i_1 ∈ {i}ᶜ, χ (σ i_1) (pt h (update m i y) i_1) = ∏ j ∈ {i}ᶜ, χ (σ j) (pt h m j)
    exact prod_congr rfl (by simp +contextual [pt])
  refine le_trans (le_of_eq ?_) ((transfer hB (fun m σ => (if σ i then 1 else 0) * ((1 - 1e-9) * (Ψ (update m i (m i + Pi.single k 1)) σ - Ψ m σ)^2 / 2 / h^2))
    (fun m σ e => absurd e (not_lt.2 (by rw [show (1 - 1e-9 : ℝ) = 0.999999999 by norm_num]; positivity)))).trans (sum_le_sum fun m _ => ?_))
  --> ⊢ … = ∑ X, (if lab X i = true then 1 else 0) * ((1 - 1e-9) * (Ψ (update (zz X) i (zz X i + Pi.single k 1)) (lab X) - Ψ (zz X) (lab X)) ^ 2 / 2 / h ^ 2)
  · sc X; rcases e : X i with q | q
    swap; /-> X : Fin N → Gm K ⊕ ↥(bx B);  x✝ : X ∈ univ;  q : ↥(bx B);  e : X i = Sum.inr q  ⊢ (1 - 1e-9) * (ind (Sum.inr q) * (Ψ (zz (update X i (Sum.inl (loc (Sum.inr q) + cz K (Pi.single k 1))))) (lab (update X i (Sum.inl (loc (Sum.inr q) + cz K (Pi.single k 1))))) - Ψ (zz X) (lab X)) ^ 2 / 2 / h ^ 2) = … -/ simp [lab, e, ind]
    --> X : Fin N → Gm K ⊕ ↥(bx B);  x✝ : X ∈ univ;  q : Gm K;  e : X i = Sum.inl q
    --> ⊢ (1 - 1e-9) * (ind (Sum.inl q) * (Ψ (zz (update X i (Sum.inl (loc (Sum.inl q) + cz K (Pi.single k 1))))) (lab (update X i (Sum.inl (loc (Sum.inl q) + cz K (Pi.single k 1))))) - Ψ (zz X) (lab X)) ^ 2 / 2 / h ^ 2) = …
    have l1 : lab X i = true := by simp [lab, e]
    have l2 (y) : lab (update X i (.inl y)) = lab X := by ext j; /-> j : Fin N  ⊢ lab (update X i (Sum.inl y)) j = lab X j -/ by_cases k : j = i <;> simp [lab, k, e]
    have l3 (y) : zz (update X i (.inl y)) = update (zz X) i (rp y) := by ext j : 1; /-> j : Fin N  ⊢ zz (update X i (Sum.inl y)) j = update (zz X) i (rp y) j -/ by_cases k : j = i <;> simp [zz, k]
    have l4 : Ψ (update (zz X) i (rp (q + cz K (Pi.single k 1)))) (lab X) = Ψ (update (zz X) i (rp q + Pi.single k 1)) (lab X) := by
      by_cases e : rp (q + cz K (Pi.single k 1)) = rp q + Pi.single k 1
      --> e : rp (q + cz K (Pi.single k 1)) = rp q + Pi.single k 1
      · rw [e]
      --> e : ¬rp (q + cz K (Pi.single k 1)) = rp q + Pi.single k 1
      have o (j) : |(Pi.single k 1 : Z3) j| ≤ 1 := by rw [Pi.single_apply]; /-> ⊢ |if j = k then 1 else 0| ≤ 1 -/ split_ifs <;> simp
      have a : χ true (h • vec (rp q + Pi.single k 1)) = 0 := by
        contrapose! e; /-> e : χ true (h • vec (rp q + Pi.single k 1)) ≠ 0  ⊢ rp (q + cz K (Pi.single k 1)) = rp q + Pi.single k 1 -/ simpa only [cz_add, cz_rp] using rp_cz (K := K) (m := rp q + (Pi.single k 1 : Z3)) fun j => by linarith only [ins _ e j]
      have b : χ true (h • vec (rp (q + cz K (Pi.single k 1)))) = 0 := by
        contrapose! e; symm; rw [← eq_sub_iff_add_eq]
        --> e : χ true (h • vec (rp (q + cz K (Pi.single k 1)))) ≠ 0
        --> ⊢ rp q = rp (q + cz K (Pi.single k 1)) - Pi.single k 1
        simpa only [cz_sub, cz_rp, add_sub_cancel_right] using rp_cz (K := K) (m := rp (q + cz K (Pi.single k 1)) - (Pi.single k 1 : Z3)) fun j => by grw [Pi.sub_apply, abs_sub, o]; /-> j : Fin 3  ⊢ (|rp (q + cz K (Pi.single k 1)) j| + 1) * 2 < ↑K -/ exact ins _ e j
      simp [sp, l1, a, b]
    simp only [l1, l2, l3, ind, loc, Sum.elim_inl, id, l4, show zz X i = rp q by simp [zz, e], if_true, Pi.one_apply]; /-> ⊢ (1 - 1e-9) * (1 * (Ψ (update (zz X) i (rp q + Pi.single k 1)) (lab X) - Ψ (zz X) (lab X)) ^ 2 / 2 / h ^ 2) = 1 * ((1 - 1e-9) * (Ψ (update (zz X) i (rp q + Pi.single k 1)) (lab X) - Ψ (zz X) (lab X)) ^ 2 / 2 / h ^ 2) -/ ring
  --> m : Fin N → Z3;  x✝ : m ∈ Fintype.piFinset fun x => bx B
  --> ⊢ ∑ σ, (if σ i = true then 1 else 0) * ((1 - 1e-9) * (Ψ (update m i (m i + Pi.single k 1)) σ - Ψ m σ) ^ 2 / 2 / h ^ 2) ≤ z ^ 2 * ((Q i k (pt h m) ^ 2 + 1e-9 * ψ (pt h m) ^ 2) / 2)
  · rw [← one_mul (z^2 * _)]; conv_rhs => enter [1]; rw [← c.sum' (pt h m) i]
    --> ⊢ … ≤ (∑ σ, (if σ i = true then 1 else 0) * (∏ j ∈ {i}ᶜ, χ (σ j) (pt h m j)) ^ 2) * (z ^ 2 * …)
    rw [sum_mul]; refine sum_le_sum fun σ _ => ?_
    --> σ : Fin N → Bool;  x✝ : σ ∈ univ
    --> ⊢ (if σ i = true then 1 else 0) * ((1 - 1e-9) * (Ψ (update m i (m i + Pi.single k 1)) σ - Ψ m σ) ^ 2 / 2 / h ^ 2) ≤ (if σ i = true then 1 else 0) * (∏ j ∈ {i}ᶜ, χ (σ j) (pt h m j)) ^ 2 * (z ^ 2 * ((Q i k (pt h m) ^ 2 + 1e-9 * ψ (pt h m) ^ 2) / 2))
    split_ifs with e
    swap; /-> e : ¬σ i = true  ⊢ 0 * … ≤ 0 * … * … -/ simp
    --> e : σ i = true  ⊢ 1 * … ≤ 1 * … * …
    have a := sp m σ (m i); rw [update_eq_self] at a
    --> a : Ψ m σ = z * (χ (σ i) (h • vec (m i)) * ∏ j ∈ {i}ᶜ, χ (σ j) (pt h m j)) * ψ (pt h m)
    have b : pt h (update m i (m i + Pi.single k 1)) = pt h m + h • ev i k := by
      ext j l; /-> j : Fin N;  l : Fin 3  ⊢ (pt h (update m i (m i + Pi.single k 1)) j).ofLp l = ((pt h m + h • ev i k) j).ofLp l -/ by_cases a : j = i <;> by_cases b : l = k <;> simp [pt, ev, a, b, mul_add]
    have d := c.lip (h • vec (m i)) (h • vec (Pi.single k 1))
    --> d : |χ true (h • vec (m i) + h • vec (Pi.single k 1)) - χ true (h • vec (m i))| ≤ 1e-9 * ‖h • vec (Pi.single k 1)‖
    rw [← smul_add, ← vec_add, show vec (Pi.single k 1) = EuclideanSpace.single k 1 by ext; simp [Pi.single_apply], norm_smul, EuclideanSpace.norm_single, norm_one, norm_of_nonneg hp.le] at d
    --> d : |χ true (h • vec (m i + Pi.single k 1)) - χ true (h • vec (m i))| ≤ 1e-9 * (h * 1)
    have o := c.one (h • vec (m i + Pi.single k 1))
    --> o : χ true (h • vec (m i + Pi.single k 1)) ^ 2 + χ false (h • vec (m i + Pi.single k 1)) ^ 2 = 1
    rw [a, sp, e, b, hQ]
    --> ⊢ 1 * ((1 - 1e-9) * (z * (χ true (h • vec (m i + Pi.single k 1)) * ∏ j ∈ {i}ᶜ, χ (σ j) (pt h m j)) * (ψ (pt h m) + h * Q i k (pt h m)) - z * (χ true (h • vec (m i)) * ∏ j ∈ {i}ᶜ, χ (σ j) (pt h m j)) * ψ (pt h m)) ^ 2 / 2 / h ^ 2) ≤ …
    have key (a a' a2 p q w : ℝ) (d : |a' - a| ≤ 1e-9 * (h * 1)) (o : a'^2 + a2^2 = 1) :
        1 * ((1 - 1e-9) * (z * (a' * w) * (p + h * q) - z * (a * w) * p)^2 / 2 / h^2) ≤ 1 * w^2 * (z^2 * ((q^2 + 1e-9 * p^2) / 2)) := by
      have d := mul_le_mul_of_nonneg_right (sq_le_sq' (abs_le.1 d).1 (abs_le.1 d).2) (sq_nonneg (z * w * p))
      --> d : (a' - a) ^ 2 * (z * w * p) ^ 2 ≤ (1e-9 * (h * 1)) ^ 2 * (z * w * p) ^ 2
      rw [one_mul, div_le_iff₀ (by positivity)]
      --> ⊢ (1 - 1e-9) * (z * (a' * w) * (p + h * q) - z * (a * w) * p) ^ 2 / 2 ≤ 1 * w ^ 2 * (z ^ 2 * ((q ^ 2 + 1e-9 * p ^ 2) / 2)) * h ^ 2
      linarith only [d, congrArg (· * (z * w * h * q)^2) o, sq_nonneg (a2 * z * w * h * q), sq_nonneg (z * w * (1e-9 * a' * h * q - (1 - 1e-9) * (a' - a) * p)), sq_nonneg (z * w * p * h)]
    exact key _ _ _ _ _ _ d o
lemma kin_hi {ψ : (Fin N → Space) → ℝ} (a : ContDiff ℝ (⊤ : ℕ∞) ψ) (b : HasCompactSupport ψ) : HI volume (fun x => ∑ i, ∑ k, fderiv ℝ ψ x (ev i k)^2) (2 * kinetic ψ) := by
  refine ⟨integrable_finset_sum _ fun i _ => integrable_finset_sum _ fun k _ => ?_, by simp [kinetic, ev]⟩
  --> i : Fin N;  x✝¹ : i ∈ univ;  k : Fin 3;  x✝ : k ∈ univ
  --> ⊢ Integrable (fun x => (fderiv ℝ ψ x) (ev i k) ^ 2) volume
  have := a.continuous_fderiv (by simp)
  --> this : Continuous (fderiv ℝ ψ)
  exact Continuous.integrable_of_hasCompactSupport (by fun_prop) ((b.fderiv_apply ℝ _).comp_left (g := (·^2)) (by simp))
lemma disc {r l : ℝ} {χ} (c : Cut r χ) (lp : 0 < l) (hr : r * 2 < l) {ψ : (Fin N → Space) → ℝ} (st : IsState N (N / 2) ψ)
    (F : (Fin N → Bool) → (Fin N → Space) → ℝ) (hF : ∀ σ, Continuous (F σ)) {E : ℝ} (hE : kinetic ψ + 2e-9 * N + ∫ x, (∑ σ, wgt χ σ x^2 * F σ x) * ψ x^2 < E) :
    ∀ᶠ K : ℕ in atTop, ∀ [NeZero K], ∃ B, ∃ φ : (Fin N → Gm K ⊕ bx B) → ℝ, St φ (spin N) ∧
      (1 - 1e-9) * ∑ q, lam (l / K) q * hat (gam φ) q q + ∑ X, φ X^2 * F (lab X) (pt (l / K) (zz X)) ≤ E := by
  obtain ⟨R, Rp, hR⟩ := st.2.1.isCompact.isBounded.exists_pos_norm_le
  --> R : ℝ;  Rp : R > 0;  hR : ∀ x ∈ tsupport ψ, ‖x‖ ≤ R
  have s : Sp R ψ := fun x e i k => (co_le _ k).trans ((norm_le_pi_norm x i).trans (hR x (subset_tsupport _ e)))
  have c0 := st.1.continuous
  --> c0 : Continuous ψ
  have c1 := st.1.continuous_fderiv (by simp)
  --> c1 : Continuous (fderiv ℝ ψ)
  let Q := fun (h : ℝ) i k x => ∫ t in (0 : ℝ)..1, fderiv ℝ ψ (x + t • h • ev i k) (ev i k)
  have hQ (h : ℝ) (i k x) : ψ (x + h • ev i k) = ψ x + h * Q h i k x := by
    simp only [Q]; rw [← intervalIntegral.integral_const_mul, intervalIntegral.integral_eq_sub_of_hasDerivAt (f := fun t => ψ (x + t • h • ev i k))]
    --> ⊢ ψ (x + h • ev i k) = ψ x + (ψ (x + 1 • h • ev i k) - ψ (x + 0 • h • ev i k))
    · simp
    --> ⊢ ∀ x_1 ∈ Set.uIcc 0 1, HasDerivAt (fun t => ψ (x + t • h • ev i k)) (h * (fderiv ℝ ψ (x + x_1 • h • ev i k)) (ev i k)) x_1
    · exact fun t _ => ((st.1.differentiable (by simp) _).hasFDerivAt.comp_hasDerivAt t (((hasDerivAt_id t).smul_const (h • ev i k)).const_add x)).congr_deriv (by simp)
    --> ⊢ IntervalIntegrable (fun x_1 => h * (fderiv ℝ ψ (x + x_1 • h • ev i k)) (ev i k)) volume 0 1
    · apply Continuous.intervalIntegrable; /-> ⊢ Continuous fun x_1 => h * (fderiv ℝ ψ (x + x_1 • h • ev i k)) (ev i k) -/ fun_prop
  have c2 : Continuous fun x => (∑ σ, wgt χ σ x^2 * F σ x) * ψ x^2 := by have := c.c; unfold wgt; /-> this : ∀ (b : Bool), Continuous (χ b)  ⊢ Continuous fun x => (∑ σ, (∏ i, χ (σ i) (x i)) ^ 2 * F σ x) * ψ x ^ 2 -/ fun_prop
  let G := fun h x => ∑ i, ∑ k, (Q h i k x^2 + 1e-9 * ψ x^2) / 2 + (∑ σ, wgt χ σ x^2 * F σ x) * ψ x^2
  have s1 : Sp (R + 1 + l) ψ := fun x e i k => by linarith [s x e i k]
  have sG (h) (hp : h ∈ Set.Ioo (0 : ℝ) 1) : Sp (R + 1 + l) (G h) := by
    intro x e i k; contrapose! e
    --> x : Fin N → Space;  i : Fin N;  k : Fin 3;  e : R + 1 + l < |(x i).ofLp k|  ⊢ G h x = 0
    have a : ψ x = 0 := by contrapose! e; /-> e : ψ x ≠ 0  ⊢ |(x i).ofLp k| ≤ R + 1 + l -/ exact s1 x e i k
    have b (j m) : Q h j m x = 0 := by
      contrapose! e
      --> e : Q h j m x ≠ 0  ⊢ |(x i).ofLp k| ≤ R + 1 + l
      have := s (x + h • ev j m) (by simp [hQ, a, e, hp.1.ne']) i k
      --> this : |((x + h • ev j m) i).ofLp k| ≤ R
      obtain ⟨h1, h2⟩ := hp
      --> h1 : 0 < h;  h2 : h < 1
      by_cases a : i = j <;> by_cases b : k = m <;> simp [ev, a, b, abs_le] at this ⊢ <;> constructor <;> linarith only [this.1, this.2, h1, h2, lp]
    simp [G, a, b]
  have t : Tendsto (fun K : ℕ => l / K) atTop (𝓝[>] 0) := tendsto_nhdsWithin_iff.2 ⟨tendsto_const_div_atTop_nhds_zero_nat l, (eventually_gt_atTop 0).mono fun K h => by simp [*]⟩
  have t1 := (RS_lim G (by
    --> ⊢ Continuous (uncurry G)
    refine .add (continuous_finset_sum _ fun i _ => continuous_finset_sum _ fun k _ => .div_const (.add (.pow ?_ 2) (by fun_prop)) 2) c2.snd'
    --> i : Fin N;  x✝¹ : i ∈ univ;  k : Fin 3;  x✝ : k ∈ univ  ⊢ Continuous fun a => Q a.1 i k a.2
    apply intervalIntegral.continuous_parametric_intervalIntegral_of_continuous'; fun_prop) sG).comp t
  --> t1 : Tendsto ((fun h => RS h (G h)) ∘ fun K => l / ↑K) atTop (𝓝 (∫ (x : Fin N → Space), G 0 x))
  have t2 := (RS_lim (R := R) (fun _ x => ψ x^2) (by fun_prop) fun _ _ x e => s x (by simpa using e)).comp t
  --> t2 : Tendsto ((fun h => RS h fun x => ψ x ^ 2) ∘ fun K => l / ↑K) atTop (𝓝 (∫ (x : Fin N → Space), ψ x ^ 2))
  have n := HI.of_ne st.2.2.2 one_ne_zero
  --> n : HI volume (fun x => ψ x ^ 2) 1
  rw [n.2] at t2
  --> t2 : Tendsto ((fun h => RS h fun x => ψ x ^ 2) ∘ fun K => l / ↑K) atTop (𝓝 1)
  have : (∫ x, G 0 x) / 1 < E := by
    rw [(((((kin_hi st.1 st.2.1).add (n.mul (3e-9 * N))).mul (1 / 2)).add (hi (c2.integrable_of_hasCompactSupport (st.2.1.comp_left (g := (·^2)) (by simp)).mul_left))).cg (g := G 0) (fun x => ?_) rfl).2]
    --> ⊢ (1 / 2 * (2 * kinetic ψ + 3e-9 * ↑N * 1) + ∫ (x : Fin N → Space), (∑ σ, wgt χ σ x ^ 2 * F σ x) * ψ x ^ 2) / 1 < E
    · linarith [N.cast_nonneg (α := ℝ)]
    --> x : Fin N → Space
    --> ⊢ 1 / 2 * (∑ i, ∑ k, (fderiv ℝ ψ x) (ev i k) ^ 2 + 3e-9 * ↑N * ψ x ^ 2) + (∑ σ, wgt χ σ x ^ 2 * F σ x) * ψ x ^ 2 = G 0 x
    · simp [G, Q, ← sum_div, sum_add_distrib]; /-> ⊢ 2⁻¹ * … = (∑ x_1, ∑ x_2, (fderiv ℝ ψ x) (ev x_1 x_2) ^ 2 + ↑N * (3 * (1e-9 * ψ x ^ 2))) / 2 -/ ring
  filter_upwards [(t1.div t2 one_ne_zero).eventually_le_const this, t2.eventually_const_lt one_pos, t (Ioo_mem_nhdsGT one_pos), t (Ioo_mem_nhdsGT (half_pos (sub_pos.2 hr)))] with K a b d e _
  --> K : ℕ
  --> a : (((fun h => RS h (G h)) ∘ fun K => l / ↑K) / (fun h => RS h fun x => ψ x ^ 2) ∘ fun K => l / ↑K) K ≤ E
  --> b : 0 < ((fun h => RS h fun x => ψ x ^ 2) ∘ fun K => l / ↑K) K
  --> d : K ∈ (fun K => l / ↑K) ⁻¹' Set.Ioo 0 1;  e : K ∈ (fun K => l / ↑K) ⁻¹' Set.Ioo 0 ((l - r * 2) / 2)
  have k : l / K * K = l := by simp [NeZero.ne K]
  obtain ⟨B, φ, h1, h2⟩ := disc1 (K := K) (h := l / K) c d.1 (by linarith [show l / K < _ from e.2]) (by linarith) st s1 F _ (hQ _) (G _) (fun _ => rfl) (sG _ d) b
  --> B : ℕ;  φ : (Fin N → Gm K ⊕ ↥(bx B)) → ℝ;  h1 : St φ (spin N)
  --> h2 : (1 - 1e-9) * ∑ q, lam (l / ↑K) q * hat (gam φ) q q + ∑ X, φ X ^ 2 * F (lab X) (pt (l / ↑K) (zz X)) ≤ RS (l / ↑K) (G (l / ↑K)) / RS (l / ↑K) fun x => ψ x ^ 2
  exact ⟨B, φ, h1, h2.trans a⟩
end
end W
end
-- Part S1
noncomputable section
open Finset Function Filter Topology MeasureTheory Real
set_option maxHeartbeats 500000
set_option exponentiation.threshold 5000
namespace W
def d0 : ℝ := 1 / 10^120
lemma d0p : 0 < d0 := by unfold d0; /-> ⊢ 0 < 1 / 10 ^ 120 -/ positivity
structure Slow (f : ℝ → ℝ) : Prop where
  nn : ∀ x, 0 ≤ f x
  c : Continuous f
  a : ∀ x y, 0 ≤ x → x ≤ y → f y ≤ f x
  s : ∀ x y, |x - y| ≤ 2 * d0 → f x ≤ 1.000000001 * f y
lemma slow0 {k x y : ℝ} (h : k0 ≤ k) (e : |x - y| ≤ 2 * d0) : y^2 + k^2 ≤ 1.0000000001 * (x^2 + k^2) := by
  have a := sq_le_sq' (abs_le.1 e).1 (abs_le.1 e).2
  --> a : (x - y) ^ 2 ≤ (2 * d0) ^ 2
  have b := pow_le_pow_left₀ k0p.le h 2
  --> b : k0 ^ 2 ≤ k ^ 2
  norm_num [k0, d0] at a b
  linarith [sq_nonneg (x / 10^10 - (y - x))]
lemma slow1 : Slow fun _ => 1 := ⟨by simp, by fun_prop, by simp, by norm_num⟩
lemma slowY {k} (h : k0 ≤ k) : Slow (Yh k) := by
  have := k0p.trans_le h
  --> this : 0 < k
  unfold Yh
  --> ⊢ Slow fun q => 4 * π / (q ^ 2 + k ^ 2)
  refine ⟨Yh_nn k, by fun_prop (disch := intro; positivity), fun x y a b => by gcongr, fun x y e => ?_⟩
  --> x y : ℝ;  e : |x - y| ≤ 2 * d0  ⊢ 4 * π / (x ^ 2 + k ^ 2) ≤ 1.000000001 * (4 * π / (y ^ 2 + k ^ 2))
  field_simp; /-> ⊢ y ^ 2 + k ^ 2 ≤ (x ^ 2 + k ^ 2) * 1.000000001 -/ linarith [slow0 h e, sq_nonneg x, sq_nonneg k]
lemma slowB {k l} (h : k0 ≤ k) (h2 : k ≤ l) : Slow (Bh k l) := by
  have p := k0p.trans_le h
  --> p : 0 < k
  have := p.trans_le h2
  --> this : 0 < l
  have : 0 ≤ l^2 - k^2 := by nlinarith
  refine ⟨Bh_nn p h2, (slowY h).c.sub (slowY (h.trans h2)).c, fun x y a b => ?_, fun x y e => ?_⟩ <;> simp only [Bh_eq p h2]
  --> x y : ℝ;  a : 0 ≤ x;  b : x ≤ y
  --> ⊢ 4 * π * (l ^ 2 - k ^ 2) / ((y ^ 2 + k ^ 2) * (y ^ 2 + l ^ 2)) ≤ 4 * π * (l ^ 2 - k ^ 2) / ((x ^ 2 + k ^ 2) * (x ^ 2 + l ^ 2))
  · gcongr
  --> x y : ℝ;  e : |x - y| ≤ 2 * d0
  --> ⊢ 4 * π * (l ^ 2 - k ^ 2) / ((x ^ 2 + k ^ 2) * (x ^ 2 + l ^ 2)) ≤ 1.000000001 * (4 * π * (l ^ 2 - k ^ 2) / ((y ^ 2 + k ^ 2) * (y ^ 2 + l ^ 2)))
  grw [slow0 h e, slow0 (h.trans h2) e]; field_simp; /-> ⊢ (l ^ 2 - k ^ 2) * 1.0000000001 ^ 2 ≤ (l ^ 2 - k ^ 2) * 1.000000001 -/ linarith
lemma Kap.slow {κ : Kap} {w} (h : κ.OK w) : Slow (κ.H w) := by
  have s := fun i => slowB (κ.ge i) (κ.s i)
  --> s : ∀ (i : ℕ), Slow (Bh (κ.k i) (κ.k (i + 1)))
  refine ⟨fun x => sum_nonneg fun i hi => mul_nonneg (h.1 i hi) ((s i).nn x), continuous_finset_sum (range κ.n) fun i _ => (s i).c.const_mul (w i),
    fun x y a b => sum_le_sum fun i hi => mul_le_mul_of_nonneg_left ((s i).a x y a b) (h.1 i hi), fun x y e => ?_⟩
  --> x y : ℝ;  e : |x - y| ≤ 2 * d0  ⊢ κ.H w x ≤ 1.000000001 * κ.H w y
  simp only [H, mx, mul_sum]; /-> ⊢ ∑ x_1 ∈ range κ.n, w x_1 * Bh (κ.k x_1) (κ.k (x_1 + 1)) x ≤ ∑ i ∈ range κ.n, 1.000000001 * (w i * Bh (κ.k i) (κ.k (i + 1)) y) -/ exact sum_le_sum fun i hi => (mul_le_mul_of_nonneg_left ((s i).s x y e) (h.1 i hi)).trans_eq (by ring)
def BI (f : ℝ → ℝ) (r R : ℝ) : ℝ := (∫ x : Space, if ‖x‖ ≤ R then f ‖x - !₂[r, 0, 0]‖ else 0) / (2 * π)^3
lemma n100 {r : ℝ} (h : 0 ≤ r) : ‖(!₂[r, 0, 0] : Space)‖ = r := by rw [← sq_eq_sq₀ (norm_nonneg _) h, nsq]; /-> ⊢ !₂[r, 0, 0].ofLp 0 ^ 2 + !₂[r, 0, 0].ofLp 1 ^ 2 + !₂[r, 0, 0].ofLp 2 ^ 2 = r ^ 2 -/ simp
lemma BI_hi {f} (h : Continuous f) (k : Space) (R) : HI volume (fun x => if ‖x‖ ≤ R then f ‖x - k‖ else 0) ((2 * π)^3 * BI f ‖k‖ R) := by
  constructor
  --> ⊢ Integrable (fun x => if ‖x‖ ≤ R then f ‖x - k‖ else 0) volume
  · refine ((ContinuousOn.integrableOn_compact (f := fun x => f ‖x - k‖) (isCompact_closedBall 0 R) (by fun_prop)).integrable_indicator measurableSet_closedBall).congr (.of_forall fun x => ?_)
    --> x : Space
    --> ⊢ (Metric.closedBall 0 R).indicator (fun x => f ‖x - k‖) x = (fun x => if ‖x‖ ≤ R then f ‖x - k‖ else 0) x
    simp [Set.indicator]
  --> ⊢ (∫ (x : Space), if ‖x‖ ≤ R then f ‖x - k‖ else 0) = (2 * π) ^ 3 * BI f ‖k‖ R
  obtain ⟨e, he⟩ : ∃ e : Space ≃ₗᵢ[ℝ] Space, e k = !₂[‖k‖, 0, 0] := ⟨_, Submodule.reflection_sub (n100 (norm_nonneg k)).symm⟩
  rw [BI, mul_div_cancel₀ _ (by positivity), ← he]; symm
  --> ⊢ (∫ (x : Space), if ‖x‖ ≤ R then f ‖x - e k‖ else 0) = ∫ (x : Space), if ‖x‖ ≤ R then f ‖x - k‖ else 0
  rw [← e.measurePreserving.integral_comp e.toHomeomorph.measurableEmbedding]; /-> ⊢ ∫ (x : Space), if ‖e x‖ ≤ R then f ‖e x - e k‖ else 0 ∂volume = … -/ simp only [← map_sub, e.norm_map]
lemma near_r (k : Space) {r : ℝ} (h : 0 ≤ r) : ∃ v : Space, ‖v‖ = r ∧ ‖k - v‖ = |‖k‖ - r| := by
  by_cases e : k = 0
  --> e : k = 0
  · exact ⟨_, n100 h, by simp [e, n100 h, abs_of_nonneg h]⟩
  --> e : ¬k = 0
  have := norm_pos_iff.2 e
  --> this : 0 < ‖k‖
  refine ⟨(r / ‖k‖) • k, by simp [norm_smul, e, h], ?_⟩
  --> ⊢ ‖k - (r / ‖k‖) • k‖ = |‖k‖ - r|
  rw [show k - (r / ‖k‖) • k = ((‖k‖ - r) / ‖k‖) • k by simp [sub_div, sub_smul, e]]; /-> ⊢ ‖((‖k‖ - r) / ‖k‖) • k‖ = |‖k‖ - r| -/ simp [norm_smul, e]
lemma cells {h : ℝ} (hp : 0 < h) : ∃ fl : Space → Z3, (∀ x, ‖h • vec (fl x) - x‖ ≤ 2 * h) ∧
    ∀ (D : Finset Z3) (g : Z3 → ℝ), HI volume (fun x => if fl x ∈ D then g (fl x) else 0) ((2 * π)^3 * ∑ m ∈ D, g m * (h / (2 * π))^3) := by
  refine ⟨fun x k => ⌊x k / h⌋, fun x => le_of_sq_le_sq ?_ (by positivity), fun D g => ?_⟩
  --> x : Space  ⊢ ‖h • vec ((fun x k => ⌊x.ofLp k / h⌋) x) - x‖ ^ 2 ≤ (2 * h) ^ 2
  · have (x : ℝ) : (h * ⌊x / h⌋ - x)^2 ≤ h^2 := by
      apply sq_le_sq' <;> linarith [Int.sub_floor_div_mul_nonneg x hp, Int.sub_floor_div_mul_lt x hp]
    simp [nsq]; /-> ⊢ (h * ↑⌊x.ofLp 0 / h⌋ - x.ofLp 0) ^ 2 + (h * ↑⌊x.ofLp 1 / h⌋ - x.ofLp 1) ^ 2 + (h * ↑⌊x.ofLp 2 / h⌋ - x.ofLp 2) ^ 2 ≤ (2 * h) ^ 2 -/ linarith [this (x 0), this (x 1), this (x 2), sq_nonneg h]
  --> D : Finset Z3;  g : Z3 → ℝ
  --> ⊢ HI volume (fun x => if (fun x k => ⌊x.ofLp k / h⌋) x ∈ D then g ((fun x k => ⌊x.ofLp k / h⌋) x) else 0) …
  have a1 (m : ℤ) : HI volume (fun x : ℝ => if ⌊x / h⌋ = m then 1 else 0) h :=
    (HI.ind (U := Set.Ico (m * h) ((m + 1) * h)) measurableSet_Ico hp.le (by simp [add_mul])).cg (fun x => by simp [Set.indicator, Int.floor_eq_iff, le_div_iff₀ hp, div_lt_iff₀ hp]) rfl
  refine (HI.sum D fun m _ => (HI.p3 fun k => a1 (m k)).mul (g m)).cg (fun x => ?_) (by sin1; sc m; simp; /-> m : Z3;  x✝ : m ∈ D  ⊢ g m * h ^ 3 = (2 * π) ^ 3 * (g m * (h / (2 * π)) ^ 3) -/ field_simp)
  --> x : Space  ⊢ (∑ i ∈ D, g i * ∏ i_1, if ⌊x.ofLp i_1 / h⌋ = i i_1 then 1 else 0) = …
  rw [← sum_ite_eq]; sc m; /-> m : Z3;  x✝ : m ∈ D  ⊢ (g m * ∏ i, if ⌊x.ofLp i / h⌋ = m i then 1 else 0) = if (fun x k => ⌊x.ofLp k / h⌋) x = m then g m else 0 -/ simp [Fintype.prod_boole, funext_iff]
lemma Slow.ball {f} (s : Slow f) {h r η : ℝ} (hp : 0 < h) (hd : h ≤ d0) (hr : 0 ≤ r) {k : Space} (hk : |‖k‖ - r| + 3 * d0 ≤ η) (D : Finset Z3) (R : ℝ) :
    ((∀ m ∈ D, ‖h • vec m‖ ≤ R) → ∑ m ∈ D, f ‖h • vec m - k‖ * (h / (2 * π))^3 ≤ 1.000000001 * BI f r (R + η)) ∧
    ((∀ m, ‖h • vec m‖ < R → m ∈ D) → BI f r (R - η) / 1.000000001 ≤ ∑ m ∈ D, f ‖h • vec m - k‖ * (h / (2 * π))^3) := by
  obtain ⟨v, rfl, hv⟩ := near_r k hr
  --> v : Space;  hr : 0 ≤ ‖v‖;  hk : |‖k‖ - ‖v‖| + 3 * d0 ≤ η;  hv : ‖k - v‖ = |‖k‖ - ‖v‖|
  --> ⊢ ((∀ m ∈ D, ‖h • vec m‖ ≤ R) → … ≤ 1.000000001 * BI f ‖v‖ (R + η)) ∧ (… → BI f ‖v‖ (R - η) / 1.000000001 ≤ …)
  obtain ⟨fl, a, b⟩ := cells hp
  --> fl : Space → Z3;  a : ∀ (x : Space), ‖h • vec (fl x) - x‖ ≤ 2 * h
  --> b : ∀ (D : Finset Z3) (g : Z3 → ℝ), HI volume (fun x => if fl x ∈ D then g (fl x) else 0) ((2 * π) ^ 3 * ∑ m ∈ D, g m * (h / (2 * π)) ^ 3)
  have b := b D fun m => f ‖h • vec m - k‖
  --> b : HI volume (fun x => if fl x ∈ D then f ‖h • vec (fl x) - k‖ else 0) ((2 * π) ^ 3 * ∑ m ∈ D, f ‖h • vec m - k‖ * (h / (2 * π)) ^ 3)
  have c := fun R => (BI_hi s.c v R).shift (k - v)
  --> c : ∀ (R : ℝ), HI volume (fun x => if ‖x - (k - v)‖ ≤ R then f ‖x - (k - v) - v‖ else 0) ((2 * π) ^ 3 * BI f ‖v‖ R)
  simp only [sub_sub, sub_add_cancel] at c
  --> c : ∀ (R : ℝ), HI volume (fun x => if ‖x - (k - v)‖ ≤ R then f ‖x - k‖ else 0) ((2 * π) ^ 3 * BI f ‖v‖ R)
  have d (x) : |‖h • vec (fl x) - k‖ - ‖x - k‖| ≤ 2 * d0 := by grw [abs_norm_sub_norm_le, sub_sub_sub_cancel_right, a, hd]
  have p : 0 < (2 * π)^3 := by positivity
  have := d0p
  --> this : 0 < d0
  constructor <;> intro e
  --> e : ∀ m ∈ D, ‖h • vec m‖ ≤ R
  --> ⊢ ∑ m ∈ D, f ‖h • vec m - k‖ * (h / (2 * π)) ^ 3 ≤ 1.000000001 * BI f ‖v‖ (R + η)
  · refine le_of_mul_le_mul_left ((b.le ((c (R + η)).mul 1.000000001) fun x => ?_).trans_eq (by ring)) p
    --> x : Space
    --> ⊢ (if fl x ∈ D then f ‖h • vec (fl x) - k‖ else 0) ≤ 1.000000001 * if ‖x - (k - v)‖ ≤ R + η then f ‖x - k‖ else 0
    have := s.nn ‖x - k‖
    --> this : 0 ≤ f ‖x - k‖
    split_ifs with i j j
    --> i : fl x ∈ D;  j : ‖x - (k - v)‖ ≤ R + η  ⊢ f ‖h • vec (fl x) - k‖ ≤ 1.000000001 * f ‖x - k‖
    · exact s.s _ _ (d x)
    --> i : fl x ∈ D;  j : ¬‖x - (k - v)‖ ≤ R + η  ⊢ f ‖h • vec (fl x) - k‖ ≤ 1.000000001 * 0
    · linarith [e _ i, a x, norm_sub_le x (k - v), norm_le_insert (h • vec (fl x)) x]
    --> i : fl x ∉ D;  j : ‖x - (k - v)‖ ≤ R + η  ⊢ 0 ≤ 1.000000001 * f ‖x - k‖
    all_goals linarith
  --> e : ∀ (m : Z3), ‖h • vec m‖ < R → m ∈ D
  --> ⊢ BI f ‖v‖ (R - η) / 1.000000001 ≤ ∑ m ∈ D, f ‖h • vec m - k‖ * (h / (2 * π)) ^ 3
  · rw [div_le_iff₀ (by norm_num)]
    --> ⊢ BI f ‖v‖ (R - η) ≤ (∑ m ∈ D, f ‖h • vec m - k‖ * (h / (2 * π)) ^ 3) * 1.000000001
    refine le_of_mul_le_mul_left (((c (R - η)).le (b.mul 1.000000001) fun x => ?_).trans_eq (by ring)) p
    --> x : Space
    --> ⊢ (if ‖x - (k - v)‖ ≤ R - η then f ‖x - k‖ else 0) ≤ 1.000000001 * if fl x ∈ D then f ‖h • vec (fl x) - k‖ else 0
    have := s.nn ‖h • vec (fl x) - k‖
    --> this : 0 ≤ f ‖h • vec (fl x) - k‖
    split_ifs with i j j
    --> i : ‖x - (k - v)‖ ≤ R - η;  j : fl x ∈ D  ⊢ f ‖x - k‖ ≤ 1.000000001 * f ‖h • vec (fl x) - k‖
    · exact s.s _ _ (by rw [abs_sub_comm]; /-> ⊢ |‖h • vec (fl x) - k‖ - ‖x - k‖| ≤ 2 * d0 -/ exact d x)
    --> i : ‖x - (k - v)‖ ≤ R - η;  j : fl x ∉ D  ⊢ f ‖x - k‖ ≤ 1.000000001 * 0
    · exact (j (e _ (by linarith [a x, norm_le_insert' x (k - v), norm_le_insert' (h • vec (fl x)) x]))).elim
    --> i : ¬‖x - (k - v)‖ ≤ R - η;  j : fl x ∈ D  ⊢ 0 ≤ 1.000000001 * f ‖h • vec (fl x) - k‖
    all_goals linarith
lemma cyl {f : ℝ → ℝ} (c : Continuous f) {k R : ℝ} (hR : 0 ≤ R) (F : ℝ → ℝ) (hF : ∀ s, 0 ≤ s → HasDerivAt F (f √s) s) :
    BI f k R = (∫ z in -R..R, (F (R^2 + k^2 - 2 * k * z) - F ((z - k)^2))) / (8 * π^2) := by
  have i := (BI_hi c !₂[k, 0, 0] R).1
  --> i : Integrable (fun x => if ‖x‖ ≤ R then f ‖x - !₂[k, 0, 0]‖ else 0) volume
  have m := (((EuclideanSpace.volume_preserving_symm_measurableEquiv_toLp (Fin 3)).trans (volume_preserving_piFinSuccAbove (fun _ => ℝ) 0))).symm
  --> m : MeasurePreserving (⇑((MeasurableEquiv.toLp 2 (Fin 3 → ℝ)).symm.trans (MeasurableEquiv.piFinSuccAbove (fun x => ℝ) 0)).symm) volume volume
  have i := (m.integrable_comp_emb (MeasurableEquiv.measurableEmbedding _)).2 i
  --> i : Integrable (… ∘ ⇑((MeasurableEquiv.toLp 2 (Fin 3 → ℝ)).symm.trans (MeasurableEquiv.piFinSuccAbove (fun x => ℝ) 0)).symm) volume
  rw [BI, ← m.integral_comp']; erw [integral_prod _ i]
  --> ⊢ (∫ (x : ℝ) (y : Fin 2 → ℝ), ((fun x => if ‖x‖ ≤ R then f ‖x - !₂[k, 0, 0]‖ else 0) ∘ ⇑((MeasurableEquiv.toLp 2 (Fin 3 → ℝ)).symm.trans (MeasurableEquiv.piFinSuccAbove (fun x => ℝ) 0)).symm) (x, y)) / (2 * π) ^ 3 = …
  rw [intervalIntegral.integral_of_le (by linarith), ← integral_Icc_eq_integral_Ioc, ← integral_indicator measurableSet_Icc, show (2 * π)^3 = π * (8 * π^2) by ring, ← div_div, ← integral_div]
  --> ⊢ (∫ (a : ℝ), (∫ (y : Fin 2 → ℝ), … (a, y)) / π) / (8 * π ^ 2) = (∫ (x : ℝ), (Set.Icc (-R) R).indicator (fun t => F (R ^ 2 + k ^ 2 - 2 * k * t) - F ((t - k) ^ 2)) x ∂volume) / (8 * π ^ 2)
  congr 2; ext z
  --> z : ℝ  ⊢ (∫ (y : Fin 2 → ℝ), … (z, y)) / π = (Set.Icc (-R) R).indicator … z
  let g := fun r : ℝ => if z^2 + r^2 ≤ R^2 then f √((z - k)^2 + r^2) else 0
  trans (∫ y : EuclideanSpace ℝ (Fin 2), g ‖y‖) / π
  --> ⊢ … = (∫ (y : EuclideanSpace ℝ (Fin 2)), g ‖y‖) / π
  · rw [← (EuclideanSpace.volume_preserving_symm_measurableEquiv_toLp (Fin 2)).integral_comp']; congr 2; ext y
    --> y : WithLp 2 (Fin 2 → ℝ)  ⊢ … (z, (MeasurableEquiv.toLp 2 (Fin 2 → ℝ)).symm y) = g ‖y‖
    simp only [g, EuclideanSpace.norm_sq_eq]
    --> ⊢ … = if z ^ 2 + ∑ x, ‖y.ofLp x‖ ^ 2 ≤ R ^ 2 then f √((z - k) ^ 2 + ∑ x, ‖y.ofLp x‖ ^ 2) else 0
    simp [EuclideanSpace.norm_eq, Fin.sum_univ_succ, sqrt_le_iff, hR]; /-> ⊢ (if z ^ 2 + (y.ofLp 0 ^ 2 + Fin.cons z y.ofLp 2 ^ 2) ≤ R ^ 2 then f √((z - k) ^ 2 + (y.ofLp 0 ^ 2 + Fin.cons z y.ofLp 2 ^ 2)) else 0) = if z ^ 2 + (y.ofLp 0 ^ 2 + y.ofLp 1 ^ 2) ≤ R ^ 2 then f √((z - k) ^ 2 + (y.ofLp 0 ^ 2 + y.ofLp 1 ^ 2)) else 0 -/ rfl
  --> ⊢ (∫ (y : EuclideanSpace ℝ (Fin 2)), g ‖y‖) / π = …
  rw [integral_fun_norm_addHaar]
  --> ⊢ (Module.finrank ℝ (EuclideanSpace ℝ (Fin 2)) • volume.real (Metric.ball 0 1) • ∫ (y : ℝ) in Set.Ioi 0, y ^ (Module.finrank ℝ (EuclideanSpace ℝ (Fin 2)) - 1) • g y) / π = …
  trans ∫ r, 2 * (r * g r) ∂mt
  --> ⊢ … = ∫ (r : ℝ), 2 * (r * g r) ∂mt
  · rw [integral_const_mul]; simp [Measure.real, pi_pos.le]; /-> ⊢ 2 * (π * ∫ (y : ℝ) in Set.Ioi 0, y * g y) / π = 2 * ∫ (y : ℝ), y * g y ∂mt -/ field_simp
  --> ⊢ ∫ (r : ℝ), 2 * (r * g r) ∂mt = …
  unfold Set.indicator; split_ifs with hz
  --> hz : z ∈ Set.Icc (-R) R
  --> ⊢ ∫ (r : ℝ), 2 * (r * g r) ∂mt = (fun t => F (R ^ 2 + k ^ 2 - 2 * k * t) - F ((t - k) ^ 2)) z
  · have z2 := sub_nonneg.2 (sq_le_sq' hz.1 hz.2)
    --> z2 : 0 ≤ R ^ 2 - z ^ 2
    trans ∫ r in (0 : ℝ)..√(R^2 - z^2), 2 * (r * f √((z - k)^2 + r^2))
    --> ⊢ ∫ (r : ℝ), 2 * (r * g r) ∂mt = ∫ (r : ℝ) in 0..√(R ^ 2 - z ^ 2), 2 * (r * f √((z - k) ^ 2 + r ^ 2))
    · rw [intervalIntegral.integral_of_le (sqrt_nonneg _), ← Set.Ioi_inter_Iic, ← setIntegral_indicator measurableSet_Iic]
      --> ⊢ ∫ (r : ℝ), 2 * (r * g r) ∂mt = ∫ (x : ℝ) in Set.Ioi 0, (Set.Iic √(R ^ 2 - z ^ 2)).indicator (fun x => 2 * (x * f √((z - k) ^ 2 + x ^ 2))) x ∂volume
      refine integral_congr_ae (aet fun t ht => ?_)
      --> t : ℝ;  ht : 0 < t  ⊢ (fun r => 2 * (r * g r)) t = … … t
      simp [Set.indicator, g, le_sqrt ht.le z2, le_sub_iff_add_le']
    --> ⊢ ∫ (r : ℝ) in 0..√(R ^ 2 - z ^ 2), 2 * (r * f √((z - k) ^ 2 + r ^ 2)) = …
    rw [intervalIntegral.integral_eq_sub_of_hasDerivAt (f := fun r => F ((z - k)^2 + r^2)), sq_sqrt z2]
    --> ⊢ F ((z - k) ^ 2 + (R ^ 2 - z ^ 2)) - F ((z - k) ^ 2 + 0 ^ 2) = …
    · ring_nf
    --> ⊢ ∀ x ∈ Set.uIcc 0 √(R ^ 2 - z ^ 2), HasDerivAt (fun r => F ((z - k) ^ 2 + r ^ 2)) (2 * (x * f √((z - k) ^ 2 + x ^ 2))) x
    · exact fun r _ => ((hF _ (by positivity)).comp r ((hasDerivAt_pow 2 r).const_add ((z - k)^2))).congr_deriv (by simp; /-> r : ℝ;  x✝ : r ∈ Set.uIcc 0 √(R ^ 2 - z ^ 2)  ⊢ f √((z - k) ^ 2 + r ^ 2) * (2 * r) = 2 * (r * f √((z - k) ^ 2 + r ^ 2)) -/ ring)
    --> ⊢ IntervalIntegrable (fun r => 2 * (r * f √((z - k) ^ 2 + r ^ 2))) volume 0 √(R ^ 2 - z ^ 2)
    · apply Continuous.intervalIntegrable; /-> ⊢ Continuous fun r => 2 * (r * f √((z - k) ^ 2 + r ^ 2)) -/ fun_prop
  --> hz : z ∉ Set.Icc (-R) R  ⊢ ∫ (r : ℝ), 2 * (r * g r) ∂mt = 0
  · have (r : ℝ) : g r = 0 := if_neg fun e => hz (abs_le_of_sq_le_sq' (by linarith [sq_nonneg r]) hR)
    simp [this]
lemma BI_one {R} (h : 0 ≤ R) : BI (fun _ => 1) 0 R = R^3 / (6 * π^2) := by
  rw [cyl continuous_const h id fun s _ => hasDerivAt_id s]; simp; /-> ⊢ ((R + R) * R ^ 2 - (R ^ 3 - (-R) ^ 3) / (2 + 1)) / (8 * π ^ 2) = R ^ 3 / (6 * π ^ 2) -/ ring
def bY (c k R : ℝ) : ℝ := (R - c * (arctan ((R + k) / c) + arctan ((R - k) / c)) + (R^2 - k^2 + c^2) / (4 * k) * log (((R + k)^2 + c^2) / ((R - k)^2 + c^2))) / π
lemma BI_Y {c k R} (hc : k0 ≤ c) (hk : 0 < k) (h : 0 ≤ R) : BI (Yh c) k R = bY c k R := by
  have cp := k0p.trans_le hc
  --> cp : 0 < c
  have p (z) (hz : z ∈ Set.uIcc (-R) R) : R^2 + k^2 - 2 * k * z + c^2 ≠ 0 := by
    rw [Set.uIcc_of_le (by linarith)] at hz; apply ne_of_gt; /-> hz : z ∈ Set.Icc (-R) R  ⊢ 0 < R ^ 2 + k ^ 2 - 2 * k * z + c ^ 2 -/ nlinarith [hz.2, sq_nonneg (R - k)]
  rw [cyl (slowY hc).c h (fun s => 4 * π * log (s + c^2)) fun s hs => ((((hasDerivAt_id' s).add_const (c^2)).log (by positivity)).const_mul _).congr_deriv (by rw [Yh, sq_sqrt hs]; /-> s : ℝ;  hs : 0 ≤ s  ⊢ 4 * π * (1 / (s + c ^ 2)) = 4 * π / (s + c ^ 2) -/ ring),
    intervalIntegral.integral_eq_sub_of_hasDerivAt (f := fun z => 4 * π * (z - (R^2 + k^2 - 2 * k * z + c^2) * log (R^2 + k^2 - 2 * k * z + c^2) / (2 * k) - (z - k) * log ((z - k)^2 + c^2) - 2 * c * arctan ((z - k) / c)))]
  --> ⊢ (4 * π * (R - (R ^ 2 + k ^ 2 - 2 * k * R + c ^ 2) * log (R ^ 2 + k ^ 2 - 2 * k * R + c ^ 2) / (2 * k) - (R - k) * log ((R - k) ^ 2 + c ^ 2) - 2 * c * arctan ((R - k) / c)) - 4 * π * (-R - (R ^ 2 + k ^ 2 - 2 * k * -R + c ^ 2) * log (R ^ 2 + k ^ 2 - 2 * k * -R + c ^ 2) / (2 * k) - (-R - k) * log ((-R - k) ^ 2 + c ^ 2) - 2 * c * arctan ((-R - k) / c))) / (8 * π ^ 2) = bY c k R
  · rw [bY, log_div (by positivity) (by positivity), show -R - k = -(R + k) by ring, neg_div, arctan_neg, neg_sq, show R^2 + k^2 - 2 * k * R = (R - k)^2 by ring, show R^2 + k^2 - 2 * k * -R = (R + k)^2 by ring]
    field_simp; ring
  --> ⊢ ∀ x ∈ Set.uIcc (-R) R, HasDerivAt (fun z => 4 * π * (z - (R ^ 2 + k ^ 2 - 2 * k * z + c ^ 2) * log (R ^ 2 + k ^ 2 - 2 * k * z + c ^ 2) / (2 * k) - (z - k) * log ((z - k) ^ 2 + c ^ 2) - 2 * c * arctan ((z - k) / c))) (4 * π * log (R ^ 2 + k ^ 2 - 2 * k * x + c ^ 2) - 4 * π * log ((x - k) ^ 2 + c ^ 2)) x
  · intro z hz
    --> z : ℝ;  hz : z ∈ Set.uIcc (-R) R
    --> ⊢ HasDerivAt … (4 * π * log (R ^ 2 + k ^ 2 - 2 * k * z + c ^ 2) - 4 * π * log ((z - k) ^ 2 + c ^ 2)) z
    have i := hasDerivAt_id' z
    --> i : HasDerivAt (fun x => x) 1 z
    have a := ((i.const_mul (2 * k)).const_sub (R^2 + k^2)).add_const (c^2)
    --> a : HasDerivAt (fun x => R ^ 2 + k ^ 2 - 2 * k * x + c ^ 2) (-(2 * k * 1)) z
    have b := i.sub_const k
    --> b : HasDerivAt (fun x => x - k) 1 z
    refine ((((i.fun_sub ((a.fun_mul (a.log (p z hz))).div_const (2 * k))).fun_sub (b.fun_mul (((b.fun_pow 2).add_const (c^2)).log (by positivity)))).fun_sub ((b.div_const c).arctan.const_mul (2 * c))).const_mul (4 * π)).congr_deriv ?_
    --> ⊢ 4 * π * (1 - (-(2 * k * 1) * … + (R ^ 2 + k ^ 2 - 2 * k * z + c ^ 2) * (-(2 * k * 1) / (R ^ 2 + k ^ 2 - 2 * k * z + c ^ 2))) / (2 * k) - (1 * log ((z - k) ^ 2 + c ^ 2) + (z - k) * (↑2 * (z - k) ^ (2 - 1) * 1 / ((z - k) ^ 2 + c ^ 2))) - 2 * c * (1 / (1 + ((z - k) / c) ^ 2) * (1 / c))) = … - 4 * π * log ((z - k) ^ 2 + c ^ 2)
    rw [mul_div_cancel₀ _ (p z hz)]; generalize log ((z - k)^2 + c^2) = u; generalize log _ = v; norm_num; field_simp; /-> u v : ℝ  ⊢ ((1 - (-v + -1)) * ((z - k) ^ 2 + c ^ 2) - (u * ((z - k) ^ 2 + c ^ 2) + 2 * (z - k) ^ 2)) * (c ^ 2 + (z - k) ^ 2) - 2 * c ^ 2 * ((z - k) ^ 2 + c ^ 2) = ((z - k) ^ 2 + c ^ 2) * (c ^ 2 + (z - k) ^ 2) * (v - u) -/ ring
  --> ⊢ IntervalIntegrable (fun z => 4 * π * log (R ^ 2 + k ^ 2 - 2 * k * z + c ^ 2) - 4 * π * log ((z - k) ^ 2 + c ^ 2)) volume (-R) R
  · refine ContinuousOn.intervalIntegrable (.sub (.const_mul (.log (by fun_prop) p) _) (.const_mul (.log (by fun_prop) fun _ _ => by positivity) _))
lemma Kap.BI (κ : Kap) (w) {k R} (hk : 0 < k) (h : 0 ≤ R) : BI (κ.H w) k R = κ.mx w fun a b => bY a k R - bY b k R := by
  have a := fun i => BI_hi (slowY (κ.ge i)).c !₂[k, 0, 0] R
  --> a : ∀ (i : ℕ), HI volume (fun x => if ‖x‖ ≤ R then Yh (κ.k i) ‖x - !₂[k, 0, 0]‖ else 0) ((2 * π) ^ 3 * W.BI (Yh (κ.k i)) ‖!₂[k, 0, 0]‖ R)
  simp only [n100 hk.le, BI_Y (κ.ge _) hk h] at a
  --> a : ∀ (i : ℕ), HI volume … ((2 * π) ^ 3 * bY (κ.k i) k R)
  rw [W.BI, div_eq_iff (by positivity)]
  --> ⊢ (∫ (x : Space), if ‖x‖ ≤ R then κ.H w ‖x - !₂[k, 0, 0]‖ else 0) = (κ.mx w fun a b => bY a k R - bY b k R) * (2 * π) ^ 3
  refine ((HI.sum (range κ.n) fun i _ => ((a i).sub (a (i + 1))).mul (w i)).cg (fun x => ?_) ?_).2
  --> x : Space
  --> ⊢ ∑ i ∈ range κ.n, w i * ((if ‖x‖ ≤ R then Yh (κ.k i) ‖x - !₂[k, 0, 0]‖ else 0) - if ‖x‖ ≤ R then Yh (κ.k (i + 1)) ‖x - !₂[k, 0, 0]‖ else 0) = …
  · split_ifs; rfl; /-> h✝ : ¬‖x‖ ≤ R  ⊢ ∑ x ∈ range κ.n, w x * (0 - 0) = 0 -/ simp
  --> ⊢ ∑ i ∈ range κ.n, w i * ((2 * π) ^ 3 * bY (κ.k i) k R - (2 * π) ^ 3 * bY (κ.k (i + 1)) k R) = …
  · rw [mx]; sin1; /-> ⊢ … = ∑ i ∈ range κ.n, w i * (bY (κ.k i) k R - bY (κ.k (i + 1)) k R) * (2 * π) ^ 3 -/ sring
def abelB (J : ℕ) (F lo up : ℕ → ℝ) (T : ℝ) : ℝ := max 0 (F J) * T + ∑ j ∈ range J, max ((F j - F (j + 1)) * lo j) ((F j - F (j + 1)) * up j)
lemma abel_le {ι : Type} (s : Finset ι) (v f : ι → ℝ) (sh : ι → ℕ) (J F lo up T) (hv : ∀ i, 0 ≤ v i) (hs : ∀ i, sh i ≤ J) (hf : ∀ i ∈ s, f i ≤ F (sh i))
    (h : ∀ j < J, lo j ≤ ∑ i ∈ s with sh i ≤ j, v i ∧ ∑ i ∈ s with sh i ≤ j, v i ≤ up j) (hT : ∑ i ∈ s, v i ≤ T) : ∑ i ∈ s, v i * f i ≤ abelB J F lo up T := by
  have e (i) : F (sh i) = F J + ∑ j ∈ range J, if sh i ≤ j then F j - F (j + 1) else 0 := by
    refine Nat.le_induction ?_ (fun n a b => ?_) J (hs i)
    --> ⊢ F (sh i) = F (sh i) + ∑ j ∈ range (sh i), if sh i ≤ j then F j - F (j + 1) else 0
    · rw [sum_eq_zero (by simp +contextual [← not_lt]), add_zero]
    --> n : ℕ;  a : sh i ≤ n;  b : F (sh i) = F n + ∑ j ∈ range n, if sh i ≤ j then F j - F (j + 1) else 0
    --> ⊢ F (sh i) = F (n + 1) + ∑ j ∈ range (n + 1), if sh i ≤ j then F j - F (j + 1) else 0
    · rw [sum_range_succ, if_pos a]; /-> ⊢ F (sh i) = F (n + 1) + ((∑ x ∈ range n, if sh i ≤ x then F x - F (x + 1) else 0) + (F n - F (n + 1))) -/ linarith
  trans F J * ∑ i ∈ s, v i + ∑ j ∈ range J, (F j - F (j + 1)) * ∑ i ∈ s with sh i ≤ j, v i
  --> ⊢ ∑ i ∈ s, v i * f i ≤ F J * ∑ i ∈ s, v i + ∑ j ∈ range J, (F j - F (j + 1)) * ∑ i ∈ s with sh i ≤ j, v i
  · refine (sum_le_sum fun i hi => mul_le_mul_of_nonneg_left (hf i hi) (hv i)).trans_eq ?_
    --> ⊢ ∑ i ∈ s, v i * F (sh i) = F J * ∑ i ∈ s, v i + ∑ j ∈ range J, (F j - F (j + 1)) * ∑ i ∈ s with sh i ≤ j, v i
    simp only [e, mul_add, sum_add_distrib, sum_filter, mul_sum]; rw [sum_comm]; /-> ⊢ (∑ x ∈ s, v x * F J + ∑ y ∈ range J, ∑ x ∈ s, v x * if sh x ≤ y then F y - F (y + 1) else 0) = ∑ i ∈ s, F J * v i + ∑ x ∈ range J, ∑ i ∈ s, (F x - F (x + 1)) * if sh i ≤ x then v i else 0 -/ simp [mul_comm]
  --> ⊢ F J * ∑ i ∈ s, v i + ∑ j ∈ range J, (F j - F (j + 1)) * ∑ i ∈ s with sh i ≤ j, v i ≤ abelB J F lo up T
  refine add_le_add (mul_le_mul (le_max_right _ _) hT (sum_nonneg fun i _ => hv i) (le_max_left _ _)) (sum_le_sum fun j hj => ?_)
  --> j : ℕ;  hj : j ∈ range J
  --> ⊢ (F j - F (j + 1)) * ∑ i ∈ s with sh i ≤ j, v i ≤ max ((F j - F (j + 1)) * lo j) ((F j - F (j + 1)) * up j)
  obtain ⟨a, b⟩ := h j (mem_range.1 hj)
  --> a : lo j ≤ ∑ i ∈ s with sh i ≤ j, v i;  b : ∑ i ∈ s with sh i ≤ j, v i ≤ up j
  rcases le_total (F j) (F (j + 1)) with c | c
  --> c : F j ≤ F (j + 1)
  · exact le_max_of_le_left (by nlinarith)
  --> c : F (j + 1) ≤ F j
  · exact le_max_of_le_right (by nlinarith)
end W
end
-- Part O1
noncomputable section
open Finset Function Filter Topology MeasureTheory Real
set_option maxHeartbeats 500000
set_option exponentiation.threshold 5000
namespace W
def qf {ι : Type} (s : Finset ι) (A : ι → ι → ℝ) (f : ι → ℝ) : ℝ := ∑ i ∈ s, ∑ j ∈ s, A i j * (f i * f j)
open MatrixOrder in
lemma factor {ι : Type} (s : Finset ι) (A : ι → ι → ℝ) (h : ∀ i j, A i j = A j i) (p : ∀ f, 0 ≤ qf s A f) : ∃ G : s → ι → ℝ, ∀ i ∈ s, ∀ j ∈ s, A i j = ∑ e, G e i * G e j := by
  classical
  have : (Matrix.of fun i j : s => A i j).PosSemidef := .of_dotProduct_mulVec_nonneg (by ext; simp [h]) fun x => by
    --> x : ↥s → ℝ  ⊢ 0 ≤ star x ⬝ᵥ (Matrix.of fun i j => A ↑i ↑j).mulVec x
    refine (p fun i => if h : i ∈ s then x ⟨i, h⟩ else 0).trans_eq ?_
    --> ⊢ (qf s A fun i => if h : i ∈ s then x ⟨i, h⟩ else 0) = star x ⬝ᵥ (Matrix.of fun i j => A ↑i ↑j).mulVec x
    simp only [qf, ← sum_coe_sort s]; simp [dotProduct, Matrix.mulVec, mul_sum]; /-> ⊢ ∑ i ∈ s.attach, ∑ i_1 ∈ s.attach, A ↑i ↑i_1 * (x i * x i_1) = ∑ i ∈ s.attach, ∑ i_1 ∈ s.attach, x i * (A ↑i ↑i_1 * x i_1) -/ sring
  obtain ⟨B, hB⟩ := CStarAlgebra.nonneg_iff_eq_star_mul_self.1 this.nonneg
  --> B : Matrix ↥s ↥s ℝ;  hB : (Matrix.of fun i j => A ↑i ↑j) = star B * B
  refine ⟨fun e i => if h : i ∈ s then B e ⟨i, h⟩ else 0, fun i hi j hj => ?_⟩
  --> i : ι;  hi : i ∈ s;  j : ι;  hj : j ∈ s
  --> ⊢ A i j = ∑ e, (fun e i => if h : i ∈ s then B e ⟨i, h⟩ else 0) e i * (fun e i => if h : i ∈ s then B e ⟨i, h⟩ else 0) e j
  simpa [hi, hj, Matrix.mul_apply] using congrFun₂ hB ⟨i, hi⟩ ⟨j, hj⟩
structure DS {ι : Type} (s : Finset ι) (γ : ι → ι → ℝ) : Prop where
  sym : ∀ x y, γ x y = γ y x
  b : ∀ f, 0 ≤ qf s γ f ∧ qf s γ f ≤ ∑ x ∈ s, f x^2
lemma DM.ds {ι : Type} [Fintype ι] {p : ι → ι → ℝ} (h : DM p) : DS univ p := ⟨h.1, fun f => ⟨h.2 f, h.3 f⟩⟩
lemma DS.pull {ι κ : Type} [Nonempty κ] {s : Finset ι} {γ} (h : DS s γ) (t : Finset κ) (e : κ → ι) (i : Set.InjOn e t) (m : ∀ a ∈ t, e a ∈ s) : DS t fun a b => γ (e a) (e b) := by
  classical
  refine ⟨fun _ _ => h.1 _ _, fun f => ?_⟩
  --> f : κ → ℝ
  --> ⊢ 0 ≤ qf t (fun a b => γ (e a) (e b)) f ∧ qf t (fun a b => γ (e a) (e b)) f ≤ ∑ x ∈ t, f x ^ 2
  have := h.2 fun x => if x ∈ t.image e then f (invFunOn e t x) else 0
  --> this : (0 ≤ qf s γ fun x => if x ∈ image e t then f (invFunOn e (↑t) x) else 0) ∧ (qf s γ fun x => if x ∈ image e t then f (invFunOn e (↑t) x) else 0) ≤ ∑ x ∈ s, (if x ∈ image e t then f (invFunOn e (↑t) x) else 0) ^ 2
  simp only [qf, mul_ite, ite_mul, mul_zero, zero_mul, ite_pow, zero_pow two_ne_zero, sum_ite_mem, sum_ite_irrel, sum_const_zero, inter_eq_right.2 (image_subset_iff.2 m), sum_image i] at this
  --> this : 0 ≤ ∑ x ∈ t, ∑ x_1 ∈ t, γ (e x) (e x_1) * (f (invFunOn e (↑t) (e x)) * f (invFunOn e (↑t) (e x_1))) ∧ ∑ x ∈ t, ∑ x_1 ∈ t, γ (e x) (e x_1) * (f (invFunOn e (↑t) (e x)) * f (invFunOn e (↑t) (e x_1))) ≤ ∑ x ∈ t, f (invFunOn e (↑t) (e x)) ^ 2
  have l : ∀ a ∈ t, invFunOn e t (e a) = a := fun a h => i.leftInvOn_invFunOn h
  simpa +contextual only [qf, l] using this
def n2 (m : Z3) : ℕ := ∑ i, (m i).natAbs^2
lemma n2_eq (m) : (n2 m : ℝ) = ‖vec m‖^2 := by simp [n2, nsq, Fin.sum_univ_three]
lemma n2_sqrt (m) : √(n2 m : ℝ) = ‖vec m‖ := by simp [n2_eq]
lemma n2_rev (a b) : n2 (a - b) = n2 (b - a) := by apply Nat.cast_injective (R := ℝ); simp only [n2_eq, vec_sub, norm_sub_rev]
def La (c : ℝ) (t : Z3) : ℝ := 219 * ∑ i, min ((t i : ℝ)^2) ((t i + 0.5)^2) - c
def Adm (V0 V : ℕ → ℝ) : Prop := (∀ n ≤ 120000, V n = V0 n) ∧ ∀ n : ℕ, 100 ≤ n → |V n| ≤ 15 / (n : ℝ)
structure Tl where
  V : ℕ → ℝ
  n : ℕ
  c : ℕ → Z3
  (R : ℕ) (cT η τ : ℝ) (iL iU : Z3 → ℝ) (w Vt : ℕ → ℝ) (S : ℕ → ℕ → ℝ)
  hV : ∀ n ≤ 120000, |V n + Vt n| ≤ 1e-5
  hU : ∀ t ∈ bx R, 1.001 * iL t ≤ iU t
  inj : Set.InjOn c (range n)
  c5 : ∀ i ∈ range n, n2 (c i) ≤ 25
  hR : 20 ≤ R ∧ R ≤ 100
  hc : cT ≤ 2000
  hi : ∀ t, iL t = if t ∈ (range n).image c then 0 else 1 / La cT t
  hp : ∀ t ∈ bx 200, t ∉ (range n).image c → 0 < La cT t
  hη : (∑ t ∈ bx 200, V (n2 t)^2 + 27) / 7000 + 1750 * (∑ t ∈ bx 200, iL t^2 + 4e-6) ≤ η ∧ η < 1
  hw : ∀ i ∈ range n, 0 < w i
  hτ : (∑ t ∈ bx 200, (if t ∈ bx R then iL t * 2e-7 else iL t * (15 / (‖vec t‖ - 5)^2)^2) + 2e-5) * ∑ i ∈ range n, w i ≤ τ
  hS : ∀ f, (1 - η) * qf (range n) S f = qf (range n) (fun i j => ∑ t ∈ bx R, iU t * Vt (n2 (t - c i)) * Vt (n2 (t - c j)) + if i = j then τ / w i else 0) f
lemma n2_bx {R m} (h : m ∈ bx R) : n2 m ≤ 3 * R^2 := by
  refine (sum_le_sum (g := fun _ => R^2) fun i _ => ?_).trans (by simp)
  --> i : Fin 3;  x✝ : i ∈ univ  ⊢ (m i).natAbs ^ 2 ≤ R ^ 2
  gcongr; zify; /-> ⊢ |m i| ≤ ↑R -/ exact mem_bx.1 h i
lemma bx_of {R : ℕ} {m} (h : ‖vec m‖ ≤ R) : m ∈ bx R := by contrapose! h; /-> h : m ∉ bx R  ⊢ ↑R < ‖vec m‖ -/ linarith [nbx h]
lemma bx_sub {R S a b} (h : a ∈ bx R) (k : b ∈ bx S) : a - b ∈ bx (R + S) := by
  rw [mem_bx] at *; intro i; grw [Pi.sub_apply, abs_sub, h, k]; /-> h : ∀ (i : Fin 3), |a i| ≤ ↑R;  k : ∀ (i : Fin 3), |b i| ≤ ↑S;  i : Fin 3  ⊢ ↑R + ↑S ≤ ↑(R + S) -/ simp
namespace Tl
variable (T : Tl) {V : ℕ → ℝ}
lemma cn {i} (h : i ∈ range T.n) : ‖vec (T.c i)‖ ≤ 5 := le_of_sq_le_sq (by rw [← n2_eq]; exact_mod_cast T.c5 i h) (by simp)
lemma far {t} (h : t ∉ bx 200) : 200 ≤ ‖vec t‖ ∧ 190 * ‖vec t‖^2 ≤ La T.cT t := by
  have a := nbx h; norm_num at a
  --> a : 201 ≤ ‖vec t‖
  have b : 40000 ≤ ‖vec t‖^2 := by nlinarith
  have (x : ℝ) : 0.9 * x^2 - 3 ≤ min (x^2) ((x + 0.5)^2) := le_min (by linarith [sq_nonneg x]) (by linarith [sq_nonneg (x + 5)])
  simp only [La, nsq, Fin.sum_univ_three, vec_ap] at b ⊢
  --> b : 40000 ≤ ↑(t 0) ^ 2 + ↑(t 1) ^ 2 + ↑(t 2) ^ 2
  --> ⊢ 200 ≤ ‖vec t‖ ∧ 190 * (↑(t 0) ^ 2 + ↑(t 1) ^ 2 + ↑(t 2) ^ 2) ≤ 219 * (min (↑(t 0) ^ 2) ((↑(t 0) + 0.5) ^ 2) + min (↑(t 1) ^ 2) ((↑(t 1) + 0.5) ^ 2) + min (↑(t 2) ^ 2) ((↑(t 2) + 0.5) ^ 2)) - T.cT
  constructor <;> linarith [this (t 0), this (t 1), this (t 2), T.hc]
lemma pos {t} (h : t ∉ (range T.n).image T.c) : 0 < La T.cT t := by
  by_cases k : t ∈ bx 200; /-> k : t ∈ bx 200 -/ exact T.hp t k h
  --> k : t ∉ bx 200
  nlinarith [T.far k]
lemma inn (t) : 0 ≤ T.iL t := by rw [T.hi]; split_ifs with h; rfl; have := T.pos h; /-> h : t ∉ image T.c (range T.n);  this : 0 < La T.cT t  ⊢ 0 ≤ 1 / La T.cT t -/ positivity
lemma ifar {t} (h : t ∉ bx 200) : T.iL t ≤ 1 / (190 * ‖vec t‖^2) := by
  obtain ⟨a, b⟩ := T.far h; rw [T.hi]; split_ifs; positivity; /-> a : 200 ≤ ‖vec t‖;  b : 190 * ‖vec t‖ ^ 2 ≤ La T.cT t;  h✝ : t ∉ image T.c (range T.n)  ⊢ 1 / La T.cT t ≤ 1 / (190 * ‖vec t‖ ^ 2) -/ gcongr
lemma row (h : Adm T.V V) (s : Finset Z3) (m) : ∑ t ∈ s, |V (n2 (m - t))| * T.iL t ≤ T.η := by
  have a := tail_le (R := 200) (by simp) (f := fun t => V (n2 t)^2) (C := 225) (by simp) (fun _ => sq_nonneg _) (fun t k => by
    --> t : Z3;  k : t ∉ bx 200  ⊢ V (n2 t) ^ 2 ≤ 225 * (1 / ‖vec t‖ ^ 4)
    rw [← sq_abs]; grw [h.2 _ (by rify; rw [n2_eq]; nlinarith [(T.far k).1]), n2_eq]; apply le_of_eq; ring) (s.map ⟨(m - ·), sub_right_injective⟩)
  --> a : ∑ m ∈ Finset.map { toFun := fun x => m - x, inj' := ⋯ } s, V (n2 m) ^ 2 ≤ ∑ m ∈ bx 200, V (n2 m) ^ 2 + 225 * (24 / ↑200)
  have b := tail_le (R := 200) (by simp) (f := fun t => T.iL t^2) (C := 1 / 190^2) (by positivity) (fun _ => sq_nonneg _) (fun t k => by
    --> t : Z3;  k : t ∉ bx 200  ⊢ T.iL t ^ 2 ≤ 1 / 190 ^ 2 * (1 / ‖vec t‖ ^ 4)
    have := T.inn t; grw [T.ifar k]; apply le_of_eq; ring) s
  --> b : ∑ m ∈ s, T.iL m ^ 2 ≤ ∑ m ∈ bx 200, T.iL m ^ 2 + 1 / 190 ^ 2 * (24 / ↑200)
  rw [sum_congr (s₁ := bx 200) rfl fun t k => by rw [h.1 _ (n2_bx k)], sum_map] at a
  --> a : ∑ x ∈ s, V (n2 (… x)) ^ 2 ≤ ∑ t ∈ bx 200, T.V (n2 t) ^ 2 + 225 * (24 / ↑200)
  trans (∑ t ∈ s, V (n2 (m - t))^2) / 7000 + 1750 * ∑ t ∈ s, T.iL t^2
  --> ⊢ ∑ t ∈ s, |V (n2 (m - t))| * T.iL t ≤ (∑ t ∈ s, V (n2 (m - t)) ^ 2) / 7000 + 1750 * ∑ t ∈ s, T.iL t ^ 2
  · sin1; /-> ⊢ ∑ t ∈ s, |V (n2 (m - t))| * T.iL t ≤ ∑ x ∈ s, (V (n2 (m - x)) ^ 2 / 7000 + 1750 * T.iL x ^ 2) -/ exact sum_le_sum fun t _ => by linarith only [sq_nonneg (|V (n2 (m - t))| - 3500 * T.iL t), sq_abs (V (n2 (m - t)))]
  --> ⊢ (∑ t ∈ s, V (n2 (m - t)) ^ 2) / 7000 + 1750 * ∑ t ∈ s, T.iL t ^ 2 ≤ T.η
  · norm_num at a b; /-> a : ∑ x ∈ s, V (n2 (m - x)) ^ 2 ≤ ∑ t ∈ bx 200, T.V (n2 t) ^ 2 + 27;  b : ∑ m ∈ s, T.iL m ^ 2 ≤ ∑ m ∈ bx 200, T.iL m ^ 2 + 3 / 902500 -/ linarith [T.hη.1]
lemma cross (h : Adm T.V V) (s : Finset Z3) (f : ℕ → ℝ) : ∑ t ∈ s, T.iL t * (∑ i ∈ range T.n, V (n2 (t - T.c i)) * f i)^2 ≤ (1 - T.η) * qf (range T.n) T.S f := by
  have a := tail_le (R := 200) (by simp) (f := fun t => if t ∈ bx T.R then T.iL t * 2e-7 else T.iL t * (15 / (‖vec t‖ - 5)^2)^2) (C := 1e-4) (by norm_num) (fun t => by have := T.inn t; positivity) (fun t k => by
    --> t : Z3;  k : t ∉ bx 200
    --> ⊢ (if t ∈ bx T.R then T.iL t * 2e-7 else T.iL t * (15 / (‖vec t‖ - 5) ^ 2) ^ 2) ≤ 1e-4 * (1 / ‖vec t‖ ^ 4)
    rw [if_neg fun e => k (bx_mono (by have := T.hR; omega) e)]
    --> ⊢ T.iL t * (15 / (‖vec t‖ - 5) ^ 2) ^ 2 ≤ 1e-4 * (1 / ‖vec t‖ ^ 4)
    have a := (T.far k).1
    --> a : 200 ≤ ‖vec t‖
    have b : 0.9 * ‖vec t‖ ≤ ‖vec t‖ - 5 := by linarith
    grw [T.ifar k, ← b]; field_simp; nlinarith) s
  --> a : (∑ m ∈ s, if m ∈ bx T.R then T.iL m * 2e-7 else T.iL m * (15 / (‖vec m‖ - 5) ^ 2) ^ 2) ≤ (∑ m ∈ bx 200, if m ∈ bx T.R then T.iL m * 2e-7 else T.iL m * (15 / (‖vec m‖ - 5) ^ 2) ^ 2) + 1e-4 * (24 / ↑200)
  have wp := sum_nonneg fun i k => (T.hw i k).le
  --> wp : 0 ≤ ∑ i ∈ range T.n, T.w i
  have fp : 0 ≤ ∑ i ∈ range T.n, f i^2 / T.w i := sum_nonneg fun i k => by have := T.hw i k; /-> i : ℕ;  k : i ∈ range T.n;  this : 0 < T.w i  ⊢ 0 ≤ f i ^ 2 / T.w i -/ positivity
  have b : (∑ i ∈ range T.n, |f i|)^2 ≤ (∑ i ∈ range T.n, T.w i) * ∑ i ∈ range T.n, f i^2 / T.w i := by
    apply sum_sq_le_sum_mul_sum_of_sq_le_mul <;> intro i k <;> have := T.hw i k
    --> i : ℕ;  k : i ∈ range T.n;  this : 0 < T.w i  ⊢ 0 ≤ T.w i
    positivity; positivity; field_simp; /-> i : ℕ;  k : i ∈ range T.n;  this : 0 < T.w i  ⊢ |f i| ^ 2 ≤ f i ^ 2 -/ simp
  trans ∑ t ∈ s, ((if t ∈ bx T.R then T.iU t * (∑ i ∈ range T.n, T.Vt (n2 (t - T.c i)) * f i)^2 else 0) + (if t ∈ bx T.R then T.iL t * 2e-7 else T.iL t * (15 / (‖vec t‖ - 5)^2)^2) * ((∑ i ∈ range T.n, T.w i) * ∑ i ∈ range T.n, f i^2 / T.w i))
  --> ⊢ … ≤ ∑ t ∈ s, ((if t ∈ bx T.R then T.iU t * (∑ i ∈ range T.n, T.Vt (n2 (t - T.c i)) * f i) ^ 2 else 0) + (if t ∈ bx T.R then T.iL t * 2e-7 else T.iL t * (15 / (‖vec t‖ - 5) ^ 2) ^ 2) * ((∑ i ∈ range T.n, T.w i) * ∑ i ∈ range T.n, f i ^ 2 / T.w i))
  · refine sum_le_sum fun t _ => ?_
    --> t : Z3;  x✝ : t ∈ s
    --> ⊢ T.iL t * (∑ i ∈ range T.n, V (n2 (t - T.c i)) * f i) ^ 2 ≤ (if t ∈ bx T.R then T.iU t * (∑ i ∈ range T.n, T.Vt (n2 (t - T.c i)) * f i) ^ 2 else 0) + (if t ∈ bx T.R then T.iL t * 2e-7 else T.iL t * (15 / (‖vec t‖ - 5) ^ 2) ^ 2) * ((∑ i ∈ range T.n, T.w i) * ∑ i ∈ range T.n, f i ^ 2 / T.w i)
    split_ifs with k
    --> k : t ∈ bx T.R  ⊢ … ≤ … + T.iL t * 2e-7 * …
    · have e : |∑ i ∈ range T.n, V (n2 (t - T.c i)) * f i + ∑ i ∈ range T.n, T.Vt (n2 (t - T.c i)) * f i| ≤ 1e-5 * ∑ i ∈ range T.n, |f i| := by
        sin1; refine (abs_sum_le_sum_abs _ _).trans (sum_le_sum fun i hi => ?_)
        --> i : ℕ;  hi : i ∈ range T.n  ⊢ |V (n2 (t - T.c i)) * f i + T.Vt (n2 (t - T.c i)) * f i| ≤ 1e-5 * |f i|
        have : n2 (t - T.c i) ≤ 120000 := by grw [n2_bx (bx_sub k (bx_of (R := 5) (T.cn hi))), T.hR.2]; /-> ⊢ 3 * (100 + 5) ^ 2 ≤ 120000 -/ norm_num
        grw [← add_mul, abs_mul, h.1 _ this, T.hV _ this]
      have key (x y z : ℝ) (e : |x + y| ≤ 1e-5 * z) : x^2 ≤ 1.001 * y^2 + 2e-7 * z^2 := by
        linarith only [sq_le_sq' (abs_le.1 e).1 (abs_le.1 e).2, sq_nonneg (y + 1000 * (x + y)), sq_nonneg z]
      have := T.inn t
      --> this : 0 ≤ T.iL t
      grw [← b, ← T.hU t k, key _ _ _ e]; /-> ⊢ T.iL t * (1.001 * … + 2e-7 * (∑ i ∈ range T.n, |f i|) ^ 2) ≤ 1.001 * T.iL t * (∑ i ∈ range T.n, T.Vt (n2 (t - T.c i)) * f i) ^ 2 + T.iL t * 2e-7 * (∑ i ∈ range T.n, |f i|) ^ 2 -/ linarith only []
    --> k : t ∉ bx T.R
    --> ⊢ T.iL t * (∑ i ∈ range T.n, V (n2 (t - T.c i)) * f i) ^ 2 ≤ 0 + T.iL t * (15 / (‖vec t‖ - 5) ^ 2) ^ 2 * ((∑ i ∈ range T.n, T.w i) * ∑ i ∈ range T.n, f i ^ 2 / T.w i)
    have := T.inn t
    --> this : 0 ≤ T.iL t
    have k := nbx k; grw [← T.hR.1] at k; norm_num at k
    --> k : 21 ≤ ‖vec t‖
    grw [← b, zero_add, mul_assoc, ← mul_pow, ← sq_abs, abs_sum_le_sum_abs, mul_sum]; gcongr with i hi
    --> i : ℕ;  hi : i ∈ range T.n  ⊢ |V (n2 (t - T.c i)) * f i| ≤ 15 / (‖vec t‖ - 5) ^ 2 * |f i|
    have e : ‖vec t‖ - 5 ≤ ‖vec (t - T.c i)‖ := by grw [vec_sub, ← norm_sub_norm_le, T.cn hi]
    have : 0 < ‖vec t‖ - 5 := by linarith only [k]
    grw [abs_mul, h.2 _ (by rify; rw [n2_eq]; nlinarith only [e, k]), n2_eq, ← e]
  --> ⊢ ∑ t ∈ s, ((if t ∈ bx T.R then T.iU t * (∑ i ∈ range T.n, T.Vt (n2 (t - T.c i)) * f i) ^ 2 else 0) + (if t ∈ bx T.R then T.iL t * 2e-7 else T.iL t * (15 / (‖vec t‖ - 5) ^ 2) ^ 2) * ((∑ i ∈ range T.n, T.w i) * ∑ i ∈ range T.n, f i ^ 2 / T.w i)) ≤ (1 - T.η) * qf (range T.n) T.S f
  rw [sum_add_distrib, ← sum_mul, sum_ite_mem, T.hS]; simp only [qf, add_mul, sum_add_distrib]
  --> ⊢ ∑ i ∈ s ∩ bx T.R, T.iU i * (∑ i_1 ∈ range T.n, T.Vt (n2 (i - T.c i_1)) * f i_1) ^ 2 + (∑ i ∈ s, if i ∈ bx T.R then T.iL i * 2e-7 else T.iL i * (15 / (‖vec i‖ - 5) ^ 2) ^ 2) * … ≤ ∑ x ∈ range T.n, ∑ x_1 ∈ range T.n, (∑ t ∈ bx T.R, T.iU t * T.Vt (n2 (t - T.c x)) * T.Vt (n2 (t - T.c x_1))) * (f x * f x_1) + ∑ x ∈ range T.n, ∑ x_1 ∈ range T.n, (if x = x_1 then T.τ / T.w x else 0) * (f x * f x_1)
  refine add_le_add ((sum_le_sum_of_subset_of_nonneg inter_subset_right fun t _ _ => mul_nonneg (by linarith only [T.inn t, T.hU t ‹_›]) (sq_nonneg _)).trans_eq ?_) ?_
  --> ⊢ ∑ i ∈ bx T.R, … = …
  · simp only [sq, sum_mul_sum]; sin1; rw [sum3]; /-> ⊢ ∑ b ∈ range T.n, ∑ c ∈ range T.n, ∑ a ∈ bx T.R, T.iU a * (T.Vt (n2 (a - T.c b)) * f b * (T.Vt (n2 (a - T.c c)) * f c)) = ∑ x ∈ range T.n, ∑ x_1 ∈ range T.n, ∑ i ∈ bx T.R, T.iU i * T.Vt (n2 (i - T.c x)) * T.Vt (n2 (i - T.c x_1)) * (f x * f x_1) -/ sring
  --> ⊢ (∑ i ∈ s, if i ∈ bx T.R then T.iL i * 2e-7 else T.iL i * (15 / (‖vec i‖ - 5) ^ 2) ^ 2) * ((∑ i ∈ range T.n, T.w i) * ∑ i ∈ range T.n, f i ^ 2 / T.w i) ≤ ∑ x ∈ range T.n, ∑ x_1 ∈ range T.n, (if x = x_1 then T.τ / T.w x else 0) * (f x * f x_1)
  · trans T.τ * ∑ i ∈ range T.n, f i^2 / T.w i
    --> ⊢ … ≤ T.τ * ∑ i ∈ range T.n, f i ^ 2 / T.w i
    · rw [← mul_assoc]; gcongr; grw [← T.hτ, a]; gcongr (_ + ?_) * _; /-> ⊢ 1e-4 * (24 / ↑200) ≤ 2e-5 -/ norm_num
    --> ⊢ T.τ * ∑ i ∈ range T.n, f i ^ 2 / T.w i ≤ …
    · simp +contextual only [ite_mul, zero_mul, sum_ite_eq, if_true, mul_sum]; apply le_of_eq; /-> ⊢ ∑ i ∈ range T.n, T.τ * (f i ^ 2 / T.w i) = ∑ x ∈ range T.n, T.τ / T.w x * (f x * f x) -/ sring
lemma form (h : Adm T.V V) (s : Finset Z3) (hs : (range T.n).image T.c ⊆ s) (d f : Z3 → ℝ) (hd : ∀ t, La T.cT t ≤ d t) :
    qf (range T.n) (fun i j => (if i = j then d (T.c i) else 0) + T.V (n2 (T.c i - T.c j)) - T.S i j) (fun i => f (T.c i)) ≤ ∑ m ∈ s, d m * (f m * f m) + qf s (fun a b => V (n2 (a - b))) f := by
  have e (g : Z3 → ℝ) := (sum_sdiff (f := g) hs).symm
  --> e : ∀ (g : Z3 → ℝ), ∑ x ∈ s, g x = ∑ x ∈ s \ image T.c (range T.n), g x + ∑ x ∈ image T.c (range T.n), g x
  simp only [sum_image T.inj] at e
  --> e : ∀ (g : Z3 → ℝ), ∑ x ∈ s, g x = ∑ x ∈ s \ image T.c (range T.n), g x + ∑ x ∈ range T.n, g (T.c x)
  have p (t) (k : t ∈ s \ (range T.n).image T.c) : 0 < La T.cT t ∧ T.iL t = 1 / La T.cT t := ⟨T.pos (mem_sdiff.1 k).2, by rw [T.hi, if_neg (mem_sdiff.1 k).2]⟩
  generalize s \ _ = u at e p
  --> u : Finset Z3;  e : ∀ (g : Z3 → ℝ), ∑ x ∈ s, g x = ∑ x ∈ u, g x + ∑ x ∈ range T.n, g (T.c x)
  --> p : ∀ t ∈ u, 0 < La T.cT t ∧ T.iL t = 1 / La T.cT t
  have ep := sub_pos.2 T.hη.2
  --> ep : 0 < 1 - T.η
  have a : 0 ≤ qf u (fun a b => V (n2 (a - b))) f + ∑ t ∈ u, La T.cT t * f t^2 * T.η := by
    grw [← sum_le_sum fun t k => mul_le_mul_of_nonneg_left (T.row h u t) (mul_nonneg (p t k).1.le (sq_nonneg (f t)))]
    --> ⊢ 0 ≤ qf u (fun a b => V (n2 (a - b))) f + ∑ i ∈ u, La T.cT i * f i ^ 2 * ∑ t ∈ u, |V (n2 (i - t))| * T.iL t
    rw [qf]; sin1; refine le_of_mul_le_mul_left ?_ two_pos; rw [mul_zero, two_mul]; nth_rw 1 [sum_comm]
    --> ⊢ 0 ≤ ∑ y ∈ u, ∑ x ∈ u, (V (n2 (x - y)) * (f x * f y) + La T.cT x * f x ^ 2 * (|V (n2 (x - y))| * T.iL y)) + ∑ x ∈ u, ∑ x_1 ∈ u, (V (n2 (x - x_1)) * (f x * f x_1) + La T.cT x * f x ^ 2 * (|V (n2 (x - x_1))| * T.iL x_1))
    sin1; refine sum_nonneg fun a ha => sum_nonneg fun b hb => ?_
    --> a : Z3;  ha : a ∈ u;  b : Z3;  hb : b ∈ u
    --> ⊢ 0 ≤ V (n2 (b - a)) * (f b * f a) + La T.cT b * f b ^ 2 * (|V (n2 (b - a))| * T.iL a) + (V (n2 (a - b)) * (f a * f b) + La T.cT a * f a ^ 2 * (|V (n2 (a - b))| * T.iL b))
    obtain ⟨a1, a2⟩ := p a ha; obtain ⟨b1, b2⟩ := p b hb
    --> a1 : 0 < La T.cT a;  a2 : T.iL a = 1 / La T.cT a;  b1 : 0 < La T.cT b;  b2 : T.iL b = 1 / La T.cT b
    rw [a2, b2, n2_rev b]; generalize V _ = v; field_simp
    --> v : ℝ
    --> ⊢ 0 * La T.cT b * La T.cT a ≤ f b * La T.cT b * (v * f a * La T.cT a + f b * La T.cT b * |v|) + f a * La T.cT a * (v * f b * La T.cT b + f a * |v| * La T.cT a)
    linarith only [mul_nonneg (sub_nonneg.2 (le_abs_self v)) (sq_nonneg (La T.cT a * f a - La T.cT b * f b)), mul_nonneg (sub_nonneg.2 (neg_le_abs v)) (sq_nonneg (La T.cT a * f a + La T.cT b * f b))]
  have b := (div_le_iff₀' ep).2 (T.cross h u fun i => f (T.c i))
  --> b : (∑ t ∈ u, T.iL t * (∑ i ∈ range T.n, V (n2 (t - T.c i)) * f (T.c i)) ^ 2) / (1 - T.η) ≤ qf (range T.n) T.S fun i => f (T.c i)
  have c : 0 ≤ ∑ t ∈ u, d t * (f t * f t) - ∑ t ∈ u, La T.cT t * f t^2 * T.η + 2 * ∑ t ∈ u, ∑ i ∈ range T.n, V (n2 (t - T.c i)) * (f t * f (T.c i))
      + (∑ t ∈ u, T.iL t * (∑ i ∈ range T.n, V (n2 (t - T.c i)) * f (T.c i))^2) / (1 - T.η) := by
    rw [mul_sum, sum_div, ← sum_sub_distrib, ← sum_add_distrib, ← sum_add_distrib]; refine sum_nonneg fun t k => ?_
    --> t : Z3;  k : t ∈ u  ⊢ 0 ≤ d t * (f t * f t) - La T.cT t * f t ^ 2 * T.η + 2 * … + … / (1 - T.η)
    obtain ⟨a1, a2⟩ := p t k
    --> a1 : 0 < La T.cT t;  a2 : T.iL t = 1 / La T.cT t
    simp only [mul_left_comm (V _), ← mul_sum, a2, ← sq]; generalize ∑ i ∈ range T.n, V _ * f _ = x
    --> x : ℝ
    --> ⊢ 0 ≤ d t * f t ^ 2 - La T.cT t * f t ^ 2 * T.η + 2 * (f t * x) + 1 / La T.cT t * x ^ 2 / (1 - T.η)
    grw [← hd]; field_simp; /-> ⊢ 0 * La T.cT t * (1 - T.η) ≤ La T.cT t * f t * (1 - T.η) * (La T.cT t * f t * (1 - T.η) + 2 * x) + x ^ 2 -/ linarith only [sq_nonneg (x + (1 - T.η) * La T.cT t * f t)]
  have e1 : ∑ i ∈ range T.n, ∑ t ∈ u, V (n2 (T.c i - t)) * (f (T.c i) * f t) = ∑ t ∈ u, ∑ i ∈ range T.n, V (n2 (t - T.c i)) * (f t * f (T.c i)) := by
    rw [sum_comm]; sc t; sc i; rw [n2_rev]; /-> t : Z3;  x✝¹ : t ∈ u;  i : ℕ;  x✝ : i ∈ range T.n  ⊢ V (n2 (t - T.c i)) * (f (T.c i) * f t) = V (n2 (t - T.c i)) * (f t * f (T.c i)) -/ ring
  have e2 : qf (range T.n) (fun i j => V (n2 (T.c i - T.c j))) (fun i => f (T.c i)) = qf (range T.n) (fun i j => T.V (n2 (T.c i - T.c j))) fun i => f (T.c i) :=
    sum_congr rfl fun i hi => sum_congr rfl fun j hj => by dsimp only; rw [h.1]; grw [n2_bx (bx_sub (bx_of (R := 5) (T.cn hi)) (bx_of (R := 5) (T.cn hj)))]; /-> i : ℕ;  hi : i ∈ range T.n;  j : ℕ;  hj : j ∈ range T.n  ⊢ 3 * (5 + 5) ^ 2 ≤ 120000 -/ norm_num
  simp +contextual only [qf, e, add_mul, sub_mul, sum_add_distrib, sum_sub_distrib, ite_mul, zero_mul, sum_ite_eq, if_true] at a b e2 ⊢
  --> a : 0 ≤ ∑ x ∈ u, ∑ x_1 ∈ u, V (n2 (x - x_1)) * (f x * f x_1) + ∑ t ∈ u, La T.cT t * f t ^ 2 * T.η
  --> b : … ≤ ∑ x ∈ range T.n, ∑ x_1 ∈ range T.n, T.S x x_1 * (f (T.c x) * f (T.c x_1))
  --> e2 : ∑ x ∈ range T.n, ∑ x_1 ∈ range T.n, V (n2 (T.c x - T.c x_1)) * (f (T.c x) * f (T.c x_1)) = ∑ x ∈ range T.n, ∑ x_1 ∈ range T.n, T.V (n2 (T.c x - T.c x_1)) * (f (T.c x) * f (T.c x_1))
  --> ⊢ (long)
  linarith
end Tl
def EV (s : Finset Z3) (V : ℕ → ℝ) (d w : Z3 → ℝ) (γ : Z3 → Z3 → ℝ) : ℝ := ∑ m ∈ s, (d m * γ m m + ∑ n ∈ s, (V (n2 (m - n)) * γ m n + w m * γ m n^2))
def Good (V0 : ℕ → ℝ) (d w : Z3 → ℝ) (c : ℝ) : Prop := ∀ V, Adm V0 V → ∀ R ≥ 5, ∀ γ, DS (bx R) γ → -c ≤ EV (bx R) V d w γ
lemma Tl.cert (T : Tl) (d w : Z3 → ℝ) (hd : ∀ t, La T.cT t ≤ d t) (hw : ∀ t, 0 ≤ w t) (B : Finset ℕ) (v P : ℕ → ℕ → ℝ) (y : ℕ → ℝ) (hy : ∀ b, 0 ≤ y b)
    (h : ∀ f, 0 ≤ qf (range T.n) (fun i j => (if i = j then d (T.c i) else 0) + T.V (n2 (T.c i - T.c j)) - T.S i j) f + qf (range T.n) (fun i j => ∑ b ∈ B, y b * v b i * v b j + 2 * w (T.c i) * P i j) f) :
    Good T.V d w (∑ b ∈ B, y b * ∑ i ∈ range T.n, v b i^2 + ∑ i ∈ range T.n, w (T.c i) * ∑ j ∈ range T.n, P i j^2) := by
  intro V hV R hR γ g
  --> V : ℕ → ℝ;  hV : Adm T.V V;  R : ℕ;  hR : R ≥ 5;  γ : Z3 → Z3 → ℝ;  g : DS (bx R) γ
  --> ⊢ -… ≤ EV (bx R) V d w γ
  have m (i) (k : i ∈ range T.n) : T.c i ∈ bx R := bx_mono hR (bx_of (T.cn k))
  obtain ⟨G, hG⟩ := factor _ _ g.1 fun f => (g.2 f).1
  --> G : ↥(bx R) → Z3 → ℝ;  hG : ∀ i ∈ bx R, ∀ j ∈ bx R, γ i j = ∑ e, G e i * G e j
  generalize bx R = s at *
  --> s : Finset Z3;  g : DS s γ;  m : ∀ i ∈ range T.n, T.c i ∈ s;  G : ↥s → Z3 → ℝ
  --> hG : ∀ i ∈ s, ∀ j ∈ s, γ i j = ∑ e, G e i * G e j  ⊢ … ≤ EV s V d w γ
  have a : 0 ≤ EV s V d 0 γ + ∑ i ∈ range T.n, ∑ j ∈ range T.n, (∑ b ∈ B, y b * v b i * v b j + 2 * w (T.c i) * P i j) * γ (T.c i) (T.c j) := by
    refine (sum_nonneg (s := univ) fun e _ => (h _).trans (add_le_add (T.form hV s (image_subset_iff.2 m) d (G e) hd) le_rfl)).trans_eq ?_
    --> ⊢ ∑ i, (∑ m ∈ s, d m * (G i m * G i m) + qf s (fun a b => V (n2 (a - b))) (G i) + qf (range T.n) (fun i j => ∑ b ∈ B, y b * v b i * v b j + 2 * w (T.c i) * P i j) fun i_1 => G i (T.c i_1)) = …
    simp +contextual only [EV, qf, Pi.zero_apply, zero_mul, add_zero, sum_add_distrib, hG, m, mul_sum]
    congr 1; congr 1; exact sum_comm; apply sum3; /-> ⊢ ∑ x, ∑ x_1 ∈ range T.n, ∑ x_2 ∈ range T.n, (∑ b ∈ B, y b * v b x_1 * v b x_2 + 2 * w (T.c x_1) * P x_1 x_2) * (G x (T.c x_1) * G x (T.c x_2)) = ∑ x ∈ range T.n, ∑ x_1 ∈ range T.n, ∑ i, (∑ b ∈ B, y b * v b x * v b x_1 + 2 * w (T.c x) * P x x_1) * (G i (T.c x) * G i (T.c x_1)) -/ apply sum3
  have b := sum_le_sum (s := B) fun b _ => mul_le_mul_of_nonneg_left ((g.pull _ _ T.inj m).2 (v b)).2 (hy b)
  --> b : ∑ i ∈ B, y i * qf (range T.n) (fun a b => γ (T.c a) (T.c b)) (v i) ≤ ∑ i ∈ B, y i * ∑ x ∈ range T.n, v i x ^ 2
  have c : ∑ i ∈ range T.n, ∑ j ∈ range T.n, w (T.c i) * (2 * P i j * γ (T.c i) (T.c j) - P i j^2) ≤ ∑ a ∈ s, ∑ b ∈ s, w a * γ a b^2 := by
    have (f : Z3 → ℝ) (p : ∀ a, 0 ≤ f a) : ∑ i ∈ range T.n, f (T.c i) ≤ ∑ a ∈ s, f a := by
      rw [← sum_image T.inj]; /-> ⊢ ∑ x ∈ image T.c (range T.n), f x ≤ ∑ a ∈ s, f a -/ exact sum_le_sum_of_subset_of_nonneg (image_subset_iff.2 m) fun _ _ _ => p _
    refine le_trans (sum_le_sum fun i _ => le_trans (sum_le_sum fun j _ => ?_) (this _ fun _ => mul_nonneg (hw _) (sq_nonneg _))) (this _ fun _ => sum_nonneg fun _ _ => mul_nonneg (hw _) (sq_nonneg _))
    --> i : ℕ;  x✝¹ : i ∈ range T.n;  j : ℕ;  x✝ : j ∈ range T.n
    --> ⊢ w (T.c i) * (2 * P i j * γ (T.c i) (T.c j) - P i j ^ 2) ≤ w (T.c i) * γ (T.c i) (T.c j) ^ 2
    linarith only [mul_nonneg (hw (T.c i)) (sq_nonneg (P i j - γ (T.c i) (T.c j)))]
  rw [← sub_nonneg] at b c ⊢
  --> b : 0 ≤ … - ∑ i ∈ B, y i * qf (range T.n) (fun a b => γ (T.c a) (T.c b)) (v i)
  --> c : 0 ≤ ∑ a ∈ s, ∑ b ∈ s, w a * γ a b ^ 2 - …  ⊢ 0 ≤ EV s V d w γ - …
  refine (add_nonneg a (add_nonneg b c)).trans_eq ?_
  --> ⊢ EV s V d 0 γ + ∑ i ∈ range T.n, ∑ j ∈ range T.n, (∑ b ∈ B, y b * v b i * v b j + 2 * w (T.c i) * P i j) * γ (T.c i) (T.c j) + (∑ i ∈ B, y i * ∑ x ∈ range T.n, v i x ^ 2 - ∑ i ∈ B, y i * qf (range T.n) (fun a b => γ (T.c a) (T.c b)) (v i) + (∑ a ∈ s, ∑ b ∈ s, w a * γ a b ^ 2 - ∑ i ∈ range T.n, ∑ j ∈ range T.n, w (T.c i) * (2 * P i j * γ (T.c i) (T.c j) - P i j ^ 2))) = …
  simp only [EV, qf, Pi.zero_apply, zero_mul, add_zero, add_mul, mul_sub, mul_sum, sum_mul, sum_add_distrib, sum_sub_distrib]
  rw [sum3 B]; simp only [mul_assoc, mul_comm, mul_left_comm]; ring
lemma Good.nn {V0 V d w c} (h : Good V0 d w c) (a : Adm V0 V) : 0 ≤ c := by
  simpa [EV] using h V a 5 le_rfl 0 ⟨by simp, fun f => by simp [qf]; /-> f : Z3 → ℝ  ⊢ 0 ≤ ∑ x ∈ bx 5, f x ^ 2 -/ positivity⟩
def GoodV (V0 D W : ℕ → ℝ) (M : ℕ) (v : Z3) (c : ℝ) : Prop := Good V0 (fun m => D (n2 (v + M • m))) (fun m => W (n2 (v + M • m))) c
lemma GoodV.symm {V0 D W M v c} (σ : Equiv.Perm (Fin 3)) (h : GoodV V0 D W M (fun i => |v (σ i)|) c) : GoodV V0 D W M v c := by
  let e : Z3 ≃ Z3 := ⟨fun m i => if v i < 0 then -m (σ.symm i) else m (σ.symm i), fun m i => if v (σ i) < 0 then -m (σ i) else m (σ i), fun m => by ext; simp; omega, fun m => by ext; simp; /-> m : Z3;  x✝ : Fin 3  ⊢ (if v x✝ < 0 then -if v x✝ < 0 then -m x✝ else m x✝ else if v x✝ < 0 then -m x✝ else m x✝) = m x✝ -/ omega⟩
  have a (m i) : |e m i| = |m (σ.symm i)| := by simp [e, apply_ite abs]
  have b (m) : n2 (e m) = n2 m := Fintype.sum_equiv σ.symm _ _ fun i => by zify; /-> m : Z3;  i : Fin 3  ⊢ |e m i| ^ 2 = |m ((Equiv.symm σ) i)| ^ 2 -/ rw [a]
  have d (m n) : e m - e n = e (m - n) := by ext; simp [e]; /-> x✝ : Fin 3  ⊢ ((if v x✝ < 0 then -m ((Equiv.symm σ) x✝) else m ((Equiv.symm σ) x✝)) - if v x✝ < 0 then -n ((Equiv.symm σ) x✝) else n ((Equiv.symm σ) x✝)) = if v x✝ < 0 then n ((Equiv.symm σ) x✝) - m ((Equiv.symm σ) x✝) else m ((Equiv.symm σ) x✝) - n ((Equiv.symm σ) x✝) -/ omega
  have f (m) : v + M • e m = e ((fun i => |v (σ i)|) + M • m) := by
    ext i; simp [e]; split_ifs with k; rw [abs_of_neg k]; ring; /-> i : Fin 3;  k : ¬v i < 0  ⊢ v i + ↑M * m ((Equiv.symm σ) i) = |v i| + ↑M * m ((Equiv.symm σ) i) -/ rw [abs_of_nonneg (not_lt.1 k)]
  intro V hV R hR γ g
  --> V : ℕ → ℝ;  hV : Adm V0 V;  R : ℕ;  hR : R ≥ 5;  γ : Z3 → Z3 → ℝ;  g : DS (bx R) γ
  --> ⊢ -c ≤ EV (bx R) V (fun m => D (n2 (v + M • m))) (fun m => W (n2 (v + M • m))) γ
  have k (m) : m ∈ bx R ↔ e m ∈ bx R := by simp only [mem_bx, a]; /-> ⊢ (∀ (i : Fin 3), |m i| ≤ ↑R) ↔ ∀ (i : Fin 3), |m ((Equiv.symm σ) i)| ≤ ↑R -/ exact σ.forall_congr_left
  refine (h V hV R hR _ (g.pull _ e e.injective.injOn fun m => (k m).1)).trans_eq (sum_equiv e k fun m _ => ?_)
  --> m : Z3;  x✝ : m ∈ bx R
  --> ⊢ (fun m => D (n2 ((fun i => |v (σ i)|) + M • m))) m * (fun a b => γ (e a) (e b)) m m + ∑ n ∈ bx R, (V (n2 (m - n)) * (fun a b => γ (e a) (e b)) m n + (fun m => W (n2 ((fun i => |v (σ i)|) + M • m))) m * (fun a b => γ (e a) (e b)) m n ^ 2) = (fun m => D (n2 (v + M • m))) (e m) * γ (e m) (e m) + ∑ n ∈ bx R, (V (n2 (e m - n)) * γ (e m) n + (fun m => W (n2 (v + M • m))) (e m) * γ (e m) n ^ 2)
  simp only [f, b]; congr 1; /-> ⊢ ∑ x ∈ bx R, (V (n2 (m - x)) * γ (e m) (e x) + … * γ (e m) (e x) ^ 2) = ∑ x ∈ bx R, (V (n2 (e m - x)) * γ (e m) x + W (n2 ((fun i => |v (σ i)|) + M • m)) * γ (e m) x ^ 2) -/ exact sum_equiv e k fun n _ => by rw [d, b]
def srt (f : ℕ → ℕ → ℕ → ℝ) (a b c : ℕ) : ℝ := f (max a (max b c)) (a + b + c - max a (max b c) - min a (min b c)) (min a (min b c))
lemma GoodV.all {V0 D W M H f} (h : ∀ a ≤ H, ∀ b ≤ a, ∀ c ≤ b, GoodV V0 D W M ![(a : ℕ), (b : ℕ), (c : ℕ)] (f a b c)) (v) (hv : v ∈ bx H) :
    GoodV V0 D W M v (srt f (v 0).natAbs (v 1).natAbs (v 2).natAbs) := by
  have m := Tuple.monotone_sort fun i => -((v i).natAbs : ℤ)
  --> m : Monotone ((fun i => -↑(v i).natAbs) ∘ ⇑(Tuple.sort fun i => -↑(v i).natAbs))
  generalize Tuple.sort (α := ℤ) _ = σ at m
  --> σ : Equiv.Perm (Fin 3);  m : Monotone ((fun i => -↑(v i).natAbs) ∘ ⇑σ)
  have a (i) : (v (σ 2)).natAbs ≤ (v i).natAbs ∧ (v i).natAbs ≤ (v (σ 0)).natAbs := by
    have p := @m 0 (σ.symm i) (by omega); have q := @m (σ.symm i) 2 (by omega); simp only [comp, σ.apply_symm_apply] at p q; /-> p : -↑(v (σ 0)).natAbs ≤ -↑(v i).natAbs;  q : -↑(v i).natAbs ≤ -↑(v (σ 2)).natAbs -/ omega
  have b (i) : min (v 0).natAbs (min (v 1).natAbs (v 2).natAbs) ≤ (v i).natAbs ∧ (v i).natAbs ≤ max (v 0).natAbs (max (v 1).natAbs (v 2).natAbs) := by fin_cases i <;> simp
  have s := σ.sum_comp univ (fun i => (v i).natAbs) (by simp); simp only [Fin.sum_univ_three] at s
  --> s : (v (σ 0)).natAbs + (v (σ 1)).natAbs + (v (σ 2)).natAbs = (v 0).natAbs + (v 1).natAbs + (v 2).natAbs
  have := h (v (σ 0)).natAbs (by zify; exact mem_bx.1 hv _) _ (a (σ 1)).2 _ (a (σ 1)).1
  --> this : GoodV V0 D W M ![↑(v (σ 0)).natAbs, ↑(v (σ 1)).natAbs, ↑(v (σ 2)).natAbs] (f (v (σ 0)).natAbs (v (σ 1)).natAbs (v (σ 2)).natAbs)
  rw [srt, ← (b (σ 0)).2.antisymm (by simp [a]), (b (σ 2)).1.antisymm (by simp [a]), ← s]
  --> ⊢ GoodV V0 D W M v (f (v (σ 0)).natAbs ((v (σ 0)).natAbs + (v (σ 1)).natAbs + (v (σ 2)).natAbs - (v (σ 0)).natAbs - (v (σ 2)).natAbs) (v (σ 2)).natAbs)
  refine .symm σ ?_; convert this using 2
  --> x✝ : Fin 3  ⊢ |v (σ x✝)| = ![↑(v (σ 0)).natAbs, ↑(v (σ 1)).natAbs, ↑(v (σ 2)).natAbs] x✝
  · rename_i i; /-> i : Fin 3  ⊢ |v (σ i)| = ![↑(v (σ 0)).natAbs, ↑(v (σ 1)).natAbs, ↑(v (σ 2)).natAbs] i -/ fin_cases i <;> simp
  --> ⊢ … - (v (σ 2)).natAbs = (v (σ 1)).natAbs
  · clear * -; omega
def tht (s : ℕ) (k e : Z3) : ℝ := ∏ i, if e i = 0 then 1 - (k i % s : ℤ) / (s : ℝ) else (k i % s : ℤ) / (s : ℝ)
def cb (a b : ℤ) : Finset Z3 := Fintype.piFinset fun _ => Ico a b
def itp (s : ℕ) (G : Z3 → ℝ) (k : Z3) : ℝ := ∑ e ∈ cb 0 2, tht s k e * G ((fun i => k i / s) + e)
lemma frac {s : ℕ} (h : 0 < s) (k : ℤ) : 0 ≤ (k % s : ℤ) / (s : ℝ) ∧ (k % s : ℤ) / (s : ℝ) ≤ 1 ∧ k / (s : ℝ) = (k / s : ℤ) + (k % s : ℤ) / (s : ℝ) := by
  have := Int.emod_nonneg k (b := s) (by omega)
  --> this : 0 ≤ k % ↑s
  refine ⟨by positivity, div_le_one_of_le₀ (by exact_mod_cast (Int.emod_lt_of_pos k (b := s) (by omega)).le) (by simp), ?_⟩
  --> ⊢ ↑k / ↑s = ↑(k / ↑s) + ↑(k % ↑s) / ↑s
  rw [Int.emod_def]; push_cast; field_simp; /-> ⊢ ↑k = ↑s * ↑(k / ↑s) + (↑k - ↑s * ↑(k / ↑s)) -/ ring
lemma tht_nn {s} (h : 0 < s) (k e) : 0 ≤ tht s k e := prod_nonneg fun i _ => by split_ifs <;> linarith [frac h (k i)]
lemma sum_pi3 {α : Type} (t : Finset α) (f : (Fin 3 → α) → ℝ) : ∑ m ∈ Fintype.piFinset fun _ => t, f m = ∑ a ∈ t, ∑ b ∈ t, ∑ c ∈ t, f ![a, b, c] := by
  simp only [← sum_product']; symm
  refine sum_equiv ⟨fun p => ![p.1, p.2.1, p.2.2], fun m => (m 0, m 1, m 2), fun _ => rfl, fun m => by ext i; fin_cases i <;> rfl⟩ ?_ fun _ _ => rfl
  intro p; change _ ↔ ![p.1, p.2.1, p.2.2] ∈ _; simp [Fin.forall_fin_succ]
lemma itp_q {s} (h : 0 < s) (k : Z3) : ∃ x, 0 ≤ x ∧ x ≤ 0.75 ∧ ∀ a b : ℝ, itp s (fun v => a + b * n2 v) k = a + b * ((‖vec k‖ / s)^2 + x) := by
  have f := fun i => frac h (k i)
  --> f : ∀ (i : Fin 3), 0 ≤ ↑(k i % ↑s) / ↑s ∧ ↑(k i % ↑s) / ↑s ≤ 1 ∧ ↑(k i) / ↑s = ↑(k i / ↑s) + ↑(k i % ↑s) / ↑s
  obtain ⟨t, ht⟩ : ∃ t : Fin 3 → ℝ, ∀ i, (k i % s : ℤ) / (s : ℝ) = t i := ⟨_, fun _ => rfl⟩
  simp only [ht] at f
  --> f : ∀ (i : Fin 3), 0 ≤ t i ∧ t i ≤ 1 ∧ ↑(k i) / ↑s = ↑(k i / ↑s) + t i
  refine ⟨∑ i, t i * (1 - t i), sum_nonneg fun i _ => by nlinarith [f i], (sum_le_sum (g := fun _ => 1 / 4) fun i _ => by linarith [sq_nonneg (t i - 1 / 2)]).trans (by norm_num), fun a b => ?_⟩
  --> a b : ℝ  ⊢ itp s (fun v => a + b * ↑(n2 v)) k = a + b * ((‖vec k‖ / ↑s) ^ 2 + ∑ i, t i * (1 - t i))
  rw [div_pow, nsq]; simp only [add_div, ← div_pow, vec_ap, (f _).2.2, itp, tht, ht, cb, sum_pi3, n2_eq, nsq, show Ico (0 : ℤ) 2 = {0, 1} by decide]
  --> ⊢ ∑ a_1 ∈ {0, 1}, ∑ b_1 ∈ {0, 1}, ∑ c ∈ {0, 1}, (∏ x, if ![a_1, b_1, c] x = 0 then 1 - t x else t x) * (a + b * (↑(((fun i => k i / ↑s) + ![a_1, b_1, c]) 0) ^ 2 + ↑(((fun i => k i / ↑s) + ![a_1, b_1, c]) 1) ^ 2 + ↑(((fun i => k i / ↑s) + ![a_1, b_1, c]) 2) ^ 2)) = a + b * ((↑(k 0 / ↑s) + t 0) ^ 2 + (↑(k 1 / ↑s) + t 1) ^ 2 + (↑(k 2 / ↑s) + t 2) ^ 2 + ∑ i, t i * (1 - t i))
  simp [Fin.prod_univ_three, Fin.sum_univ_three, Matrix.vecHead, Matrix.vecTail]; ring
lemma itp_n {s} (h : 0 < s) (k : Z3) : 0 ≤ itp s (fun v => √(n2 v) - ‖vec k‖ / s) k := by
  obtain ⟨x, -, -, e⟩ := itp_q h k
  --> x : ℝ;  e : ∀ (a b : ℝ), itp s (fun v => a + b * ↑(n2 v)) k = a + b * ((‖vec k‖ / ↑s) ^ 2 + x)
  have a := e 1 0; simp [itp] at a
  --> a : ∑ x ∈ cb 0 2, tht s k x = 1
  simp only [itp, mul_sub, sum_sub_distrib, ← sum_mul, a, one_mul, sub_nonneg, n2_sqrt, ← norm_smul_of_nonneg (tht_nn h _ _)]
  --> ⊢ ‖vec k‖ / ↑s ≤ ∑ x ∈ cb 0 2, ‖tht s k x • vec ((fun i => k i / ↑s) + x)‖
  grw [← norm_sum_le]; rw [div_eq_inv_mul, ← norm_smul_of_nonneg (by positivity)]; apply le_of_eq; congr 1; ext i
  --> i : Fin 3
  --> ⊢ ((↑s)⁻¹ • vec k).ofLp i = (∑ i ∈ cb 0 2, tht s k i • vec ((fun i => k i / ↑s) + i)).ofLp i
  have f := fun i => (frac h (k i)).2.2
  --> f : ∀ (i : Fin 3), ↑(k i) / ↑s = ↑(k i / ↑s) + ↑(k i % ↑s) / ↑s
  simp only [WithLp.ofLp_sum, Finset.sum_apply, PiLp.smul_apply]
  --> ⊢ (↑s)⁻¹ • (vec k).ofLp i = ∑ c ∈ cb 0 2, tht s k c • (vec ((fun i => k i / ↑s) + c)).ofLp i
  simp only [tht, cb, sum_pi3, show Ico (0 : ℤ) 2 = {0, 1} by decide]
  --> ⊢ (↑s)⁻¹ • (vec k).ofLp i = ∑ a ∈ {0, 1}, ∑ b ∈ {0, 1}, ∑ c ∈ {0, 1}, (∏ i, if ![a, b, c] i = 0 then 1 - ↑(k i % ↑s) / ↑s else ↑(k i % ↑s) / ↑s) • (vec ((fun i => k i / ↑s) + ![a, b, c])).ofLp i
  fin_cases i <;> simp [Fin.prod_univ_three, Matrix.vecHead, Matrix.vecTail, inv_mul_eq_div, f] <;> ring
def Minor (Δ : ℝ) (g : ℕ → ℝ) (c : ℝ → ℝ) : Prop := ∀ r ≥ 0, ∃ l μ : ℝ, ∀ z : ℕ, |Δ * √z - r| ≤ 1.74 * Δ → ∀ x, r^2 ≤ x → x ≤ r^2 + 0.75 * Δ^2 → g z ≤ c r - |μ| * (Δ * √z - r) + l * (Δ^2 * z - x)
def kz (Δ : ℝ) (z : ℕ) : ℝ := 0.4999995 * Δ^2 * (z - 0.75)
lemma Minor.le {Δ g c} (m : Minor Δ g c) (p : 0 < Δ) {s} (h : 0 < s) (k : Z3) :
    itp s (fun v => kz Δ (n2 v) + g (n2 v)) k ≤ 0.4999995 * (Δ * (‖vec k‖ / s))^2 + c (Δ * (‖vec k‖ / s)) := by
  obtain ⟨x, a, b, e⟩ := itp_q h k
  --> x : ℝ;  a : 0 ≤ x;  b : x ≤ 0.75
  --> e : ∀ (a b : ℝ), itp s (fun v => a + b * ↑(n2 v)) k = a + b * ((‖vec k‖ / ↑s) ^ 2 + x)
  obtain ⟨l, μ, m⟩ := m (Δ * (‖vec k‖ / s)) (by positivity)
  --> l μ : ℝ
  --> m : ∀ (z : ℕ), |Δ * √↑z - Δ * (‖vec k‖ / ↑s)| ≤ 1.74 * Δ → ∀ (x : ℝ), (Δ * (‖vec k‖ / ↑s)) ^ 2 ≤ x → x ≤ (Δ * (‖vec k‖ / ↑s)) ^ 2 + 0.75 * Δ ^ 2 → g z ≤ c (Δ * (‖vec k‖ / ↑s)) - |μ| * (Δ * √↑z - Δ * (‖vec k‖ / ↑s)) + l * (Δ ^ 2 * ↑z - x)
  refine le_trans ?_ ((e (c (Δ * (‖vec k‖ / s)) - l * ((Δ * (‖vec k‖ / s))^2 + x * Δ^2) - 0.4999995 * Δ^2 * x) ((l + 0.4999995) * Δ^2)).trans (by ring)).le
  --> ⊢ … ≤ itp s (fun v => c (Δ * (‖vec k‖ / ↑s)) - l * ((Δ * (‖vec k‖ / ↑s)) ^ 2 + x * Δ ^ 2) - 0.4999995 * Δ ^ 2 * x + (l + 0.4999995) * Δ ^ 2 * ↑(n2 v)) k
  refine (le_add_of_nonneg_right (mul_nonneg (itp_n h k) (mul_nonneg (abs_nonneg μ) p.le))).trans ?_
  --> ⊢ … + itp s (fun v => √↑(n2 v) - ‖vec k‖ / ↑s) k * (|μ| * Δ) ≤ …
  simp only [itp, sum_mul, ← sum_add_distrib, mul_assoc (tht _ _ _), ← mul_add (tht _ _ _)]
  --> ⊢ ∑ x ∈ cb 0 2, tht s k x * (kz Δ (n2 ((fun i => k i / ↑s) + x)) + g (n2 ((fun i => k i / ↑s) + x)) + (√↑(n2 ((fun i => k i / ↑s) + x)) - ‖vec k‖ / ↑s) * (|μ| * Δ)) ≤ ∑ x_1 ∈ cb 0 2, tht s k x_1 * (… + (l + 0.4999995) * Δ ^ 2 * ↑(n2 ((fun i => k i / ↑s) + x_1)))
  refine sum_le_sum fun e he => mul_le_mul_of_nonneg_left ?_ (tht_nn h _ _)
  --> e : Z3;  he : e ∈ cb 0 2
  --> ⊢ kz Δ (n2 ((fun i => k i / ↑s) + e)) + g (n2 ((fun i => k i / ↑s) + e)) + (√↑(n2 ((fun i => k i / ↑s) + e)) - ‖vec k‖ / ↑s) * (|μ| * Δ) ≤ … + (l + 0.4999995) * Δ ^ 2 * ↑(n2 ((fun i => k i / ↑s) + e))
  grw [m _ ?_ ((Δ * (‖vec k‖ / s))^2 + x * Δ^2) (by simp; positivity) (by gcongr), kz, ← b]
  --> ⊢ 0.4999995 * Δ ^ 2 * (↑(n2 ((fun i => k i / ↑s) + e)) - x) + (c (Δ * (‖vec k‖ / ↑s)) - |μ| * (Δ * √↑(n2 ((fun i => k i / ↑s) + e)) - Δ * (‖vec k‖ / ↑s)) + l * (Δ ^ 2 * ↑(n2 ((fun i => k i / ↑s) + e)) - …)) + (√↑(n2 ((fun i => k i / ↑s) + e)) - ‖vec k‖ / ↑s) * (|μ| * Δ) ≤ c (Δ * (‖vec k‖ / ↑s)) - l * ((Δ * (‖vec k‖ / ↑s)) ^ 2 + x * Δ ^ 2) - 0.4999995 * Δ ^ 2 * x + …
  · apply le_of_eq; ring
  --> ⊢ |Δ * √↑(n2 ((fun i => k i / ↑s) + e)) - Δ * (‖vec k‖ / ↑s)| ≤ 1.74 * Δ
  rw [← mul_sub, abs_mul, abs_of_pos p, mul_comm, n2_sqrt, show ‖vec k‖ / s = ‖(s : ℝ)⁻¹ • vec k‖ by simp [norm_smul]; ring]; gcongr
  --> ⊢ |‖vec ((fun i => k i / ↑s) + e)‖ - ‖(↑s)⁻¹ • vec k‖| ≤ 1.74
  grw [abs_norm_sub_norm_le]; refine le_of_sq_le_sq ?_ (by norm_num)
  --> ⊢ ‖vec ((fun i => k i / ↑s) + e) - (↑s)⁻¹ • vec k‖ ^ 2 ≤ 1.74 ^ 2
  rw [EuclideanSpace.norm_sq_eq]; refine (sum_le_sum (g := fun _ => 1) fun i _ => ?_).trans (by norm_num)
  --> i : Fin 3;  x✝ : i ∈ univ  ⊢ ‖(vec ((fun i => k i / ↑s) + e) - (↑s)⁻¹ • vec k).ofLp i‖ ^ 2 ≤ 1
  simp [cb] at he; have f := frac h (k i)
  --> he : ∀ (a : Fin 3), 0 ≤ e a ∧ e a ≤ 1
  --> f : 0 ≤ ↑(k i % ↑s) / ↑s ∧ ↑(k i % ↑s) / ↑s ≤ 1 ∧ ↑(k i) / ↑s = ↑(k i / ↑s) + ↑(k i % ↑s) / ↑s
  obtain q | q : e i = 0 ∨ e i = 1 := by have := he i; /-> this : 0 ≤ e i ∧ e i ≤ 1 -/ omega
  all_goals simp [inv_mul_eq_div, abs_le, q]; constructor <;> linarith [f]
lemma tht_sum {s} (h : 0 < s) (e : Z3) : ∑ r ∈ cb 0 (s : ℕ), tht s r e ≤ ((s + 1) / 2 : ℝ)^3 := by
  refine (prod_univ_sum _ fun i (r : ℤ) => if e i = 0 then 1 - (r % s : ℤ) / (s : ℝ) else (r % s : ℤ) / (s : ℝ)).ge.trans ?_
  --> ⊢ (∏ i, ∑ j ∈ Ico 0 ↑s, if e i = 0 then 1 - ↑(j % ↑s) / ↑s else ↑(j % ↑s) / ↑s) ≤ ((↑s + 1) / 2) ^ 3
  rw [← Fin.prod_const]; refine prod_le_prod (fun i _ => sum_nonneg fun r _ => by split_ifs <;> linarith [frac h r]) fun i _ => ?_
  --> i : Fin 3;  x✝ : i ∈ univ
  --> ⊢ (∑ j ∈ Ico 0 ↑s, if e i = 0 then 1 - ↑(j % ↑s) / ↑s else ↑(j % ↑s) / ↑s) ≤ (↑s + 1) / 2
  have a (n : ℕ) : ∑ r ∈ range n, (r : ℝ) = n * (n - 1) / 2 := by induction n <;> simp [sum_range_succ, *]; /-> a✝ : ∑ r ∈ range n✝, ↑r = ↑n✝ * (↑n✝ - 1) / 2  ⊢ ↑n✝ * (↑n✝ - 1) / 2 + ↑n✝ = (↑n✝ + 1) * ↑n✝ / 2 -/ ring
  have : ∑ r ∈ Ico (0 : ℤ) s, (r % s : ℤ) / (s : ℝ) = (s - 1) / 2 := by
    rw [sum_congr rfl fun r k => by rw [Int.emod_eq_of_lt (mem_Ico.1 k).1 (mem_Ico.1 k).2], Int.Ico_eq_finset_map]; simp [← sum_div, a]; /-> ⊢ ↑s * (↑s - 1) / 2 / ↑s = (↑s - 1) / 2 -/ field_simp
  split_ifs <;> simp [this] <;> linarith
lemma itp_sum {s H : ℕ} (h : 0 < s) (G : Z3 → ℝ) (p : ∀ v ∈ bx H, 0 ≤ G v) :
    ∑ j ∈ cb (-H * s) (H * s), itp s G j ≤ ((s + 1) / 2 : ℝ)^3 * ∑ c ∈ cb (-H) H, ∑ e ∈ cb 0 2, G (c + e) := by
  have sp : (0 : ℤ) < s := by omega
  trans ∑ c ∈ cb (-H) H, ∑ r ∈ cb 0 s, ∑ e ∈ cb 0 2, tht s r e * G (c + e)
  --> ⊢ … ≤ ∑ c ∈ cb (-↑H) ↑H, ∑ r ∈ cb 0 ↑s, ∑ e ∈ cb 0 2, tht s r e * G (c + e)
  · rw [← sum_product']; refine le_of_eq (sum_nbij' (fun j : Z3 => (fun i => j i / s, fun i => j i % s)) (fun p i => p.2 i + s * p.1 i) ?_ ?_ ?_ ?_ ?_)
    --> ⊢ ∀ a ∈ cb (-↑H * ↑s) (↑H * ↑s), (fun i => a i / ↑s, fun i => a i % ↑s) ∈ cb (-↑H) ↑H ×ˢ cb 0 ↑s
    · simp +contextual [cb, Int.le_ediv_iff_mul_le sp, Int.ediv_lt_iff_lt_mul sp, Int.emod_nonneg _ sp.ne', Int.emod_lt_of_pos _ sp]
    --> ⊢ ∀ a ∈ cb (-↑H) ↑H ×ˢ cb 0 ↑s, (fun i => a.2 i + ↑s * a.1 i) ∈ cb (-↑H * ↑s) (↑H * ↑s)
    · simp [cb]; intro a b c d i; have := Int.add_one_le_of_lt (c i).2; /-> a b : Z3;  c : ∀ (a_1 : Fin 3), -↑H ≤ a a_1 ∧ a a_1 < ↑H;  d : ∀ (a : Fin 3), 0 ≤ b a ∧ b a < ↑s;  i : Fin 3;  this : a i + 1 ≤ ↑H  ⊢ -(↑H * ↑s) ≤ b i + ↑s * a i ∧ b i + ↑s * a i < ↑H * ↑s -/ constructor <;> nlinarith [c i, d i]
    --> ⊢ ∀ a ∈ cb (-↑H * ↑s) (↑H * ↑s), (fun i => (fun i => a i / ↑s, fun i => a i % ↑s).2 i + ↑s * (fun i => a i / ↑s, fun i => a i % ↑s).1 i) = a
    · simp [Int.emod_def]
    --> ⊢ ∀ a ∈ cb (-↑H) ↑H ×ˢ cb 0 ↑s, (fun i => (fun i => a.2 i + ↑s * a.1 i) i / ↑s, fun i => (fun i => a.2 i + ↑s * a.1 i) i % ↑s) = a
    · simp +contextual [cb, funext_iff, Int.add_mul_ediv_left _ _ sp.ne', Int.ediv_eq_zero_of_lt, Int.emod_eq_of_lt]
    --> ⊢ ∀ a ∈ cb (-↑H * ↑s) (↑H * ↑s), itp s G a = ∑ e ∈ cb 0 2, tht s (fun i => a i / ↑s, fun i => a i % ↑s).2 e * G ((fun i => a i / ↑s, fun i => a i % ↑s).1 + e)
    · simp [itp, tht]
  --> ⊢ ∑ c ∈ cb (-↑H) ↑H, ∑ r ∈ cb 0 ↑s, ∑ e ∈ cb 0 2, tht s r e * G (c + e) ≤ …
  simp only [mul_sum]; refine sum_le_sum fun c hc => ?_
  --> c : Z3;  hc : c ∈ cb (-↑H) ↑H
  --> ⊢ ∑ r ∈ cb 0 ↑s, ∑ e ∈ cb 0 2, tht s r e * G (c + e) ≤ ∑ i ∈ cb 0 2, ((↑s + 1) / 2) ^ 3 * G (c + i)
  rw [sum_comm]; refine sum_le_sum fun e he => ?_
  --> e : Z3;  he : e ∈ cb 0 2  ⊢ ∑ x ∈ cb 0 ↑s, tht s x e * G (c + e) ≤ ((↑s + 1) / 2) ^ 3 * G (c + e)
  rw [← sum_mul]; refine mul_le_mul_of_nonneg_right (tht_sum h e) (p _ (mem_bx.2 fun i => ?_))
  --> i : Fin 3  ⊢ |(c + e) i| ≤ ↑H
  simp [cb, abs_le] at hc he ⊢; have := hc i; have := he i; /-> hc : ∀ (a : Fin 3), -↑H ≤ c a ∧ c a < ↑H;  he : ∀ (a : Fin 3), 0 ≤ e a ∧ e a ≤ 1;  this✝ : -↑H ≤ c i ∧ c i < ↑H;  this : 0 ≤ e i ∧ e i ≤ 1  ⊢ -↑H ≤ c i + e i ∧ c i + e i ≤ ↑H -/ omega
lemma itp_good {V0 D W M} {s H : ℕ} (h : 0 < s) {G : Z3 → ℝ} (p : ∀ v ∈ bx H, GoodV V0 D W M v (G v)) (j) (hj : j ∈ cb (-H * s) (H * s)) :
    Good V0 (fun m => itp s (fun v => D (n2 v)) (j + (M * s) • m)) (fun m => itp s (fun v => W (n2 v)) (j + (M * s) • m)) (itp s G j) := by
  have sp : (0 : ℤ) < s := by omega
  intro V hV R hR γ g
  --> V : ℕ → ℝ;  hV : Adm V0 V;  R : ℕ;  hR : R ≥ 5;  γ : Z3 → Z3 → ℝ;  g : DS (bx R) γ
  --> ⊢ -itp s G j ≤ EV (bx R) V … … γ
  have e (F : Z3 → ℝ) (m : Z3) : itp s F (j + (M * s) • m) = itp s (fun v => F (v + M • m)) j := by
    sc e; congr 1; simp [tht, mul_right_comm _ (s : ℤ)]; congr 1; ext i; simp [mul_right_comm _ (s : ℤ), Int.add_mul_ediv_right _ _ sp.ne']; /-> e : Z3;  x✝ : e ∈ cb 0 2;  i : Fin 3  ⊢ j i / ↑s + ↑M * m i + e i = j i / ↑s + e i + ↑M * m i -/ ring
  rw [itp, ← sum_neg_distrib]; simp only [← mul_neg, e]
  --> ⊢ ∑ x ∈ cb 0 2, tht s j x * -G ((fun i => j i / ↑s) + x) ≤ EV (bx R) V (fun m => itp s (fun v => D (n2 (v + M • m))) j) (fun m => itp s (fun v => W (n2 (v + M • m))) j) γ
  refine (sum_le_sum fun e he => mul_le_mul_of_nonneg_left (p _ (mem_bx.2 fun i => ?_) V hV R hR γ g) (tht_nn h _ _)).trans_eq ?_
  --> e : Z3;  he : e ∈ cb 0 2;  i : Fin 3  ⊢ |((fun i => j i / ↑s) + e) i| ≤ ↑H
  · simp only [cb, Fintype.mem_piFinset, mem_Ico] at hj he
    --> hj : ∀ (a : Fin 3), -↑H * ↑s ≤ j a ∧ j a < ↑H * ↑s;  he : ∀ (a : Fin 3), 0 ≤ e a ∧ e a < 2
    have a := hj i; rw [← Int.le_ediv_iff_mul_le sp, ← Int.ediv_lt_iff_lt_mul sp] at a
    --> a : -↑H ≤ j i / ↑s ∧ j i / ↑s < ↑H
    have := he i; simp only [Pi.add_apply, abs_le]; /-> this : 0 ≤ e i ∧ e i < 2  ⊢ -↑H ≤ j i / ↑s + e i ∧ j i / ↑s + e i ≤ ↑H -/ omega
  --> ⊢ ∑ i ∈ cb 0 2, tht s j i * EV (bx R) V (fun m => D (n2 ((fun i => j i / ↑s) + i + M • m))) (fun m => W (n2 ((fun i => j i / ↑s) + i + M • m))) γ = …
  · simp only [EV, itp, mul_add, mul_sum, sum_mul, sum_add_distrib, mul_assoc]; congr 1; exact sum_comm; congr 1 <;> rw [sum3]
    --> ⊢ ∑ b ∈ bx R, ∑ c ∈ bx R, ∑ a ∈ cb 0 2, tht s j a * (V (n2 (b - c)) * γ b c) = ∑ x ∈ bx R, ∑ x_1 ∈ bx R, V (n2 (x - x_1)) * γ x x_1
    obtain ⟨x, -, -, k⟩ := itp_q h j
    --> x : ℝ;  k : ∀ (a b : ℝ), itp s (fun v => a + b * ↑(n2 v)) j = a + b * ((‖vec j‖ / ↑s) ^ 2 + x)
    have := k 1 0; simp [itp] at this; /-> this : ∑ x ∈ cb 0 2, tht s j x = 1 -/ simp only [← sum_mul, this, one_mul]
end W
end
-- Part O2
noncomputable section
open Finset Function Filter Topology MeasureTheory Real
set_option maxHeartbeats 500000
set_option exponentiation.threshold 5000
namespace W
section
variable {K : ℕ} [NeZero K]
def nr (h : ℝ) (q : Gm K) : ℝ := h * ‖vec (rp q)‖
lemma lam_eq {h : ℝ} (q : Gm K) : lam (2 * π / h / K) q = ∑ i, (2 - 2 * cos (2 * π / K * rp q i)) / (2 * π / h / K)^2 := by
  sc i; nth_rw 1 [← cz_rp q]; rw [co_cz]; /-> i : Fin 3;  x✝ : i ∈ univ  ⊢ (2 - 2 * cos (2 * π / ↑K * dot (vec (rp q)) (vec (Pi.single i 1)))) / (2 * π / h / ↑K) ^ 2 = … -/ fin_cases i <;> simp [dot_eq]
lemma lam_ge {h c : ℝ} (hp : 0 < h) (q : Gm K) (e : ∀ i, c * (2 * π / K * rp q i)^2 ≤ 2 - 2 * cos (2 * π / K * rp q i)) : c * nr h q^2 ≤ lam (2 * π / h / K) q := by
  have := NeZero.pos K
  --> this : 0 < K
  rw [lam_eq]; grw [← e]; simp only [nr, mul_pow, nsq, Fin.sum_univ_three, vec_ap]; apply le_of_eq; /-> ⊢ c * (h ^ 2 * (↑(rp q 0) ^ 2 + ↑(rp q 1) ^ 2 + ↑(rp q 2) ^ 2)) = c * ((2 * π / ↑K) ^ 2 * ↑(rp q 0) ^ 2) / (2 * π / h / ↑K) ^ 2 + c * ((2 * π / ↑K) ^ 2 * ↑(rp q 1) ^ 2) / (2 * π / h / ↑K) ^ 2 + c * ((2 * π / ↑K) ^ 2 * ↑(rp q 2) ^ 2) / (2 * π / h / ↑K) ^ 2 -/ field_simp
end
lemma lam_ev {h : ℝ} (hp : 0 < h) (A : ℝ) : ∀ᶠ K : ℕ in atTop, ∀ [NeZero K] (q : Gm K), 0.9999999 * min (nr h q^2) A ≤ lam (2 * π / h / K) q := by
  filter_upwards [tendsto_natCast_atTop_atTop.eventually_ge_atTop (1e5 * (√(3 * A) / h))] with K hK _ q
  --> K : ℕ;  hK : 1e5 * (√(3 * A) / h) ≤ ↑K;  q : Gm K
  have := NeZero.pos K
  --> this : 0 < K
  rcases le_total (3 * A) (nr h q^2) with e | e
  --> e : 3 * A ≤ nr h q ^ 2
  · refine le_trans (by linarith [min_le_right (nr h q^2) A, sq_nonneg (nr h q)]) (lam_ge (c := 0.4) hp q fun i => ?_)
    --> i : Fin 3  ⊢ 0.4 * (2 * π / ↑K * ↑(rp q i)) ^ 2 ≤ 2 - 2 * cos (2 * π / ↑K * ↑(rp q i))
    have a := rp_le q i; rify at a
    --> a : |↑(rp q i)| * 2 ≤ ↑K
    grw [cos_le_one_sub_mul_cos_sq (by rw [abs_mul, abs_of_pos (by positivity)]; field_simp; /-> ⊢ 2 * |↑(rp q i)| ≤ ↑K -/ linarith)]
    --> ⊢ 0.4 * (2 * π / ↑K * ↑(rp q i)) ^ 2 ≤ 2 - 2 * (1 - 2 / π ^ 2 * (2 * π / ↑K * ↑(rp q i)) ^ 2)
    generalize 2 * π / K * _ = x; grw [pi_lt_d2.le]; norm_num; /-> x : ℝ  ⊢ 2 / 5 * x ^ 2 ≤ 2 - 2 * (1 - 800 / 3969 * x ^ 2) -/ linarith [sq_nonneg x]
  --> e : nr h q ^ 2 ≤ 3 * A
  grw [min_le_left]; refine lam_ge hp q fun i => ?_
  --> i : Fin 3  ⊢ 0.9999999 * (2 * π / ↑K * ↑(rp q i)) ^ 2 ≤ 2 - 2 * cos (2 * π / ↑K * ↑(rp q i))
  have a : |2 * π / K * rp q i| ≤ 1e-4 := by
    have a := (le_div_iff₀' hp).2 (le_sqrt_of_sq_le e); have b := co_le (vec (rp q)) i
    --> a : ‖vec (rp q)‖ ≤ √(3 * A) / h;  b : |(vec (rp q)).ofLp i| ≤ ‖vec (rp q)‖
    rw [abs_mul, abs_of_pos (by positivity)]; grw [pi_le_four]; rw [vec_ap] at b; field_simp; /-> b : |↑(rp q i)| ≤ ‖vec (rp q)‖  ⊢ 2 * 4 * |↑(rp q i)| ≤ ↑K * 1e-4 -/ linarith
  generalize 2 * π / K * _ = x at *
  --> x : ℝ;  a : |x| ≤ 1e-4  ⊢ 0.9999999 * x ^ 2 ≤ 2 - 2 * cos x
  have b := (abs_le.1 (cos_bound (x := x) (by linarith))).2
  --> b : cos x - (1 - x ^ 2 / 2) ≤ |x| ^ 4 * (5 / 96)
  have : |x|^2 * |x|^2 ≤ 1e-4^2 * |x|^2 := by gcongr
  linarith [sq_abs x, sq_nonneg x]
def Sq {Γ : Type} [Fintype Γ] (P : Γ → Γ → ℝ) (k : Γ) : ℝ := ∑ l, P k l^2
section
variable {Γ : Type} [Fintype Γ] [AddCommGroup Γ] [DecidableEq Γ] [Ch Γ] {p : Γ → Γ → ℝ}
lemma DM.two (h : DM p) (k l) (a b : ℝ) : 2 * a * b * p k l ≤ a^2 * p k k + b^2 * p l l := by
  have := h.pos (dg (fun _ => a) k - dg (fun _ => b) l)
  --> this : 0 ≤ bil p (dg (fun x => a) k - dg (fun x => b) l) (dg (fun x => a) k - dg (fun x => b) l)
  simp only [bil_sub, bil_sub', bil_dg] at this; simp [dg, h.sym l k] at this; /-> this : p k l * (a * b) ≤ p k k * (a * a) - p k l * (b * a) + p l l * (b * b) -/ linarith
lemma DM.nn (h : DM p) (k) : 0 ≤ p k k := by linarith [h.two k k 1 0]
lemma DM.xi (h : DM p) (H k) : 0 ≤ Xi (mask H p) k := by
  have a := h.pos (dg 1 k - p k)
  --> a : 0 ≤ bil p (dg 1 k - p k) (dg 1 k - p k)
  simp only [bil_sub, bil_sub', h.comm (p k) (dg 1 k), bil_dg] at a; simp [dg, ← sq] at a
  --> a : ∑ x, p k x ^ 2 ≤ p k k - ∑ x, p k x ^ 2 + bil p (p k) (p k)
  have : ∑ l, mask H p k l^2 ≤ ∑ l, p k l^2 := sum_le_sum fun l _ => by unfold mask; /-> l : Γ;  x✝ : l ∈ univ  ⊢ (if k - l ∈ H then p k l else 0) ^ 2 ≤ p k l ^ 2 -/ split_ifs <;> simp [sq_nonneg]
  rw [Xi, mask_self]; /-> ⊢ 0 ≤ p k k - ∑ l, mask H p k l ^ 2 -/ linarith [h.le (p k)]
lemma xi_sq (H) (p : Γ → Γ → ℝ) (k) : p k k = Xi (mask H p) k + Sq (mask H p) k := by simp [Xi, Sq]
lemma Sq_nn (p : Γ → Γ → ℝ) (k) : 0 ≤ Sq p k := by unfold Sq; /-> ⊢ 0 ≤ ∑ l, p k l ^ 2 -/ positivity
end
lemma rp_ev (s : Finset Z3) : ∀ᶠ K : ℕ in atTop, ∀ m ∈ s, ∀ [NeZero K], rp (cz K m) = m :=
  s.eventually_all.2 fun m _ => (eventually_all.2 fun i => tendsto_natCast_atTop_atTop.eventually_gt_atTop (|m i| * 2)).mono fun K h _ => rp_cz h
lemma glob {h C : ℝ} (hp : 0 < h) (Cp : 0 ≤ C) {L : ℕ} {a : ℤ} (ap : 0 < a) (hL : L = 2 * a) {V0 V} (hV : Adm V0 V) (Rv : ℕ) (sV : ∀ G ∉ bx Rv, V (n2 G) = 0)
    (d w val : Z3 → ℝ) (cX cS : ℝ → ℝ) (bd : ∀ r, -C ≤ cX r ∧ -C ≤ cS r) (wp : ∀ k, 0 ≤ w k)
    (hd : ∀ k, d k ≤ 0.4999995 * (h * ‖vec k‖)^2 + cX (h * ‖vec k‖) ∧ d k + w k ≤ 0.4999995 * (h * ‖vec k‖)^2 + cS (h * ‖vec k‖))
    (g : ∀ j ∈ cb (-a) a, Good V0 (fun m => d (j + L • m)) (fun m => w (j + L • m)) (val j)) :
    ∀ᶠ K : ℕ in atTop, ∀ [NeZero K] (H : AddSubgroup (Gm K)) (p : Gm K → Gm K → ℝ), DM p → (∀ m, cz K (L • m) ∈ H) →
      -∑ j ∈ cb (-a) a, val j ≤ ∑ k, (((1 - 1e-9) * lam (2 * π / h / K) k / 2 + 1e-6) * p k k + cX (nr h k) * Xi (mask H p) k + cS (nr h k) * Sq (mask H p) k)
        + ∑ G ∈ bx Rv, V (n2 G) * rho p (cz K (L • G)) := by
  let E := fun x : Z3 × Z3 => x.1 + L • x.2
  obtain ⟨V1, hV1⟩ : ∃ v, ∑ G ∈ bx Rv, |V (n2 G)| = v := ⟨_, rfl⟩
  have V1p : 0 ≤ V1 := by rw [← hV1]; /-> ⊢ 0 ≤ ∑ G ∈ bx Rv, |V (n2 G)| -/ positivity
  obtain ⟨Bg, hB⟩ : ∃ v, 1e6 * (V1 + 1)^2 = v := ⟨_, rfl⟩
  have Bp : 0 ≤ Bg := by rw [← hB]; /-> ⊢ 0 ≤ 1e6 * (V1 + 1) ^ 2 -/ positivity
  obtain ⟨Q, hQ⟩ := exists_nat_ge (√(1e7 * (Bg + C)) / h)
  --> Q : ℕ;  hQ : √(1e7 * (Bg + C)) / h ≤ ↑Q
  obtain ⟨R, R5, hR⟩ : ∃ R, 5 ≤ R ∧ ∀ k ∈ bx Q, ∃ x ∈ cb (-a) a ×ˢ bx R, E x = k := by
    refine ((eventually_ge_atTop 5).and ((bx Q).eventually_all.2 fun k _ => ?_)).exists
    --> k : Z3;  x✝ : k ∈ bx Q  ⊢ ∀ᶠ (x : ℕ) in atTop, ∃ x_1 ∈ cb (-a) a ×ˢ bx x, E x_1 = k
    filter_upwards [bx_top.eventually_ge_atTop {fun i => (k i + a) / L}] with R hR
    --> R : ℕ;  hR : {fun i => (k i + a) / ↑L} ⊆ bx R  ⊢ ∃ x ∈ cb (-a) a ×ˢ bx R, E x = k
    refine ⟨(fun i => (k i + a) % L - a, fun i => (k i + a) / L), mem_product.2 ⟨Fintype.mem_piFinset.2 fun i => mem_Ico.2 ?_, by simpa using hR⟩, by ext; simp [E, Int.emod_def]; /-> x✝ : Fin 3  ⊢ k x✝ + a - ↑L * ((k x✝ + a) / ↑L) - a + ↑L * ((k x✝ + a) / ↑L) = k x✝ -/ ring⟩
    --> i : Fin 3
    --> ⊢ -a ≤ (fun i => (k i + a) % ↑L - a, fun i => (k i + a) / ↑L).1 i ∧ (fun i => (k i + a) % ↑L - a, fun i => (k i + a) / ↑L).1 i < a
    have := Int.emod_nonneg (k i + a) (b := L) (by omega); have := Int.emod_lt_of_pos (k i + a) (b := L) (by omega); dsimp only; /-> this✝ : 0 ≤ (k i + a) % ↑L;  this : (k i + a) % ↑L < ↑L  ⊢ -a ≤ (k i + a) % ↑L - a ∧ (k i + a) % ↑L - a < a -/ omega
  obtain ⟨A, A1, A2⟩ := ((eventually_ge_atTop (1e7 * (Bg + C))).and ((cb (-a) a ×ˢ bx (R + Rv)).eventually_all.2 fun x _ => eventually_ge_atTop ((h * ‖vec (E x)‖)^2))).exists
  --> A : ℝ;  A1 : 1e7 * (Bg + C) ≤ A;  A2 : ∀ i ∈ cb (-a) a ×ˢ bx (R + Rv), (h * ‖vec (E i)‖) ^ 2 ≤ A
  filter_upwards [lam_ev hp A, rp_ev ((cb (-a) a ×ˢ bx (R + Rv)).image E)] with K hl hr _ H p dm hH
  --> K : ℕ;  hl : ∀ [inst : NeZero K] (q : Gm K), 0.9999999 * min (nr h q ^ 2) A ≤ lam (2 * π / h / ↑K) q
  --> hr : ∀ m ∈ image E (cb (-a) a ×ˢ bx (R + Rv)), ∀ [NeZero K], rp (cz K m) = m;  H : AddSubgroup (Gm K)
  --> p : Gm K → Gm K → ℝ;  dm : DM p;  hH : ∀ (m : Z3), cz K (L • m) ∈ H
  let e := fun x => cz K (E x)
  replace hr : ∀ x ∈ cb (-a) a ×ˢ bx (R + Rv), rp (e x) = E x := fun x k => hr _ (mem_image_of_mem E k)
  have inj : Set.InjOn e (cb (-a) a ×ˢ bx (R + Rv) : Finset _) := by
    intro x hx y hy k
    --> x : Z3 × Z3;  hx : x ∈ ↑(cb (-a) a ×ˢ bx (R + Rv));  y : Z3 × Z3
    --> hy : y ∈ ↑(cb (-a) a ×ˢ bx (R + Rv));  k : e x = e y  ⊢ x = y
    have k := congrArg rp k; rw [hr x hx, hr y hy] at k
    --> k : E x = E y
    have : x.2 = y.2 := by
      ext i; have k := congrFun k i; simp [cb, E, hL] at hx hy k
      --> i : Fin 3;  hx : (∀ (i : Fin 3), -a ≤ x.1 i ∧ x.1 i < a) ∧ x.2 ∈ bx (R + Rv)
      --> hy : (∀ (i : Fin 3), -a ≤ y.1 i ∧ y.1 i < a) ∧ y.2 ∈ bx (R + Rv)
      --> k : x.1 i + 2 * a * x.2 i = y.1 i + 2 * a * y.2 i  ⊢ x.2 i = y.2 i
      apply le_antisymm <;> apply Int.le_of_lt_add_one <;> nlinarith only [k, hx.1 i, hy.1 i, ap]
    exact Prod.ext (by simpa [E, this] using k) this
  --> inj : Set.InjOn e ↑(cb (-a) a ×ˢ bx (R + Rv))
  have sub : cb (-a) a ×ˢ bx R ⊆ cb (-a) a ×ˢ bx (R + Rv) := product_subset_product_right (bx_mono (by omega))
  set D := cb (-a) a ×ˢ bx (R + Rv)
  set D' := (cb (-a) a ×ˢ bx R).image e
  have es (j m n) : e (j, m) - e (j, n) = cz K (L • (m - n)) := by ext; simp [e, E]; /-> x✝ : Fin 3  ⊢ ↑L * ↑(m x✝) - ↑L * ↑(n x✝) = ↑L * (↑(m x✝) - ↑(n x✝)) -/ ring
  have far (k) (hk : k ∉ D') : 1e7 * (Bg + C) ≤ min (nr h k^2) A := by
    refine le_min ?_ A1; contrapose! hk
    --> hk : nr h k ^ 2 < 1e7 * (Bg + C)  ⊢ k ∈ D'
    obtain ⟨x, a, b⟩ := hR _ (bx_of (((le_div_iff₀' hp).2 (le_sqrt_of_sq_le hk.le)).trans hQ))
    --> ap : 0 < a✝;  hL : ↑L = 2 * a✝
    --> g : ∀ j ∈ cb (-a✝) a✝, Good V0 (fun m => d (j + L • m)) (fun m => w (j + L • m)) (val j)
    --> hR : ∀ k ∈ bx Q, ∃ x ∈ cb (-a✝) a✝ ×ˢ bx R, E x = k;  sub : cb (-a✝) a✝ ×ˢ bx R ⊆ D;  x : Z3 × Z3
    --> a : x ∈ cb (-a✝) a✝ ×ˢ bx R;  b : E x = rp k
    exact mem_image.2 ⟨x, a, by simp only [e, b, cz_rp]⟩
  have s1 : -∑ j ∈ cb (-a) a, val j ≤ ∑ k ∈ D.image e, (d (rp k) * p k k + w (rp k) * Sq (mask H p) k) + ∑ G ∈ bx Rv, V (n2 G) * ∑ k ∈ (D.filter (·.2 - G ∈ bx (R + Rv))).image e, p k (k - cz K (L • G)) := by
    simp only [sum_image inj, sum_image (inj.mono (coe_subset.2 (filter_subset _ _))), sum_filter, mul_sum]
    --> ⊢ -∑ j ∈ cb (-a) a, val j ≤ ∑ x ∈ D, (d (rp (e x)) * p (e x) (e x) + w (rp (e x)) * Sq (mask H p) (e x)) + ∑ x ∈ bx Rv, ∑ i ∈ D, V (n2 x) * if i.2 - x ∈ bx (R + Rv) then p (e i) (e i - cz K (L • x)) else 0
    rw [sum_comm, ← sum_add_distrib, sum_product, ← sum_neg_distrib]
    --> ⊢ ∑ x ∈ cb (-a) a, -val x ≤ ∑ x ∈ cb (-a) a, ∑ y ∈ bx (R + Rv), (d (rp (e (x, y))) * p (e (x, y)) (e (x, y)) + w (rp (e (x, y))) * Sq (mask H p) (e (x, y)) + ∑ x_1 ∈ bx Rv, V (n2 x_1) * if (x, y).2 - x_1 ∈ bx (R + Rv) then p (e (x, y)) (e (x, y) - cz K (L • x_1)) else 0)
    refine sum_le_sum fun j hj => ?_
    --> j : Z3;  hj : j ∈ cb (-a) a
    --> ⊢ -val j ≤ ∑ y ∈ bx (R + Rv), (d (rp (e (j, y))) * p (e (j, y)) (e (j, y)) + w (rp (e (j, y))) * Sq (mask H p) (e (j, y)) + ∑ x ∈ bx Rv, V (n2 x) * if (j, y).2 - x ∈ bx (R + Rv) then p (e (j, y)) (e (j, y) - cz K (L • x)) else 0)
    have i : Set.InjOn (fun m => e (j, m)) (bx (R + Rv)) := fun m a n b k => congrArg Prod.snd (inj (mk_mem_product hj a) (mk_mem_product hj b) k)
    refine (g j hj V hV (R + Rv) (by omega) _ (dm.ds.pull _ _ i (by simp))).trans (sum_le_sum fun m hm => ?_)
    --> m : Z3;  hm : m ∈ bx (R + Rv)  ⊢ (long)
    rw [hr _ (mk_mem_product hj hm), sum_add_distrib, ← add_assoc, add_right_comm, ← mul_sum]
    refine add_le_add (add_le_add le_rfl (mul_le_mul_of_nonneg_left ?_ (wp _))) (le_of_eq ?_)
    --> ⊢ ∑ i ∈ bx (R + Rv), (fun a b => p (e (j, a)) (e (j, b))) m i ^ 2 ≤ Sq (mask H p) (e (j, m))
    · refine le_trans ?_ (sum_le_univ_sum_of_nonneg (s := (bx (R + Rv)).image fun m => e (j, m)) fun _ => sq_nonneg _)
      --> ⊢ … ≤ ∑ x ∈ image (fun m => e (j, m)) (bx (R + Rv)), mask H p (e (j, m)) x ^ 2
      simp only [sum_image i, mask, es, hH, if_true, le_rfl]
    --> ⊢ ∑ x ∈ bx (R + Rv), V (n2 (m - x)) * (fun a b => p (e (j, a)) (e (j, b))) m x = ∑ x ∈ bx Rv, V (n2 x) * if (j, m).2 - x ∈ bx (R + Rv) then p (e (j, m)) (e (j, m) - cz K (L • x)) else 0
    · simp only [mul_ite, mul_zero]; rw [← sum_filter, ← sum_filter_of_ne (p := (m - · ∈ bx Rv)) (s := bx (R + Rv)) fun n _ k => by contrapose! k; /-> n : Z3;  x✝ : n ∈ bx (R + Rv);  k : m - n ∉ bx Rv  ⊢ V (n2 (m - n)) * p (e (j, m)) (e (j, n)) = 0 -/ simp [sV _ k]]
      --> ⊢ ∑ x ∈ bx (R + Rv) with m - x ∈ bx Rv, V (n2 (m - x)) * p (e (j, m)) (e (j, x)) = ∑ a ∈ bx Rv with m - a ∈ bx (R + Rv), V (n2 a) * p (e (j, m)) (e (j, m) - cz K (L • a))
      refine sum_equiv (Equiv.subLeft m) (by simp [and_comm]) fun n _ => ?_
      --> n : Z3;  x✝ : n ∈ {x ∈ bx (R + Rv) | m - x ∈ bx Rv}
      --> ⊢ V (n2 (m - n)) * p (e (j, m)) (e (j, n)) = V (n2 ((Equiv.subLeft m) n)) * p (e (j, m)) (e (j, m) - cz K (L • (Equiv.subLeft m) n))
      simp only [Equiv.subLeft_apply, ← es j, sub_sub_cancel]
  have s2 (G) (hG : G ∈ bx Rv) : |∑ k ∈ (D.filter (·.2 - G ∈ bx (R + Rv))).image e, p k (k - cz K (L • G)) - rho p (cz K (L • G))| ≤ (Bg * ∑ k ∈ D'ᶜ, p k k + 1e-6 * ∑ k, p k k) / (V1 + 1) := by
    have : D' ⊆ (D.filter (·.2 - G ∈ bx (R + Rv))).image e := image_subset_image fun x k => mem_filter.2 ⟨sub k, bx_sub (mem_product.1 k).2 hG⟩
    generalize image e (D.filter (·.2 - G ∈ bx (R + Rv))) = u at this ⊢; generalize cz K _ = q
    --> u : Finset (Gm K);  this : D' ⊆ u;  q : Gm K
    --> ⊢ |∑ k ∈ u, p k (k - q) - rho p q| ≤ (Bg * ∑ k ∈ D'ᶜ, p k k + 1e-6 * ∑ k, p k k) / (V1 + 1)
    rw [rho, ← sum_add_sum_compl u, sub_add_cancel_left, abs_neg, sshift (-q), le_div_iff₀ (by positivity)]
    --> ⊢ |∑ i ∈ uᶜ, p i (i - q)| * (V1 + 1) ≤ Bg * ∑ k ∈ D'ᶜ, p k k + 1e-6 * ∑ k, p (k + -q) (k + -q)
    grw [abs_sum_le_sum_abs, ← sum_le_sum_of_subset_of_nonneg (compl_subset_compl.2 this) fun k _ _ => dm.nn k, ← sum_le_univ_sum_of_nonneg (s := uᶜ) fun k => dm.nn (k + -q), ← hB]
    --> ⊢ (∑ i ∈ uᶜ, |p i (i - q)|) * (V1 + 1) ≤ 1e6 * (V1 + 1) ^ 2 * ∑ i ∈ uᶜ, p i i + 1e-6 * ∑ x ∈ uᶜ, p (x + -q) (x + -q)
    sin1; refine sum_le_sum fun k _ => ?_
    --> k : Gm K;  x✝ : k ∈ uᶜ
    --> ⊢ |p k (k - q)| * (V1 + 1) ≤ 1e6 * (V1 + 1) ^ 2 * p k k + 1e-6 * p (k + -q) (k + -q)
    rw [← sub_eq_add_neg]
    --> ⊢ |p k (k - q)| * (V1 + 1) ≤ 1e6 * (V1 + 1) ^ 2 * p k k + 1e-6 * p (k - q) (k - q)
    rcases abs_choice (p k (k - q)) with e | e <;> rw [e] <;> linarith only [dm.two k (k - q) (1000 * (V1 + 1)) 5e-4, dm.two k (k - q) (-1000 * (V1 + 1)) 5e-4, dm.nn (k - q)]
  have s3 := sum_le_sum fun G hG => (le_abs_self _).trans ((abs_mul _ _).trans_le (mul_le_mul_of_nonneg_left (s2 G hG) (abs_nonneg (V (n2 G)))))
  --> s3 : ∑ i ∈ bx Rv, V (n2 i) * (∑ k ∈ image e ({x ∈ D | x.2 - i ∈ bx (R + Rv)}), p k (k - cz K (L • i)) - rho p (cz K (L • i))) ≤ ∑ i ∈ bx Rv, |V (n2 i)| * ((Bg * ∑ k ∈ D'ᶜ, p k k + 1e-6 * ∑ k, p k k) / (V1 + 1))
  rw [← sum_mul, hV1] at s3
  --> s3 : ∑ i ∈ bx Rv, V (n2 i) * (∑ k ∈ image e ({x ∈ D | x.2 - i ∈ bx (R + Rv)}), p k (k - cz K (L • i)) - rho p (cz K (L • i))) ≤ V1 * ((Bg * ∑ k ∈ D'ᶜ, p k k + 1e-6 * ∑ k, p k k) / (V1 + 1))
  replace s3 := s3.trans (mul_le_mul_of_nonneg_right (lt_add_one V1).le (by have := dm.nn; have := sum_nonneg (s := D'ᶜ) fun k _ => dm.nn k; have := sum_nonneg (s := univ) fun k _ => dm.nn k; /-> this✝¹ : ∀ (k : Gm K), 0 ≤ p k k;  this✝ : 0 ≤ ∑ i ∈ D'ᶜ, p i i;  this : 0 ≤ ∑ i, p i i  ⊢ 0 ≤ (Bg * ∑ k ∈ D'ᶜ, p k k + 1e-6 * ∑ k, p k k) / (V1 + 1) -/ positivity))
  --> s3 : … ≤ (V1 + 1) * …
  rw [mul_div_cancel₀ _ (by positivity)] at s3; simp only [mul_sub, sum_sub_distrib] at s3
  --> s3 : ∑ x ∈ bx Rv, V (n2 x) * ∑ k ∈ image e ({x_1 ∈ D | x_1.2 - x ∈ bx (R + Rv)}), p k (k - cz K (L • x)) - ∑ x ∈ bx Rv, V (n2 x) * rho p (cz K (L • x)) ≤ Bg * ∑ k ∈ D'ᶜ, p k k + 1e-6 * ∑ k, p k k
  suffices ∑ k ∈ D.image e, (d (rp k) * p k k + w (rp k) * Sq (mask H p) k) + (Bg * ∑ k ∈ D'ᶜ, p k k + 1e-6 * ∑ k, p k k) ≤
    ∑ k, (((1 - 1e-9) * lam (2 * π / h / K) k / 2 + 1e-6) * p k k + cX (nr h k) * Xi (mask H p) k + cS (nr h k) * Sq (mask H p) k) by linarith only [this, s1, s3]
  rw [← Fintype.sum_ite_mem (D.image e), ← Fintype.sum_ite_mem D'ᶜ]; sin1; refine sum_le_sum fun k _ => ?_
  --> k : Gm K;  x✝ : k ∈ univ
  --> ⊢ (if k ∈ image e D then d (rp k) * p k k + w (rp k) * Sq (mask H p) k else 0) + ((Bg * if k ∈ D'ᶜ then p k k else 0) + 1e-6 * p k k) ≤ … + cS (nr h k) * Sq (mask H p) k
  have key (d w b t x y : ℝ) (h1 : d + b ≤ t + x) (h2 : d + w + b ≤ t + y) : d * p k k + w * Sq (mask H p) k + (b * p k k + 1e-6 * p k k) ≤ (t + 1e-6) * p k k + x * Xi (mask H p) k + y * Sq (mask H p) k := by
    rw [xi_sq H p k]; /-> ⊢ d * (Xi (mask H p) k + Sq (mask H p) k) + w * Sq (mask H p) k + (b * (Xi (mask H p) k + Sq (mask H p) k) + 1e-6 * (Xi (mask H p) k + Sq (mask H p) k)) ≤ (t + 1e-6) * (Xi (mask H p) k + Sq (mask H p) k) + x * Xi (mask H p) k + y * Sq (mask H p) k -/ linarith only [mul_le_mul_of_nonneg_right h1 (dm.xi H k), mul_le_mul_of_nonneg_right h2 (Sq_nn (mask H p) k)]
  have l := hl k; obtain ⟨b1, b2⟩ := bd (nr h k)
  --> l : 0.9999999 * min (nr h k ^ 2) A ≤ lam (2 * π / h / ↑K) k;  b1 : -C ≤ cX (nr h k)
  --> b2 : -C ≤ cS (nr h k)
  obtain ⟨d1, d2⟩ := hd (rp k); rw [← nr] at d1 d2
  --> d1 : d (rp k) ≤ 0.4999995 * nr h k ^ 2 + cX (nr h k)
  --> d2 : d (rp k) + w (rp k) ≤ 0.4999995 * nr h k ^ 2 + cS (nr h k)
  by_cases c : k ∈ D.image e
  --> c : k ∈ image e D
  · have m : min (nr h k^2) A = nr h k^2 := by obtain ⟨x, a, rfl⟩ := mem_image.1 c; rw [nr, hr x a]; exact min_eq_left (A2 x a)
    rw [if_pos c]; split_ifs with f
    --> f : k ∈ D'ᶜ  ⊢ … + (Bg * p k k + 1e-6 * p k k) ≤ …
    · apply key <;> linarith only [far k (mem_compl.1 f), m, l, d1, d2, Cp, Bp]
    --> f : k ∉ D'ᶜ  ⊢ … + (Bg * 0 + 1e-6 * p k k) ≤ …
    · rw [mul_zero, ← zero_mul (p k k)]; /-> ⊢ … + (0 * p k k + 1e-6 * p k k) ≤ … -/ apply key <;> linarith only [m, l, d1, d2, sq_nonneg (nr h k)]
  --> c : k ∉ image e D
  · have f : k ∉ D' := fun f => c (image_subset_image sub f)
    rw [if_neg c, if_pos (mem_compl.2 f)]
    --> ⊢ 0 + (Bg * p k k + 1e-6 * p k k) ≤ …
    refine le_trans (by simp) (key 0 0 Bg _ _ _ ?_ ?_) <;> linarith only [far k f, l, b1, b2, Cp, Bp]
def gg : ℝ := 2 * π / 0.3
lemma ggp : 0 < gg := by unfold gg; positivity
def OB (V0 : ℕ → ℝ) (cX cS : ℝ → ℝ) (val : ℝ) (M : ℕ) : Prop := ∀ s : ℕ, 10^12 ≤ s → ∀ L, L = M * s → ∀ V, Adm V0 V → ∀ Rv, (∀ G ∉ bx Rv, V (n2 G) = 0) →
  ∀ᶠ K : ℕ in atTop, ∀ [NeZero K] (H : AddSubgroup (Gm K)) (p : Gm K → Gm K → ℝ), DM p → (∀ m, cz K (L • m) ∈ H) →
      -(L^3 * val) ≤ ∑ k, (((1 - 1e-9) * lam (0.3 * L / K) k / 2 + 1e-6) * p k k + cX (nr (gg / L) k) * Xi (mask H p) k + cS (nr (gg / L) k) * Sq (mask H p) k)
        + ∑ G ∈ bx Rv, V (n2 G) * rho p (cz K (L • G))
lemma OB.mk {V0 cX cS gX gS} {H : ℕ} (Hp : 0 < H) {G : Z3 → ℝ} {val : ℝ} (bd : ∀ r, -10000 ≤ cX r ∧ -10000 ≤ cS r) (m1 : Minor (gg / (2 * H)) gX cX) (m2 : Minor (gg / (2 * H)) gS cS) (le : ∀ z, gX z ≤ gS z)
    (g : ∀ v ∈ bx H, GoodV V0 (fun z => kz (gg / (2 * H)) z + gX z) (fun z => gS z - gX z) (2 * H) v (G v))
    (hv : 1.000000001 * (∑ c ∈ cb (-H) H, ∑ e ∈ cb 0 2, G (c + e)) / (4 * H)^3 ≤ val) : OB V0 cX cS val (2 * H) := by
  rintro s hs L rfl V hV Rv sV
  --> s : ℕ;  hs : 10 ^ 12 ≤ s;  V : ℕ → ℝ;  hV : Adm V0 V;  Rv : ℕ;  sV : ∀ G ∉ bx Rv, V (n2 G) = 0
  --> ⊢ ∀ᶠ (K : ℕ) in atTop, ∀ [inst : NeZero K] (H_1 : AddSubgroup (Gm K)) (p : Gm K → Gm K → ℝ), DM p → (∀ (m : Z3), cz K ((2 * H * s) • m) ∈ H_1) → -(↑(2 * H * s) ^ 3 * val) ≤ ∑ k, (((1 - 1e-9) * lam (0.3 * ↑(2 * H * s) / ↑K) k / 2 + 1e-6) * p k k + cX (nr (gg / ↑(2 * H * s)) k) * Xi (mask H_1 p) k + cS (nr (gg / ↑(2 * H * s)) k) * Sq (mask H_1 p) k) + ∑ G ∈ bx Rv, V (n2 G) * rho p (cz K ((2 * H * s) • G))
  have sp : 0 < s := by omega
  have := ggp
  --> this : 0 < gg
  have e1 : 2 * π / (gg / (2 * H * s : ℕ)) = 0.3 * (2 * H * s : ℕ) := by unfold gg; /-> ⊢ 2 * π / (2 * π / 0.3 / ↑(2 * H * s)) = 0.3 * ↑(2 * H * s) -/ field_simp
  have e2 (x : ℝ) : gg / (2 * H * s : ℕ) * x = gg / (2 * H) * (x / s) := by push_cast; /-> ⊢ gg / (2 * ↑H * ↑s) * x = gg / (2 * ↑H) * (x / ↑s) -/ ring
  refine (glob (h := gg / (2 * H * s : ℕ)) (L := 2 * H * s) (a := H * s) (by positivity) (by simp) (by positivity) (by push_cast; ring) hV Rv sV
    (itp s fun v => kz (gg / (2 * H)) (n2 v) + gX (n2 v)) (itp s fun v => gS (n2 v) - gX (n2 v)) (itp s G) cX cS bd
    (fun k => sum_nonneg fun e _ => mul_nonneg (tht_nn sp _ _) (sub_nonneg.2 (le _))) (fun k => ?_) (fun j hj => itp_good sp g j (by simpa using hj))).mono fun K h _ A p a b => ?_
  --> k : Z3
  --> ⊢ itp s (fun v => kz (gg / (2 * ↑H)) (n2 v) + gX (n2 v)) k ≤ 0.4999995 * (gg / ↑(2 * H * s) * ‖vec k‖) ^ 2 + cX (gg / ↑(2 * H * s) * ‖vec k‖) ∧ itp s (fun v => kz (gg / (2 * ↑H)) (n2 v) + gX (n2 v)) k + itp s (fun v => gS (n2 v) - gX (n2 v)) k ≤ 0.4999995 * (gg / ↑(2 * H * s) * ‖vec k‖) ^ 2 + cS (gg / ↑(2 * H * s) * ‖vec k‖)
  · rw [e2]; /-> ⊢ … ≤ 0.4999995 * (gg / (2 * ↑H) * (‖vec k‖ / ↑s)) ^ 2 + cX (gg / (2 * ↑H) * (‖vec k‖ / ↑s)) ∧ … ≤ 0.4999995 * (gg / (2 * ↑H) * (‖vec k‖ / ↑s)) ^ 2 + cS (gg / (2 * ↑H) * (‖vec k‖ / ↑s)) -/ exact ⟨m1.le (by positivity) sp k, le_trans (le_of_eq (by simp only [itp]; sin1; sring)) (m2.le (by positivity) sp k)⟩
  --> K : ℕ
  --> h : ∀ [inst : NeZero K] (H_1 : AddSubgroup (Gm K)) (p : Gm K → Gm K → ℝ), DM p → (∀ (m : Z3), cz K ((2 * H * s) • m) ∈ H_1) → -∑ j ∈ cb (-(↑H * ↑s)) (↑H * ↑s), itp s G j ≤ ∑ k, (((1 - 1e-9) * lam (2 * π / (gg / ↑(2 * H * s)) / ↑K) k / 2 + 1e-6) * p k k + cX (nr (gg / ↑(2 * H * s)) k) * Xi (mask H_1 p) k + cS (nr (gg / ↑(2 * H * s)) k) * Sq (mask H_1 p) k) + ∑ G ∈ bx Rv, V (n2 G) * rho p (cz K ((2 * H * s) • G))
  --> x✝ : NeZero K;  A : AddSubgroup (Gm K);  p : Gm K → Gm K → ℝ;  a : DM p
  --> b : ∀ (m : Z3), cz K ((2 * H * s) • m) ∈ A
  --> ⊢ -(↑(2 * H * s) ^ 3 * val) ≤ ∑ k, (… + cX (nr (gg / ↑(2 * H * s)) k) * Xi (mask A p) k + cS (nr (gg / ↑(2 * H * s)) k) * Sq (mask A p) k) + …
  rw [← e1]; refine le_trans ?_ (h A p a b)
  --> ⊢ -(↑(2 * H * s) ^ 3 * val) ≤ -∑ j ∈ cb (-(↑H * ↑s)) (↑H * ↑s), itp s G j
  have i := itp_sum sp G fun v k => Good.nn (g v k) hV
  --> i : ∑ j ∈ cb (-↑H * ↑s) (↑H * ↑s), itp s G j ≤ ((↑s + 1) / 2) ^ 3 * ∑ c ∈ cb (-↑H) ↑H, ∑ e ∈ cb 0 2, G (c + e)
  have z := (sum_nonneg fun j hj => (itp_good sp g j hj).nn hV).trans i
  --> z : 0 ≤ ((↑s + 1) / 2) ^ 3 * ∑ c ∈ cb (-↑H) ↑H, ∑ e ∈ cb 0 2, G (c + e)
  rw [mul_nonneg_iff_of_pos_left (by positivity)] at z
  --> z : 0 ≤ ∑ c ∈ cb (-↑H) ↑H, ∑ e ∈ cb 0 2, G (c + e)
  have : (s + 1 : ℝ) ≤ 1.0000000001 * s := by rify at hs; /-> hs : 10 ^ 12 ≤ ↑s -/ linarith
  rw [neg_mul] at i; grw [i, ← hv, this]; generalize ∑ c ∈ cb (-H) H, ∑ e ∈ cb 0 2, G (c + e) = x at z; push_cast; field_simp; /-> i : ∑ j ∈ cb (-(↑H * ↑s)) (↑H * ↑s), itp s G j ≤ ((↑s + 1) / 2) ^ 3 * ∑ c ∈ cb (-↑H) ↑H, ∑ e ∈ cb 0 2, G (c + e);  x : ℝ;  z : 0 ≤ x  ⊢ -(2 ^ 6 * 1.000000001 * x) ≤ -(x * 4 ^ 3 * 1.0000000001 ^ 3) -/ linarith
end W
end
-- Part L1
noncomputable section
open Finset Function Filter Topology MeasureTheory Real
set_option maxHeartbeats 500000
set_option exponentiation.threshold 5000
namespace W
def vv (h : ℝ) : ℝ := (h / (2 * π))^3
def CB (f : ℝ → ℝ) (T : ℝ) (g : ℝ → ℝ → ℝ) (U : ℝ → ℝ) : Prop := ∀ h > 0, h ≤ d0 → ∀ (K : ℕ) [NeZero K], 1000 ≤ h * K →
  ∑ q : Gm K, f (nr h q) * vv h ≤ T → ∀ k : Gm K, ∑ l, f (nr h (k - l)) * vv h * g (nr h k) (nr h l) ≤ U (nr h k)
def SB (g : ℝ → ℝ) (U : ℝ) : Prop := ∀ h > 0, h ≤ d0 → ∀ (K : ℕ) [NeZero K], 1000 ≤ h * K → ∑ l : Gm K, vv h * g (nr h l) ≤ U
lemma nr_neg {K} [NeZero K] (h) (q : Gm K) : nr h (-q) = nr h q := by simp only [nr, ← n2_sqrt, n2, rp, Pi.neg_apply, ZMod.natAbs_valMinAbs_neg]
lemma schur {ι : Type} [Fintype ι] (A : ι → ι → ℝ) (h : ∀ k l, A k l = A l k) (f x : ι → ℝ) (p : ∀ k, 0 < f k) : bil A x x ≤ ∑ k, (∑ l, |A k l| * f l) / f k * x k^2 := by
  rw [← sub_nonneg, bil]; sin1; refine le_of_mul_le_mul_left ?_ two_pos; rw [mul_zero, two_mul]; nth_rw 1 [sum_comm]
  --> ⊢ 0 ≤ ∑ y, ∑ x_1, (|A x_1 y| * f y / f x_1 * x x_1 ^ 2 - A x_1 y * (x x_1 * x y)) + ∑ x_1, ∑ x_2, (|A x_1 x_2| * f x_2 / f x_1 * x x_1 ^ 2 - A x_1 x_2 * (x x_1 * x x_2))
  sin1; refine sum_nonneg fun a _ => sum_nonneg fun b _ => ?_
  --> a : ι;  x✝¹ : a ∈ univ;  b : ι;  x✝ : b ∈ univ
  --> ⊢ 0 ≤ |A b a| * f a / f b * x b ^ 2 - A b a * (x b * x a) + (|A a b| * f b / f a * x a ^ 2 - A a b * (x a * x b))
  have := p a; have := p b
  --> this✝ : 0 < f a;  this : 0 < f b
  rw [h b]; generalize A a b = v; field_simp
  --> v : ℝ
  --> ⊢ 0 * f a * f b ≤ f a * x b * (|v| * f a * x b - f b * v * x a) + f b * x a * (|v| * f b * x a - f a * x b * v)
  linarith only [mul_nonneg (sub_nonneg.2 (le_abs_self v)) (sq_nonneg (f b * x a + f a * x b)), mul_nonneg (sub_nonneg.2 (neg_le_abs v)) (sq_nonneg (f b * x a - f a * x b))]
lemma exM_le {Γ D : Type} [Fintype D] [Fintype Γ] [AddCommGroup Γ] [DecidableEq Γ] [Ch Γ] (P F : Γ → Γ → ℝ) (a b : D → Γ → ℝ) (u n f U1 U2 U3 U4 : Γ → ℝ)
    (hF : ∀ k l, ∑ d, a d k * b d l = F k l) (ue : ∀ q, u (-q) = u q) (up : ∀ q, 0 ≤ u q) (fp : ∀ k, 0 < f k) (Pp : ∀ k, 0 ≤ P k k) (Xp : ∀ k, 0 ≤ Xi P k)
    (h1 : ∀ k, ∑ l, u (k - l) * F k l ≤ U1 k) (h2 : ∀ k, ∑ l, u (k - l) * ((F k l + F l k) * n l) ≤ U2 k)
    (h3 : ∀ k, ∑ l, u (k - l) * -((F k l + F l k) * n l) ≤ U3 k) (h4 : ∀ k, ∑ l, u (k - l) * (|F k l + F l k| * f l) ≤ U4 k) :
    ∑ d, ∑ k, exM P u (a d) (b d) k ≤ ∑ k, ((∑ d, a d k^2 + U1 k) * Xi P k + (U4 k / 2 / f k * (Sq P k - 2 * n k * P k k + n k^2) + (U2 k * P k k - n k * (∑ l, u (k - l) * ((F k l + F l k) * n l)) / 2))) := by
  have sl (k : Γ) (g : Γ → ℝ) : ∑ q, g q = ∑ l, g (k - l) := (Equiv.sum_comp (Equiv.subLeft k) g).symm
  simp only [exM]; rw [sum_add_distrib]; conv_lhs => simp only [sum_add_distrib]
  --> ⊢ ∑ x, ∑ x_1, (a x x_1 ^ 2 + ∑ q, u q * (a x x_1 * b x (x_1 - q))) * Xi P x_1 + ∑ x, ∑ x_1, ∑ q, ∑ l, u q * (a x (x_1 - q) * b x x_1) * (P x_1 l * P (x_1 - q) (l - q)) ≤ ∑ x, (∑ d, a d x ^ 2 + U1 x) * Xi P x + ∑ x, (U4 x / 2 / f x * (Sq P x - 2 * n x * P x x + n x ^ 2) + (U2 x * P x x - (n x * ∑ l, u (x - l) * ((F x l + F l x) * n l)) / 2))
  refine add_le_add ?_ ?_
  --> ⊢ ∑ x, ∑ x_1, (a x x_1 ^ 2 + ∑ q, u q * (a x x_1 * b x (x_1 - q))) * Xi P x_1 ≤ ∑ x, (∑ d, a d x ^ 2 + U1 x) * Xi P x
  · rw [sum_comm]; refine sum_le_sum fun k _ => ?_
    --> k : Γ;  x✝ : k ∈ univ
    --> ⊢ ∑ x, (a x k ^ 2 + ∑ q, u q * (a x k * b x (k - q))) * Xi P k ≤ (∑ d, a d k ^ 2 + U1 k) * Xi P k
    have := Xp k
    --> this : 0 ≤ Xi P k
    rw [← sum_mul, sum_add_distrib, sum_comm, sl k]; simp only [← mul_sum, hF, sub_sub_cancel]; /-> ⊢ (∑ x, a x k ^ 2 + ∑ x, u (k - x) * F k x) * Xi P k ≤ (∑ x, a x k ^ 2 + U1 k) * Xi P k -/ grw [h1]
  --> ⊢ ∑ x, ∑ x_1, ∑ q, ∑ l, u q * (a x (x_1 - q) * b x x_1) * (P x_1 l * P (x_1 - q) (l - q)) ≤ ∑ x, (U4 x / 2 / f x * (Sq P x - 2 * n x * P x x + n x ^ 2) + (U2 x * P x x - (n x * ∑ l, u (x - l) * ((F x l + F l x) * n l)) / 2))
  let A := fun k l => u (k - l) * (F k l + F l k) / 2
  have us (k l : Γ) : u (k - l) = u (l - k) := by rw [← ue, neg_sub]
  have As (k l) : A k l = A l k := by simp only [A]; /-> ⊢ u (k - l) * (F k l + F l k) / 2 = u (l - k) * (F l k + F k l) / 2 -/ rw [us, add_comm]
  have sy (B : Γ → Γ → ℝ) : ∑ k, ∑ l, B k l = ∑ k, ∑ l, (B k l + B l k) / 2 := by simp only [← sum_div, sum_add_distrib]; rw [sum_comm (f := B)]; /-> ⊢ ∑ y, ∑ x, B x y = (∑ y, ∑ x, B x y + ∑ x, ∑ x_1, B x_1 x) / 2 -/ ring
  let x := fun e k => P k (k + e) - if e = 0 then n k else 0
  trans ∑ e, (bil A (x e) (x e) + if e = 0 then ∑ k, (∑ l, u (k - l) * ((F k l + F l k) * n l)) * (P k k - n k / 2) else 0)
  --> ⊢ … ≤ ∑ e, (bil A (x e) (x e) + if e = 0 then ∑ k, (∑ l, u (k - l) * ((F k l + F l k) * n l)) * (P k k - n k / 2) else 0)
  · apply le_of_eq; trans ∑ e, ∑ k, ∑ l, u (k - l) * F l k * (P k (k + e) * P l (l + e))
    --> ⊢ … = ∑ e, ∑ k, ∑ l, u (k - l) * F l k * (P k (k + e) * P l (l + e))
    · rw [sum3]; conv_rhs => rw [sum3]
      --> ⊢ ∑ b_1, ∑ c, ∑ a_1, ∑ l, u c * (a a_1 (b_1 - c) * b a_1 b_1) * (P b_1 l * P (b_1 - c) (l - c)) = ∑ b, ∑ c, ∑ a, u (b - c) * F c b * (P b (b + a) * P c (c + a))
      sc k; rw [sl k]; sc l; rw [sum_comm, sshift k]; sc e; rw [← sum_mul, ← mul_sum, hF]; congr 2; abel; congr 1; abel; /-> k : Γ;  x✝² : k ∈ univ;  l : Γ;  x✝¹ : l ∈ univ;  e : Γ;  x✝ : e ∈ univ  ⊢ P (k - (k - l)) (e + k - (k - l)) = P l (l + e) -/ congr 1 <;> abel
    --> ⊢ ∑ e, ∑ k, ∑ l, u (k - l) * F l k * (P k (k + e) * P l (l + e)) = …
    sc e; simp only [bil, x]; split_ifs with h
    --> e : Γ;  x✝ : e ∈ univ;  h : e = 0
    --> ⊢ … = ∑ x, ∑ x_1, A x x_1 * ((P x (x + e) - n x) * (P x_1 (x_1 + e) - n x_1)) + …
    · subst h; sin1; rw [sy]; symm; rw [sy]; sc k; sc l; simp only [A, us l k, add_zero]; /-> x✝² : 0 ∈ univ;  k : Γ;  x✝¹ : k ∈ univ;  l : Γ;  x✝ : l ∈ univ  ⊢ (u (k - l) * (F k l + F l k) / 2 * ((P k k - n k) * (P l l - n l)) + u (k - l) * ((F k l + F l k) * n l) * (P k k - n k / 2) + (u (k - l) * (F l k + F k l) / 2 * ((P l l - n l) * (P k k - n k)) + u (k - l) * ((F l k + F k l) * n k) * (P l l - n l / 2))) / 2 = (u (k - l) * F l k * (P k k * P l l) + u (k - l) * F k l * (P l l * P k k)) / 2 -/ ring
    --> e : Γ;  x✝ : e ∈ univ;  h : ¬e = 0
    --> ⊢ … = ∑ x, ∑ x_1, A x x_1 * ((P x (x + e) - 0) * (P x_1 (x_1 + e) - 0)) + 0
    · rw [sy, add_zero]; sc k; sc l; simp only [A, us l k]; /-> k : Γ;  x✝¹ : k ∈ univ;  l : Γ;  x✝ : l ∈ univ  ⊢ (… + u (k - l) * F k l * (P l (l + e) * P k (k + e))) / 2 = u (k - l) * (F k l + F l k) / 2 * ((P k (k + e) - 0) * (P l (l + e) - 0)) -/ ring
  --> ⊢ ∑ e, (bil A (x e) (x e) + if e = 0 then ∑ k, (∑ l, u (k - l) * ((F k l + F l k) * n l)) * (P k k - n k / 2) else 0) ≤ …
  rw [sum_add_distrib, sum_add_distrib, Fintype.sum_ite_eq']; refine add_le_add ?_ (sum_le_sum fun k _ => by nlinarith only [h2 k, Pp k])
  --> ⊢ ∑ x_1, bil A (x x_1) (x x_1) ≤ ∑ x, U4 x / 2 / f x * (Sq P x - 2 * n x * P x x + n x ^ 2)
  refine (sum_le_sum fun e _ => schur A As f (x e) fp).trans ?_
  --> ⊢ ∑ i, ∑ k, (∑ l, |A k l| * f l) / f k * x i k ^ 2 ≤ ∑ x, U4 x / 2 / f x * (Sq P x - 2 * n x * P x x + n x ^ 2)
  rw [sum_comm]; refine sum_le_sum fun k _ => ?_
  --> k : Γ;  x✝ : k ∈ univ
  --> ⊢ ∑ x_1, (∑ l, |A k l| * f l) / f k * x x_1 k ^ 2 ≤ U4 k / 2 / f k * (Sq P k - 2 * n k * P k k + n k ^ 2)
  have : Sq P k - 2 * n k * P k k + n k^2 = ∑ e, x e k^2 := by
    rw [Sq, sshift k]; simp [x, sub_sq, sum_add_distrib, add_comm k]; /-> ⊢ 2 * n k * P k k = 2 * P k k * n k -/ ring
  rw [← mul_sum, this]; have := fp k; grw [← h4]; gcongr ?_ / _ * _; apply le_of_eq; sin1; sc l; /-> this : 0 < f k;  l : Γ;  x✝ : l ∈ univ  ⊢ |A k l| * f l = u (k - l) * (|F k l + F l k| * f l) / 2 -/ simp [A, abs_div, abs_of_nonneg (up _), div_mul_eq_mul_div, mul_assoc]
def Yi (k : ℕ → ℝ) (i n : ℕ) : ℝ := if i + n = 0 then 0 else 4 * π / (gg^2 * n + k i^2)
def Kap.Hr (κ : Kap) (w : ℕ → ℝ) (n : ℕ) : ℝ := ∑ i ∈ range κ.n, w i * (Yi κ.k i n - Yi κ.k (i + 1) n)
lemma Kap.Yi (κ : Kap) (i n : ℕ) : Yh (κ.k i) (gg * √n) = W.Yi κ.k i n + if i = 0 then (if n = 0 then Yh k0 0 else 0) else 0 := by
  by_cases a : i = 0 <;> by_cases b : n = 0 <;> simp [W.Yi, Yh, a, b, mul_pow, κ.z]
lemma Kap.H_eq (κ : Kap) (h : 0 < κ.n) (w) (n : ℕ) : κ.H w (gg * √n) = κ.Hr w n + w 0 * if n = 0 then Yh k0 0 else 0 := by
  simp only [H, mx, Bh, κ.Yi]; generalize ite (n = 0) (Yh k0 0) 0 = y; /-> y : ℝ  ⊢ ∑ x ∈ range κ.n, w x * ((W.Yi κ.k x n + if x = 0 then y else 0) - (W.Yi κ.k (x + 1) n + if x + 1 = 0 then y else 0)) = κ.Hr w n + w 0 * y -/ simp [Hr, add_sub_right_comm, mul_add, sum_add_distrib, h]
structure Lw where
  (κ : Kap) (u w : Bool → ℕ → ℝ) (nd : ℕ) (a b : Fin nd → ℝ → ℝ) (F : ℝ → ℝ → ℝ) (n f U1 U2 U3 U4 : ℝ → ℝ) (B X0 C4 pen h0 : ℝ) (c V0 : ℕ → ℝ)
  kn : 0 < κ.n
  ou : ∀ s, κ.OK (u s) ∧ u s 0 = 0
  ow : ∀ s, κ.OK (w s) ∧ w s 0 = 1 ∧ ∀ i ∈ range κ.n, w s i ≤ 1
  hF : ∀ r s, ∑ d, a d r * b d s = F r s
  hG : ∃ (E : Finset ℕ) (G : E → ℝ → ℝ), ∀ r s, F r s + F s r + ∑ e, G e r * G e s = 1
  nf : ∀ r, 0 ≤ n r ∧ 0 < f r
  h1 : CB (κ.H (u true)) (κ.Z (u true) + 1e-6) F U1
  h2 : CB (κ.H (u true)) (κ.Z (u true) + 1e-6) (fun r s => (F r s + F s r) * n s) U2
  h3 : CB (κ.H (u true)) (κ.Z (u true) + 1e-6) (fun r s => -((F r s + F s r) * n s)) U3
  h4 : CB (κ.H (u true)) (κ.Z (u true) + 1e-6) (fun r s => |F r s + F s r| * f s) U4
  hB : SB (fun r => ∑ d, b d r^2) B
  hX : SB (fun r => U4 r / 2 / f r * n r^2 + n r * U3 r / 2) X0
  Bp : 0 ≤ B
  cond : ∀ q ≥ 0, Cond B (κ.H (w true) q) (κ.H (w false) q) (κ.H (u true) q) (κ.H (u false) q)
  c0 : c 0 = 7 ∧ ∀ n ≥ 100, c n = 0
  hC : ∀ s : Finset Z3, ∑ G ∈ s, (κ.H (u true) (gg * ‖vec G‖) + κ.H (u false) (gg * ‖vec G‖)) / 0.027 ≤ 4 * C4
  hp : 2 * pen = ∑ G ∈ bx 10, (κ.Hr (u true) (n2 G) + κ.Hr (u false) (n2 G)) / 0.027 * |c (n2 G)|
  hh : h0 = ∑ G ∈ bx 10, (κ.Hr (w true) (n2 G) + κ.Hr (w false) (n2 G)) / 0.027 * c (n2 G)^2
  hV : ∀ n, V0 n = ((κ.Hr (w true) n + κ.Hr (w false) n) * c n - (8 + 6 * (-1)^n) * Yi κ.k 0 n) / 0.027
lemma Kap.four (κ : Kap) (w) {l : ℝ} (hl : 0 < l) (x) : HasSum (fun m => κ.H w (2 * π / l * ‖vec m‖) / l^3 * cos (2 * π / l * dot (vec m) x)) (κ.P w l x) :=
  (hasSum_sum (s := range κ.n) fun i _ => (Per_four (κ.p i) (κ.s i) hl x).mul_left (w i)).congr_fun fun m => by simp only [H, mx]; sin1; /-> ⊢ ∑ i ∈ range κ.n, w i * Bh (κ.k i) (κ.k (i + 1)) (2 * π / l * ‖vec m‖) / l ^ 3 * cos (2 * π / l * dot (vec m) x) = ∑ i ∈ range κ.n, w i * (Bh (κ.k i) (κ.k (i + 1)) (2 * π / l * ‖vec m‖) / l ^ 3 * cos (2 * π / l * dot (vec m) x)) -/ sring
lemma Kap.P0 {κ : Kap} {w} (h : κ.OK w) {l : ℝ} (hl : 10^100 ≤ l) : κ.Z w ≤ κ.P w l 0 ∧ κ.P w l 0 ≤ κ.Z w + 1e-7 := by
  have lp : 0 < l := by linarith
  have : κ.Z w = κ.mx w (Bp · · 0) := by simp only [Z, mx, Bp_zero (κ.p _).le (κ.s _)]
  rw [this]; constructor
  --> ⊢ (κ.mx w fun x1 x2 => Bp x1 x2 0) ≤ κ.P w l 0
  · refine sum_le_sum fun i hi => mul_le_mul_of_nonneg_left ?_ (h.1 i hi)
    --> i : ℕ;  hi : i ∈ range κ.n
    --> ⊢ (fun x1 x2 => Bp x1 x2 0) (κ.k i) (κ.k (i + 1)) ≤ (fun k K => Per k K l 0) (κ.k i) (κ.k (i + 1))
    simpa using le_hasSum (Per_real (κ.p i) (κ.s i) lp 0) 0 fun _ _ => Bp_nn (κ.p i).le (κ.s i) _
  --> ⊢ κ.P w l 0 ≤ (κ.mx w fun x1 x2 => Bp x1 x2 0) + 1e-7
  · grw [κ.P_le h lp (by simp), ← hl]; /-> ⊢ (κ.mx w fun x1 x2 => Bp x1 x2 0) + 100 * (10 ^ 304 / (10 ^ 100) ^ 4) ≤ (κ.mx w fun x1 x2 => Bp x1 x2 0) + 1e-7 -/ norm_num
lemma Kap.approx {κ : Kap} {w} (o : κ.OK w) {l h ε : ℝ} (hl : 0 < l) (e : 2 * π / l = h) (he : 0 < ε) :
    ∀ᶠ K : ℕ in atTop, ∀ [NeZero K] (m), |cs (fun q => κ.H w (nr h q) * vv h) (cz K m) - κ.P w l ((l / K) • vec m)| ≤ ε := by
  subst e
  --> ⊢ ∀ᶠ (K : ℕ) in atTop, ∀ [inst : NeZero K] (m : Z3), |cs (fun q => κ.H w (nr (2 * π / l) q) * vv (2 * π / l)) (cz K m) - κ.P w l ((l / ↑K) • vec m)| ≤ ε
  have a := κ.four w hl 0; simp only [dot, inner_zero_right, mul_zero, cos_zero, mul_one] at a
  --> a : HasSum (fun m => κ.H w (2 * π / l * ‖vec m‖) / l ^ 3) (κ.P w l 0)
  obtain ⟨s, hs⟩ := eventually_atTop.1 (Metric.tendstoUniformly_iff.1 (tendstoUniformly_tsum (f := fun m x => κ.H w (2 * π / l * ‖vec m‖) / l^3 * cos (2 * π / l * dot (vec m) x)) a.summable fun m x => abs_mc (div_nonneg ((κ.slow o).nn _) (pow_pos hl 3).le) (2 * π / l * dot (vec m) x)) ε he)
  --> s : Finset Z3
  --> hs : ∀ (b : Finset Z3), s ⊆ b → ∀ (x : Space), dist (∑' (n : Z3), κ.H w (2 * π / l * ‖vec n‖) / l ^ 3 * cos (2 * π / l * dot (vec n) x)) (∑ n ∈ b, κ.H w (2 * π / l * ‖vec n‖) / l ^ 3 * cos (2 * π / l * dot (vec n) x)) < ε
  filter_upwards [rp_ev s] with K hK _ m
  --> K : ℕ;  hK : ∀ m ∈ s, ∀ [NeZero K], rp (cz K m) = m;  m : Z3
  refine le_trans (le_of_eq ?_) (hs (univ.image (@rp K)) (fun m k => mem_image.2 ⟨_, mem_univ _, hK m k⟩) ((l / K) • vec m)).le
  --> ⊢ … = dist (∑' (n : Z3), κ.H w (2 * π / l * ‖vec n‖) / l ^ 3 * cos (2 * π / l * dot (vec n) ((l / ↑K) • vec m))) (∑ n ∈ image rp univ, κ.H w (2 * π / l * ‖vec n‖) / l ^ 3 * cos (2 * π / l * dot (vec n) ((l / ↑K) • vec m)))
  rw [(κ.four w hl _).tsum_eq, dist_comm, sum_image rp_inj.injOn, Real.dist_eq, cs]; congr 2; sc q; congr 1
  --> q : Gm K;  x✝ : q ∈ univ
  --> ⊢ κ.H w (nr (2 * π / l) q) * vv (2 * π / l) = κ.H w (2 * π / l * ‖vec (rp q)‖) / l ^ 3
  · simp only [nr, vv]; /-> ⊢ κ.H w (2 * π / l * ‖vec (rp q)‖) * (2 * π / l / (2 * π)) ^ 3 = κ.H w (2 * π / l * ‖vec (rp q)‖) / l ^ 3 -/ field_simp
  --> q : Gm K;  x✝ : q ∈ univ  ⊢ Ch.co q (cz K m) = cos (2 * π / l * dot (vec (rp q)) ((l / ↑K) • vec m))
  · nth_rw 1 [← cz_rp q]; rw [co_cz]; simp only [dot, inner_smul_right]; congr 1; /-> ⊢ 2 * π / ↑K * inner ℝ (vec (rp q)) (vec m) = 2 * π / l * (l / ↑K * inner ℝ (vec (rp q)) (vec m)) -/ field_simp
lemma n2_out {R G} (h : G ∉ bx R) : R^2 < n2 G := by rify; rw [n2_eq]; /-> ⊢ ↑R ^ 2 < ‖vec G‖ ^ 2 -/ nlinarith [nbx h, R.cast_nonneg (α := ℝ)]
lemma Vn_four {K} (h : k0 ≤ K) (x) : HasSum (fun G => (8 + 6 * (-1)^n2 G) / 0.027 * Bh k0 K (gg * ‖vec G‖) * cos (gg * dot (vec G) x)) (Vn K x) := by
  have a := Per_four (l := 0.3) k0p h (by norm_num)
  --> a : ∀ (x : Space), HasSum (fun m => Bh k0 K (2 * π / 0.3 * ‖vec m‖) / 0.3 ^ 3 * cos (2 * π / 0.3 * dot (vec m) x)) (Per k0 K 0.3 x)
  refine (((a x).mul_left 8).add ((a (x - tau 0)).mul_left 6)).congr_fun fun G => ?_
  --> G : Z3
  --> ⊢ … = 8 * (Bh k0 K (2 * π / 0.3 * ‖vec G‖) / 0.3 ^ 3 * cos (2 * π / 0.3 * dot (vec G) x)) + 6 * (Bh k0 K (2 * π / 0.3 * ‖vec G‖) / 0.3 ^ 3 * cos (2 * π / 0.3 * dot (vec G) (x - tau 0)))
  have : gg * dot (vec G) (x - tau 0) = gg * dot (vec G) x - (G 0 + G 1 + G 2 : ℤ) * π := by simp [dot_eq, gg]; /-> ⊢ 2 * π / 0.3 * (↑(G 0) * (x.ofLp 0 - 0.15) + ↑(G 1) * (x.ofLp 1 - 0.15) + ↑(G 2) * (x.ofLp 2 - 0.15)) = 2 * π / 0.3 * (↑(G 0) * x.ofLp 0 + ↑(G 1) * x.ofLp 1 + ↑(G 2) * x.ofLp 2) - (↑(G 0) + ↑(G 1) + ↑(G 2)) * π -/ ring
  have e : (-1 : ℝ)^(G 0 + G 1 + G 2) = (-1)^n2 G := by simp [neg_one_zpow_eq_ite, neg_one_pow_eq_ite, n2, Fin.sum_univ_three, parity_simps]
  rw [← gg, this, cos_sub_int_mul_pi, e]; /-> ⊢ … = 8 * (Bh k0 K (gg * ‖vec G‖) / 0.3 ^ 3 * cos (gg * dot (vec G) x)) + 6 * (Bh k0 K (gg * ‖vec G‖) / 0.3 ^ 3 * ((-1) ^ n2 G * cos (gg * dot (vec G) x))) -/ ring
lemma Vn_ev : ∀ᶠ K in atTop, k0 ≤ K ∧ ∃ (R : ℕ) (v : ℕ → ℝ), 10 ≤ R ∧ (∀ n ≤ 120000, v n = (8 + 6 * (-1)^n) / 0.027 * Yh k0 (gg * √n)) ∧ (∀ n : ℕ, 100 ≤ n → |v n| ≤ 15 / (n : ℝ)) ∧
    (∀ G ∉ bx R, v (n2 G) = 0) ∧ ∀ x, Vn K x ≤ ∑ G ∈ bx R, v (n2 G) * cos (gg * dot (vec G) x) + 1e-6 := by
  have t : Tendsto (fun K => ∑ G ∈ bx 400, Yh K (gg * ‖vec G‖)) atTop (𝓝 (∑ G ∈ bx 400, 0)) :=
    tendsto_finset_sum _ fun G _ => (tendsto_atTop_add_const_left _ _ (tendsto_pow_atTop two_ne_zero)).const_div_atTop _
  rw [sum_const_zero] at t
  --> t : Tendsto (fun K => ∑ G ∈ bx 400, Yh K (gg * ‖vec G‖)) atTop (𝓝 0)
  filter_upwards [eventually_ge_atTop k0, t.eventually_le_const (u := 1e-10) (by norm_num)] with K h h2
  --> K : ℝ;  h : k0 ≤ K;  h2 : ∑ G ∈ bx 400, Yh K (gg * ‖vec G‖) ≤ 1e-10
  obtain ⟨T, s⟩ := Bh_summ k0p h ggp
  --> T : ℝ;  s : HasSum (fun m => Bh k0 K (gg * ‖vec m‖)) T
  have t : Tendsto (fun R => (bx R).filter (n2 · ≤ R^2)) atTop atTop := tendsto_atTop_finset_of_monotone (fun a b k G => by simp only [mem_filter]; /-> a b : ℕ;  k : a ≤ b;  G : Z3  ⊢ G ∈ bx a ∧ n2 G ≤ a ^ 2 → G ∈ bx b ∧ n2 G ≤ b ^ 2 -/ exact And.imp (bx_mono k ·) (·.trans (by gcongr)))
    fun G => ⟨n2 G, mem_filter.2 ⟨by by_contra k; nlinarith only [n2_out k], by nlinarith only []⟩⟩
  obtain ⟨R, a, b⟩ := ((eventually_ge_atTop 400).and ((Tendsto.comp s t).eventually_const_le (u := T - 1e-10) (by norm_num))).exists
  --> R : ℕ;  a : 400 ≤ R
  --> b : T - 1e-10 ≤ ((fun s => ∑ b ∈ s, (fun m => Bh k0 K (gg * ‖vec m‖)) b) ∘ fun R => {x ∈ bx R | n2 x ≤ R ^ 2}) R
  have R2 : 160000 ≤ R^2 := by nlinarith only [a]
  have sg (n : ℕ) : |(8 + 6 * (-1 : ℝ)^n) / 0.027| ≤ 519 := by rcases neg_one_pow_eq_or ℝ n with e | e <;> norm_num [e]
  refine ⟨h, R, fun n => (8 + 6 * (-1)^n) / 0.027 * if n ≤ 120000 then Yh k0 (gg * √n) else if n ≤ R^2 then Bh k0 K (gg * √n) else 0, by omega, by simp +contextual, fun n k => ?_, fun G k => ?_, fun x => ?_⟩
  --> n : ℕ;  k : 100 ≤ n
  --> ⊢ |(fun n => (8 + 6 * (-1) ^ n) / 27e-3 * if n ≤ 120000 then Yh k0 (gg * √↑n) else if n ≤ R ^ 2 then Bh k0 K (gg * √↑n) else 0) n| ≤ 15 / ↑n
  · trans 519 * Yh k0 (gg * √n)
    --> ⊢ … ≤ 519 * Yh k0 (gg * √↑n)
    · grw [abs_mul, sg]; gcongr; split_ifs
      --> h✝ : n ≤ 120000  ⊢ |Yh k0 (gg * √↑n)| ≤ Yh k0 (gg * √↑n)
      rw [abs_of_nonneg (Yh_nn _ _)]; rw [abs_of_nonneg (Bh_nn k0p h _)]; exact sub_le_self _ (Yh_nn _ _); /-> h✝¹ : ¬n ≤ 120000;  h✝ : ¬n ≤ R ^ 2  ⊢ |0| ≤ Yh k0 (gg * √↑n) -/ simp [Yh_nn]
    --> ⊢ 519 * Yh k0 (gg * √↑n) ≤ 15 / ↑n
    have := ggp
    --> this : 0 < gg
    rw [Yh, mul_pow, sq_sqrt (by simp)]; grw [← sq_nonneg k0]; rw [add_zero, gg]; field_simp; /-> ⊢ 519 * 4 * 0.3 ^ 2 ≤ π * 2 ^ 2 * 15 -/ linarith only [pi_gt_d2]
  --> G : Z3;  k : G ∉ bx R
  --> ⊢ (fun n => (8 + 6 * (-1) ^ n) / 27e-3 * if n ≤ 120000 then Yh k0 (gg * √↑n) else if n ≤ R ^ 2 then Bh k0 K (gg * √↑n) else 0) (n2 G) = 0
  · have := n2_out k; dsimp only; /-> this : R ^ 2 < n2 G  ⊢ ((8 + 6 * (-1) ^ n2 G) / 27e-3 * if n2 G ≤ 120000 then Yh k0 (gg * √↑(n2 G)) else if n2 G ≤ R ^ 2 then Bh k0 K (gg * √↑(n2 G)) else 0) = 0 -/ rw [if_neg (by omega), if_neg (by omega), mul_zero]
  --> x : Space
  --> ⊢ Vn K x ≤ ∑ G ∈ bx R, (fun n => (8 + 6 * (-1) ^ n) / 27e-3 * if n ≤ 120000 then Yh k0 (gg * √↑n) else if n ≤ R ^ 2 then Bh k0 K (gg * √↑n) else 0) (n2 G) * cos (gg * dot (vec G) x) + 1e-6
  have f (s : Finset Z3) (f : Z3 → ℝ) : HasSum (fun G => if G ∈ s then f G else 0) (∑ G ∈ s, f G) := by
    simpa using hasSum_sum_of_ne_finset_zero (s := s) (f := fun G => if G ∈ s then f G else 0) (by simp +contextual)
  refine (hasSum_le (fun G => ?_) (Vn_four h x) ((f (bx R) _).add (((f (bx 400) fun G => Yh K (gg * ‖vec G‖)).add (s.sub (f ((bx R).filter (n2 · ≤ R^2)) fun G => Bh k0 K (gg * ‖vec G‖)))).mul_left 519))).trans (add_le_add le_rfl (by dsimp only [comp] at b; /-> b : T - 1e-10 ≤ ∑ b ∈ bx R with n2 b ≤ R ^ 2, Bh k0 K (gg * ‖vec b‖)  ⊢ 519 * (∑ G ∈ bx 400, Yh K (gg * ‖vec G‖) + (T - ∑ G ∈ bx R with n2 G ≤ R ^ 2, Bh k0 K (gg * ‖vec G‖))) ≤ 1e-6 -/ linarith only [b, h2]))
  --> G : Z3
  --> ⊢ (8 + 6 * (-1) ^ n2 G) / 27e-3 * Bh k0 K (gg * ‖vec G‖) * cos (gg * dot (vec G) x) ≤ (if G ∈ bx R then … else 0) + 519 * ((if G ∈ bx 400 then Yh K (gg * ‖vec G‖) else 0) + (Bh k0 K (gg * ‖vec G‖) - if G ∈ {x ∈ bx R | n2 x ≤ R ^ 2} then Bh k0 K (gg * ‖vec G‖) else 0))
  have c : |(8 + 6 * (-1 : ℝ)^n2 G) / 0.027 * cos (gg * dot (vec G) x)| ≤ 519 := by grw [abs_mul, sg, abs_cos_le_one, mul_one]
  have c1 := mul_le_mul_of_nonneg_right (abs_le.1 c).1 (Yh_nn K (gg * ‖vec G‖))
  --> c1 : -519 * Yh K (gg * ‖vec G‖) ≤ (8 + 6 * (-1) ^ n2 G) / 27e-3 * cos (gg * dot (vec G) x) * Yh K (gg * ‖vec G‖)
  have c2 := mul_le_mul_of_nonneg_right (abs_le.1 c).2 (Bh_nn k0p h (gg * ‖vec G‖))
  --> c2 : (8 + 6 * (-1) ^ n2 G) / 27e-3 * cos (gg * dot (vec G) x) * Bh k0 K (gg * ‖vec G‖) ≤ 519 * Bh k0 K (gg * ‖vec G‖)
  have o (R) (k : n2 G ≤ R^2) : G ∈ bx R := by contrapose! k; /-> k : G ∉ bx R  ⊢ R ^ 2 < n2 G -/ exact n2_out k
  simp only [n2_sqrt, mem_filter, and_iff_right_of_imp (o R), Bh] at c2 ⊢
  --> c2 : … * (Yh k0 (gg * ‖vec G‖) - Yh K (gg * ‖vec G‖)) ≤ 519 * (Yh k0 (gg * ‖vec G‖) - Yh K (gg * ‖vec G‖))
  --> ⊢ (long)
  by_cases k1 : n2 G ≤ 120000
  --> k1 : n2 G ≤ 120000  ⊢ (long)
  · have k2 : n2 G ≤ R^2 := by omega
    simp only [k1, k2, o R k2, o 400 (by omega), if_true]; /-> ⊢ (8 + 6 * (-1) ^ n2 G) / 27e-3 * (Yh k0 (gg * ‖vec G‖) - Yh K (gg * ‖vec G‖)) * cos (gg * dot (vec G) x) ≤ (8 + 6 * (-1) ^ n2 G) / 27e-3 * Yh k0 (gg * ‖vec G‖) * cos (gg * dot (vec G) x) + 519 * (Yh K (gg * ‖vec G‖) + (Yh k0 (gg * ‖vec G‖) - Yh K (gg * ‖vec G‖) - (Yh k0 (gg * ‖vec G‖) - Yh K (gg * ‖vec G‖)))) -/ linarith only [c1]
  --> k1 : ¬n2 G ≤ 120000  ⊢ (long)
  by_cases k2 : n2 G ≤ R^2 <;> simp only [k1, k2, o R, if_true, if_false] <;> split_ifs <;> linarith only [c2, Yh_nn K (gg * ‖vec G‖)]
def HL (K L : ℕ) : AddSubgroup (Gm K) where
  carrier := {q | ∃ m : Z3, cz K (L • m) = q}
  zero_mem' := ⟨0, by ext; /-> x✝ : Fin 3  ⊢ cz K (L • 0) x✝ = 0 x✝ -/ simp [cz]⟩
  add_mem' := by rintro _ _ ⟨a, rfl⟩ ⟨b, rfl⟩; /-> a b : Z3  ⊢ cz K (L • a) + cz K (L • b) ∈ {q | ∃ m, cz K (L • m) = q} -/ exact ⟨a + b, by ext; /-> x✝ : Fin 3  ⊢ cz K (L • (a + b)) x✝ = (cz K (L • a) + cz K (L • b)) x✝ -/ simp [cz, mul_add]⟩
  neg_mem' := by rintro _ ⟨a, rfl⟩; /-> a : Z3  ⊢ -cz K (L • a) ∈ {q | ∃ m, cz K (L • m) = q} -/ exact ⟨-a, by ext; /-> x✝ : Fin 3  ⊢ cz K (L • -a) x✝ = (-cz K (L • a)) x✝ -/ simp [cz]⟩
def Kap.H2 (κ : Kap) (w : Bool → ℕ → ℝ) (n : ℕ) : ℝ := (κ.H (w true) (gg * √n) + κ.H (w false) (gg * √n)) / 0.027
lemma vv_eq (L : ℝ) : vv (gg / L) = 1 / 0.027 / L^3 := by unfold vv gg; field_simp; /-> ⊢ 27e-3 / L ^ 3 = 0.3 ^ 3 / L ^ 3 -/ ring
namespace Lw
variable (Z : Lw)
def base (mu pen r : ℝ) : ℝ := Z.U4 r / Z.f r * Z.n r - Z.U2 r - mu - pen * (1 - 2 * Z.F r r)
def cX (mu pen r : ℝ) : ℝ := Z.base mu pen r - ∑ d, Z.a d r^2 - Z.U1 r
def cS (mu pen r : ℝ) : ℝ := Z.base mu pen r - Z.U4 r / 2 / Z.f r
lemma cout {G} (h : G ∉ bx 10) : Z.c (n2 G) = 0 := Z.c0.2 _ (n2_out h).le
lemma hart {K L : ℕ} [NeZero K] (Lp : 0 < L) (dv : L ∣ K) (hr : ∀ G ∈ bx 10, rp (cz K (L • G)) = L • G) (p : Gm K → Gm K → ℝ) (r : Gm K → ℝ) (y : ℝ) (hy : ∀ q, |r q| ≤ y) :
    2 * ∑ G ∈ bx 10, Z.κ.H2 Z.w (n2 G) * Z.c (n2 G) * rho p (cz K (L • G)) - L^3 * (Z.h0 + 98 / 0.027 * Yh k0 0) - 2 * Z.pen * y - Z.C4 * (y^2 / L^3) ≤
    ∑ q, ((Z.κ.H (Z.w true) (nr (gg / L) q) * vv (gg / L) + Z.κ.H (Z.w false) (nr (gg / L) q) * vv (gg / L)) * rho (mask (HL K L) p) q^2
      - (Z.κ.H (Z.u true) (nr (gg / L) q) * vv (gg / L) + Z.κ.H (Z.u false) (nr (gg / L) q) * vv (gg / L)) * rho (mask (HL K L) p) q * r q) := by
  have inj : Injective fun G : Z3 => L • G := smul_right_injective _ Lp.ne'
  obtain ⟨s, hs⟩ : ∃ s : Finset Z3, ∀ G, G ∈ s ↔ rp (cz K (L • G)) = L • G :=
    ⟨(univ.image (@rp K)).preimage _ inj.injOn, fun G => by simp only [mem_preimage, mem_image]; /-> G : Z3  ⊢ (∃ a ∈ univ, rp a = L • G) ↔ rp (cz K (L • G)) = L • G -/ exact ⟨fun ⟨q, _, e⟩ => by rw [← e, cz_rp], fun e => ⟨_, mem_univ _, e⟩⟩⟩
  rw [← sum_subset (subset_univ (s.image fun G => cz K (L • G))), sum_image fun a ha b hb e => inj (by have := congrArg rp e; /-> a : Z3;  ha : a ∈ ↑s;  b : Z3;  hb : b ∈ ↑s;  e : cz K (L • a) = cz K (L • b);  this : rp (cz K (L • a)) = rp (cz K (L • b))  ⊢ (fun G => L • G) a = (fun G => L • G) b -/ rwa [(hs a).1 ha, (hs b).1 hb] at this)]
  swap
  --> ⊢ ∀ x ∈ univ, x ∉ image (fun G => cz K (L • G)) s → (Z.κ.H (Z.w true) (nr (gg / ↑L) x) * vv (gg / ↑L) + Z.κ.H (Z.w false) (nr (gg / ↑L) x) * vv (gg / ↑L)) * rho (mask (HL K L) p) x ^ 2 - (Z.κ.H (Z.u true) (nr (gg / ↑L) x) * vv (gg / ↑L) + Z.κ.H (Z.u false) (nr (gg / ↑L) x) * vv (gg / ↑L)) * rho (mask (HL K L) p) x * r x = 0
  · intro q _ k
    --> q : Gm K;  a✝ : q ∈ univ;  k : q ∉ image (fun G => cz K (L • G)) s
    --> ⊢ (Z.κ.H (Z.w true) (nr (gg / ↑L) q) * vv (gg / ↑L) + Z.κ.H (Z.w false) (nr (gg / ↑L) q) * vv (gg / ↑L)) * rho (mask (HL K L) p) q ^ 2 - (Z.κ.H (Z.u true) (nr (gg / ↑L) q) * vv (gg / ↑L) + Z.κ.H (Z.u false) (nr (gg / ↑L) q) * vv (gg / ↑L)) * rho (mask (HL K L) p) q * r q = 0
    suffices q ∉ HL K L by simp [rho, mask, this]
    rintro ⟨m, e⟩
    --> m : Z3;  e : cz K (L • m) = q  ⊢ False
    have (i : Fin 3) : (L : ℤ) ∣ rp q i := by
      have := (Int.natCast_dvd_natCast.2 dv).trans ((ZMod.intCast_eq_intCast_iff_dvd_sub _ _ _).1 (congrFun (e.trans (cz_rp q).symm) i))
      --> this : ↑L ∣ rp q i - (L • m) i
      simpa using this.add (dvd_mul_right (L : ℤ) (m i))
    choose G hG using this
    --> G : Fin 3 → ℤ;  hG : ∀ (i : Fin 3), rp q i = ↑L * G i
    have : L • G = rp q := by ext; /-> x✝ : Fin 3  ⊢ (L • G) x✝ = rp q x✝ -/ simp [hG]
    exact k (mem_image.2 ⟨G, by rw [hs, this, cz_rp], by rw [this, cz_rp]⟩)
  --> ⊢ … ≤ ∑ x ∈ s, ((Z.κ.H (Z.w true) (nr (gg / ↑L) (cz K (L • x))) * vv (gg / ↑L) + Z.κ.H (Z.w false) (nr (gg / ↑L) (cz K (L • x))) * vv (gg / ↑L)) * rho (mask (HL K L) p) (cz K (L • x)) ^ 2 - (Z.κ.H (Z.u true) (nr (gg / ↑L) (cz K (L • x))) * vv (gg / ↑L) + Z.κ.H (Z.u false) (nr (gg / ↑L) (cz K (L • x))) * vv (gg / ↑L)) * rho (mask (HL K L) p) (cz K (L • x)) * r (cz K (L • x)))
  have e1 : Z.h0 + 98 / 0.027 * Yh k0 0 = ∑ G ∈ bx 10, Z.κ.H2 Z.w (n2 G) * Z.c (n2 G)^2 := by
    rw [Z.hh, ← eq_sub_iff_add_eq', ← sum_sub_distrib, sum_eq_single_of_mem 0 (by simp [mem_bx])]
    --> ⊢ 98 / 27e-3 * Yh k0 0 = Z.κ.H2 Z.w (n2 0) * Z.c (n2 0) ^ 2 - (Z.κ.Hr (Z.w true) (n2 0) + Z.κ.Hr (Z.w false) (n2 0)) / 27e-3 * Z.c (n2 0) ^ 2
    · simp only [Kap.H2, Z.κ.H_eq Z.kn, (Z.ow _).2.1, show n2 0 = 0 from rfl, Z.c0.1, if_true]; /-> ⊢ 98 / 27e-3 * Yh k0 0 = (Z.κ.Hr (Z.w true) 0 + 1 * Yh k0 0 + (Z.κ.Hr (Z.w false) 0 + 1 * Yh k0 0)) / 27e-3 * 7 ^ 2 - (Z.κ.Hr (Z.w true) 0 + Z.κ.Hr (Z.w false) 0) / 27e-3 * 7 ^ 2 -/ ring
    --> ⊢ ∀ b ∈ bx 10, b ≠ 0 → Z.κ.H2 Z.w (n2 b) * Z.c (n2 b) ^ 2 - (Z.κ.Hr (Z.w true) (n2 b) + Z.κ.Hr (Z.w false) (n2 b)) / 27e-3 * Z.c (n2 b) ^ 2 = 0
    · intro G _ k; have : n2 G ≠ 0 := by simpa [n2, funext_iff] using k
      --> G : Z3;  a✝ : G ∈ bx 10;  k : G ≠ 0
      --> ⊢ Z.κ.H2 Z.w (n2 G) * Z.c (n2 G) ^ 2 - (Z.κ.Hr (Z.w true) (n2 G) + Z.κ.Hr (Z.w false) (n2 G)) / 27e-3 * Z.c (n2 G) ^ 2 = 0
      simp [Kap.H2, Z.κ.H_eq Z.kn, this]
  have e2 : 2 * Z.pen = ∑ G ∈ bx 10, Z.κ.H2 Z.u (n2 G) * |Z.c (n2 G)| := by simp [Z.hp, Kap.H2, Z.κ.H_eq Z.kn, (Z.ou _).2]
  have e3 : (∑ G ∈ s, Z.κ.H2 Z.u (n2 G)) / 4 ≤ Z.C4 := by simp only [Kap.H2, n2_sqrt]; /-> ⊢ (∑ G ∈ s, (Z.κ.H (Z.u true) (gg * ‖vec G‖) + Z.κ.H (Z.u false) (gg * ‖vec G‖)) / 27e-3) / 4 ≤ Z.C4 -/ linarith [Z.hC s]
  grw [e1, e2, ← e3]; sin1
  --> ⊢ ∑ x ∈ bx 10, (2 * (Z.κ.H2 Z.w (n2 x) * Z.c (n2 x) * rho p (cz K (L • x))) - ↑L ^ 3 * (Z.κ.H2 Z.w (n2 x) * Z.c (n2 x) ^ 2) - Z.κ.H2 Z.u (n2 x) * |Z.c (n2 x)| * y) - ∑ i ∈ s, Z.κ.H2 Z.u (n2 i) / 4 * (y ^ 2 / ↑L ^ 3) ≤ …
  rw [sum_subset (s₂ := s) (fun G k => (hs G).2 (hr G k)) fun G _ k => by simp [Z.cout k], ← sum_sub_distrib]
  --> ⊢ ∑ x ∈ s, (… - … - Z.κ.H2 Z.u (n2 x) / 4 * (y ^ 2 / ↑L ^ 3)) ≤ …
  refine sum_le_sum fun G k => ?_
  --> G : Z3;  k : G ∈ s  ⊢ (long)
  have a : nr (gg / L) (cz K (L • G)) = gg * √(n2 G) := by
    rw [nr, (hs G).1 k, n2_sqrt, show vec (L • G) = (L : ℝ) • vec G by ext; simp, norm_smul]; simp; /-> ⊢ gg / ↑L * (↑L * ‖vec G‖) = gg * ‖vec G‖ -/ field_simp
  have b : rho (mask (HL K L) p) (cz K (L • G)) = rho p (cz K (L • G)) := sum_congr rfl fun _ _ => if_pos ⟨G, by simp⟩
  have c (w : Bool → ℕ → ℝ) : Z.κ.H (w true) (gg * √(n2 G)) * vv (gg / L) + Z.κ.H (w false) (gg * √(n2 G)) * vv (gg / L) = Z.κ.H2 w (n2 G) / L^3 := by rw [vv_eq, Kap.H2]; /-> ⊢ Z.κ.H (w true) (gg * √↑(n2 G)) * (1 / 27e-3 / ↑L ^ 3) + Z.κ.H (w false) (gg * √↑(n2 G)) * (1 / 27e-3 / ↑L ^ 3) = (Z.κ.H (w true) (gg * √↑(n2 G)) + Z.κ.H (w false) (gg * √↑(n2 G))) / 27e-3 / ↑L ^ 3 -/ ring
  have u0 : 0 ≤ Z.κ.H2 Z.u (n2 G) := div_nonneg (add_nonneg ((Kap.slow (Z.ou _).1).nn _) ((Kap.slow (Z.ou _).1).nn _)) (by norm_num)
  have u1 : Z.κ.H2 Z.u (n2 G) ≤ Z.κ.H2 Z.w (n2 G) := by
    have := ggp; have := Z.Bp
    --> this✝ : 0 < gg;  this : 0 ≤ Z.B
    have : (0 : ℝ) ≤ _ := le_trans (by positivity) (Z.cond (gg * √(n2 G)) (by positivity)).1
    --> this : 0 ≤ Z.κ.H (Z.w true) (gg * √↑(n2 G)) - Z.κ.H (Z.u true) (gg * √↑(n2 G)) + (Z.κ.H (Z.w false) (gg * √↑(n2 G)) - Z.κ.H (Z.u false) (gg * √↑(n2 G)))
    unfold Kap.H2; gcongr ?_ / _; /-> ⊢ Z.κ.H (Z.u true) (gg * √↑(n2 G)) + Z.κ.H (Z.u false) (gg * √↑(n2 G)) ≤ Z.κ.H (Z.w true) (gg * √↑(n2 G)) + Z.κ.H (Z.w false) (gg * √↑(n2 G)) -/ linarith only [this]
  have hy := hy (cz K (L • G))
  --> hy : |r (cz K (L • G))| ≤ y  ⊢ (long)
  rw [a, b, c, c]; have : 0 < (L : ℝ)^3 := by positivity
  --> ⊢ 2 * (Z.κ.H2 Z.w (n2 G) * Z.c (n2 G) * rho p (cz K (L • G))) - ↑L ^ 3 * (Z.κ.H2 Z.w (n2 G) * Z.c (n2 G) ^ 2) - Z.κ.H2 Z.u (n2 G) * |Z.c (n2 G)| * y - Z.κ.H2 Z.u (n2 G) / 4 * (y ^ 2 / ↑L ^ 3) ≤ Z.κ.H2 Z.w (n2 G) / ↑L ^ 3 * rho p (cz K (L • G)) ^ 2 - Z.κ.H2 Z.u (n2 G) / ↑L ^ 3 * rho p (cz K (L • G)) * r (cz K (L • G))
  generalize Z.κ.H2 Z.u _ = U at u0 u1 ⊢; generalize Z.κ.H2 Z.w _ = W at u1 ⊢; generalize r _ = t at hy ⊢; generalize rho p _ = x; generalize Z.c _ = d; generalize (L : ℝ)^3 = v at this ⊢
  --> U : ℝ;  u0 : 0 ≤ U;  W : ℝ;  u1 : U ≤ W;  t : ℝ;  hy : |t| ≤ y;  x d v : ℝ;  this : 0 < v
  --> ⊢ 2 * (W * d * x) - v * (W * d ^ 2) - U * |d| * y - U / 4 * (y ^ 2 / v) ≤ W / v * x ^ 2 - U / v * x * t
  have f1 : d * t ≤ |d| * y := by grw [← hy, ← abs_mul]; /-> ⊢ d * t ≤ |d * t| -/ exact le_abs_self _
  field_simp
  --> ⊢ v * (W * d * (2 * x - d * v) - U * |d| * y) * 4 - U * y ^ 2 ≤ x * 4 * (W * x - U * t)
  linarith only [mul_le_mul_of_nonneg_left f1 (mul_nonneg u0 this.le), mul_le_mul_of_nonneg_left (sq_le_sq' (abs_le.1 hy).1 (abs_le.1 hy).2) u0,
    mul_le_mul_of_nonneg_right u1 (sq_nonneg (x - v * d)), mul_nonneg u0 (sq_nonneg (2 * (x - v * d) - t))]
def ker (w : Bool → ℕ → ℝ) (L K : ℕ) [NeZero K] (s : Bool) (q : Gm K) : ℝ := Z.κ.H (w s) (nr (gg / L) q) * vv (gg / L)
lemma pair {L N : ℕ} (hL : 10^200 ≤ (L : ℝ)) : ∀ᶠ K : ℕ in atTop, ∀ [NeZero K], L ∣ K → ∀ B (φ : (Fin N → Gm K ⊕ bx B) → ℝ), St φ (spin N) → ∀ p, hat (gam φ) = p →
    ∃ y, 0 ≤ y ∧ y = ∑ k, (1 - 2 * Z.F (nr (gg / L) k) (nr (gg / L) k)) * p k k ∧ ∀ mu pen,
    2 * ∑ G ∈ bx 10, Z.κ.H2 Z.w (n2 G) * Z.c (n2 G) * rho p (cz K (L • G)) - L^3 * (Z.h0 + 98 / 0.027 * Yh k0 0 + 0.054 * Z.X0) + 2 * (pen - Z.pen) * y - Z.C4 * (y^2 / L^3)
    + 2 * ∑ k, (Z.cX mu pen (nr (gg / L) k) * Xi (mask (HL K L) p) k + Z.cS mu pen (nr (gg / L) k) * Sq (mask (HL K L) p) k)
    + (2 * mu - Z.κ.Z (Z.w true) + Z.κ.Z (Z.u true) - 1e-6) * ∑ k, p k k - 1e-7 * y ≤ ∑ X, φ X^2 * pairE (spin N) (fun s => cs (Z.ker Z.w L K s)) X := by
  have Lp : (0 : ℝ) < L := by linarith
  have hp : 0 < gg / L := div_pos ggp Lp
  have hd : gg / L ≤ d0 := by unfold gg d0; grw [← hL, pi_le_four]; /-> ⊢ 2 * 4 / 0.3 / 10 ^ 200 ≤ 1 / 10 ^ 120 -/ norm_num
  have vp : 0 < vv (gg / L) := by rw [vv_eq]; /-> ⊢ 0 < 1 / 27e-3 / ↑L ^ 3 -/ positivity
  obtain ⟨ε, ep, e1, e2⟩ : ∃ ε : ℝ, 0 < ε ∧ ε ≤ 1e-7 ∧ ε * N ≤ 1e-7 := ⟨1e-7 / (N + 1), by positivity, by field_simp; simp, by field_simp; /-> ⊢ ↑N ≤ ↑N + 1 -/ simp⟩
  have ap := fun w o => Kap.approx (κ := Z.κ) (w := w) o (l := 0.3 * L) (h := gg / L) (by positivity) (div_div _ _ _).symm ep
  --> ap : ∀ (w : ℕ → ℝ), Z.κ.OK w → ∀ᶠ (K : ℕ) in atTop, ∀ [inst : NeZero K] (m : Z3), |cs (fun q => Z.κ.H w (nr (gg / ↑L) q) * vv (gg / ↑L)) (cz K m) - Z.κ.P w (0.3 * ↑L) ((0.3 * ↑L / ↑K) • vec m)| ≤ ε
  filter_upwards [eventually_all.2 fun s => ap _ (Z.ou s).1, ap _ (Z.ow true).1, rp_ev ((bx 10).image (L • ·)), (tendsto_natCast_atTop_atTop.const_mul_atTop hp).eventually_ge_atTop 1000] with K au aw hr hK _ dv B φ st p e
  --> K : ℕ
  --> au : ∀ (i : Bool) [inst : NeZero K] (m : Z3), |cs (fun q => Z.κ.H (Z.u i) (nr (gg / ↑L) q) * vv (gg / ↑L)) (cz K m) - Z.κ.P (Z.u i) (0.3 * ↑L) ((0.3 * ↑L / ↑K) • vec m)| ≤ ε
  --> aw : ∀ [inst : NeZero K] (m : Z3), |cs (fun q => Z.κ.H (Z.w true) (nr (gg / ↑L) q) * vv (gg / ↑L)) (cz K m) - Z.κ.P (Z.w true) (0.3 * ↑L) ((0.3 * ↑L / ↑K) • vec m)| ≤ ε
  --> hr : ∀ m ∈ image (fun x => L • x) (bx 10), ∀ [NeZero K], rp (cz K m) = m;  hK : 1000 ≤ gg / ↑L * ↑K
  --> dv : L ∣ K;  B : ℕ;  φ : (Fin N → Gm K ⊕ ↥(bx B)) → ℝ;  st : St φ (spin N);  p : Gm K → Gm K → ℝ
  --> e : hat (gam φ) = p
  obtain ⟨E, G, hG⟩ := Z.hG
  --> E : Finset ℕ;  G : ↥E → ℝ → ℝ;  hG : ∀ (r s : ℝ), Z.F r s + Z.F s r + ∑ e, G e r * G e s = 1
  have dm : DM p := e ▸ st.dm.hat
  have m := st.mom (HL K L) (Z.ker Z.u L K) (Z.ker Z.w L K) ε ep.le (fun s x => by
      --> s : Bool;  x : Gm K  ⊢ -ε ≤ cs (Z.ker Z.u L K s) x
      have a := (abs_le.1 (au s (rp x))).1; rw [cz_rp] at a
      --> a : -ε ≤ cs (fun q => Z.κ.H (Z.u s) (nr (gg / ↑L) q) * vv (gg / ↑L)) x - Z.κ.P (Z.u s) (0.3 * ↑L) ((0.3 * ↑L / ↑K) • vec (rp x))
      exact a.trans (sub_le_self _ (sum_nonneg fun i k => mul_nonneg ((Z.ou s).1.1 i k) (tsum_nonneg fun _ => Bp_nn (Z.κ.p i).le (Z.κ.s i) _))))
    (fun d k => Z.a d (nr (gg / L) k)) (fun d k => Z.b d (nr (gg / L) k)) (fun d k => G d (nr (gg / L) k)) (by simp [ker, nr_neg]) (by simp [nr_neg]) (by simp [nr_neg]) (by simp [nr_neg])
    (fun k l => by simp only [Z.hF, hG]) (fun q => by
      --> q : Gm K
      --> ⊢ Cond (∑ d, ∑ k, Z.b d (nr (gg / ↑L) k) ^ 2) (Z.ker Z.w L K true q) (Z.ker Z.w L K false q) (Z.ker Z.u L K true q) (Z.ker Z.u L K false q)
      obtain ⟨a, b⟩ := Z.cond (nr (gg / L) q) (by unfold nr; /-> ⊢ gg / ↑L * ‖vec (rp q)‖ ≥ 0 -/ positivity)
      --> a : Z.B * (Z.κ.H (Z.u true) (nr (gg / ↑L) q) + Z.κ.H (Z.u false) (nr (gg / ↑L) q)) ^ 2 / 2 ≤ Z.κ.H (Z.w true) (nr (gg / ↑L) q) - Z.κ.H (Z.u true) (nr (gg / ↑L) q) + (Z.κ.H (Z.w false) (nr (gg / ↑L) q) - Z.κ.H (Z.u false) (nr (gg / ↑L) q))
      --> b : Z.B * (Z.κ.H (Z.u true) (nr (gg / ↑L) q) - Z.κ.H (Z.u false) (nr (gg / ↑L) q)) ^ 2 / 2 ≤ Z.κ.H (Z.w true) (nr (gg / ↑L) q) - Z.κ.H (Z.u true) (nr (gg / ↑L) q) - (Z.κ.H (Z.w false) (nr (gg / ↑L) q) - Z.κ.H (Z.u false) (nr (gg / ↑L) q))
      have c := Z.hB _ hp hd K hK; rw [← mul_sum, sum_comm] at c
      --> c : vv (gg / ↑L) * ∑ y, ∑ x, Z.b y (nr (gg / ↑L) x) ^ 2 ≤ Z.B
      grw [← c] at a b; unfold ker
      --> a : (vv (gg / ↑L) * ∑ y, ∑ x, Z.b y (nr (gg / ↑L) x) ^ 2) * … / 2 ≤ …
      --> b : (vv (gg / ↑L) * ∑ y, ∑ x, Z.b y (nr (gg / ↑L) x) ^ 2) * … / 2 ≤ …
      --> ⊢ Cond … (Z.κ.H (Z.w true) (nr (gg / ↑L) q) * vv (gg / ↑L)) (Z.κ.H (Z.w false) (nr (gg / ↑L) q) * vv (gg / ↑L)) (Z.κ.H (Z.u true) (nr (gg / ↑L) q) * vv (gg / ↑L)) (Z.κ.H (Z.u false) (nr (gg / ↑L) q) * vv (gg / ↑L))
      constructor; linarith only [mul_le_mul_of_nonneg_left a vp.le]; linarith only [mul_le_mul_of_nonneg_left b vp.le]) p _ e rfl
  have G2 (r) : ∑ e, G e r^2 = 1 - 2 * Z.F r r := by simp only [sq]; /-> ⊢ ∑ x, G x r * G x r = 1 - 2 * Z.F r r -/ linarith only [hG r r]
  refine ⟨∑ k, (∑ e, G e (nr (gg / L) k)^2) * p k k, sum_nonneg fun k _ => mul_nonneg (by positivity) (dm.nn k), by simp only [G2], fun mu pen => ?_⟩
  --> mu pen : ℝ
  --> ⊢ … + 2 * (pen - Z.pen) * ∑ k, (∑ e, G e (nr (gg / ↑L) k) ^ 2) * p k k - Z.C4 * ((∑ k, (∑ e, G e (nr (gg / ↑L) k) ^ 2) * p k k) ^ 2 / ↑L ^ 3) + … + … - 1e-7 * ∑ k, (∑ e, G e (nr (gg / ↑L) k) ^ 2) * p k k ≤ …
  have ha := Z.hart (by simpa using Lp) dv (fun G k => hr _ (mem_image_of_mem _ k)) p (fun q => ∑ k, (∑ e, G e (nr (gg / L) k) * G e (nr (gg / L) (k - q))) * p k (k - q)) (∑ k, (∑ e, G e (nr (gg / L) k)^2) * p k k) fun q => by
    --> q : Gm K  ⊢ |∑ k, (∑ e, G e (nr (gg / ↑L) k) * G e (nr (gg / ↑L) (k - q))) * p k (k - q)| ≤ …
    have s := sshift (-q) fun k => (∑ e, G e (nr (gg / L) k)^2) * p k k
    --> s : ∑ k, (∑ e, G e (nr (gg / ↑L) k) ^ 2) * p k k = ∑ k, (∑ e, G e (nr (gg / ↑L) (k + -q)) ^ 2) * p (k + -q) (k + -q)
    conv_rhs => rw [← add_self_div_two (∑ _, _)]; enter [1, 2]; rw [s]
    --> ⊢ … ≤ (∑ x, (∑ e, G e (nr (gg / ↑L) x) ^ 2) * p x x + ∑ k, (∑ e, G e (nr (gg / ↑L) (k + -q)) ^ 2) * p (k + -q) (k + -q)) / 2
    sin1; refine (abs_sum_le_sum_abs _ _).trans (sum_le_sum fun k _ => (abs_sum_le_sum_abs _ _).trans (sum_le_sum fun e _ => ?_))
    --> k : Gm K;  x✝¹ : k ∈ univ;  e : ↥E;  x✝ : e ∈ univ
    --> ⊢ |… * p k (k - q)| ≤ (G e (nr (gg / ↑L) k) ^ 2 * p k k + G e (nr (gg / ↑L) (k + -q)) ^ 2 * p (k + -q) (k + -q)) / 2
    rw [← sub_eq_add_neg, abs_le]; /-> ⊢ -((G e (nr (gg / ↑L) k) ^ 2 * p k k + G e (nr (gg / ↑L) (k - q)) ^ 2 * p (k - q) (k - q)) / 2) ≤ … ∧ G e (nr (gg / ↑L) k) * G e (nr (gg / ↑L) (k - q)) * p k (k - q) ≤ (G e (nr (gg / ↑L) k) ^ 2 * p k k + G e (nr (gg / ↑L) (k - q)) ^ 2 * p (k - q) (k - q)) / 2 -/ constructor <;> linarith only [dm.two k (k - q) (G e (nr (gg / L) k)) (G e (nr (gg / L) (k - q))), dm.two k (k - q) (-G e (nr (gg / L) k)) (G e (nr (gg / L) (k - q)))]
  have z1 := abs_le.1 (au true 0); have z2 := abs_le.1 (aw 0)
  --> z1 : -ε ≤ cs (fun q => Z.κ.H (Z.u true) (nr (gg / ↑L) q) * vv (gg / ↑L)) (cz K 0) - Z.κ.P (Z.u true) (0.3 * ↑L) ((0.3 * ↑L / ↑K) • vec 0) ∧ cs (fun q => Z.κ.H (Z.u true) (nr (gg / ↑L) q) * vv (gg / ↑L)) (cz K 0) - Z.κ.P (Z.u true) (0.3 * ↑L) ((0.3 * ↑L / ↑K) • vec 0) ≤ ε
  --> z2 : -ε ≤ cs (fun q => Z.κ.H (Z.w true) (nr (gg / ↑L) q) * vv (gg / ↑L)) (cz K 0) - Z.κ.P (Z.w true) (0.3 * ↑L) ((0.3 * ↑L / ↑K) • vec 0) ∧ cs (fun q => Z.κ.H (Z.w true) (nr (gg / ↑L) q) * vv (gg / ↑L)) (cz K 0) - Z.κ.P (Z.w true) (0.3 * ↑L) ((0.3 * ↑L / ↑K) • vec 0) ≤ ε
  simp only [cs, show cz K 0 = 0 by ext; simp, Ch.co_zero, mul_one, vec_zero, smul_zero] at z1 z2
  --> z1 : -ε ≤ ∑ x, Z.κ.H (Z.u true) (nr (gg / ↑L) x) * vv (gg / ↑L) - Z.κ.P (Z.u true) (0.3 * ↑L) 0 ∧ ∑ x, Z.κ.H (Z.u true) (nr (gg / ↑L) x) * vv (gg / ↑L) - Z.κ.P (Z.u true) (0.3 * ↑L) 0 ≤ ε
  --> z2 : -ε ≤ ∑ x, Z.κ.H (Z.w true) (nr (gg / ↑L) x) * vv (gg / ↑L) - Z.κ.P (Z.w true) (0.3 * ↑L) 0 ∧ ∑ x, Z.κ.H (Z.w true) (nr (gg / ↑L) x) * vv (gg / ↑L) - Z.κ.P (Z.w true) (0.3 * ↑L) 0 ≤ ε
  have z3 := Kap.P0 (Z.ou true).1 (l := 0.3 * L) (by linarith only [hL]); have z4 := Kap.P0 (Z.ow true).1 (l := 0.3 * L) (by linarith only [hL])
  --> z3 : Z.κ.Z (Z.u true) ≤ Z.κ.P (Z.u true) (0.3 * ↑L) 0 ∧ Z.κ.P (Z.u true) (0.3 * ↑L) 0 ≤ Z.κ.Z (Z.u true) + 1e-7
  --> z4 : Z.κ.Z (Z.w true) ≤ Z.κ.P (Z.w true) (0.3 * ↑L) 0 ∧ Z.κ.P (Z.w true) (0.3 * ↑L) 0 ≤ Z.κ.Z (Z.w true) + 1e-7
  have cb {g U} (h : CB (Z.κ.H (Z.u true)) (Z.κ.Z (Z.u true) + 1e-6) g U) := h _ hp hd K hK (by linarith only [z1.2, z3.2, e1])
  --> cb : ∀ {g : ℝ → ℝ → ℝ} {U : ℝ → ℝ}, CB (Z.κ.H (Z.u true)) (Z.κ.Z (Z.u true) + 1e-6) g U → ∀ (k : Gm K), ∑ l, Z.κ.H (Z.u true) (nr (gg / ↑L) (k - l)) * vv (gg / ↑L) * g (nr (gg / ↑L) k) (nr (gg / ↑L) l) ≤ U (nr (gg / ↑L) k)
  have x := exM_le (mask (HL K L) p) _ (fun d k => Z.a d (nr (gg / L) k)) (fun d k => Z.b d (nr (gg / L) k)) (Z.ker Z.u L K true) (fun k => Z.n (nr (gg / L) k)) (fun k => Z.f (nr (gg / L) k)) _ _ _ _
    (fun k l => Z.hF _ _) (by simp [ker, nr_neg]) (fun q => mul_nonneg ((Kap.slow (Z.ou _).1).nn _) vp.le) (fun _ => (Z.nf _).2) (by simpa using dm.nn) (dm.xi _) (cb Z.h1) (cb Z.h2) (cb Z.h3) (cb Z.h4)
  have x0 := Z.hX _ hp hd K hK; rw [← mul_sum, ← le_div_iff₀' vp, show Z.X0 / vv (gg / L) = 0.027 * L^3 * Z.X0 by rw [vv_eq]; field_simp] at x0
  --> x0 : ∑ i, (fun r => Z.U4 r / 2 / Z.f r * Z.n r ^ 2 + Z.n r * Z.U3 r / 2) (nr (gg / ↑L) i) ≤ 27e-3 * ↑L ^ 3 * Z.X0
  replace x : _ ≤ 0.027 * L^3 * Z.X0 - ∑ k, (Z.cX mu pen (nr (gg / L) k) * Xi (mask (HL K L) p) k + Z.cS mu pen (nr (gg / L) k) * Sq (mask (HL K L) p) k) - mu * ∑ k, p k k - pen * ∑ k, (∑ e, G e (nr (gg / L) k)^2) * p k k := x.trans (by
    grw [← x0]; simp only [G2]; conv_rhs => simp only [mul_sum, ← sum_sub_distrib]
    refine sum_le_sum fun k _ => ?_
    --> k : Gm K;  x✝ : k ∈ univ  ⊢ (long)
    have := mul_le_mul_of_nonneg_left (cb Z.h3 k) (Z.nf (nr (gg / L) k)).1
    --> this : Z.n (nr (gg / ↑L) k) * ∑ l, Z.κ.H (Z.u true) (nr (gg / ↑L) (k - l)) * vv (gg / ↑L) * -((Z.F (nr (gg / ↑L) k) (nr (gg / ↑L) l) + Z.F (nr (gg / ↑L) l) (nr (gg / ↑L) k)) * Z.n (nr (gg / ↑L) l)) ≤ Z.n (nr (gg / ↑L) k) * Z.U3 (nr (gg / ↑L) k)
    --> ⊢ (long)
    simp only [mul_neg, sum_neg_distrib] at this
    --> this : -(Z.n (nr (gg / ↑L) k) * ∑ x, Z.κ.H (Z.u true) (nr (gg / ↑L) (k - x)) * vv (gg / ↑L) * ((Z.F (nr (gg / ↑L) k) (nr (gg / ↑L) x) + Z.F (nr (gg / ↑L) x) (nr (gg / ↑L) k)) * Z.n (nr (gg / ↑L) x))) ≤ …
    --> ⊢ (long)
    simp only [cX, cS, base, ker, mask_self, xi_sq (HL K L) p k]; linear_combination this / 2)
  --> x : ∑ d, ∑ k, exM (mask (HL K L) p) (Z.ker Z.u L K true) (fun k => Z.a d (nr (gg / ↑L) k)) (fun k => Z.b d (nr (gg / ↑L) k)) k ≤ 27e-3 * ↑L ^ 3 * Z.X0 - ∑ k, (Z.cX mu pen (nr (gg / ↑L) k) * Xi (mask (HL K L) p) k + Z.cS mu pen (nr (gg / ↑L) k) * Sq (mask (HL K L) p) k) - mu * ∑ k, p k k - pen * ∑ k, (∑ e, G e (nr (gg / ↑L) k) ^ 2) * p k k
  have z : ∑ q, Z.ker Z.w L K true q - ∑ q, Z.ker Z.u L K true q ≤ Z.κ.Z (Z.w true) - Z.κ.Z (Z.u true) + 1e-6 := by unfold ker; /-> ⊢ ∑ q, Z.κ.H (Z.w true) (nr (gg / ↑L) q) * vv (gg / ↑L) - ∑ q, Z.κ.H (Z.u true) (nr (gg / ↑L) q) * vv (gg / ↑L) ≤ … -/ linarith only [z1.1, z2.2, z3.1, z4.2, e1]
  unfold ker at m x z ⊢
  --> x : ∑ d, ∑ k, exM (mask (HL K L) p) (fun q => Z.κ.H (Z.u true) (nr (gg / ↑L) q) * vv (gg / ↑L)) (fun k => Z.a d (nr (gg / ↑L) k)) (fun k => Z.b d (nr (gg / ↑L) k)) k ≤ …
  --> z : ∑ q, Z.κ.H (Z.w true) (nr (gg / ↑L) q) * vv (gg / ↑L) - ∑ q, Z.κ.H (Z.u true) (nr (gg / ↑L) q) * vv (gg / ↑L) ≤ …
  --> ⊢ … ≤ ∑ X, φ X ^ 2 * pairE (spin N) (fun s => cs fun q => Z.κ.H (Z.w s) (nr (gg / ↑L) q) * vv (gg / ↑L)) X
  linarith only [m, ha, x, mul_le_mul_of_nonneg_right z (sum_nonneg (s := univ) fun k _ => dm.nn k), mul_le_mul_of_nonneg_right e2 (show 0 ≤ ∑ k, (∑ e, G e (nr (gg / L) k)^2) * p k k from sum_nonneg fun k _ => mul_nonneg (by positivity) (dm.nn k))]
end Lw
end W
end
-- Part L2
noncomputable section
open Finset Function Filter Topology MeasureTheory Real
set_option maxHeartbeats 500000
set_option exponentiation.threshold 5000
namespace W
lemma cut_ex {c d : ℝ} (hc : 0 ≤ c) (hd : 1e9 ≤ d) : ∃ χ, Cut (c + 2 * d) χ ∧ ∀ x : Space, (∀ i, |x i| ≤ c + d) → χ false x = 0 := by
  have dp : 0 < d := by linarith
  let f := fun x : Space => min 1 (max ((c + 2 * d - ‖x.ofLp‖) / d) 0)
  refine ⟨fun b x => if b then f x else √(1 - f x^2), ⟨fun b => by cases b <;> simp <;> fun_prop, fun x => ?_, fun x h k => ?_, fun x y => ?_⟩, fun x h => ?_⟩
  --> x : Space
  --> ⊢ (if true = true then f x else √(1 - f x ^ 2)) ^ 2 + (if false = true then f x else √(1 - f x ^ 2)) ^ 2 = 1
  · have : f x^2 ≤ 1 := pow_le_one₀ (by simp [f]) (min_le_left _ _)
    simp [this]
  --> x : Space;  h : (if true = true then f x else √(1 - f x ^ 2)) ≠ 0;  k : Fin 3
  --> ⊢ |x.ofLp k| ≤ c + 2 * d
  · refine (norm_le_pi_norm x.ofLp k).trans ?_; contrapose! h
    --> h : c + 2 * d < ‖x.ofLp‖  ⊢ (if true = true then f x else √(1 - f x ^ 2)) = 0
    simp only [if_true, f]; rw [max_eq_right (div_nonpos_of_nonpos_of_nonneg (by linarith) dp.le)]; /-> ⊢ min 1 0 = 0 -/ simp
  --> x y : Space
  --> ⊢ |(if true = true then f (x + y) else √(1 - f (x + y) ^ 2)) - if true = true then f x else √(1 - f x ^ 2)| ≤ 1e-9 * ‖y‖
  · simp only [if_true, f]; grw [abs_min_sub_min_le_max, abs_max_sub_max_le_abs, ← sub_div, sub_sub_sub_cancel_left, abs_div, abs_norm_sub_norm_le]
    --> ⊢ max |1 - 1| (‖x.ofLp - (x + y).ofLp‖ / |d|) ≤ 1e-9 * ‖y‖
    have : ‖y.ofLp‖ ≤ ‖y‖ := (pi_norm_le_iff_of_nonempty _).2 (co_le y)
    refine max_le (by simp; positivity) ?_; simp [abs_of_pos dp]; grw [this, ← hd]; /-> ⊢ ‖y‖ / 1e9 ≤ 1e-9 * ‖y‖ -/ linarith
  --> x : Space;  h : ∀ (i : Fin 3), |x.ofLp i| ≤ c + d
  --> ⊢ (fun b x => if b = true then f x else √(1 - f x ^ 2)) false x = 0
  · have : ‖x.ofLp‖ ≤ c + d := (pi_norm_le_iff_of_nonempty _).2 h
    have : f x = 1 := min_eq_left (le_max_of_le_left ((one_le_div dp).2 (by linarith)))
    simp [this]
def b2 (b : Bool) : ℝ := if b then 1 else 0
def Lw.FF (Z : Lw) {N : ℕ} (l K : ℝ) (σ : Fin N → Bool) (x : Fin N → Space) : ℝ :=
  ∑ a, ∑ b ∈ {a}ᶜ, b2 (σ a) * b2 (σ b) * Z.κ.P (Z.w (spin N a == spin N b)) l (x a - x b) / 2 - ∑ i, b2 (σ i) * (Vn K (x i) + 1000)
lemma Per_cont {k K l : ℝ} (h : 0 < k) (h2 : k ≤ K) (hl : 0 < l) : Continuous (Per k K l) :=
  (continuous_tsum (fun m => by unfold dot; fun_prop) ((Bh_summ h h2 (g := 2 * π / l) (by positivity)).div_const (l^3))
    fun m x => abs_mc (div_nonneg (Bh_nn h h2 _) (by positivity)) (2 * π / l * dot (vec m) x)).congr fun x => (Per_four h h2 hl x).tsum_eq
lemma Lw.step (Z : Lw) {j n N L : ℕ} (hj : 10^1100 ≤ (j : ℝ)) (hn : (n : ℝ) = 10^220 * j) (hN : (N : ℝ) = 14 * n^3) (hL : (L : ℝ) = (10^220 + 5) * j) {E} (hE : E ∈ energies N (crystal 0 n)) :
    ∀ᶠ Λ in atTop, ∀ᶠ K : ℕ in atTop, ∀ [NeZero K], ∃ B, ∃ φ : (Fin N → Gm K ⊕ bx B) → ℝ, St φ (spin N) ∧
      (1 - 1e-9) * ∑ q, lam (0.3 * L / K) q * hat (gam φ) q q + ∑ X, φ X^2 * Z.FF (0.3 * L) Λ (lab X) (pt (0.3 * L / K) (zz X)) ≤ E - NN (Y k0) (crystal 0 n) - 999.99998 * N := by
  have jp : (0 : ℝ) < j := by linarith
  have Np : (0 : ℝ) < N := by rw [hN, hn]; /-> ⊢ 0 < 14 * (10 ^ 220 * ↑j) ^ 3 -/ positivity
  obtain ⟨v, v1, v2⟩ : ∃ v : Space, (∀ i, v i = 0.15 * (10^220 * j)) ∧ ∀ K x, Vn K (x + v) = Vn K x := by
    refine ⟨(0.3 : ℝ) • vec fun _ => 5 * 10^219 * j, fun i => by simp; ring, fun K x => ?_⟩
    --> K : ℝ;  x : Space  ⊢ Vn K (x + 0.3 • vec fun x => 5 * 10 ^ 219 * ↑j) = Vn K x
    have (m : Z3) (x : Space) : Per k0 K 0.3 (x + (0.3 : ℝ) • vec m) = Per k0 K 0.3 x := by
      symm; rw [Per, ← (Equiv.addLeft m).tsum_eq]; /-> ⊢ ∑' (c : Z3), W.Bp k0 K (x + 0.3 • vec ((Equiv.addLeft m) c)) = Per k0 K 0.3 (x + 0.3 • vec m) -/ simp [Per, vec_add, add_assoc]
    simp only [Vn, add_sub_right_comm x, this]
  obtain ⟨ψ, st, e⟩ := en_shift hE v
  --> ψ : (Fin N → Space) → ℝ;  st : IsState N (N / 2) ψ
  --> e : energy (coulomb fun a => ((crystal 0 n a).1, (crystal 0 n a).2 - v)) ψ = E
  simp only [energy, coul_shift] at e
  --> e : kinetic ψ + ∫ (x : Fin N → Space), coulomb (crystal 0 n) (x + fun x => v) * ψ x ^ 2 = E
  obtain ⟨χ, ct, c2⟩ := cut_ex (c := 0.15 * (10^220 * j)) (d := 0.3 * j) (by positivity) (by linarith only [hj])
  --> χ : Bool → Space → ℝ;  ct : Cut (0.15 * (10 ^ 220 * ↑j) + 2 * (0.3 * ↑j)) χ
  --> c2 : ∀ (x : Space), (∀ (i : Fin 3), |x.ofLp i| ≤ 0.15 * (10 ^ 220 * ↑j) + 0.3 * ↑j) → χ false x = 0
  have c0 : Continuous fun x => ψ x^2 := st.1.continuous.pow 2
  have s0 : HasCompactSupport fun x => ψ x^2 := st.2.1.comp_left (g := (·^2)) (by simp)
  have r := fun i a => rem_lim c0 s0 i ((crystal 0 n a).2 - v)
  --> r : ∀ (i : Fin N) (a : (Fin 3 → Fin n) × Fin 2), (∀ K ≥ 0, Integrable (fun x => Y K (x i - ((crystal 0 n a).2 - v)) * ψ x ^ 2) volume) ∧ Tendsto (fun K => ∫ (x : Fin N → Space), Y K (x i - ((crystal 0 n a).2 - v)) * ψ x ^ 2) atTop (𝓝 0)
  have t := tendsto_finset_sum univ fun i _ => tendsto_finset_sum univ fun a _ => (r i a).2.const_mul (crystal 0 n a).1
  --> t : Tendsto (fun b => ∑ c, ∑ c_1, (crystal 0 n c_1).1 * ∫ (x : Fin N → Space), Y b (x c - ((crystal 0 n c_1).2 - v)) * ψ x ^ 2) atTop (𝓝 (∑ c, ∑ c, (crystal 0 n c).1 * 0))
  simp only [mul_zero, sum_const_zero] at t
  --> t : Tendsto … atTop (𝓝 0)
  filter_upwards [eventually_ge_atTop k0, t.eventually_le_const (u := (1e-6 * N : ℝ)) (by positivity)] with K hK h2
  --> K : ℝ;  hK : k0 ≤ K
  --> h2 : ∑ c, ∑ c_1, (crystal 0 n c_1).1 * ∫ (x : Fin N → Space), Y K (x c - ((crystal 0 n c_1).2 - v)) * ψ x ^ 2 ≤ 1e-6 * ↑N
  --> ⊢ ∀ᶠ (K_1 : ℕ) in atTop, ∀ [inst : NeZero K_1], ∃ B φ, St φ (spin N) ∧ (1 - 1e-9) * ∑ q, lam (0.3 * ↑L / ↑K_1) q * hat (gam φ) q q + ∑ X, φ X ^ 2 * Z.FF (0.3 * ↑L) K (lab X) (pt (0.3 * ↑L / ↑K_1) (zz X)) ≤ …
  have cF (σ : Fin N → Bool) : Continuous (Z.FF (0.3 * L) K σ) := by
    have := Per_cont (l := 0.3) k0p hK (by norm_num)
    --> this : Continuous (Per k0 K 0.3)
    have (w : ℕ → ℝ) : Continuous (Z.κ.P w (0.3 * L)) := continuous_finset_sum (range Z.κ.n) fun i _ => (Per_cont (Z.κ.p i) (Z.κ.s i) (by rw [hL]; positivity)).const_mul (w i)
    unfold FF Vn; /-> ⊢ Continuous fun x => ∑ a, ∑ b ∈ {a}ᶜ, b2 (σ a) * b2 (σ b) * Z.κ.P (Z.w (spin N a == spin N b)) (0.3 * ↑L) (x a - x b) / 2 - ∑ i, b2 (σ i) * (8 * Per k0 K 0.3 (x i) + 6 * Per k0 K 0.3 (x i - tau 0) + 1000) -/ fun_prop
  refine disc ct (by linarith) (by linarith) st _ cF ?_
  --> ⊢ kinetic ψ + 2e-9 * ↑N + ∫ (x : Fin N → Space), (∑ σ, wgt χ σ x ^ 2 * Z.FF (0.3 * ↑L) K σ x) * ψ x ^ 2 < …
  have c3 : Continuous fun x => (∑ σ, wgt χ σ x^2 * Z.FF (0.3 * L) K σ x) * ψ x^2 := .mul (by have := ct.c; unfold wgt; fun_prop) c0
  suffices h : ∀ᵐ x : Fin N → Space, ∑ σ, wgt χ σ x^2 * Z.FF (0.3 * L) K σ x ≤ coulomb (crystal 0 n) (x + fun _ => v) + ∑ i, pot (Y K) (crystal 0 n) (x i + v) - (NN (Y k0) (crystal 0 n) + 999.99999 * N) by
    --> h : ∀ᵐ (x : Fin N → Space), ∑ σ, wgt χ σ x ^ 2 * Z.FF (0.3 * ↑L) K σ x ≤ coulomb (crystal 0 n) (x + fun x => v) + ∑ i, pot (Y K) (crystal 0 n) (x i + v) - (NN (Y k0) (crystal 0 n) + 999.99999 * ↑N)
    have i := coul_int (fun a => ((crystal 0 n a).1, (crystal 0 n a).2 - v)) c0 s0; simp only [coul_shift] at i
    --> i : Integrable (fun x => coulomb (crystal 0 n) (x + fun x => v) * ψ x ^ 2) volume
    have := (hi (c3.integrable_of_hasCompactSupport s0.mul_left)).le_ae (((hi i).add (HI.sum univ fun i _ => HI.sum univ fun a _ => (hi ((r i a).1 K (k0p.le.trans hK))).mul (crystal 0 n a).1)).sub
      ((HI.of_ne st.2.2.2 one_ne_zero).mul (NN (Y k0) (crystal 0 n) + 999.99999 * N))) (h.mono fun x h => by
        --> x : Fin N → Space
        --> h : ∑ σ, wgt χ σ x ^ 2 * Z.FF (0.3 * ↑L) K σ x ≤ coulomb (crystal 0 n) (x + fun x => v) + ∑ i, pot (Y K) (crystal 0 n) (x i + v) - (NN (Y k0) (crystal 0 n) + 999.99999 * ↑N)
        --> ⊢ … ≤ coulomb (crystal 0 n) (x + fun x => v) * ψ x ^ 2 + ∑ i, ∑ i_1, (crystal 0 n i_1).1 * (Y K (x i - ((crystal 0 n i_1).2 - v)) * ψ x ^ 2) - (NN (Y k0) (crystal 0 n) + 999.99999 * ↑N) * ψ x ^ 2
        grw [h]; /-> ⊢ (… + ∑ i, pot (Y K) (crystal 0 n) (x i + v) - …) * ψ x ^ 2 ≤ coulomb (crystal 0 n) (x + fun x => v) * ψ x ^ 2 + ∑ i, ∑ i_1, (crystal 0 n i_1).1 * (Y K (x i - ((crystal 0 n i_1).2 - v)) * ψ x ^ 2) - (NN (Y k0) (crystal 0 n) + 999.99999 * ↑N) * ψ x ^ 2 -/ simp only [pot, sub_mul, add_mul, sum_mul, sub_sub_eq_add_sub, mul_assoc, le_rfl])
    --> this : ∫ (x : Fin N → Space), (∑ σ, wgt χ σ x ^ 2 * Z.FF (0.3 * ↑L) K σ x) * ψ x ^ 2 ∂volume ≤ (∫ (x : Fin N → Space), coulomb (crystal 0 n) (x + fun x => v) * ψ x ^ 2) + ∑ i, ∑ i_1, (crystal 0 n i_1).1 * ∫ (x : Fin N → Space), Y K (x i - ((crystal 0 n i_1).2 - v)) * ψ x ^ 2 ∂volume - (NN (Y k0) (crystal 0 n) + 999.99999 * ↑N) * 1
    linarith only [this, h2, e, Np]
  --> ⊢ ∀ᵐ (x : Fin N → Space), ∑ σ, … ≤ coulomb (crystal 0 n) (x + fun x => v) + ∑ i, pot (Y K) (crystal 0 n) (x i + v) - (NN (Y k0) (crystal 0 n) + 999.99999 * ↑N)
  filter_upwards [ae_all_iff.2 fun a => ae_all_iff.2 fun b => ae_all_iff.2 fun h : b ≠ a => (sing2 (N := N) h).1, ae_all_iff.2 fun i : Fin N => ae_all_iff.2 fun a => (sing1 i ((crystal 0 n a).2 - v)).1] with x n2 n3
  --> x : Fin N → Space;  n2 : ∀ (i i_1 : Fin N), i_1 ≠ i → x i - x i_1 ≠ 0
  --> n3 : ∀ (i : Fin N) (i_1 : (Fin 3 → Fin n) × Fin 2), x i - ((crystal 0 n i_1).2 - v) ≠ 0
  conv_rhs => rw [← one_mul (_ - _), ← ct.sum x, sum_mul]
  --> ⊢ … ≤ ∑ i, wgt χ i x ^ 2 * (… - …)
  refine sum_le_sum fun σ _ => ?_
  --> σ : Fin N → Bool;  x✝ : σ ∈ univ  ⊢ … ≤ wgt χ σ x ^ 2 * …
  by_cases z : wgt χ σ x = 0; /-> z : wgt χ σ x = 0 -/ simp [z]
  --> z : ¬wgt χ σ x = 0
  refine mul_le_mul_of_nonneg_left ?_ (sq_nonneg _)
  --> ⊢ Z.FF (0.3 * ↑L) K σ x ≤ … - …
  have cf : Cfg j (crystal 0 n) (x + fun _ => v) fun i => b2 (σ i) := by
    refine ⟨hj, by rw [hN, hn], by simp [Fin.forall_fin_two], by simp [Fintype.sum_prod_type, hN]; ring, fun ⟨R, s⟩ i => ?_, fun i => ?_⟩
    --> x✝ : (Fin 3 → Fin n) × Fin 2;  i : Fin 3;  R : Fin 3 → Fin n;  s : Fin 2
    --> ⊢ |(crystal 0 n (R, s)).2.ofLp i - 0.15 * (10 ^ 220 * ↑j)| ≤ 0.15 * (10 ^ 220 * ↑j) + 0
    · have a : ((R i : ℕ) : ℝ) + 1 ≤ n := by exact_mod_cast (R i).2
      have b := (R i : ℕ).cast_nonneg (α := ℝ)
      --> b : 0 ≤ ↑↑(R i)
      rw [← hn, abs_le]; /-> ⊢ -(0.15 * ↑n + 0) ≤ (crystal 0 n (R, s)).2.ofLp i - 0.15 * ↑n ∧ (crystal 0 n (R, s)).2.ofLp i - 0.15 * ↑n ≤ 0.15 * ↑n + 0 -/ fin_cases s <;> constructor <;> simp <;> linarith only [a, b]
    --> i : Fin N
    --> ⊢ b2 (σ i) = 1 ∧ inC (0.15 * (10 ^ 220 * ↑j)) (0.6 * ↑j) ((x + fun x => v) i) ∨ b2 (σ i) = 0 ∧ ¬inC (0.15 * (10 ^ 220 * ↑j)) (0.3 * ↑j) ((x + fun x => v) i)
    have z := prod_ne_zero_iff.1 z i (mem_univ _)
    --> z : χ (σ i) (x i) ≠ 0
    simp only [inC, Pi.add_apply, PiLp.add_apply, v1, add_sub_cancel_right]
    --> ⊢ (b2 (σ i) = 1 ∧ ∀ (i_1 : Fin 3), |(x i).ofLp i_1| ≤ 0.15 * (10 ^ 220 * ↑j) + 0.6 * ↑j) ∨ b2 (σ i) = 0 ∧ ¬∀ (i_1 : Fin 3), |(x i).ofLp i_1| ≤ 0.15 * (10 ^ 220 * ↑j) + 0.3 * ↑j
    cases k : σ i <;> rw [k] at z
    --> z : χ false (x i) ≠ 0;  k : σ i = false  ⊢ (b2 false = 1 ∧ …) ∨ b2 false = 0 ∧ …
    · exact .inr ⟨by simp [b2], fun h => z (c2 _ h)⟩
    --> z : χ true (x i) ≠ 0;  k : σ i = true  ⊢ (b2 true = 1 ∧ …) ∨ b2 true = 0 ∧ …
    · exact .inl ⟨by simp [b2], fun k => by linarith only [ct.s _ z k]⟩
  --> cf : Cfg (↑j) (crystal 0 n) (x + fun x => v) fun i => b2 (σ i)
  have := cf.main Z.κ (fun a b => Z.w (spin N a == spin N b)) (fun _ _ => (Z.ow _).1) (fun _ _ => (Z.ow _).2.2) hK (pot_le hK n)
    (by simp [Fintype.sum_prod_type]; linarith only [hN, Np]) (cr_ne (off rfl)) (by simpa using n2) (by simpa only [sub_sub_eq_add_sub, Pi.add_apply] using n3)
  --> this : ∑ a, ∑ b ∈ {a}ᶜ, b2 (σ a) * b2 (σ b) * Z.κ.P (Z.w (spin N a == spin N b)) (0.3 * ((10 ^ 220 + 5) * ↑j)) ((x + fun x => v) a - (x + fun x => v) b) / 2 - ∑ i, b2 (σ i) * Vn K ((x + fun x => v) i) + NN (Y k0) (crystal 0 n) + 1000 * (↑N - ∑ i, b2 (σ i)) - ↑N / 10 ^ 5 ≤ coulomb (crystal 0 n) (x + fun x => v) + ∑ i, pot (Y K) (crystal 0 n) ((x + fun x => v) i)
  simp only [Pi.add_apply, add_sub_add_right_eq_sub, v2, ← hL] at this
  --> this : ∑ x_1, ∑ x_2 ∈ {x_1}ᶜ, b2 (σ x_1) * b2 (σ x_2) * Z.κ.P (Z.w (spin N x_1 == spin N x_2)) (0.3 * ↑L) (x x_1 - x x_2) / 2 - ∑ x_1, b2 (σ x_1) * Vn K (x x_1) + NN (Y k0) (crystal 0 n) + 1000 * (↑N - ∑ i, b2 (σ i)) - ↑N / 10 ^ 5 ≤ … + ∑ x_1, pot (Y K) (crystal 0 n) (x x_1 + v)
  simp only [FF, mul_add, sum_add_distrib, ← sum_mul]; /-> ⊢ ∑ a, ∑ b ∈ {a}ᶜ, b2 (σ a) * b2 (σ b) * Z.κ.P (Z.w (spin N a == spin N b)) (0.3 * ↑L) (x a - x b) / 2 - (∑ x_1, b2 (σ x_1) * Vn K (x x_1) + (∑ i, b2 (σ i)) * 1000) ≤ … -/ linarith only [this]
lemma Lw.FF_ge (Z : Lw) {L N R : ℕ} (Lp : 0 < L) {Λ} {v : ℕ → ℝ} (h : ∀ x, Vn Λ x ≤ ∑ G ∈ bx R, v (n2 G) * cos (gg * dot (vec G) x) + 1e-6) :
    ∀ᶠ K : ℕ in atTop, ∀ [NeZero K] B (φ : (Fin N → Gm K ⊕ bx B) → ℝ), St φ (spin N) →
    ∑ X, φ X^2 * pairE (spin N) (fun s => cs (Z.ker Z.w L K s)) X - (2 * ∑ G ∈ bx R, v (n2 G) * rho (hat (gam φ)) (cz K (L • G)) + 2000 * ∑ k, hat (gam φ) k k) - 2e-6 * N
      ≤ ∑ X, φ X^2 * Z.FF (0.3 * L) Λ (lab X) (pt (0.3 * L / K) (zz X)) := by
  obtain ⟨ε, ep, e2⟩ : ∃ ε : ℝ, 0 < ε ∧ N * ε ≤ 1e-6 := ⟨1e-6 / (N + 1), by positivity, by field_simp; simp⟩
  filter_upwards [eventually_all.2 fun s => Kap.approx (Z.ow s).1 (l := 0.3 * L) (h := gg / L) (by positivity) (div_div _ _ _).symm ep] with K ap _ B φ st
  --> K : ℕ
  --> ap : ∀ (i : Bool) [inst : NeZero K] (m : Z3), |cs (fun q => Z.κ.H (Z.w i) (nr (gg / ↑L) q) * vv (gg / ↑L)) (cz K m) - Z.κ.P (Z.w i) (0.3 * ↑L) ((0.3 * ↑L / ↑K) • vec m)| ≤ ε
  --> B : ℕ;  φ : (Fin N → Gm K ⊕ ↥(bx B)) → ℝ;  st : St φ (spin N)
  let f := fun x : Gm K => ∑ G ∈ bx R, v (n2 G) * Ch.co (cz K (L • G)) x + 1000
  trans ∑ X, φ X^2 * (pairE (spin N) (fun s => cs (Z.ker Z.w L K s)) X - ∑ i, ex f (X i) - ∑ i : Fin N, 2e-6)
  --> ⊢ … ≤ ∑ X, φ X ^ 2 * (pairE (spin N) (fun s => cs (Z.ker Z.w L K s)) X - ∑ i, ex f (X i) - ∑ i, 2e-6)
  · apply le_of_eq; simp only [mul_sub, sum_sub_distrib, gam_diag, ← sum_mul, st.nrm, hat_tr, rho_hat]; congr 1; congr 1
    --> ⊢ 2 * ∑ x ∈ bx R, v (n2 x) * ∑ x_1, gam φ x_1 x_1 * Ch.co (cz K (L • x)) x_1 + 2000 * ∑ k, gam φ k k = 2 * ∑ x, gam φ x x * f x
    · simp only [f, mul_add, sum_add_distrib, mul_sum]; rw [sum_comm]; /-> ⊢ ∑ y, ∑ x ∈ bx R, 2 * (v (n2 x) * (gam φ y y * Ch.co (cz K (L • x)) y)) + ∑ i, 2000 * gam φ i i = ∑ x, ∑ i ∈ bx R, 2 * (gam φ x x * (v (n2 i) * Ch.co (cz K (L • i)) x)) + ∑ i, 2 * (gam φ i i * 1000) -/ congr 1 <;> sring
    --> ⊢ 2e-6 * ↑N = 1 * ∑ i, 2e-6
    · simp [mul_comm]
  --> ⊢ ∑ X, φ X ^ 2 * (… - ∑ i, ex f (X i) - ∑ i, 2e-6) ≤ …
  refine sum_le_sum fun X _ => mul_le_mul_of_nonneg_left ?_ (sq_nonneg _)
  --> X : Fin N → Gm K ⊕ ↥(bx B);  x✝ : X ∈ univ  ⊢ … - ∑ i, 2e-6 ≤ …
  simp only [pairE, FF, ← sum_sub_distrib]; refine sum_le_sum fun a _ => ?_
  --> a : Fin N;  x✝ : a ∈ univ
  --> ⊢ ∑ x ∈ {a}ᶜ, ind (X a) * ind (X x) * cs (Z.ker Z.w L K (spin N a == spin N x)) (loc (X a) - loc (X x)) / 2 - ex f (X a) - 2e-6 ≤ ∑ b ∈ {a}ᶜ, b2 (lab X a) * b2 (lab X b) * Z.κ.P (Z.w (spin N a == spin N b)) (0.3 * ↑L) (pt (0.3 * ↑L / ↑K) (zz X) a - pt (0.3 * ↑L / ↑K) (zz X) b) / 2 - b2 (lab X a) * (Vn Λ (pt (0.3 * ↑L / ↑K) (zz X) a) + 1000)
  have a1 : ∑ b ∈ {a}ᶜ, ind (X a) * ind (X b) * cs (Z.ker Z.w L K (spin N a == spin N b)) (loc (X a) - loc (X b)) / 2 ≤
      ∑ b ∈ {a}ᶜ, (b2 (lab X a) * b2 (lab X b) * Z.κ.P (Z.w (spin N a == spin N b)) (0.3 * L) (pt (0.3 * L / K) (zz X) a - pt (0.3 * L / K) (zz X) b) / 2 + ε) := by
    refine sum_le_sum fun b _ => ?_
    --> b : Fin N;  x✝ : b ∈ {a}ᶜ
    --> ⊢ ind (X a) * ind (X b) * cs (Z.ker Z.w L K (spin N a == spin N b)) (loc (X a) - loc (X b)) / 2 ≤ b2 (lab X a) * b2 (lab X b) * Z.κ.P (Z.w (spin N a == spin N b)) (0.3 * ↑L) (pt (0.3 * ↑L / ↑K) (zz X) a - pt (0.3 * ↑L / ↑K) (zz X) b) / 2 + ε
    simp only [pt, lab, zz]; rcases X a with x | x <;> rcases X b with y | y <;> simp [ind, loc, b2, ep.le]
    --> x y : Gm K
    --> ⊢ cs … (x - y) / 2 ≤ Z.κ.P (Z.w (spin N a == spin N b)) (0.3 * ↑L) ((0.3 * ↑L / ↑K) • vec (rp x) - (0.3 * ↑L / ↑K) • vec (rp y)) / 2 + ε
    have := (abs_le.1 (ap (spin N a == spin N b) (rp x - rp y))).2
    --> this : cs (fun q => Z.κ.H (Z.w (spin N a == spin N b)) (nr (gg / ↑L) q) * vv (gg / ↑L)) (cz K (rp x - rp y)) - Z.κ.P (Z.w (spin N a == spin N b)) (0.3 * ↑L) ((0.3 * ↑L / ↑K) • vec (rp x - rp y)) ≤ ε
    rw [cz_sub, cz_rp, cz_rp, vec_sub, smul_sub] at this; unfold ker; /-> this : cs … (x - y) - Z.κ.P (Z.w (spin N a == spin N b)) (0.3 * ↑L) ((0.3 * ↑L / ↑K) • vec (rp x) - (0.3 * ↑L / ↑K) • vec (rp y)) ≤ ε  ⊢ cs (fun q => Z.κ.H (Z.w (spin N a == spin N b)) (nr (gg / ↑L) q) * vv (gg / ↑L)) (x - y) / 2 ≤ … -/ linarith only [this, ep]
  have a2 : ∑ b ∈ {a}ᶜ, ε ≤ 1e-6 := by grw [sum_le_univ_sum_of_nonneg fun _ => ep.le]; /-> ⊢ ∑ x, ε ≤ 1e-6 -/ simpa
  have a3 : b2 (lab X a) * (Vn Λ (pt (0.3 * L / K) (zz X) a) + 1000) ≤ ex f (X a) + 1e-6 := by
    simp only [pt, lab, zz]; rcases X a with x | x <;> simp [b2]; swap; /-> x : ↥(bx B)  ⊢ 0 ≤ 1e-6 -/ norm_num
    --> x : Gm K  ⊢ Vn Λ ((0.3 * ↑L / ↑K) • vec (rp x)) + 1000 ≤ f x + 1e-6
    grw [h]; rw [add_right_comm]; apply le_of_eq; simp only [f]; congr 2; sc G
    --> G : Z3;  x✝ : G ∈ bx R
    --> ⊢ v (n2 G) * cos (gg * dot (vec G) ((0.3 * ↑L / ↑K) • vec (rp x))) = v (n2 G) * Ch.co (cz K (L • G)) x
    conv_rhs => rw [← cz_rp x, co_cz]
    --> ⊢ … = v (n2 G) * cos (2 * π / ↑K * dot (vec (L • G)) (vec (rp x)))
    congr 2; simp [dot_eq, gg]; /-> ⊢ 2 * π / 0.3 * (↑(G 0) * (0.3 * ↑L / ↑K * ↑(rp x 0)) + ↑(G 1) * (0.3 * ↑L / ↑K * ↑(rp x 1)) + ↑(G 2) * (0.3 * ↑L / ↑K * ↑(rp x 2))) = 2 * π / ↑K * (↑L * ↑(G 0) * ↑(rp x 0) + ↑L * ↑(G 1) * ↑(rp x 1) + ↑L * ↑(G 2) * ↑(rp x 2)) -/ ring
  rw [sum_add_distrib] at a1; /-> a1 : … ≤ ∑ x ∈ {a}ᶜ, b2 (lab X a) * b2 (lab X x) * Z.κ.P (Z.w (spin N a == spin N x)) (0.3 * ↑L) (pt (0.3 * ↑L / ↑K) (zz X) a - pt (0.3 * ↑L / ↑K) (zz X) x) / 2 + ∑ x ∈ {a}ᶜ, ε -/ linarith only [a1, a2, a3]
structure Lw.Fin (Z : Lw) (M : ℕ) (mu pen e lo : ℝ) : Prop where
  mu1 : 2 * mu - Z.κ.Z (Z.w true) + Z.κ.Z (Z.u true) ≤ 2000
  ob : OB Z.V0 (Z.cX mu pen) (Z.cS mu pen) ((14 * mu - 7 * (Z.κ.Z (Z.w true) - Z.κ.Z (Z.u true)) - Z.h0 - 0.054 * Z.X0 + e - lo - 0.001) / 2) M
theorem Lw.lower (Z : Lw) {M1 M2 mu1 mu2 y0 lo} (f1 : Z.Fin M1 mu1 (Z.pen + Z.C4 * y0 / 2) 0 lo) (f2 : Z.Fin M2 mu2 (Z.pen + Z.C4 * (7 + y0) / 2) (7 * Z.C4 * y0) lo)
    (hF : ∀ r, 0 ≤ Z.F r r) (lp : 0 ≤ lo) {j n : ℕ} (d1 : M1 * 10^12 ∣ j) (d2 : M2 * 10^12 ∣ j) (hj : 10^1100 ≤ (j : ℝ)) (hn : (n : ℝ) = 10^220 * j) {E} (hE : E ∈ energies (14 * n^3) (crystal 0 n)) :
    NN (Y k0) (crystal 0 n) + n^3 * (lo - 98 / 0.027 * Yh k0 0) ≤ E := by
  have hN : ((14 * n^3 : ℕ) : ℝ) = 14 * n^3 := by simp
  generalize 14 * n^3 = N at hE hN
  --> N : ℕ;  hE : E ∈ energies N (crystal 0 n);  hN : ↑N = 14 * ↑n ^ 3
  obtain ⟨L, dL, hL⟩ : ∃ L : ℕ, j ∣ L ∧ (L : ℝ) = (10^220 + 5) * j := ⟨(10^220 + 5) * j, dvd_mul_left _ _, by push_cast; ring⟩
  have L1 : 10^200 ≤ (L : ℝ) := by linarith
  have Lp : 0 < L := by rify; /-> ⊢ 0 < ↑L -/ linarith
  obtain ⟨Λ, s1, -, R, v, R10, v1, v2, v3, v4⟩ := ((Z.step hj hn hN hL hE).and Vn_ev).exists
  --> Λ : ℝ
  --> s1 : ∀ᶠ (K : ℕ) in atTop, ∀ [inst : NeZero K], ∃ B φ, St φ (spin N) ∧ (1 - 1e-9) * ∑ q, lam (0.3 * ↑L / ↑K) q * hat (gam φ) q q + ∑ X, φ X ^ 2 * Z.FF (0.3 * ↑L) Λ (lab X) (pt (0.3 * ↑L / ↑K) (zz X)) ≤ E - NN (Y k0) (crystal 0 n) - 999.99998 * ↑N
  --> R : ℕ;  v : ℕ → ℝ;  R10 : 10 ≤ R
  --> v1 : ∀ n ≤ 120000, v n = (8 + 6 * (-1) ^ n) / 27e-3 * Yh k0 (gg * √↑n)
  --> v2 : ∀ (n : ℕ), 100 ≤ n → |v n| ≤ 15 / ↑n;  v3 : ∀ G ∉ bx R, v (n2 G) = 0
  --> v4 : ∀ (x : Space), Vn Λ x ≤ ∑ G ∈ bx R, v (n2 G) * cos (gg * dot (vec G) x) + 1e-6
  have ad : Adm Z.V0 fun n => Z.κ.H2 Z.w n * Z.c n - v n := by
    refine ⟨fun n h => ?_, fun n h => by simpa [Z.c0.2 n h] using v2 n h⟩
    --> hn : ↑n✝ = 10 ^ 220 * ↑j;  hE : E ∈ energies N (crystal 0 n✝);  hN : ↑N = 14 * ↑n✝ ^ 3
    --> s1 : ∀ᶠ (K : ℕ) in atTop, ∀ [inst : NeZero K], ∃ B φ, St φ (spin N) ∧ … ≤ E - NN (Y k0) (crystal 0 n✝) - 999.99998 * ↑N
    --> h : n ≤ 120000  ⊢ (fun n => Z.κ.H2 Z.w n * Z.c n - v n) n = Z.V0 n
    have := Z.κ.Yi 0 n; rw [Z.κ.z] at this
    --> this : Yh k0 (gg * √↑n) = Yi Z.κ.k 0 n + if 0 = 0 then if n = 0 then Yh k0 0 else 0 else 0
    simp only [Z.hV, v1 n h, Kap.H2, Z.κ.H_eq Z.kn, (Z.ow _).2.1, this, if_true]; split_ifs with e
    --> e : n = 0
    --> ⊢ (Z.κ.Hr (Z.w true) n + 1 * Yh k0 0 + (Z.κ.Hr (Z.w false) n + 1 * Yh k0 0)) / 27e-3 * Z.c n - (8 + 6 * (-1) ^ n) / 27e-3 * (Yi Z.κ.k 0 n + Yh k0 0) = ((Z.κ.Hr (Z.w true) n + Z.κ.Hr (Z.w false) n) * Z.c n - (8 + 6 * (-1) ^ n) * Yi Z.κ.k 0 n) / 27e-3
    rw [e, Z.c0.1]; ring; /-> e : ¬n = 0  ⊢ (Z.κ.Hr (Z.w true) n + 1 * 0 + (Z.κ.Hr (Z.w false) n + 1 * 0)) / 27e-3 * Z.c n - (8 + 6 * (-1) ^ n) / 27e-3 * (Yi Z.κ.k 0 n + 0) = ((Z.κ.Hr (Z.w true) n + Z.κ.Hr (Z.w false) n) * Z.c n - (8 + 6 * (-1) ^ n) * Yi Z.κ.k 0 n) / 27e-3 -/ ring
  have ob {M x y z} (h : OB Z.V0 x y z M) (d : M * 10^12 ∣ L) := h (L / M) (Nat.le_of_dvd (Nat.div_pos (Nat.le_of_dvd Lp (dvd_of_mul_right_dvd d)) (Nat.pos_of_dvd_of_pos (dvd_of_mul_right_dvd d) Lp)) (Nat.dvd_div_of_mul_dvd d))
    L (Nat.mul_div_cancel' (dvd_of_mul_right_dvd d)).symm _ ad R fun G k => by simp [v3 G k, Z.cout fun e => k (bx_mono R10 e)]
  obtain ⟨K0, h⟩ := eventually_atTop.1 (s1.and ((Z.FF_ge (N := N) Lp v4).and ((Z.pair (N := N) L1).and ((ob f1.ob (d1.trans dL)).and (ob f2.ob (d2.trans dL))))))
  --> K0 : ℕ
  obtain ⟨K, k1, dv, _⟩ : ∃ K, K0 ≤ K ∧ L ∣ K ∧ NeZero K := ⟨L * (K0 + 1), by nlinarith only [Lp], by simp, ⟨by positivity⟩⟩
  obtain ⟨h1, h2, h3, h4, h5⟩ := h K k1
  --> h1 : ∀ [inst : NeZero K], ∃ B φ, St φ (spin N) ∧ (1 - 1e-9) * ∑ q, lam (0.3 * ↑L / ↑K) q * hat (gam φ) q q + ∑ X, φ X ^ 2 * Z.FF (0.3 * ↑L) Λ (lab X) (pt (0.3 * ↑L / ↑K) (zz X)) ≤ E - NN (Y k0) (crystal 0 n) - 999.99998 * ↑N
  --> h2 : ∀ [inst : NeZero K] (B : ℕ) (φ : (_root_.Fin N → Gm K ⊕ ↥(bx B)) → ℝ), St φ (spin N) → ∑ X, φ X ^ 2 * pairE (spin N) (fun s => cs (Z.ker Z.w L K s)) X - (2 * ∑ G ∈ bx R, v (n2 G) * rho (hat (gam φ)) (cz K (L • G)) + 2000 * ∑ k, hat (gam φ) k k) - 2e-6 * ↑N ≤ ∑ X, φ X ^ 2 * Z.FF (0.3 * ↑L) Λ (lab X) (pt (0.3 * ↑L / ↑K) (zz X))
  clear h s1 ob
  obtain ⟨B, φ, st, h1⟩ := h1
  --> B : ℕ;  φ : (_root_.Fin N → Gm K ⊕ ↥(bx B)) → ℝ;  st : St φ (spin N)
  --> h1 : (1 - 1e-9) * ∑ q, lam (0.3 * ↑L / ↑K) q * hat (gam φ) q q + ∑ X, φ X ^ 2 * Z.FF (0.3 * ↑L) Λ (lab X) (pt (0.3 * ↑L / ↑K) (zz X)) ≤ E - NN (Y k0) (crystal 0 n) - 999.99998 * ↑N
  specialize h2 B φ st
  --> h2 : ∑ X, φ X ^ 2 * pairE (spin N) (fun s => cs (Z.ker Z.w L K s)) X - (2 * ∑ G ∈ bx R, v (n2 G) * rho (hat (gam φ)) (cz K (L • G)) + 2000 * ∑ k, hat (gam φ) k k) - 2e-6 * ↑N ≤ ∑ X, φ X ^ 2 * Z.FF (0.3 * ↑L) Λ (lab X) (pt (0.3 * ↑L / ↑K) (zz X))
  obtain ⟨y, yp, ye, h3⟩ := h3 dv B φ st _ rfl
  --> y : ℝ;  yp : 0 ≤ y;  ye : y = ∑ k, (1 - 2 * Z.F (nr (gg / ↑L) k) (nr (gg / ↑L) k)) * hat (gam φ) k k
  have dm := st.dm.hat
  --> dm : DM (hat (gam φ))
  have PN : 2 * ∑ k, hat (gam φ) k k ≤ 14 * n^3 := by
    have := gam_diag φ 1; simp only [Pi.one_apply, mul_one] at this
    --> this : ∑ X, φ X ^ 2 * ∑ i, ex 1 (X i) = 2 * ∑ x, gam φ x x
    rw [hat_tr, ← this, ← hN]
    --> ⊢ ∑ X, φ X ^ 2 * ∑ i, ex 1 (X i) ≤ ↑N
    have (s : Gm K ⊕ bx B) : ex 1 s ≤ 1 := by cases s <;> simp
    grw [this]; /-> ⊢ ∑ X, φ X ^ 2 * ∑ i, 1 ≤ ↑N -/ simp [← sum_mul, st.nrm]
  generalize hat (gam φ) = p at h1 h2 h3 dm ye PN
  --> p : Gm K → Gm K → ℝ;  h1 : (1 - 1e-9) * ∑ q, lam (0.3 * ↑L / ↑K) q * p q q + … ≤ …
  --> h2 : … - (2 * ∑ G ∈ bx R, v (n2 G) * rho p (cz K (L • G)) + 2000 * ∑ k, p k k) - 2e-6 * ↑N ≤ …
  --> dm : DM p;  ye : y = ∑ k, (1 - 2 * Z.F (nr (gg / ↑L) k) (nr (gg / ↑L) k)) * p k k
  --> PN : 2 * ∑ k, p k k ≤ 14 * ↑n ^ 3
  specialize h4 (HL K L) p dm fun m => ⟨m, rfl⟩
  --> h4 : -(↑L ^ 3 * ((14 * mu1 - 7 * (Z.κ.Z (Z.w true) - Z.κ.Z (Z.u true)) - Z.h0 - 54e-3 * Z.X0 + 0 - lo - 1e-3) / 2)) ≤ ∑ k, (((1 - 1e-9) * lam (0.3 * ↑L / ↑K) k / 2 + 1e-6) * p k k + Z.cX mu1 (Z.pen + Z.C4 * y0 / 2) (nr (gg / ↑L) k) * Xi (mask (HL K L) p) k + Z.cS mu1 (Z.pen + Z.C4 * y0 / 2) (nr (gg / ↑L) k) * Sq (mask (HL K L) p) k) + ∑ G ∈ bx R, (Z.κ.H2 Z.w (n2 G) * Z.c (n2 G) - v (n2 G)) * rho p (cz K (L • G))
  specialize h5 (HL K L) p dm fun m => ⟨m, rfl⟩
  have e1 (a b : Gm K → ℝ) : ∑ k, (((1 - 1e-9) * lam (0.3 * L / K) k / 2 + 1e-6) * p k k + a k + b k) = (1 - 1e-9) / 2 * ∑ k, lam (0.3 * L / K) k * p k k + 1e-6 * ∑ k, p k k + ∑ k, (a k + b k) := by sin1; /-> ⊢ … = ∑ x, ((1 - 1e-9) / 2 * (lam (0.3 * ↑L / ↑K) x * p x x) + 1e-6 * p x x + (a x + b x)) -/ sring
  have e2 (r : Z3 → ℝ) : ∑ G ∈ bx R, (Z.κ.H2 Z.w (n2 G) * Z.c (n2 G) - v (n2 G)) * r G = ∑ G ∈ bx 10, Z.κ.H2 Z.w (n2 G) * Z.c (n2 G) * r G - ∑ G ∈ bx R, v (n2 G) * r G := by
    rw [sum_subset (bx_mono R10) fun G _ k => by simp [Z.cout k]]; sin1; /-> ⊢ … = ∑ x ∈ bx R, (Z.κ.H2 Z.w (n2 x) * Z.c (n2 x) * r x - v (n2 x) * r x) -/ sring
  rw [e1, e2] at h4 h5
  --> h4 : … ≤ (1 - 1e-9) / 2 * ∑ k, lam (0.3 * ↑L / ↑K) k * p k k + 1e-6 * ∑ k, p k k + ∑ k, (… + …) + (∑ G ∈ bx 10, Z.κ.H2 Z.w (n2 G) * Z.c (n2 G) * rho p (cz K (L • G)) - ∑ G ∈ bx R, v (n2 G) * rho p (cz K (L • G)))
  have l1 : (n : ℝ)^3 ≤ L^3 := by gcongr ?_ ^ 3; /-> ⊢ ↑n ≤ ↑L -/ linarith only [hn, hL, hj]
  have l2 : (1 - 1e-218) * (L : ℝ)^3 ≤ n^3 := by rw [hn, hL]; /-> ⊢ (1 - 1e-218) * ((10 ^ 220 + 5) * ↑j) ^ 3 ≤ (10 ^ 220 * ↑j) ^ 3 -/ linarith only [show 0 ≤ (j : ℝ)^3 by positivity]
  have yP : y ≤ ∑ k, p k k := ye.trans_le (sum_le_sum fun k _ => mul_le_of_le_one_left (dm.nn k) (by linarith only [hF (nr (gg / L) k)]))
  have C0 : 0 ≤ Z.C4 := by simpa using Z.hC ∅
  have Vp : 0 < (L : ℝ)^3 := by positivity
  have Y1 : Yh k0 0 ≤ 1e202 := by unfold Yh k0; grw [pi_le_four]; /-> ⊢ 4 * 4 / (0 ^ 2 + (1 / 10 ^ 100) ^ 2) ≤ 1e202 -/ norm_num
  have a1 := mul_le_mul_of_nonneg_right Y1 (sub_nonneg.2 l1)
  --> a1 : Yh k0 0 * (↑L ^ 3 - ↑n ^ 3) ≤ 1e202 * (↑L ^ 3 - ↑n ^ 3)
  have a2 := mul_le_mul_of_nonneg_right l1 lp
  --> a2 : ↑n ^ 3 * lo ≤ ↑L ^ 3 * lo
  rcases le_total y (y0 * L^3) with c | c
  --> c : y ≤ y0 * ↑L ^ 3
  · have : y^2 / L^3 ≤ y0 * y := by rw [div_le_iff₀ Vp]; /-> ⊢ y ^ 2 ≤ y0 * y * ↑L ^ 3 -/ nlinarith only [c, yp]
    linarith only [h1, h2, h3 mu1 (Z.pen + Z.C4 * y0 / 2), h4, a1, a2, l1, l2, yP, PN, hN, Vp, mul_le_mul_of_nonneg_left this C0, mul_le_mul_of_nonneg_right f1.mu1 (sub_nonneg.2 PN), mul_le_mul_of_nonneg_right f1.mu1 (sub_nonneg.2 l1)]
  --> c : y0 * ↑L ^ 3 ≤ y
  · have : y^2 / L^3 ≤ (7 + y0) * y - 7 * y0 * L^3 := by rw [div_le_iff₀ Vp]; /-> ⊢ y ^ 2 ≤ ((7 + y0) * y - 7 * y0 * ↑L ^ 3) * ↑L ^ 3 -/ nlinarith only [c, yP, PN, l1]
    linarith only [h1, h2, h3 mu2 (Z.pen + Z.C4 * (7 + y0) / 2), h5, a1, a2, l1, l2, yP, PN, hN, Vp, mul_le_mul_of_nonneg_left this C0, mul_le_mul_of_nonneg_right f2.mu1 (sub_nonneg.2 PN), mul_le_mul_of_nonneg_right f2.mu1 (sub_nonneg.2 l1)]
end W
end
-- Part U1
noncomputable section
open Finset Function Filter Topology MeasureTheory Real
set_option maxHeartbeats 500000
set_option exponentiation.threshold 5000
namespace W
def CC (f : Space → ℝ) : Prop := Continuous f ∧ HasCompactSupport f
def Nice (f : Space → ℝ) : Prop := ContDiff ℝ (⊤ : ℕ∞) f ∧ HasCompactSupport f
def pd (k : Fin 3) (f : Space → ℝ) (x : Space) : ℝ := fderiv ℝ f x (EuclideanSpace.single k 1)
lemma Nice.cc {f} (h : Nice f) : CC f := ⟨h.1.continuous, h.2⟩
lemma Nice.d {f} (h : Nice f) (x) : HasFDerivAt f (fderiv ℝ f x) x := (h.1.differentiable (by simp) x).hasFDerivAt
lemma Nice.pd {f} (h : Nice f) (k) : CC (pd k f) := ⟨(h.1.continuous_fderiv (by simp)).clm_apply continuous_const, h.2.fderiv_apply ℝ _⟩
lemma CC.mul {f g : Space → ℝ} (h : CC f) (k : Continuous g) : CC fun x => f x * g x := ⟨h.1.mul k, h.2.mul_right⟩
lemma CC.int {f} (h : CC f) : Integrable f := h.1.integrable_of_hasCompactSupport h.2
lemma cs_sum {α ι : Type} [TopologicalSpace α] (s : Finset ι) (c : ι → ℝ) {f : ι → α → ℝ} (h : ∀ i, HasCompactSupport (f i)) : HasCompactSupport fun x => ∑ i ∈ s, c i * f i x := …  -- left out, as it's much like another proof
lemma cs_prod {N} {g : Fin N → Space → ℝ} (h : ∀ i, CC (g i)) : HasCompactSupport fun x : Fin N → Space => ∏ i, g i (x i) :=
  .intro (isCompact_univ_pi fun i => (h i).2) fun x k => by contrapose! k; /-> k : ∏ i, g i (x i) ≠ 0  ⊢ x ∈ Set.univ.pi fun i => tsupport (g i) -/ exact fun i _ => subset_tsupport _ (prod_ne_zero_iff.1 k i (mem_univ _))
lemma CC.cb {f} (h : CC f) (c) : Integrable fun x => Cb (x - c) * f x :=
  ((volume_preserving_funUnique (Fin 1) Space).integrable_comp_emb (MeasurableEquiv.measurableEmbedding _)).1
    ((sing1 0 c).2 (fun x => f (x 0)) (h.1.comp (continuous_apply 0)) (by simpa using cs_prod (N := 1) fun _ => h))
def Jc (f g : Space → ℝ) : ℝ := ∫ p : Space × Space, Cb (p.1 - p.2) * (f p.1 * g p.2)
lemma CC.J {f g} (h : CC f) (k : CC g) : HI volume (fun p : Space × Space => Cb (p.1 - p.2) * (f p.1 * g p.2)) (Jc f g) :=
  hi (((volume_preserving_finTwoArrow Space).integrable_comp_emb (MeasurableEquiv.measurableEmbedding _)).1
    ((sing2 (a := 0) (b := 1) (by simp)).2 (fun x => f (x 0) * g (x 1)) (by have := h.1; have := k.1; fun_prop) (by simpa using cs_prod (g := ![f, g]) (by simp [h, k]))))
section
variable {N : ℕ} {ι : Type} [Fintype ι] [DecidableEq ι]
lemma pi1 {g : Fin N → Space → ℝ} (h : ∀ i, CC (g i)) (i : Fin N) {A : Space → ℝ} (a : Integrable A) :
    HI volume (fun x : Fin N → Space => (∏ k ∈ {i}ᶜ, g k (x k)) * A (x i)) ((∏ k ∈ {i}ᶜ, ∫ x, g k x) * ∫ x, A x) := by
  refine HI.cg ⟨Integrable.fintype_prod (f := update g i A) fun k => by rw [update_apply]; split_ifs; exact a; exact (h k).int, integral_fintype_prod_volume_eq_prod _⟩ (fun x => ?_) ?_
  --> x : Fin N → Space  ⊢ ∏ i_1, update g i A i_1 (x i_1) = (∏ k ∈ {i}ᶜ, g k (x k)) * A (x i)
  all_goals rw [Fintype.prod_eq_prod_compl_mul i, update_self]; congr 1; exact prod_congr rfl (by simp +contextual)
lemma pi2 {g : Fin N → Space → ℝ} (h : ∀ i, CC (g i)) {i j : Fin N} (e : j ≠ i) :
    HI volume (fun x : Fin N → Space => Cb (x i - x j) * ∏ k, g k (x k)) ((∏ k ∈ {i, j}ᶜ, ∫ x, g k x) * Jc (g i) (g j)) := by
  have a := (sing2 e).2 _ (continuous_finset_prod univ fun i _ => (h i).1.comp (continuous_apply i)) (cs_prod h)
  --> a : Integrable (fun x => Cb (x i - x j) * ∏ i, (g i ∘ fun p => p i) x) volume
  refine ⟨a, ?_⟩
  --> ⊢ ∫ (x : Fin N → Space), Cb (x i - x j) * ∏ k, g k (x k) = … * Jc (g i) (g j)
  obtain _ | n := N; /-> g : Fin 0 → Space → ℝ;  h : ∀ (i : Fin 0), CC (g i);  i j : Fin 0  ⊢ ∫ (x : Fin 0 → Space), Cb (x i - x j) * ∏ k, g k (x k) = … -/ exact i.elim0
  --> n : ℕ;  g : Fin (n + 1) → Space → ℝ;  h : ∀ (i : Fin (n + 1)), CC (g i);  i j : Fin (n + 1)
  --> ⊢ ∫ (x : Fin (n + 1) → Space), Cb (x i - x j) * ∏ k, g k (x k) = …
  obtain ⟨j, rfl⟩ := Fin.exists_succAbove_eq e
  --> j : Fin n;  e : i.succAbove j ≠ i
  --> a : Integrable (fun x => Cb (x i - x (i.succAbove j)) * ∏ i, (g i ∘ fun p => p i) x) volume
  --> ⊢ ∫ (x : Fin (n + 1) → Space), Cb (x i - x (i.succAbove j)) * ∏ k, g k (x k) = (∏ k ∈ {i, i.succAbove j}ᶜ, ∫ (x : Space), g k x) * Jc (g i) (g (i.succAbove j))
  have m := (volume_preserving_piFinSuccAbove (fun _ => Space) i).symm
  --> m : MeasurePreserving (⇑(MeasurableEquiv.piFinSuccAbove (fun x => Space) i).symm) volume volume
  rw [← m.integral_comp', Jc]; erw [integral_prod _ (m.integrable_comp_of_integrable a), integral_prod _ ((h _).J (h _)).1, ← integral_const_mul]
  --> ⊢ ∫ (x : Space) (y : Fin n → Space), ((fun x => Cb (x i - x (i.succAbove j)) * ∏ i, (g i ∘ fun p => p i) x) ∘ ⇑(MeasurableEquiv.piFinSuccAbove (fun x => Space) i).symm) (x, y) = ∫ (a : Space), … * ∫ (y : Space), Cb ((a, y).1 - (a, y).2) * (g i (a, y).1 * g (i.succAbove j) (a, y).2)
  congr 1; ext y
  --> y : Space
  --> ⊢ ∫ (y_1 : Fin n → Space), … (y, y_1) = … * ∫ (y_1 : Space), Cb ((y, y_1).1 - (y, y_1).2) * (g i (y, y_1).1 * g (i.succAbove j) (y, y_1).2)
  refine ((pi1 (fun k => h (i.succAbove k)) j (((h (i.succAbove j)).cb y).const_mul (g i y))).cg (fun x => ?_) ?_).2
  --> x : Fin n → Space
  --> ⊢ (∏ k ∈ {j}ᶜ, g (i.succAbove k) (x k)) * (g i y * (Cb (x j - y) * g (i.succAbove j) (x j))) = … (y, x)
  · simp [Fin.prod_univ_succAbove _ i, Fintype.prod_eq_prod_compl_mul j, Cb_rev y]; /-> ⊢ … = Cb (x j - y) * (g i y * ((∏ k ∈ {j}ᶜ, g (i.succAbove k) (x k)) * g (i.succAbove j) (x j))) -/ ring
  --> ⊢ (∏ k ∈ {j}ᶜ, ∫ (x : Space), g (i.succAbove k) x) * ∫ (x : Space), g i y * (Cb (x - y) * g (i.succAbove j) x) = …
  · congr 1
    --> ⊢ ∏ k ∈ {j}ᶜ, ∫ (x : Space), g (i.succAbove k) x = ∏ k ∈ {i, i.succAbove j}ᶜ, ∫ (x : Space), g k x
    · rw [← Fintype.prod_ite_mem, ← Fintype.prod_ite_mem _ᶜ, Fin.prod_univ_succAbove _ i]; /-> ⊢ (∏ i_1, if i_1 ∈ {j}ᶜ then ∫ (x : Space), g (i.succAbove i_1) x else 1) = (if i ∈ {i, i.succAbove j}ᶜ then ∫ (x : Space), g i x else 1) * ∏ i_1, if i.succAbove i_1 ∈ {i, i.succAbove j}ᶜ then ∫ (x : Space), g (i.succAbove i_1) x else 1 -/ simp
    --> ⊢ ∫ (x : Space), g i y * (Cb (x - y) * g (i.succAbove j) x) = ∫ (y_1 : Space), Cb ((y, y_1).1 - (y, y_1).2) * (g i (y, y_1).1 * g (i.succAbove j) (y, y_1).2)
    · simp only [Cb_rev y, mul_left_comm]
def ec (sp : Fin N → Bool) (σ : Equiv.Perm (Fin N)) : ℝ := if ∀ i, sp (σ i) = sp i then (σ.sign : ℤ) else 0
lemma ec_sp {sp : Fin N → Bool} {σ} (h : ec sp σ ≠ 0) : ∀ i, sp (σ i) = sp i := by by_contra k; exact h (if_neg k)
lemma ec_swap {sp : Fin N → Bool} {i j} (e : i ≠ j) (h : sp i = sp j) (σ) : ec sp (σ * Equiv.swap i j) = -ec sp σ := by
  have : (∀ k, sp ((σ * Equiv.swap i j) k) = sp k) ↔ ∀ k, sp (σ k) = sp k := (Equiv.swap i j).forall_congr fun k => by simp [Equiv.apply_swap_eq_self h]
  simp only [ec, this]; split_ifs <;> simp [e]
def ON (sp : Fin N → Bool) (f : Fin N → Space → ℝ) : Prop := ∀ i j, sp i = sp j → ∫ x, f i x * f j x = if i = j then 1 else 0
variable {sp : Fin N → Bool} {f : Fin N → Space → ℝ}
lemma ON.red (h : ON sp f) (S : Finset (Fin N)) (T : Finset (Equiv.Perm (Fin N))) (hT : ∀ τ : Equiv.Perm (Fin N), (∀ k ∈ S, k = τ k) ↔ τ ∈ T) (σ) (A : Equiv.Perm (Fin N) → ℝ) :
    ∑ τ, ec sp σ * ec sp τ * ((∏ k ∈ S, ∫ x, f (σ k) x * f (τ k) x) * A τ) = ∑ τ ∈ T, ec sp σ * ec sp (σ * τ) * A (σ * τ) := by
  rw [← Fintype.sum_ite_mem T, ← Equiv.sum_comp (Equiv.mulLeft σ)]; sc τ; simp only [Equiv.coe_mulLeft]
  --> τ : Equiv.Perm (Fin N);  x✝ : τ ∈ univ
  --> ⊢ ec sp σ * ec sp (σ * τ) * ((∏ k ∈ S, ∫ (x : Space), f (σ k) x * f ((σ * τ) k) x) * A (σ * τ)) = if τ ∈ T then ec sp σ * ec sp (σ * τ) * A (σ * τ) else 0
  by_cases a : ec sp σ = 0; /-> a : ec sp σ = 0 -/ simp [a]
  --> a : ¬ec sp σ = 0
  by_cases b : ec sp (σ * τ) = 0; /-> b : ec sp (σ * τ) = 0 -/ simp [b]
  --> b : ¬ec sp (σ * τ) = 0
  simp only [fun k => h _ _ ((ec_sp a k).trans (ec_sp b k).symm)]; /-> ⊢ ec sp σ * ec sp (σ * τ) * ((∏ x ∈ S, if σ x = (σ * τ) x then 1 else 0) * A (σ * τ)) = … -/ simp [prod_boole, hT]
lemma ON.one (h : ON sp f) (i : Fin N) (σ) (A : Equiv.Perm (Fin N) → ℝ) :
    ∑ τ, ec sp σ * ec sp τ * ((∏ k ∈ {i}ᶜ, ∫ x, f (σ k) x * f (τ k) x) * A τ) = ec sp σ^2 * A σ := by
  rw [h.red _ {1}]; /-> ⊢ ∑ τ ∈ {1}, ec sp σ * ec sp (σ * τ) * A (σ * τ) = ec sp σ ^ 2 * A σ -/ simp [sq]
  --> ⊢ ∀ (τ : Equiv.Perm (Fin N)), (∀ k ∈ {i}ᶜ, k = τ k) ↔ τ ∈ {1}
  intro τ; simp [Equiv.ext_iff]; refine ⟨fun h k => ?_, by grind⟩
  --> τ : Equiv.Perm (Fin N);  h : ∀ (k : Fin N), ¬k = i → k = τ k;  k : Fin N  ⊢ τ k = k
  have := h k; have := h (τ k); have := τ.injective.eq_iff (a := k) (b := τ k); /-> this✝¹ : ¬k = i → k = τ k;  this✝ : ¬τ k = i → τ k = τ (τ k);  this : τ k = τ (τ k) ↔ k = τ k -/ grind
lemma ON.two (h : ON sp f) {i j : Fin N} (e : j ≠ i) (σ) (A : Equiv.Perm (Fin N) → ℝ) :
    ∑ τ, ec sp σ * ec sp τ * ((∏ k ∈ {i, j}ᶜ, ∫ x, f (σ k) x * f (τ k) x) * A τ) = ec sp σ^2 * (A σ - (if sp (σ i) = sp (σ j) then 1 else 0) * A (σ * Equiv.swap i j)) := by
  rw [h.red _ {Equiv.swap i j, 1}, sum_pair (by simpa using e.symm), mul_one]
  --> ⊢ ec sp σ * ec sp (σ * Equiv.swap i j) * A (σ * Equiv.swap i j) + ec sp σ * ec sp σ * A σ = …
  · by_cases a : ec sp σ = 0; simp [a]
    --> a : ¬ec sp σ = 0
    simp only [ec_sp a]; split_ifs with k
    --> k : sp i = sp j  ⊢ … = ec sp σ ^ 2 * (A σ - 1 * A (σ * Equiv.swap i j))
    · rw [ec_swap e.symm k]; /-> ⊢ ec sp σ * -ec sp σ * A (σ * Equiv.swap i j) + ec sp σ * ec sp σ * A σ = … -/ ring
    --> k : ¬sp i = sp j  ⊢ … = ec sp σ ^ 2 * (A σ - 0 * A (σ * Equiv.swap i j))
    · rw [show ec sp (σ * Equiv.swap i j) = 0 by contrapose! k; simpa [ec_sp a] using ec_sp k j]; /-> ⊢ ec sp σ * 0 * A (σ * Equiv.swap i j) + ec sp σ * ec sp σ * A σ = … -/ ring
  --> ⊢ ∀ (τ : Equiv.Perm (Fin N)), (∀ k ∈ {i, j}ᶜ, k = τ k) ↔ τ ∈ {Equiv.swap i j, 1}
  intro τ; simp [Equiv.ext_iff, Equiv.swap_apply_def]; refine ⟨fun h => ?_, by grind⟩
  --> τ : Equiv.Perm (Fin N);  h : ∀ (k : Fin N), ¬k = i → ¬k = j → k = τ k
  --> ⊢ (∀ (x : Fin N), τ x = if x = i then j else if x = j then i else x) ∨ ∀ (x : Fin N), τ x = x
  have a : τ i = i ∨ τ i = j := by have := h (τ i); have := τ.injective.eq_iff (a := i) (b := τ i); /-> this✝ : ¬τ i = i → ¬τ i = j → τ i = τ (τ i);  this : τ i = τ (τ i) ↔ i = τ i -/ grind
  have b : τ j = i ∨ τ j = j := by have := h (τ j); have := τ.injective.eq_iff (a := j) (b := τ j); /-> this✝ : ¬τ j = i → ¬τ j = j → τ j = τ (τ j);  this : τ j = τ (τ j) ↔ j = τ j -/ grind
  have := τ.injective.ne e
  --> this : τ j ≠ τ i
  rcases a with a | a; right; rotate_left; left
  --> a : τ i = j  ⊢ ∀ (x : Fin N), τ x = if x = i then j else if x = j then i else x
  all_goals intro k; have := h k; clear h; grind
def d1 (c : ι → ℝ × Space) (f g : Space → ℝ) (x : Space) : ℝ := (∑ k, pd k f x * pd k g x) / 2 - pot Cb c x * (f x * g x)
lemma Nice.d1 {f g} (h : Nice f) (k : Nice g) (c : ι → ℝ × Space) : Integrable (d1 c f g) := by
  refine .sub (.div_const (integrable_finset_sum _ fun i _ => ((h.pd i).mul (k.pd i).1).int) _) ?_
  --> ⊢ Integrable (fun x => pot Cb c x * (f x * g x)) volume
  simp only [pot, sum_mul, mul_assoc]; /-> ⊢ Integrable (fun x => ∑ x_1, (c x_1).1 * (Cb (x - (c x_1).2) * (f x * g x))) volume -/ exact integrable_finset_sum _ fun a _ => ((h.cc.mul k.cc.1).cb _).const_mul _
def two (s : ℝ) (f g : Space → ℝ) : ℝ := Jc (fun x => f x * f x) (fun x => g x * g x) - s * Jc (fun x => f x * g x) (fun x => g x * f x)
lemma slater (c : ι → ℝ × Space) (n : ∀ i, Nice (f i)) (h : ON (spin N) f) :
    ∑ i, ((∫ x, d1 c (f i) (f i) x) + 1 / 2 * ∑ j, two (if spin N i = spin N j then 1 else 0) (f i) (f j)) + NN Cb c ∈ energies N c := by
  have p : 0 < ∑ σ, ec (spin N) σ^2 := sum_pos' (fun _ _ => sq_nonneg _) ⟨1, by simp [ec]⟩
  obtain ⟨z, hz⟩ : ∃ z : ℝ, z^2 = _ := ⟨_, sq_sqrt (inv_pos.2 p).le⟩
  --> z : ℝ;  hz : z ^ 2 = (∑ σ, ec (spin N) σ ^ 2)⁻¹
  let ψ := fun x : Fin N → Space => ∑ σ, z * ec (spin N) σ * ∏ i, f (σ i) (x i)
  have s1 : ContDiff ℝ (⊤ : ℕ∞) ψ := by have := fun i => (n i).1; /-> this : ∀ (i : Fin N), ContDiff ℝ (↑⊤) (f i) -/ fun_prop
  have s2 : HasCompactSupport ψ := cs_sum _ _ fun σ => cs_prod fun _ => (n _).cc
  have cc := fun (σ τ : Equiv.Perm (Fin N)) k => (n (σ k)).cc.mul (n (τ k)).cc.1
  --> cc : ∀ (σ τ : Equiv.Perm (Fin N)) (k : Fin N), CC fun x => f (σ k) x * f (τ k) x
  have e0 (x) : ψ x^2 = z^2 * ∑ σ, ∑ τ, ec (spin N) σ * ec (spin N) τ * ∏ k, f (σ k) (x k) * f (τ k) (x k) := by
    simp only [ψ, sq, sum_mul_sum, prod_mul_distrib]; sin1; /-> ⊢ ∑ i, ∑ j, (z * ec (spin N) i * ∏ i_1, f (i i_1) (x i_1)) * (z * ec (spin N) j * ∏ i, f (j i) (x i)) = ∑ x_1, ∑ i, z * z * (ec (spin N) x_1 * ec (spin N) i * ((∏ x_2, f (x_1 x_2) (x x_2)) * ∏ x_2, f (i x_2) (x x_2))) -/ sring
  have a0 : HI volume (fun x => ψ x^2) 1 := by
    refine ((HI.sum univ fun σ _ => HI.sum univ fun τ _ => HI.mul ⟨Integrable.fintype_prod fun k => (cc σ τ k).int, integral_fintype_prod_volume_eq_prod fun k x => f (σ k) x * f (τ k) x⟩ _).mul _).cg (fun x => (e0 x).symm) ?_
    --> ⊢ z ^ 2 * ∑ i, ∑ i_1, ec (spin N) i * ec (spin N) i_1 * ∏ i_2, ∫ (x : Space), f (i i_2) x * f (i_1 i_2) x = 1
    have := fun σ => h.red univ {1} (by simp [Equiv.ext_iff, eq_comm]) σ fun _ => 1
    --> this : ∀ (σ : Equiv.Perm (Fin N)), ∑ τ, ec (spin N) σ * ec (spin N) τ * ((∏ k, ∫ (x : Space), f (σ k) x * f (τ k) x) * 1) = ∑ τ ∈ {1}, ec (spin N) σ * ec (spin N) (σ * τ) * 1
    simp only [mul_one, sum_singleton, ← sq] at this; /-> this : ∀ (σ : Equiv.Perm (Fin N)), ∑ x, ec (spin N) σ * ec (spin N) x * ∏ k, ∫ (x_1 : Space), f (σ k) x_1 * f (x k) x_1 = ec (spin N) σ ^ 2 -/ simp [this, hz, p.ne']
  have a1 := fun i => (HI.sum univ fun σ _ => (HI.sum univ fun τ _ => (pi1 (cc σ τ) i ((n (σ i)).d1 (n (τ i)) c)).mul _).cg (fun _ => rfl) (h.one i σ _)).mul (z^2)
  --> a1 : ∀ (i : Fin N), HI volume (fun x => z ^ 2 * ∑ i_1, ∑ i_2, ec (spin N) i_1 * ec (spin N) i_2 * ((∏ k ∈ {i}ᶜ, f (i_1 k) (x k) * f (i_2 k) (x k)) * d1 c (f (i_1 i)) (f (i_2 i)) (x i))) (z ^ 2 * ∑ i_1, ec (spin N) i_1 ^ 2 * ∫ (x : Space), d1 c (f (i_1 i)) (f (i_1 i)) x)
  have a2 := fun i j (e : j ∈ ({i}ᶜ : Finset _)) => ((HI.sum univ fun σ _ => (HI.sum univ fun τ _ => (pi2 (cc σ τ) (i := i) (j := j) (by simpa using e)).mul _).cg (fun _ => rfl) (h.two (by simpa using e) σ _)).mul (z^2)).cg
    (g := fun x => Cb (x i - x j) * ψ x^2) (fun x => by rw [e0]; sin1; sring) rfl
  --> a2 : ∀ (i j : Fin N), j ∈ {i}ᶜ → HI volume (fun x => Cb (x i - x j) * ψ x ^ 2) (z ^ 2 * ∑ i_1, ec (spin N) i_1 ^ 2 * ((Jc (fun x => f (i_1 i) x * f (i_1 i) x) fun x => f (i_1 j) x * f (i_1 j) x) - (if spin N (i_1 i) = spin N (i_1 j) then 1 else 0) * Jc (fun x => f (i_1 i) x * f ((i_1 * Equiv.swap i j) i) x) fun x => f (i_1 j) x * f ((i_1 * Equiv.swap i j) j) x))
  have e1 (x i k) : fderiv ℝ ψ x (ev i k) = ∑ σ, z * ec (spin N) σ * ((∏ j ∈ {i}ᶜ, f (σ j) (x j)) * pd k (f (σ i)) (x i)) := by
    have : HasFDerivAt ψ _ x := HasFDerivAt.fun_sum fun σ _ => (HasFDerivAt.finset_prod (u := univ) fun i _ => ((n (σ i)).d (x i)).comp x (hasFDerivAt_apply i x)).const_mul _
    --> this : HasFDerivAt ψ (∑ i, (z * ec (spin N) i) • ∑ i_1, (∏ j ∈ univ.erase i_1, f (i j) (x j)) • fderiv ℝ (f (i i_1)) (x i_1) ∘SL ContinuousLinearMap.proj i_1) x
    rw [this.fderiv, ContinuousLinearMap.sum_apply]; sc σ
    --> σ : Equiv.Perm (Fin N);  x✝ : σ ∈ univ
    --> ⊢ ((z * ec (spin N) σ) • ∑ i, (∏ j ∈ univ.erase i, f (σ j) (x j)) • fderiv ℝ (f (σ i)) (x i) ∘SL ContinuousLinearMap.proj i) (ev i k) = …
    rw [ContinuousLinearMap.smul_apply, ContinuousLinearMap.sum_apply, Fintype.sum_eq_single i (by simp +contextual [ev])]; /-> ⊢ (z * ec (spin N) σ) • ((∏ j ∈ univ.erase i, f (σ j) (x j)) • …) (ev i k) = … -/ simp [ev, pd, compl_singleton]
  refine ⟨ψ, ⟨s1, s2, fun i j e k x => ?_, a0.2⟩, ?_⟩
  --> i j : Fin N;  e : i ≠ j;  k : ↑i < N / 2 ↔ ↑j < N / 2;  x : Fin N → Space
  --> ⊢ ψ (x ∘ ⇑(Equiv.swap i j)) = -ψ x
  · simp only [ψ, ← sum_neg_distrib]; refine Fintype.sum_equiv (Equiv.mulRight (Equiv.swap i j)) _ _ fun σ => ?_
    --> σ : Equiv.Perm (Fin N)
    --> ⊢ z * ec (spin N) σ * ∏ i_1, f (σ i_1) ((x ∘ ⇑(Equiv.swap i j)) i_1) = -(z * ec (spin N) ((Equiv.mulRight (Equiv.swap i j)) σ) * ∏ i_1, f (((Equiv.mulRight (Equiv.swap i j)) σ) i_1) (x i_1))
    simp only [Equiv.coe_mulRight, ec_swap (sp := spin N) e (decide_eq_decide.2 k), mul_neg, neg_mul, neg_neg]; congr 1
    --> ⊢ ∏ i_1, f (σ i_1) ((x ∘ ⇑(Equiv.swap i j)) i_1) = ∏ i_1, f ((σ * Equiv.swap i j) i_1) (x i_1)
    exact Fintype.prod_equiv (Equiv.swap i j) _ _ (by simp)
  --> ⊢ energy (coulomb c) ψ = …
  have b := ((kin_hi s1 s2).mul (1 / 2)).add (hi (coul_int c (F := fun x => ψ x^2) (s1.continuous.pow 2) (s2.comp_left (g := (·^2)) (by simp))))
  --> b : HI volume (fun x => 1 / 2 * ∑ i, ∑ k, (fderiv ℝ ψ x) (ev i k) ^ 2 + coulomb c x * ψ x ^ 2) (1 / 2 * (2 * kinetic ψ) + ∫ (x : Fin N → Space), coulomb c x * ψ x ^ 2)
  refine Eq.trans (by rw [energy]; ring) (b.2.symm.trans (((HI.sum univ fun i _ => (a1 i).add ((HI.sum _ (a2 i)).mul (1 / 2))).add (a0.mul (NN Cb c))).cg (fun x => ?_) ?_).2)
  --> x : Fin N → Space
  --> ⊢ ∑ i, (z ^ 2 * ∑ i_1, ∑ i_2, ec (spin N) i_1 * ec (spin N) i_2 * ((∏ k ∈ {i}ᶜ, f (i_1 k) (x k) * f (i_2 k) (x k)) * d1 c (f (i_1 i)) (f (i_2 i)) (x i)) + 1 / 2 * ∑ i_1 ∈ {i}ᶜ, Cb (x i - x i_1) * ψ x ^ 2) + NN Cb c * ψ x ^ 2 = 1 / 2 * ∑ i, ∑ k, (fderiv ℝ ψ x) (ev i k) ^ 2 + coulomb c x * ψ x ^ 2
  · trans ∑ i, (1 / 2 * ∑ k, fderiv ℝ ψ x (ev i k)^2 - pot Cb c (x i) * ψ x^2 + 1 / 2 * ∑ j ∈ {i}ᶜ, Cb (x i - x j) * ψ x^2) + NN Cb c * ψ x^2
    --> ⊢ … = ∑ i, (1 / 2 * ∑ k, (fderiv ℝ ψ x) (ev i k) ^ 2 - pot Cb c (x i) * ψ x ^ 2 + 1 / 2 * ∑ j ∈ {i}ᶜ, Cb (x i - x j) * ψ x ^ 2) + NN Cb c * ψ x ^ 2
    · congr 1; sc i; congr 1; rw [e0]
      --> i : Fin N;  x✝ : i ∈ univ
      --> ⊢ … = … - pot Cb c (x i) * (z ^ 2 * ∑ σ, ∑ τ, ec (spin N) σ * ec (spin N) τ * ∏ k, f (σ k) (x k) * f (τ k) (x k))
      simp only [e1, sq, sum_mul_sum, d1, Fin.sum_univ_three, prod_mul_distrib, Fintype.prod_eq_prod_compl_mul i]; sin1; sring
    --> ⊢ ∑ i, (1 / 2 * ∑ k, (fderiv ℝ ψ x) (ev i k) ^ 2 - pot Cb c (x i) * ψ x ^ 2 + 1 / 2 * ∑ j ∈ {i}ᶜ, Cb (x i - x j) * ψ x ^ 2) + NN Cb c * ψ x ^ 2 = …
    · simp only [coul_eq, NN, sum_add_distrib, sum_sub_distrib, ← sum_mul, ← mul_sum]; /-> ⊢ … - (∑ i, pot Cb c (x i)) * ψ x ^ 2 + 1 / 2 * ((∑ i, ∑ i_1 ∈ {i}ᶜ, Cb (x i - x i_1)) * ψ x ^ 2) + (∑ a, ∑ b ∈ {a}ᶜ, (c a).1 * (c b).1 * Cb ((c a).2 - (c b).2)) / 2 * ψ x ^ 2 = 1 / 2 * ∑ i, ∑ k, (fderiv ℝ ψ x) (ev i k) ^ 2 + ((1 * 1 * ∑ i, ∑ i_1 ∈ {i}ᶜ, Cb (x i - x i_1)) / 2 - ∑ i, pot Cb c (x i) + (∑ a, ∑ b ∈ {a}ᶜ, (c a).1 * (c b).1 * Cb ((c a).2 - (c b).2)) / 2) * ψ x ^ 2 -/ ring
  · rw [mul_one]; congr 1
    --> ⊢ ∑ i, ((z ^ 2 * ∑ i_1, ec (spin N) i_1 ^ 2 * ∫ (x : Space), d1 c (f (i_1 i)) (f (i_1 i)) x) + 1 / 2 * ∑ i_1 ∈ {i}ᶜ, z ^ 2 * ∑ i_2, ec (spin N) i_2 ^ 2 * ((Jc (fun x => f (i_2 i) x * f (i_2 i) x) fun x => f (i_2 i_1) x * f (i_2 i_1) x) - (if spin N (i_2 i) = spin N (i_2 i_1) then 1 else 0) * Jc (fun x => f (i_2 i) x * f ((i_2 * Equiv.swap i i_1) i) x) fun x => f (i_2 i_1) x * f ((i_2 * Equiv.swap i i_1) i_1) x)) = …
    refine Eq.trans ?_ (inv_mul_cancel_left₀ p.ne' _); rw [← hz]
    --> ⊢ … = z ^ 2 * ((∑ σ, ec (spin N) σ ^ 2) * …)
    conv_lhs => simp only [← mul_sum _ _ (z^2), mul_left_comm _ (z^2), ← mul_add]; enter [2, 2, i]; rw [sum_comm, mul_sum, ← sum_add_distrib]
    --> ⊢ z ^ 2 * ∑ i, ∑ x, ((ec (spin N) x ^ 2 * ∫ (x_1 : Space), d1 c (f (x i)) (f (x i)) x_1) + 1 / 2 * ∑ x_1 ∈ {i}ᶜ, ec (spin N) x ^ 2 * ((Jc (fun x_2 => f (x i) x_2 * f (x i) x_2) fun x_2 => f (x x_1) x_2 * f (x x_1) x_2) - (if spin N (x i) = spin N (x x_1) then 1 else 0) * Jc (fun x_2 => f (x i) x_2 * f ((x * Equiv.swap i x_1) i) x_2) fun x_2 => f (x x_1) x_2 * f ((x * Equiv.swap i x_1) x_1) x_2)) = …
    rw [sum_comm, sum_mul]; congr 1; sc σ
    --> σ : Equiv.Perm (Fin N);  x✝ : σ ∈ univ
    --> ⊢ ∑ x, ((ec (spin N) σ ^ 2 * ∫ (x_1 : Space), d1 c (f (σ x)) (f (σ x)) x_1) + 1 / 2 * ∑ x_1 ∈ {x}ᶜ, ec (spin N) σ ^ 2 * ((Jc (fun x_2 => f (σ x) x_2 * f (σ x) x_2) fun x => f (σ x_1) x * f (σ x_1) x) - (if spin N (σ x) = spin N (σ x_1) then 1 else 0) * Jc (fun x_2 => f (σ x) x_2 * f ((σ * Equiv.swap x x_1) x) x_2) fun x_2 => f (σ x_1) x_2 * f ((σ * Equiv.swap x x_1) x_1) x_2)) = ec (spin N) σ ^ 2 * …
    simp only [← mul_sum _ _ (ec _ σ^2), mul_left_comm _ (ec _ σ^2), ← mul_add]; congr 1
    --> ⊢ ∑ i, ((∫ (x : Space), d1 c (f (σ i)) (f (σ i)) x) + 1 / 2 * ∑ i_1 ∈ {i}ᶜ, ((Jc (fun x => f (σ i) x * f (σ i) x) fun x => f (σ i_1) x * f (σ i_1) x) - (if spin N (σ i) = spin N (σ i_1) then 1 else 0) * Jc (fun x => f (σ i) x * f ((σ * Equiv.swap i i_1) i) x) fun x => f (σ i_1) x * f ((σ * Equiv.swap i i_1) i_1) x)) = …
    refine Fintype.sum_equiv σ _ _ fun i => ?_
    --> i : Fin N
    --> ⊢ … + … = (∫ (x : Space), d1 c (f (σ i)) (f (σ i)) x) + 1 / 2 * ∑ j, two (if spin N (σ i) = spin N j then 1 else 0) (f (σ i)) (f j)
    congr 2; rw [← Equiv.sum_comp σ, Fintype.sum_eq_add_sum_compl i]; /-> ⊢ … = two (if spin N (σ i) = spin N (σ i) then 1 else 0) (f (σ i)) (f (σ i)) + ∑ i_1 ∈ {i}ᶜ, two (if spin N (σ i) = spin N (σ i_1) then 1 else 0) (f (σ i)) (f (σ i_1)) -/ simp [two]
lemma rounding (h : ι → ℝ) (A : ι → ι → ℝ) (a0 : ∀ i, A i i = 0) (ap : ∀ i j, 0 ≤ A i j + A j i) (n : ι → ℝ) (hn : ∀ i, 0 ≤ n i ∧ n i ≤ 1) (hs : ∑ i, n i = N) :
    ∃ m : ι → ℝ, (∀ i, m i = 0 ∨ m i = 1 ∧ n i ≠ 0) ∧ ∑ i, m i = N ∧ ∑ i, m i * h i + bil A m m / 2 ≤ ∑ i, n i * h i + bil A n n / 2 := by
  generalize hS : ({i | n i ≠ 0 ∧ n i ≠ 1} : Finset ι) = S
  --> S : Finset ι;  hS : {i | n i ≠ 0 ∧ n i ≠ 1} = S
  induction S using Finset.strongInduction generalizing n with | H S ih =>
  --> ih : ∀ t ⊂ S, ∀ (n : ι → ℝ), (∀ (i : ι), 0 ≤ n i ∧ n i ≤ 1) → ∑ i, n i = ↑N → {i | n i ≠ 0 ∧ n i ≠ 1} = t → ∃ m, (∀ (i : ι), m i = 0 ∨ m i = 1 ∧ n i ≠ 0) ∧ ∑ i, m i = ↑N ∧ ∑ i, m i * h i + bil A m m / 2 ≤ ∑ i, n i * h i + bil A n n / 2
  subst hS
  --> ih : ∀ t ⊂ {i | n i ≠ 0 ∧ n i ≠ 1}, …
  by_cases! e : ∀ i, n i = 0 ∨ n i = 1
  --> e : ∀ (i : ι), n i = 0 ∨ n i = 1
  · exact ⟨n, fun i => by have := e i; tauto, hs, le_rfl⟩
  --> e : ∃ i, n i ≠ 0 ∧ n i ≠ 1
  obtain ⟨i, i0, i1⟩ := e
  --> i : ι;  i0 : n i ≠ 0;  i1 : n i ≠ 1
  obtain ⟨j, e, j0, j1⟩ : ∃ j, j ≠ i ∧ n j ≠ 0 ∧ n j ≠ 1 := by
    by_contra! k
    --> k : ∀ (j : ι), j ≠ i → n j ≠ 0 → n j = 1  ⊢ False
    have : n i = (N - ∑ j ∈ {i}ᶜ, ⌊n j⌋ : ℤ) := by
      push_cast; rw [← hs, Fintype.sum_eq_add_sum_compl i, eq_sub_iff_add_eq]; congr 1; refine sum_congr rfl fun j hj => ?_
      --> j : ι;  hj : j ∈ {i}ᶜ  ⊢ ↑⌊n j⌋ = n j
      by_cases z : n j = 0; simp [z]; /-> z : ¬n j = 0 -/ simp [k j (by simpa using hj) z]
    have b := hn i; generalize (_ - _ : ℤ) = z at this; rw [this] at b i0 i1; norm_cast at b i0 i1; /-> z : ℤ;  this : n i = ↑z;  b : 0 ≤ z ∧ z ≤ 1;  i0 : ¬z = 0;  i1 : ¬z = 1 -/ omega
  let g := fun i => h i + (∑ k, A i k * n k + ∑ k, A k i * n k) / 2
  wlog l : g i ≤ g j generalizing i j
  --> this : ∀ (i : ι), n i ≠ 0 → n i ≠ 1 → ∀ (j : ι), j ≠ i → n j ≠ 0 → n j ≠ 1 → g i ≤ g j → ∃ m, (∀ (i : ι), m i = 0 ∨ m i = 1 ∧ n i ≠ 0) ∧ ∑ i, m i = ↑N ∧ ∑ i, m i * h i + bil A m m / 2 ≤ ∑ i, n i * h i + bil A n n / 2
  --> l : ¬g i ≤ g j
  · exact this j j0 j1 i e.symm i0 i1 (le_of_not_ge l)
  --> l : g i ≤ g j
  obtain ⟨t, t0, t1, t2, t3⟩ : ∃ t, 0 ≤ t ∧ t ≤ 1 - n i ∧ t ≤ n j ∧ (t = 1 - n i ∨ t = n j) := ⟨_, by simp [hn], min_le_left _ _, min_le_right _ _, min_choice _ _⟩
  obtain ⟨m, a, b, c⟩ := ih _ (by
      --> ⊢ {i_1 | ((n i_1 + if i_1 = i then t else 0) - if i_1 = j then t else 0) ≠ 0 ∧ ((n i_1 + if i_1 = i then t else 0) - if i_1 = j then t else 0) ≠ 1} ⊂ {i | n i ≠ 0 ∧ n i ≠ 1}
      refine (ssubset_iff_of_subset fun k => ?_).2 ?_
      --> k : ι  ⊢ k ∈ … → k ∈ {i | n i ≠ 0 ∧ n i ≠ 1}
      · simp only [mem_filter_univ]; /-> ⊢ ((n k + if k = i then t else 0) - if k = j then t else 0) ≠ 0 ∧ ((n k + if k = i then t else 0) - if k = j then t else 0) ≠ 1 → n k ≠ 0 ∧ n k ≠ 1 -/ split_ifs <;> simp [*]
      --> ⊢ ∃ x ∈ {i | n i ≠ 0 ∧ n i ≠ 1}, x ∉ …
      · rcases t3 with r | r; use i; simp [r, e.symm, i0, i1]; use j; /-> r : t = n j  ⊢ j ∈ {i | n i ≠ 0 ∧ n i ≠ 1} ∧ j ∉ … -/ simp [r, e, j0, j1])
    (fun k => n k + (if k = i then t else 0) - if k = j then t else 0) (fun k => by have := hn k; split_ifs <;> subst_vars <;> constructor <;> linarith) (by simp [sum_add_distrib, hs]) rfl
  --> m : ι → ℝ
  --> a : ∀ (i_1 : ι), m i_1 = 0 ∨ m i_1 = 1 ∧ ((n i_1 + if i_1 = i then t else 0) - if i_1 = j then t else 0) ≠ 0
  --> b : ∑ i, m i = ↑N
  --> c : ∑ i, m i * h i + bil A m m / 2 ≤ ∑ i_1, ((n i_1 + if i_1 = i then t else 0) - if i_1 = j then t else 0) * h i_1 + (bil A (fun k => (n k + if k = i then t else 0) - if k = j then t else 0) fun k => (n k + if k = i then t else 0) - if k = j then t else 0) / 2
  refine ⟨m, fun k => (a k).imp id (And.imp id (by split_ifs <;> simp [*])), b, c.trans ?_⟩
  --> ⊢ ∑ i_1, ((n i_1 + if i_1 = i then t else 0) - if i_1 = j then t else 0) * h i_1 + (bil A (fun k => (n k + if k = i then t else 0) - if k = j then t else 0) fun k => (n k + if k = i then t else 0) - if k = j then t else 0) / 2 ≤ ∑ i, n i * h i + bil A n n / 2
  simp [bil, add_mul, sub_mul, mul_add, mul_sub, sum_add_distrib, a0, ← mul_assoc, mul_right_comm _ t (n _), ← sum_mul _ _ t]
  --> ⊢ ∑ x, n x * h x + t * h i - t * h j + (∑ x, ∑ x_1, A x x_1 * n x * n x_1 + (∑ i_1, A i i_1 * n i_1) * t - (∑ i, A j i * n i) * t + ((∑ i_1, A i_1 i * n i_1) * t - A j i * t * t) - ((∑ i, A i j * n i) * t + A i j * t * t)) / 2 ≤ ∑ i, n i * h i + (∑ x, ∑ x_1, A x x_1 * n x * n x_1) / 2
  simp only [g] at l; /-> l : h i + (∑ k, A i k * n k + ∑ k, A k i * n k) / 2 ≤ h j + (∑ k, A j k * n k + ∑ k, A k j * n k) / 2 -/ linarith only [mul_le_mul_of_nonneg_left l t0, mul_nonneg (ap i j) (sq_nonneg t)]
lemma rounding2 (h : ι → ℝ) (A : ι → ι → ℝ) (a0 : ∀ i, A i i = 0) (ap : ∀ i j, 0 ≤ A i j + A j i) (n : ι → ℝ) (hn : ∀ i, 0 ≤ n i ∧ n i ≤ 1) (hs : ∑ i, n i = N) :
    ∃ e : Fin N → ι, Injective e ∧ (∀ i, n (e i) ≠ 0) ∧ ∑ i, h (e i) + (∑ i, ∑ j, A (e i) (e j)) / 2 ≤ ∑ i, n i * h i + bil A n n / 2 := by
  obtain ⟨m, a, b, c⟩ := rounding h A a0 ap n hn hs
  --> m : ι → ℝ;  a : ∀ (i : ι), m i = 0 ∨ m i = 1 ∧ n i ≠ 0;  b : ∑ i, m i = ↑N
  --> c : ∑ i, m i * h i + bil A m m / 2 ≤ ∑ i, n i * h i + bil A n n / 2
  have s (g : ι → ℝ) : ∑ i, m i * g i = ∑ i : {i // m i = 1}, g i := by
    rw [← sum_subtype {i | m i = 1} (by simp), sum_filter]; sc i; /-> i : ι;  x✝ : i ∈ univ  ⊢ m i * g i = if m i = 1 then g i else 0 -/ rcases a i with e | e <;> simp [e]
  have e := (Fintype.equivFinOfCardEq (α := {i // m i = 1}) (n := N) (by simpa [b] using (s 1).symm)).symm
  --> e : Fin N ≃ { i // m i = 1 }
  refine ⟨fun i => e i, Subtype.val_injective.comp e.injective, fun i => by simpa [(e i).2] using a (e i), le_trans (le_of_eq ?_) c⟩
  --> ⊢ ∑ i, h ((fun i => ↑(e i)) i) + (∑ i, ∑ j, A ((fun i => ↑(e i)) i) ((fun i => ↑(e i)) j)) / 2 = ∑ i, m i * h i + bil A m m / 2
  simp only [bil, mul_comm (A _ _), mul_assoc, ← mul_sum, s, ← e.sum_comp]
lemma spectral (v : ι → Space → ℝ) (nv : ∀ i, Nice (v i)) (hg : ∀ a : ι → ℝ, ∫ x, (∑ i, a i * v i x)^2 ≤ ∑ i, a i^2) :
    ∃ (n : ι → ℝ) (f : ι → Space → ℝ), (∀ i, 0 ≤ n i ∧ n i ≤ 1) ∧ (∀ i, Nice (f i)) ∧ (∀ i j, n i ≠ 0 → ∫ x, f i x * f j x = if i = j then 1 else 0) ∧
      (∀ x y, ∑ i, v i x * v i y = ∑ i, n i * (f i x * f i y)) ∧ ∀ k x, ∑ i, pd k (v i) x * pd k (v i) x = ∑ i, n i * (pd k (f i) x * pd k (f i) x) := by
  have H : (Matrix.of fun i j => ∫ x, v i x * v j x).IsHermitian := by ext; /-> i✝ j✝ : ι  ⊢ ….conjTranspose i✝ j✝ = Matrix.of (fun i j => ∫ (x : Space), v i x * v j x) i✝ j✝ -/ simp [mul_comm]
  have ei := fun e i => congrFun (H.mulVec_eigenvectorBasis e) i
  --> ei : ∀ (e i : ι), (Matrix.of fun i j => ∫ (x : Space), v i x * v j x).mulVec (H.eigenvectorBasis e).ofLp i = (H.eigenvalues e • (H.eigenvectorBasis e).ofLp) i
  generalize H.eigenvectorBasis = U at ei; generalize H.eigenvalues = n at ei
  --> U : OrthonormalBasis ι ℝ (EuclideanSpace ℝ ι);  n : ι → ℝ
  --> ei : ∀ (e i : ι), (Matrix.of fun i j => ∫ (x : Space), v i x * v j x).mulVec (U e).ofLp i = (n e • (U e).ofLp) i
  simp [Matrix.mulVec, dotProduct] at ei
  --> ei : ∀ (e i : ι), ∑ i_1, (∫ (x : Space), v i x * v i_1 x) * (U e).ofLp i_1 = n e * (U e).ofLp i
  have o (e f) : ∑ i, U e i * U f i = if e = f then 1 else 0 := by simpa [PiLp.inner_apply, mul_comm] using U.inner_eq_ite e f
  have o2 (a b : ι → ℝ) : ∑ i, a i * b i = ∑ e, (∑ i, U e i * a i) * ∑ i, U e i * b i := by
    simpa [PiLp.inner_apply, mul_comm] using (U.sum_inner_mul_inner (WithLp.toLp 2 a) (WithLp.toLp 2 b)).symm
  let u := fun e x => ∑ i, U e i * v i x
  have nu (e) : Nice (u e) := ⟨by have := fun i => (nv i).1; fun_prop, cs_sum _ _ fun i => (nv i).2⟩
  have g (e f) : ∫ x, u e x * u f x = n f * if e = f then 1 else 0 := by
    refine ((HI.sum univ fun i _ => (HI.sum univ fun j _ => (hi ((nv i).cc.mul (nv j).cc.1).int).mul (U f j)).mul (U e i)).cg (fun x => ?_) ?_).2
    --> x : Space  ⊢ ∑ i, (U e).ofLp i * ∑ i_1, (U f).ofLp i_1 * (v i x * v i_1 x) = u e x * u f x
    · simp only [u, sum_mul_sum]; sin1; /-> ⊢ ∑ x_1, ∑ i, (U e).ofLp x_1 * ((U f).ofLp i * (v x_1 x * v i x)) = ∑ i, ∑ j, (U e).ofLp i * v i x * ((U f).ofLp j * v j x) -/ sring
    --> ⊢ ∑ i, (U e).ofLp i * ∑ i_1, (U f).ofLp i_1 * ∫ (x : Space), v i x * v i_1 x = n f * if e = f then 1 else 0
    · simp only [mul_comm (U f _) (∫ _, _), ei, ← o]; sin1; /-> ⊢ ∑ x, (U e).ofLp x * (n f * (U f).ofLp x) = ∑ i, n f * ((U e).ofLp i * (U f).ofLp i) -/ sring
  have n0 (e) : 0 ≤ n e := by simpa using (integral_nonneg fun x => mul_self_nonneg (u e x)).trans (g e e).le
  have nf (e) : Nice fun x => (√(n e))⁻¹ * u e x := ⟨contDiff_const.mul (nu e).1, (nu e).2.mul_left⟩
  have z (e) (h : n e = 0) : u e = 0 := by
    ext x; by_contra k; have c := (nu e).cc.mul (nu e).cc.1
    --> x : Space;  k : ¬u e x = 0 x;  c : CC fun x => u e x * u e x  ⊢ False
    simpa [g, h] using c.1.integral_pos_of_hasCompactSupport_nonneg_nonzero (μ := volume) c.2 (fun _ => mul_self_nonneg _) (mul_self_ne_zero.2 k)
  have s (e) (h : n e ≠ 0) (a b) : n e * ((√(n e))⁻¹ * a * ((√(n e))⁻¹ * b)) = a * b := by rw [mul_mul_mul_comm, ← mul_inv, mul_self_sqrt (n0 e), mul_inv_cancel_left₀ h]
  refine ⟨n, _, fun e => ⟨n0 e, ?_⟩, nf, fun e f h => ?_, fun x y => ?_, fun k x => ?_⟩
  --> e : ι  ⊢ n e ≤ 1
  · have : ∫ x, u e x^2 ≤ _ := hg (U e)
    --> this : ∫ (x : Space), u e x ^ 2 ≤ ∑ i, (U e).ofLp i ^ 2
    simpa [sq, g, o] using this
  --> e f : ι;  h : n e ≠ 0
  --> ⊢ ∫ (x : Space), (√(n e))⁻¹ * u e x * ((√(n f))⁻¹ * u f x) = if e = f then 1 else 0
  · simp only [mul_mul_mul_comm _ (u _ _), integral_const_mul, g]; split_ifs with k
    --> k : e = f  ⊢ (√(n e))⁻¹ * (√(n f))⁻¹ * (n f * 1) = 1
    rw [← k, ← mul_inv, mul_self_sqrt (n0 e)]; /-> ⊢ (n e)⁻¹ * (n e * 1) = 1 -/ all_goals simp [h]
  --> x y : Space  ⊢ ∑ i, v i x * v i y = ∑ i, n i * ((√(n i))⁻¹ * u i x * ((√(n i))⁻¹ * u i y))
  all_goals rw [o2]; sc e
  --> e : ι;  x✝ : e ∈ univ
  --> ⊢ (∑ i, (U e).ofLp i * v i x) * ∑ i, (U e).ofLp i * v i y = n e * ((√(n e))⁻¹ * u e x * ((√(n e))⁻¹ * u e y))
  · change u e x * u e y = _; by_cases h : n e = 0; simp [h, z]; /-> h : ¬n e = 0  ⊢ u e x * u e y = n e * ((√(n e))⁻¹ * u e x * ((√(n e))⁻¹ * u e y)) -/ rw [s e h]
  --> k : Fin 3;  e : ι;  x✝ : e ∈ univ
  --> ⊢ (∑ i, (U e).ofLp i * pd k (v i) x) * ∑ i, (U e).ofLp i * pd k (v i) x = n e * (pd k (fun x => (√(n e))⁻¹ * u e x) x * pd k (fun x => (√(n e))⁻¹ * u e x) x)
  have a : ∑ i, U e i * pd k (v i) x = pd k (u e) x := by
    rw [pd, (HasFDerivAt.fun_sum fun i _ => ((nv i).d x).const_mul (U e i)).fderiv]; /-> ⊢ ∑ i, (U e).ofLp i * pd k (v i) x = (∑ i, (U e).ofLp i • fderiv ℝ (v i) x) (EuclideanSpace.single k 1) -/ simp [pd]
  have b (c : ℝ) : pd k (fun x => c * u e x) x = c * pd k (u e) x := by simp [pd, (((nu e).d x).const_mul c).fderiv]
  rw [a, b]; by_cases h : n e = 0; simp [h, z, pd]; /-> h : ¬n e = 0  ⊢ pd k (u e) x * pd k (u e) x = n e * ((√(n e))⁻¹ * pd k (u e) x * ((√(n e))⁻¹ * pd k (u e) x)) -/ rw [s e h]
end
def km {κ : Type} [Fintype κ] (v : κ → Space → ℝ) (x y : Space) : ℝ := ∑ i, v i x * v i y
theorem HF {ι κ : Type} [Fintype ι] [DecidableEq ι] [Fintype κ] (c : ι → ℝ × Space) (v : κ → Space → ℝ) (nv : ∀ i, Nice (v i)) (hg : ∀ a : κ → ℝ, ∫ x, (∑ i, a i * v i x)^2 ≤ ∑ i, a i^2)
    {N : ℕ} (hN : ∫ x, km v x x = N) : ∃ E ∈ energies (N + N) c, ∃ A B, E ≤ A + B + NN Cb c ∧
    HI volume (fun x => ∑ k, km (fun i => pd k (v i)) x x - 2 * pot Cb c x * km v x x) A ∧
    HI volume (fun p : Space × Space => Cb (p.1 - p.2) * (2 * (km v p.1 p.1 * km v p.2 p.2) - km v p.1 p.2^2)) B := by
  classical
  obtain ⟨n, f, hn, nf, o, e1, e2⟩ := spectral v nv hg
  --> n : κ → ℝ;  f : κ → Space → ℝ;  hn : ∀ (i : κ), 0 ≤ n i ∧ n i ≤ 1;  nf : ∀ (i : κ), Nice (f i)
  --> o : ∀ (i j : κ), n i ≠ 0 → ∫ (x : Space), f i x * f j x = if i = j then 1 else 0
  --> e1 : ∀ (x y : Space), ∑ i, v i x * v i y = ∑ i, n i * (f i x * f i y)
  --> e2 : ∀ (k : Fin 3) (x : Space), ∑ i, pd k (v i) x * pd k (v i) x = ∑ i, n i * (pd k (f i) x * pd k (f i) x)
  have cc := fun i j => (nf i).cc.mul (nf j).cc.1
  --> cc : ∀ (i j : κ), CC fun x => f i x * f j x
  have hs : ∑ i, n i = N := by
    simp only [← hN, km, e1]; rw [(HI.sum univ fun i _ => (hi (cc i i).int).mul (n i)).2]; sc i
    --> i : κ;  x✝ : i ∈ univ  ⊢ n i = n i * ∫ (x : Space), f i x * f i x
    by_cases h : n i = 0 <;> simp [h, o]
  have t := fun s i j => (((cc i i).J (cc j j)).sub (((cc i j).J (cc j i)).mul s)).cg (J := two s (f i) (f j)) (fun _ => rfl) rfl
  --> t : ∀ (s : ℝ) (i j : κ), HI volume (fun x => Cb (x.1 - x.2) * (f i x.1 * f i x.1 * (f j x.2 * f j x.2)) - s * (Cb (x.1 - x.2) * (f i x.1 * f j x.1 * (f j x.2 * f i x.2)))) (two s (f i) (f j))
  have r := fun h => rounding2 h (fun i j => two 1 (f i) (f j)) (by simp [two]) (fun i j => HI.zero.le ((t 1 i j).add (t 1 j i)) fun p => by
    --> h : κ → ℝ;  i j : κ;  p : Space × Space
    --> ⊢ 0 ≤ Cb (p.1 - p.2) * (f i p.1 * f i p.1 * (f j p.2 * f j p.2)) - 1 * (Cb (p.1 - p.2) * (f i p.1 * f j p.1 * (f j p.2 * f i p.2))) + (Cb (p.1 - p.2) * (f j p.1 * f j p.1 * (f i p.2 * f i p.2)) - 1 * (Cb (p.1 - p.2) * (f j p.1 * f i p.1 * (f i p.2 * f j p.2))))
    linarith only [show 0 ≤ Cb (p.1 - p.2) * (f i p.1 * f j p.2 - f j p.1 * f i p.2)^2 by unfold Cb; positivity]) n hn hs
  --> r : ∀ (h : κ → ℝ), ∃ e, Injective e ∧ (∀ (i : Fin N), n (e i) ≠ 0) ∧ ∑ i, h (e i) + (∑ i, ∑ j, two 1 (f (e i)) (f (e j))) / 2 ≤ ∑ i, n i * h i + bil (fun i j => two 1 (f i) (f j)) n n / 2
  obtain ⟨a, a1, a2, a3⟩ := r fun i => (∫ x, d1 c (f i) (f i) x) + ∑ j, n j * ((two 0 (f i) (f j) + two 0 (f j) (f i)) / 2)
  --> a : Fin N → κ;  a1 : Injective a;  a2 : ∀ (i : Fin N), n (a i) ≠ 0
  --> a3 : ∑ i, ((∫ (x : Space), d1 c (f (a i)) (f (a i)) x) + ∑ j, n j * ((two 0 (f (a i)) (f j) + two 0 (f j) (f (a i))) / 2)) + (∑ i, ∑ j, two 1 (f (a i)) (f (a j))) / 2 ≤ ∑ i, n i * ((∫ (x : Space), d1 c (f i) (f i) x) + ∑ j, n j * ((two 0 (f i) (f j) + two 0 (f j) (f i)) / 2)) + bil (fun i j => two 1 (f i) (f j)) n n / 2
  obtain ⟨b, b1, b2, b3⟩ := r fun j => (∫ x, d1 c (f j) (f j) x) + ∑ i, (two 0 (f (a i)) (f j) + two 0 (f j) (f (a i))) / 2
  --> b : Fin N → κ;  b1 : Injective b;  b2 : ∀ (i : Fin N), n (b i) ≠ 0
  --> b3 : ∑ i, ((∫ (x : Space), d1 c (f (b i)) (f (b i)) x) + ∑ i_1, (two 0 (f (a i_1)) (f (b i)) + two 0 (f (b i)) (f (a i_1))) / 2) + (∑ i, ∑ j, two 1 (f (b i)) (f (b j))) / 2 ≤ ∑ i, n i * ((∫ (x : Space), d1 c (f i) (f i) x) + ∑ i_1, (two 0 (f (a i_1)) (f i) + two 0 (f i) (f (a i_1))) / 2) + bil (fun i j => two 1 (f i) (f j)) n n / 2
  have s1 (i : Fin N) : spin (N + N) (i.castAdd N) = true := by simp [spin]; /-> ⊢ ↑i < (N + N) / 2 -/ omega
  have s2 (i : Fin N) : spin (N + N) (i.natAdd N) = false := by simp [spin]; /-> ⊢ (N + N) / 2 ≤ ↑i + N -/ omega
  refine ⟨_, slater (f := fun i => f (Fin.append a b i)) c (fun _ => nf _) ?_, _, _, ?_, ((HI.sum univ fun i _ => (hi ((nf i).d1 (nf i) c)).mul (n i)).mul 2).cg (fun x => ?_) rfl,
    (HI.sum univ fun i _ => HI.sum univ fun j _ => ((t 1 i j).add (t 0 i j)).mul (n i * n j)).cg (fun p => ?_) rfl⟩
  --> ⊢ ON (spin (N + N)) fun i => f (Fin.append a b i)
  · simp only [ON, Fin.forall_fin_add, s1, s2, Fin.append_left, Fin.append_right]; simp [o, a2, b2, a1.eq_iff, b1.eq_iff]
  --> ⊢ ∑ i, ((∫ (x : Space), d1 c (f (Fin.append a b i)) (f (Fin.append a b i)) x) + 1 / 2 * ∑ j, two (if spin (N + N) i = spin (N + N) j then 1 else 0) (f (Fin.append a b i)) (f (Fin.append a b j))) + NN Cb c ≤ (2 * ∑ i, n i * ∫ (x : Space), d1 c (f i) (f i) x) + ∑ i, ∑ i_1, n i * n i_1 * (two 1 (f i) (f i_1) + two 0 (f i) (f i_1)) + NN Cb c
  · simp only [Fin.sum_univ_add, s1, s2, Fin.append_left, Fin.append_right, if_true, if_false, Bool.true_eq_false, Bool.false_eq_true]
    --> ⊢ ∑ x, ((∫ (x_1 : Space), d1 c (f (a x)) (f (a x)) x_1) + 1 / 2 * (∑ x_1, two 1 (f (a x)) (f (a x_1)) + ∑ x_1, two 0 (f (a x)) (f (b x_1)))) + ∑ x, ((∫ (x_1 : Space), d1 c (f (b x)) (f (b x)) x_1) + 1 / 2 * (∑ x_1, two 0 (f (b x)) (f (a x_1)) + ∑ x_1, two 1 (f (b x)) (f (b x_1)))) + NN Cb c ≤ …
    have x : ∑ i, ∑ j, n j * ((two 0 (f (a i)) (f j) + two 0 (f j) (f (a i))) / 2) = ∑ j, n j * ∑ i, (two 0 (f (a i)) (f j) + two 0 (f j) (f (a i))) / 2 := by rw [sum_comm]; /-> ⊢ ∑ y, ∑ x, n y * ((two 0 (f (a x)) (f y) + two 0 (f y) (f (a x))) / 2) = … -/ sin1
    have y : ∑ i, ∑ j, n i * n j * (two 1 (f i) (f j) + two 0 (f i) (f j)) = bil (fun i j => two 1 (f i) (f j)) n n + ∑ i, n i * ∑ j, n j * ((two 0 (f i) (f j) + two 0 (f j) (f i)) / 2) := by
      have sy (B : κ → κ → ℝ) : ∑ k, ∑ l, B k l = ∑ k, ∑ l, (B k l + B l k) / 2 := by simp only [← sum_div, sum_add_distrib]; rw [sum_comm (f := B)]; ring
      rw [bil]; sin1; rw [sy]; symm; rw [sy]; /-> ⊢ ∑ k, ∑ l, (two 1 (f k) (f l) * (n k * n l) + n k * (n l * ((two 0 (f k) (f l) + two 0 (f l) (f k)) / 2)) + (two 1 (f l) (f k) * (n l * n k) + n l * (n k * ((two 0 (f l) (f k) + two 0 (f k) (f l)) / 2)))) / 2 = ∑ k, ∑ l, (n k * n l * (two 1 (f k) (f l) + two 0 (f k) (f l)) + n l * n k * (two 1 (f l) (f k) + two 0 (f l) (f k))) / 2 -/ sring
    rw [y]; simp only [mul_add, sum_add_distrib] at a3 b3 ⊢
    --> a3 : (∑ x, ∫ (x_1 : Space), d1 c (f (a x)) (f (a x)) x_1) + ∑ x, ∑ j, n j * ((two 0 (f (a x)) (f j) + two 0 (f j) (f (a x))) / 2) + … ≤ (∑ x, n x * ∫ (x_1 : Space), d1 c (f x) (f x) x_1) + ∑ x, n x * ∑ j, n j * ((two 0 (f x) (f j) + two 0 (f j) (f x)) / 2) + …
    --> b3 : (∑ x, ∫ (x_1 : Space), d1 c (f (b x)) (f (b x)) x_1) + ∑ x, ∑ i, (two 0 (f (a i)) (f (b x)) + two 0 (f (b x)) (f (a i))) / 2 + … ≤ (∑ x, n x * ∫ (x_1 : Space), d1 c (f x) (f x) x_1) + ∑ x, n x * ∑ i, (two 0 (f (a i)) (f x) + two 0 (f x) (f (a i))) / 2 + …
    --> ⊢ (long)
    conv_lhs at b3 => simp only [← sum_div, sum_add_distrib]; rw [sum_comm]
    --> b3 : … + (∑ y, ∑ x, two 0 (f (a y)) (f (b x)) + ∑ x, ∑ x_1, two 0 (f (b x)) (f (a x_1))) / 2 + … ≤ …
    --> ⊢ (long)
    simp only [← mul_sum]; linarith only [a3, b3, x]
  --> x : Space
  --> ⊢ 2 * ∑ i, n i * d1 c (f i) (f i) x = ∑ k, km (fun i => pd k (v i)) x x - 2 * pot Cb c x * km v x x
  · simp only [km, e2, e1, d1, Fin.sum_univ_three]; sin1; /-> ⊢ ∑ i, 2 * (n i * ((pd 0 (f i) x * pd 0 (f i) x + pd 1 (f i) x * pd 1 (f i) x + pd 2 (f i) x * pd 2 (f i) x) / 2 - pot Cb c x * (f i x * f i x))) = ∑ x_1, (n x_1 * (pd 0 (f x_1) x * pd 0 (f x_1) x) + n x_1 * (pd 1 (f x_1) x * pd 1 (f x_1) x) + n x_1 * (pd 2 (f x_1) x * pd 2 (f x_1) x) - 2 * pot Cb c x * (n x_1 * (f x_1 x * f x_1 x))) -/ sring
  --> p : Space × Space
  --> ⊢ ∑ i, ∑ i_1, n i * n i_1 * (Cb (p.1 - p.2) * (f i p.1 * f i p.1 * (f i_1 p.2 * f i_1 p.2)) - 1 * (Cb (p.1 - p.2) * (f i p.1 * f i_1 p.1 * (f i_1 p.2 * f i p.2))) + (Cb (p.1 - p.2) * (f i p.1 * f i p.1 * (f i_1 p.2 * f i_1 p.2)) - 0 * (Cb (p.1 - p.2) * (f i p.1 * f i_1 p.1 * (f i_1 p.2 * f i p.2))))) = …
  · simp only [km, e1, sq, sum_mul_sum]; sin1; /-> ⊢ … = ∑ x, ∑ i, Cb (p.1 - p.2) * (2 * (n x * (f x p.1 * f x p.1) * (n i * (f i p.2 * f i p.2))) - n x * (f x p.1 * f x p.2) * (n i * (f i p.1 * f i p.2))) -/ sring
end W
end
-- Part U2
noncomputable section
open Finset Function Filter Topology MeasureTheory Real
set_option maxHeartbeats 500000
set_option exponentiation.threshold 5000
namespace W
def Sm (x : ℝ) : ℝ := π / 2 * smoothTransition (x / 0.3)
def Hs (x : ℝ) : ℝ := sin (Sm x)^2
def c1 (l x : ℝ) : ℝ := sin (Sm x - Sm (x - l))
lemma Sm0 {x} (h : x ≤ 0) : Sm x = 0 := by rw [Sm, smoothTransition.zero_of_nonpos (by norm_num; linarith), mul_zero]
lemma Sm1 {x} (h : 0.3 ≤ x) : Sm x = π / 2 := by rw [Sm, smoothTransition.one_of_one_le (by norm_num; linarith), mul_one]
@[fun_prop] lemma Sm_d : ContDiff ℝ (⊤ : ℕ∞) Sm := by unfold Sm; /-> ⊢ ContDiff ℝ ↑⊤ fun x => π / 2 * (x / 0.3).smoothTransition -/ fun_prop
@[fun_prop] lemma Sm_c : Continuous Sm := Sm_d.continuous
lemma c1_sq {l} (h : 0.3 ≤ l) (x) : c1 l x^2 = Hs x - Hs (x - l) := by
  rcases le_total x l with k | k
  --> k : x ≤ l
  · simp [c1, Hs, Sm0 (sub_nonpos.2 k)]
  --> k : l ≤ x
  · simp [c1, Hs, Sm1 (h.trans k), sin_pi_div_two_sub, cos_sq']
lemma c1_s {l x} (h : 0.3 ≤ l) (k : c1 l x ≠ 0) : 0 < x ∧ x ≤ l + 0.3 := by
  constructor <;> contrapose! k
  --> k : x ≤ 0  ⊢ c1 l x = 0
  · rw [c1, Sm0 k, Sm0 (by linarith)]; /-> ⊢ sin (0 - 0) = 0 -/ simp
  --> k : l + 0.3 < x  ⊢ c1 l x = 0
  · rw [c1, Sm1 (by linarith), Sm1 (by linarith)]; /-> ⊢ sin (π / 2 - π / 2) = 0 -/ simp
lemma c1_nn {l} (h : 0.3 ≤ l) (x) : 0 ≤ c1 l x := by
  apply sin_nonneg_of_nonneg_of_le_pi <;> unfold Sm
  --> ⊢ 0 ≤ π / 2 * (x / 0.3).smoothTransition - π / 2 * ((x - l) / 0.3).smoothTransition
  · exact sub_nonneg.2 (mul_le_mul_of_nonneg_left (smoothTransition.monotone (by norm_num; linarith)) (by positivity))
  --> ⊢ π / 2 * (x / 0.3).smoothTransition - π / 2 * ((x - l) / 0.3).smoothTransition ≤ π
  · nlinarith [smoothTransition.le_one (x / 0.3), smoothTransition.nonneg ((x - l) / 0.3), pi_pos]
lemma c1_cs {l} (h : 0.3 ≤ l) (s) : HasCompactSupport fun x => c1 l (x - s)^2 :=
  .intro (isCompact_Icc (a := s) (b := s + l + 1)) fun x k => by contrapose! k; have := c1_s (x := x - s) h (by simpa using k); /-> k : c1 l (x - s) ^ 2 ≠ 0;  this : 0 < x - s ∧ x - s ≤ l + 0.3  ⊢ x ∈ Set.Icc s (s + l + 1) -/ constructor <;> linarith
lemma c1_lip : ∃ C, 0 ≤ C ∧ ∀ l x y, |c1 l x - c1 l y| ≤ C * |x - y| := by
  obtain ⟨C, h⟩ := (Sm_d.contDiffOn (s := Set.Icc 0 0.3)).exists_lipschitzOnWith (by simp) (convex_Icc _ _) isCompact_Icc
  --> C : NNReal;  h : LipschitzOnWith C Sm (Set.Icc 0 0.3)
  have p : (0 : ℝ) ≤ 0.3 := by norm_num
  have e (x) : Sm (Set.projIcc 0 0.3 p x) = Sm x := by
    rcases le_total x 0 with a | a; /-> a : x ≤ 0 -/ simp [Set.projIcc_of_le_left p a, Sm0, a]
    --> a : 0 ≤ x
    rcases le_total x 0.3 with b | b <;> simp [Set.projIcc, Sm1, a, b, p]
  have (x y : ℝ) : |Sm x - Sm y| ≤ C * |x - y| := by
    rw [← e x, ← e y]; grw [← Set.abs_projIcc_sub_projIcc p (c := x)]; /-> ⊢ |Sm ↑(Set.projIcc 0 0.3 p x) - Sm ↑(Set.projIcc 0 0.3 p y)| ≤ ↑C * |↑(Set.projIcc 0 0.3 p x) - ↑(Set.projIcc 0 0.3 p y)| -/ exact h.dist_le_mul _ (Subtype.prop _) _ (Subtype.prop _)
  refine ⟨C + C, by positivity, fun l x y => ?_⟩
  --> l x y : ℝ  ⊢ |c1 l x - c1 l y| ≤ (↑C + ↑C) * |x - y|
  grw [c1, c1, abs_sin_sub_sin_le, sub_sub_sub_comm, abs_sub, this, this]; /-> ⊢ ↑C * |x - y| + ↑C * |x - l - (y - l)| ≤ (↑C + ↑C) * |x - y| -/ simp [add_mul]
lemma c1_ft {l} (h : 0.3 ≤ l) (s) (z : ℤ) : ∫ x, (c1 l (x - s)^2 : ℝ) * Complex.exp ((2 * π / l * z : ℝ) * Complex.I * x) = (if z = 0 then l else 0 : ℝ) := by
  have l0 : (l : ℂ) ≠ 0 := by norm_cast; /-> ⊢ ¬l = 0 -/ linarith
  let f := fun x : ℝ => Complex.exp ((2 * π / l * z : ℝ) * Complex.I * x)
  have p (x) : f (x + l) = f x := Complex.exp_eq_exp_iff_exists_int.2 ⟨z, by push_cast; /-> x : ℝ  ⊢ 2 * ↑π / ↑l * ↑z * Complex.I * (↑x + ↑l) = 2 * ↑π / ↑l * ↑z * Complex.I * ↑x + ↑z * (2 * ↑π * Complex.I) -/ field_simp⟩
  let g := fun x => Hs (x - s) * f x
  have c : Continuous g := by unfold g Hs f; /-> ⊢ Continuous fun x => ↑(sin (Sm (x - s)) ^ 2) * Complex.exp (↑(2 * π / l * ↑z) * Complex.I * ↑x) -/ fun_prop
  have i := c.intervalIntegrable (μ := volume)
  --> i : ∀ (a b : ℝ), IntervalIntegrable g volume a b
  rw [← intervalIntegral.integral_eq_integral_of_support_subset (a := s) (b := s + 1 + l) fun x k => by
    --> x : ℝ
    --> k : x ∈ support fun x => ↑(c1 l (x - s) ^ 2) * Complex.exp (↑(2 * π / l * ↑z) * Complex.I * ↑x)
    --> ⊢ x ∈ Set.Ioc s (s + 1 + l)
    have := c1_s (x := x - s) h (by simpa using k); /-> this : 0 < x - s ∧ x - s ≤ l + 0.3 -/ constructor <;> linarith]
  --> ⊢ ∫ (x : ℝ) in s..s + 1 + l, … = ↑(if z = 0 then l else 0)
  trans ∫ x in s..s + 1 + l, (g x - g (x - l))
  --> ⊢ … = ∫ (x : ℝ) in s..s + 1 + l, g x - g (x - l)
  · congr; ext x; simp only [g, ← p (x - l), sub_add_cancel, c1_sq h, sub_right_comm x l]; /-> x : ℝ  ⊢ ↑(Hs (x - s) - Hs (x - s - l)) * … = ↑(Hs (x - s)) * f x - ↑(Hs (x - s - l)) * f x -/ simp [f, sub_mul]
  --> ⊢ ∫ (x : ℝ) in s..s + 1 + l, g x - g (x - l) = ↑(if z = 0 then l else 0)
  rw [intervalIntegral.integral_sub (i _ _) (Continuous.intervalIntegrable (by fun_prop) _ _), intervalIntegral.integral_comp_sub_right,
    intervalIntegral.integral_interval_sub_interval_comm' (i _ _) (i _ _) (i _ _), add_sub_cancel_right,
    intervalIntegral.integral_congr (a := s + 1) (g := f), intervalIntegral.integral_congr (b := s) (g := fun _ => 0)]
  --> ⊢ (∫ (x : ℝ) in s + 1..s + 1 + l, f x) - ∫ (x : ℝ) in s - l..s, 0 = ↑(if z = 0 then l else 0)
  · split_ifs with k; /-> k : z = 0  ⊢ (∫ (x : ℝ) in s + 1..s + 1 + l, f x) - ∫ (x : ℝ) in s - l..s, 0 = ↑l -/ simp [f, k]
    --> k : ¬z = 0  ⊢ (∫ (x : ℝ) in s + 1..s + 1 + l, f x) - ∫ (x : ℝ) in s - l..s, 0 = ↑0
    simp only [f] at p ⊢; rw [integral_exp_mul_complex (by simp [k, l0]), p]; /-> p : ∀ (x : ℝ), Complex.exp (↑(2 * π / l * ↑z) * Complex.I * ↑(x + l)) = Complex.exp (↑(2 * π / l * ↑z) * Complex.I * ↑x)  ⊢ (Complex.exp (↑(2 * π / l * ↑z) * Complex.I * ↑(s + 1)) - Complex.exp (↑(2 * π / l * ↑z) * Complex.I * ↑(s + 1))) / (↑(2 * π / l * ↑z) * Complex.I) - ∫ (x : ℝ) in s - l..s, 0 = ↑0 -/ simp
  --> ⊢ Set.EqOn g (fun x => 0) (Set.uIcc (s - l) s)
  all_goals intro x k; rw [Set.uIcc_of_le (by linarith)] at k
  --> x : ℝ;  k : x ∈ Set.Icc (s - l) s  ⊢ g x = (fun x => 0) x
  · simp [g, Hs, Sm0 (sub_nonpos.2 k.2)]
  --> x : ℝ;  k : x ∈ Set.Icc (s + 1) (s + 1 + l)  ⊢ g x = f x
  · simp [g, Hs, Sm1 (x := x - s) (by linarith [k.1])]
lemma cprod (f : Fin 3 → ℝ → ℝ) (c : ∀ i, Continuous (f i)) (s : ∀ i, HasCompactSupport (f i)) (g θ : ℝ) (z : Z3) :
    HI volume (fun x : Space => (∏ i, f i (x i)) * cos (g * dot (vec z) x + θ)) ((∏ i, ∫ x, f i x * Complex.exp ((g * z i : ℝ) * Complex.I * x)) * Complex.exp (θ * Complex.I)).re := by
  have m := EuclideanSpace.volume_preserving_symm_measurableEquiv_toLp (Fin 3)
  --> m : MeasurePreserving (⇑(MeasurableEquiv.toLp 2 (Fin 3 → ℝ)).symm) volume volume
  have i := (m.integrable_comp_of_integrable (Integrable.fintype_prod (f := fun i (x : ℝ) => f i x * Complex.exp ((g * z i : ℝ) * Complex.I * x)) fun i =>
    Continuous.integrable_of_hasCompactSupport (by fun_prop) ((s i).comp_left Complex.ofReal_zero).mul_right)).mul_const (Complex.exp (θ * Complex.I))
  --> i : Integrable (fun x => ((fun x => ∏ i, ↑(f i (x i)) * Complex.exp (↑(g * ↑(z i)) * Complex.I * ↑(x i))) ∘ ⇑(MeasurableEquiv.toLp 2 (Fin 3 → ℝ)).symm) x * Complex.exp (↑θ * Complex.I)) volume
  refine (hi i.re).cg (fun x => ?_) ?_
  --> x : WithLp 2 (Fin 3 → ℝ)
  --> ⊢ RCLike.re (((fun x => ∏ i, ↑(f i (x i)) * Complex.exp (↑(g * ↑(z i)) * Complex.I * ↑(x i))) ∘ ⇑(MeasurableEquiv.toLp 2 (Fin 3 → ℝ)).symm) x * Complex.exp (↑θ * Complex.I)) = …
  · simp only [comp, prod_mul_distrib, ← Complex.ofReal_prod, ← Complex.exp_sum]
    --> ⊢ RCLike.re (↑(∏ i, f i (… x i)) * Complex.exp (∑ x_1, ↑(g * ↑(z x_1)) * Complex.I * ↑((MeasurableEquiv.toLp 2 (Fin 3 → ℝ)).symm x x_1)) * Complex.exp (↑θ * Complex.I)) = (∏ x_1, f x_1 (x.ofLp x_1)) * cos (g * dot (vec z) x + θ)
    rw [mul_assoc, ← Complex.exp_add, RCLike.re_to_complex, Complex.re_ofReal_mul]; congr 1
    --> ⊢ (Complex.exp (∑ x_1, … + ↑θ * Complex.I)).re = cos (g * dot (vec z) x + θ)
    simp [Complex.exp_re, dot_eq, Fin.sum_univ_three]; /-> ⊢ cos (g * ↑(z 0) * x.ofLp 0 + g * ↑(z 1) * x.ofLp 1 + g * ↑(z 2) * x.ofLp 2 + θ) = cos (g * (↑(z 0) * x.ofLp 0 + ↑(z 1) * x.ofLp 1 + ↑(z 2) * x.ofLp 2) + θ) -/ ring_nf
  --> ⊢ ∫ (x : WithLp 2 (Fin 3 → ℝ)), RCLike.re (((fun x => ∏ i, ↑(f i (x i)) * Complex.exp (↑(g * ↑(z i)) * Complex.I * ↑(x i))) ∘ ⇑(MeasurableEquiv.toLp 2 (Fin 3 → ℝ)).symm) x * Complex.exp (↑θ * Complex.I)) ∂volume = …
  · rw [integral_re i, integral_mul_const, ← integral_fintype_prod_volume_eq_prod, ← m.integral_comp']; /-> ⊢ RCLike.re ((∫ (a : WithLp 2 (Fin 3 → ℝ)), … a ∂volume) * Complex.exp (↑θ * Complex.I)) = ((∫ (x : WithLp 2 (Fin 3 → ℝ)), ∏ i, ↑(f i ((MeasurableEquiv.toLp 2 (Fin 3 → ℝ)).symm x i)) * Complex.exp (↑(g * ↑(z i)) * Complex.I * ↑((MeasurableEquiv.toLp 2 (Fin 3 → ℝ)).symm x i)) ∂volume) * Complex.exp (↑θ * Complex.I)).re -/ rfl
def ch (l : ℝ) (s x : Space) : ℝ := ∏ i, c1 l (x i - s i)
def Cell (X : Space → ℝ) (g v : ℝ) : Prop := ∀ z θ, HI volume (fun x => X x * cos (g * dot (vec z) x + θ)) (v * (if z = 0 then 1 else 0) * cos θ)
lemma ch_cell {l} (h : 0.3 ≤ l) (s) : Cell (ch l s ·^2) (2 * π / l) (l^3) := fun z θ => by
  --> ⊢ HI volume (fun x => (fun x => ch l s x ^ 2) x * cos (2 * π / l * dot (vec z) x + θ)) ((l ^ 3 * if z = 0 then 1 else 0) * cos θ)
  refine (cprod _ (fun i => by unfold c1; fun_prop) (fun i => c1_cs h (s i)) _ θ z).cg (fun x => by rw [prod_pow]; rfl) ?_
  --> ⊢ ((∏ i, ∫ (x : ℝ), ↑(c1 l (x - s.ofLp i) ^ 2) * Complex.exp (↑(2 * π / l * ↑(z i)) * Complex.I * ↑x)) * Complex.exp (↑θ * Complex.I)).re = (l ^ 3 * if z = 0 then 1 else 0) * cos θ
  simp only [c1_ft h, ← Complex.ofReal_prod, Complex.re_ofReal_mul, Fintype.prod_ite_zero]; /-> ⊢ (if ∀ (i : Fin 3), z i = 0 then ∏ i, l else 0) * (Complex.exp (↑θ * Complex.I)).re = … -/ simp [funext_iff]
lemma Cell.div {X g v} {n : ℕ} (h : Cell X (g / n) v) (p : n ≠ 0) : Cell X g v := fun z θ =>
  (h (n • z) θ).cg (fun x => by congr 3; simp [dot_eq]; field_simp) (by simp only [smul_eq_zero, p, false_or])
lemma Cell.hi {X g v} (h : Cell X g v) : HI volume X v := by simpa using h 0 0
lemma ch_s {l s x} (h : 0.3 ≤ l) (k : ch l s x ≠ 0) (i) : 0 < x i - s i ∧ x i - s i ≤ l + 0.3 := c1_s h (prod_ne_zero_iff.1 k i (mem_univ _))
lemma nle {x : Space} {r} (h : ∀ i, |x i| ≤ r) : ‖x‖ ≤ 1.74 * r := by
  have := fun i => sq_le_sq' (abs_le.1 (h i)).1 (abs_le.1 (h i)).2
  --> this : ∀ (i : Fin 3), x.ofLp i ^ 2 ≤ r ^ 2
  exact le_of_sq_le_sq (by linarith [nsq x, this 0, this 1, this 2, sq_nonneg r]) (by linarith [h 0, abs_nonneg (x 0)])
lemma ch_nice {l} (h : 0.3 ≤ l) (s) : Nice (ch l s) := by
  refine ⟨by unfold ch c1; fun_prop, .intro (isCompact_closedBall s (1.74 * (l + 0.3))) fun x k => ?_⟩
  --> x : Space;  k : x ∉ Metric.closedBall s (1.74 * (l + 0.3))  ⊢ ch l s x = 0
  contrapose! k; rw [mem_closedBall_iff_norm]; /-> k : ch l s x ≠ 0  ⊢ ‖x - s‖ ≤ 1.74 * (l + 0.3) -/ exact nle fun i => (abs_of_pos (ch_s h k i).1).trans_le (ch_s h k i).2
@[fun_prop] lemma ch_c (l s) : Continuous (ch l s) := by unfold ch c1; /-> ⊢ Continuous fun x => ∏ i, sin (Sm (x.ofLp i - s.ofLp i) - Sm (x.ofLp i - s.ofLp i - l)) -/ fun_prop
lemma ch_01 {l} (h : 0.3 ≤ l) (s x) : 0 ≤ ch l s x ∧ ch l s x ≤ 1 := ⟨prod_nonneg fun _ _ => c1_nn h _, prod_le_one (fun _ _ => c1_nn h _) fun _ _ => sin_le_one _⟩
lemma ch_pd : ∃ C, 0 ≤ C ∧ ∀ l s k x, |pd k (ch l s) x| ≤ C := by
  obtain ⟨C, p, h⟩ := c1_lip
  --> C : ℝ;  p : 0 ≤ C;  h : ∀ (l x y : ℝ), |c1 l x - c1 l y| ≤ C * |x - y|
  refine ⟨3 * C, by positivity, fun l s k x => ((fderiv ℝ (ch l s) x).unit_le_opNorm _ (by simp)).trans (norm_fderiv_le_of_lip' ℝ (by positivity) (.of_forall fun y => ?_))⟩
  --> l : ℝ;  s : Space;  k : Fin 3;  x y : Space  ⊢ ‖ch l s y - ch l s x‖ ≤ 3 * C * ‖y - x‖
  have a (i) : |c1 l (y i - s i) - c1 l (x i - s i)| ≤ C * ‖y - x‖ := by grw [h, ← co_le _ i]; /-> ⊢ C * |y.ofLp i - s.ofLp i - (x.ofLp i - s.ofLp i)| ≤ C * |(y - x).ofLp i| -/ simp
  have b (x) : |c1 l x| ≤ 1 := abs_sin_le_one _
  have e (a b c d e f : ℝ) : a * b * c - d * e * f = (a - d) * b * c + (b - e) * d * c + (c - f) * d * e := by ring
  simp only [ch, Fin.prod_univ_three]; rw [e, norm_eq_abs]; grw [abs_add_three]; simp only [abs_mul]
  --> ⊢ |c1 l (y.ofLp 0 - s.ofLp 0) - c1 l (x.ofLp 0 - s.ofLp 0)| * |c1 l (y.ofLp 1 - s.ofLp 1)| * |c1 l (y.ofLp 2 - s.ofLp 2)| + |c1 l (y.ofLp 1 - s.ofLp 1) - c1 l (x.ofLp 1 - s.ofLp 1)| * |c1 l (x.ofLp 0 - s.ofLp 0)| * |c1 l (y.ofLp 2 - s.ofLp 2)| + |c1 l (y.ofLp 2 - s.ofLp 2) - c1 l (x.ofLp 2 - s.ofLp 2)| * |c1 l (x.ofLp 0 - s.ofLp 0)| * |c1 l (x.ofLp 1 - s.ofLp 1)| ≤ 3 * C * ‖y - x‖
  trans C * ‖y - x‖ * 1 * 1 + C * ‖y - x‖ * 1 * 1 + C * ‖y - x‖ * 1 * 1
  --> ⊢ … ≤ C * ‖y - x‖ * 1 * 1 + C * ‖y - x‖ * 1 * 1 + C * ‖y - x‖ * 1 * 1
  · gcongr ?_ * ?_ * ?_ + ?_ * ?_ * ?_ + ?_ * ?_ * ?_ <;> simp only [a, b]
  --> ⊢ C * ‖y - x‖ * 1 * 1 + C * ‖y - x‖ * 1 * 1 + C * ‖y - x‖ * 1 * 1 ≤ 3 * C * ‖y - x‖
  · linarith
lemma ch_sum {n : ℕ} (h : (0.3 : ℝ) ≤ 0.3 * n) (s x) : ch (0.3 * n) s x^2 = ∑ R : Fin 3 → Fin n, ch 0.3 s (x - lat R)^2 := by
  simp only [ch, ← prod_pow, PiLp.sub_apply, lat_ap]; rw [← Fintype.prod_sum fun i (r : Fin n) => c1 0.3 (x i - 0.3 * (r : ℕ) - s i)^2]
  --> ⊢ ∏ x_1, c1 (0.3 * ↑n) (x.ofLp x_1 - s.ofLp x_1) ^ 2 = ∏ i, ∑ j, c1 0.3 (x.ofLp i - 0.3 * ↑↑j - s.ofLp i) ^ 2
  congr; ext i; simp only [c1_sq h, c1_sq le_rfl]
  --> i : Fin 3
  --> ⊢ Hs (x.ofLp i - s.ofLp i) - Hs (x.ofLp i - s.ofLp i - 0.3 * ↑n) = ∑ x_1, (Hs (x.ofLp i - 0.3 * ↑↑x_1 - s.ofLp i) - Hs (x.ofLp i - 0.3 * ↑↑x_1 - s.ofLp i - 0.3))
  refine Eq.trans (by simp [sub_right_comm]) ((sum_range_sub' (fun r => Hs (x i - 0.3 * r - s i)) n).symm.trans ?_)
  --> ⊢ ∑ i_1 ∈ range n, (Hs (x.ofLp i - 0.3 * ↑i_1 - s.ofLp i) - Hs (x.ofLp i - 0.3 * ↑(i_1 + 1) - s.ofLp i)) = …
  rw [sum_range]; sc r; push_cast; /-> r : Fin n;  x✝ : r ∈ univ  ⊢ Hs (x.ofLp i - 0.3 * ↑↑r - s.ofLp i) - Hs (x.ofLp i - 0.3 * (↑↑r + 1) - s.ofLp i) = Hs (x.ofLp i - 0.3 * ↑↑r - s.ofLp i) - Hs (x.ofLp i - 0.3 * ↑↑r - s.ofLp i - 0.3) -/ ring_nf
def rf (r : Z3 → ℝ) (x : Space) : ℝ := ∑ G ∈ bx 9, r G * cos (gg * dot (vec G) x)
@[fun_prop] lemma rf_c (r) : Continuous (rf r) := by unfold rf dot; /-> ⊢ Continuous fun x => ∑ G ∈ bx 9, r G * cos (gg * inner ℝ (vec G) x) -/ fun_prop
lemma rf_per {n} (r x) (R : Fin 3 → Fin n) : rf r (x + lat R) = rf r x := by
  sc G; rw [← cos_add_int_mul_two_pi (gg * dot _ x) (G 0 * (R 0 : ℕ) + G 1 * (R 1 : ℕ) + G 2 * (R 2 : ℕ))]; congr 2; simp only [dot_eq]; simp [gg]; /-> G : Z3;  x✝ : G ∈ bx 9  ⊢ 2 * π / 0.3 * (↑(G 0) * (x.ofLp 0 + 0.3 * ↑↑(R 0)) + ↑(G 1) * (x.ofLp 1 + 0.3 * ↑↑(R 1)) + ↑(G 2) * (x.ofLp 2 + 0.3 * ↑↑(R 2))) = 2 * π / 0.3 * (↑(G 0) * x.ofLp 0 + ↑(G 1) * x.ofLp 1 + ↑(G 2) * x.ofLp 2) + (↑(G 0) * ↑↑(R 0) + ↑(G 1) * ↑↑(R 1) + ↑(G 2) * ↑↑(R 2)) * (2 * π) -/ ring
structure Dens (r : Z3 → ℝ) : Prop where
  z : r 0 = 7 / 0.027
  e : ∀ G, r (-G) = r G
  p : ∀ x, 0 ≤ rf r x
lemma Cell.sh {X g v} (h : Cell X g v) (a z θ) : HI volume (fun x => X x * cos (g * dot (vec z) (x + a) + θ)) (v * (if z = 0 then 1 else 0) * cos θ) :=
  (h z (g * dot (vec z) a + θ)).cg (fun x => by simp only [dot, inner_add_right, mul_add, add_assoc]) (by split_ifs with k <;> simp [k])
lemma Dens.co {r X v} (d : Dens r) (a) (h : Cell X gg v) {G} (k : G ∈ bx 9) : HI volume (fun x => X x * rf r (x + a) * cos (gg * dot (vec G) (x + a))) (v * r G) := by
  refine (HI.sum (bx 9) fun z _ => ((h.sh a (z - G) 0).add (h.sh a (z + G) 0)).mul (r z / 2)).cg (fun x => ?_) ?_
  --> x : Space
  --> ⊢ ∑ i ∈ bx 9, r i / 2 * (X x * cos (gg * dot (vec (i - G)) (x + a) + 0) + X x * cos (gg * dot (vec (i + G)) (x + a) + 0)) = …
  · rw [rf]; sin1; sc z; simp only [vec_add, vec_sub, dot, inner_add_left, inner_sub_left, mul_add, mul_sub, add_zero, cos_add, cos_sub]; /-> z : Z3;  x✝ : z ∈ bx 9  ⊢ (long) -/ ring
  --> ⊢ ∑ i ∈ bx 9, r i / 2 * ((v * if i - G = 0 then 1 else 0) * cos 0 + (v * if i + G = 0 then 1 else 0) * cos 0) = v * r G
  · have : -G ∈ bx 9 := by simpa [mem_bx] using k
    simp [mul_add, sum_add_distrib, sub_eq_zero, add_eq_zero_iff_eq_neg, k, this, d.e]; /-> ⊢ r G / 2 * v + r G / 2 * v = v * r G -/ ring
lemma Dens.hi {r X v} (d : Dens r) (a) (h : Cell X gg v) : HI volume (fun x => X x * rf r (x + a)) (v * (7 / 0.027)) := by simpa [d.z] using d.co a h (G := 0) (by simp [mem_bx])
structure Neut (σ : Space → ℝ) (τ : Space) : Prop where
  cc : CC σ
  p : ∀ x, 0 ≤ σ x
  s : ∀ x, σ x ≠ 0 → ‖x‖ ≤ 3
  t : ‖τ‖ ≤ 3
  z : HI volume σ 7
  d : ∀ i, ∫ x, σ x * x i = 3 * τ i
lemma Dens.neut {r} (d : Dens r) (o : Space) {τ : Space} (h : ∀ i, |τ i| ≤ 0.5) : ∃ s : Space, (∀ i, |s i| ≤ 1) ∧ Neut (fun x => ch 0.3 s x^2 * rf r (x + o)) τ := by
  have cc (s) : CC fun x => ch 0.3 s x^2 * rf r (x + o) := by simpa only [sq] using ((ch_nice le_rfl s).cc.mul (ch_c _ s)).mul (g := fun x => rf r (x + o)) (by fun_prop)
  have z := fun s => (d.hi o (ch_cell le_rfl s)).cg (J := 7) (fun _ => rfl) (by norm_num)
  --> z : ∀ (s : Space), HI volume (fun x => ch 0.3 s x ^ 2 * rf r (x + o)) 7
  have ind (i) (s : Space) : ∫ x, ch 0.3 s x^2 * rf r (x + o) * x i = ∫ x, ch 0.3 (s i • vec 1) x^2 * rf r (x + o) * x i := by
    have := fun s : Space => ((HI.sum (bx 9) fun G _ => (cprod (fun j x => c1 0.3 (x - s j)^2 * x^(if j = i then 1 else 0)) (fun j => by unfold c1; fun_prop) (fun j => (c1_cs le_rfl (s j)).mono fun x k => left_ne_zero_of_mul k) gg (gg * dot (vec G) o) G).mul (r G)).cg
      (g := fun x => ch 0.3 s x^2 * rf r (x + o) * x i) (fun x => by rw [prod_mul_distrib, prod_pow, rf]; sin1; sc G; simp [ch, dot, inner_add_right, mul_add]; ring) rfl).2
    --> this : ∀ (s : Space), ∫ (x : Space), ch 0.3 s x ^ 2 * rf r (x + o) * x.ofLp i = ∑ i_1 ∈ bx 9, r i_1 * ((∏ i_2, ∫ (x : ℝ), ↑(c1 0.3 (x - s.ofLp i_2) ^ 2 * x ^ if i_2 = i then 1 else 0) * Complex.exp (↑(gg * ↑(i_1 i_2)) * Complex.I * ↑x)) * Complex.exp (↑(gg * dot (vec i_1) o) * Complex.I)).re
    rw [this, this]; sc G; congr 4; ext j; split_ifs with k; /-> G : Z3;  x✝ : G ∈ bx 9;  j : Fin 3;  k : j = i  ⊢ ∫ (x : ℝ), ↑(c1 0.3 (x - s.ofLp j) ^ 2 * x ^ 1) * Complex.exp (↑(gg * ↑(G j)) * Complex.I * ↑x) = ∫ (x : ℝ), ↑(c1 0.3 (x - (s.ofLp i • vec 1).ofLp j) ^ 2 * x ^ 1) * Complex.exp (↑(gg * ↑(G j)) * Complex.I * ↑x) -/ simp [k]
    --> G : Z3;  x✝ : G ∈ bx 9;  j : Fin 3;  k : ¬j = i
    --> ⊢ ∫ (x : ℝ), ↑(c1 0.3 (x - s.ofLp j) ^ 2 * x ^ 0) * Complex.exp (↑(gg * ↑(G j)) * Complex.I * ↑x) = ∫ (x : ℝ), ↑(c1 0.3 (x - (s.ofLp i • vec 1).ofLp j) ^ 2 * x ^ 0) * Complex.exp (↑(gg * ↑(G j)) * Complex.I * ↑x)
    simp only [pow_zero, mul_one, gg, c1_ft le_rfl]
  have (i : Fin 3) : 3 * τ i ∈ (fun t : ℝ => ∫ x, ch 0.3 (t • vec 1) x^2 * rf r (x + o) * x i) '' Set.Icc (-1) 1 := by
    have m := fun t : ℝ => W.hi ((cc (t • vec 1)).mul (g := fun x => x i) (by fun_prop)).int
    --> m : ∀ (t : ℝ), HI volume (fun x => ch 0.3 (t • vec 1) x ^ 2 * rf r (x + o) * x.ofLp i) (∫ (x : Space), ch 0.3 (t • vec 1) x ^ 2 * rf r (x + o) * x.ofLp i)
    have b (t : ℝ) (x) : t * (ch 0.3 (t • vec 1) x^2 * rf r (x + o)) ≤ ch 0.3 (t • vec 1) x^2 * rf r (x + o) * x i ∧ ch 0.3 (t • vec 1) x^2 * rf r (x + o) * x i ≤ (t + 0.6) * (ch 0.3 (t • vec 1) x^2 * rf r (x + o)) := by
      by_cases k : ch 0.3 (t • vec 1) x = 0; /-> k : ch 0.3 (t • vec 1) x = 0 -/ simp [k]
      --> k : ¬ch 0.3 (t • vec 1) x = 0
      have a := ch_s le_rfl k i; simp at a
      --> a : t < x.ofLp i ∧ x.ofLp i ≤ 0.3 + 0.3 + t
      constructor <;> nlinarith only [a.1, a.2, mul_nonneg (sq_nonneg (ch 0.3 (t • vec 1) x)) (d.p (x + o))]
    have h := abs_le.1 (h i)
    --> h : -0.5 ≤ τ.ofLp i ∧ τ.ofLp i ≤ 0.5
    refine intermediate_value_Icc (by simp) (Continuous.continuousOn ?_) ⟨((m _).le ((z _).mul _) fun x => (b _ x).2).trans (by linarith), le_trans (by linarith) (((z _).mul _).le (m _) fun x => (b 1 x).1)⟩
    --> ⊢ Continuous fun t => ∫ (x : Space), ch 0.3 (t • vec 1) x ^ 2 * rf r (x + o) * x.ofLp i
    refine Continuous.congr ?_ fun t => integral_add_right_eq_self _ (t • vec 1)
    --> ⊢ Continuous fun t => ∫ (x : Space), ch 0.3 (t • vec 1) (x + t • vec 1) ^ 2 * rf r (x + t • vec 1 + o) * (x + t • vec 1).ofLp i ∂volume
    simp only [show ∀ s x, ch 0.3 s (x + s) = ch 0.3 0 x by simp [ch]]
    --> ⊢ Continuous fun t => ∫ (x : Space), ch 0.3 0 x ^ 2 * rf r (x + t • vec 1 + o) * (x + t • vec 1).ofLp i ∂volume
    exact continuousOn_univ.1 (continuousOn_integral_of_compact_support (ch_nice le_rfl 0).2 (Continuous.continuousOn (by fun_prop)) fun _ x _ k => by simp [image_eq_zero_of_notMem_tsupport k])
  choose s a b using this
  --> s : Fin 3 → ℝ;  a : ∀ (i : Fin 3), s i ∈ Set.Icc (-1) 1
  --> b : ∀ (i : Fin 3), (fun t => ∫ (x : Space), ch 0.3 (t • vec 1) x ^ 2 * rf r (x + o) * x.ofLp i) (s i) = 3 * τ.ofLp i
  refine ⟨.toLp 2 s, fun i => abs_le.2 (a i), cc _, fun x => mul_nonneg (sq_nonneg _) (d.p (x + o)), fun x k => (nle (r := 1.6) fun i => ?_).trans (by norm_num), (nle h).trans (by norm_num), z _, fun i => (ind _ _).trans (b i)⟩
  --> x : Space;  k : ch 0.3 (WithLp.toLp 2 s) x ^ 2 * rf r (x + o) ≠ 0;  i : Fin 3  ⊢ |x.ofLp i| ≤ 1.6
  have := ch_s le_rfl (ne_zero_pow two_ne_zero (left_ne_zero_of_mul k)) i; dsimp only at this
  --> this : 0 < x.ofLp i - s i ∧ x.ofLp i - s i ≤ 0.3 + 0.3
  rw [abs_le]; /-> ⊢ -1.6 ≤ x.ofLp i ∧ x.ofLp i ≤ 1.6 -/ constructor <;> linarith only [this.1, this.2, (a i).1, (a i).2]
lemma tay1 {t} (tp : 0 < t) (R d : Space) (h : ‖d‖ ≤ 6) : |ga t (R + d) - (if t ≤ 1 then ga t R else 0) * (1 - t^2 * (2 * dot R d + ‖d‖^2) + 2 * t^4 * dot R d^2)| ≤ 1e70 * (min t 1^3 * ga (min t 1 / 2) R) := by
  have a : |dot R d| ≤ ‖R‖ * 6 := by grw [← h]; /-> ⊢ |dot R d| ≤ ‖R‖ * ‖d‖ -/ exact abs_real_inner_le_norm _ _
  have d2 : ‖d‖^2 ≤ 36 := by grw [h]; /-> ⊢ 6 ^ 2 ≤ 36 -/ norm_num
  have E : exp 134 ≤ 1e65 := by rw [show (134 : ℝ) = (134 : ℕ) by simp, ← exp_one_pow]; grw [exp_one_lt_three.le]; /-> ⊢ 3 ^ 134 ≤ 1e65 -/ norm_num
  split_ifs with k
  swap
  --> k : ¬t ≤ 1  ⊢ |ga t (R + d) - 0 * …| ≤ …
  · have k := (not_le.1 k).le
    --> k : 1 ≤ t
    rw [zero_mul, sub_zero, abs_of_pos (ga_pos _ _), min_eq_right k, one_pow, one_mul]; unfold ga
    --> ⊢ rexp (-(t ^ 2 * ‖R + d‖ ^ 2)) ≤ 1e70 * rexp (-((1 / 2) ^ 2 * ‖R‖ ^ 2))
    grw [← show exp 134 ≤ 1e70 by linarith, ← exp_add, ← k, norm_add_sq_real, exp_le_exp]
    --> ⊢ -(1 ^ 2 * (‖R‖ ^ 2 + 2 * inner ℝ R d + ‖d‖ ^ 2)) ≤ 134 + -((1 / 2) ^ 2 * ‖R‖ ^ 2)
    linarith [(abs_le.1 a).1, sq_nonneg ‖d‖, sq_nonneg (‖R‖ - 8)]
  --> k : t ≤ 1  ⊢ |ga t (R + d) - ga t R * …| ≤ …
  obtain ⟨z, hz⟩ : ∃ z, z = -(t^2 * (2 * dot R d + ‖d‖^2)) := ⟨_, rfl⟩
  obtain ⟨m, hm⟩ : ∃ m, m = 12 * (t * ‖R‖) + 36 := ⟨_, rfl⟩
  have m0 : 0 < m := by rw [hm]; /-> ⊢ 0 < 12 * (t * ‖R‖) + 36 -/ positivity
  have z0 (e : ℝ) (p : 0 ≤ e) (q : e ≤ 36) : |t^2 * (2 * dot R d + e)| ≤ t * m := by
    grw [abs_mul, abs_add_le, abs_mul, a, abs_of_nonneg p, q, hm]; simp; /-> ⊢ t ^ 2 * (2 * (‖R‖ * 6) + 36) ≤ t * (12 * (t * ‖R‖) + 36) -/ nlinarith only [k, tp]
  have z1 : |z| ≤ t * m := by rw [hz, abs_neg]; /-> ⊢ |t ^ 2 * (2 * dot R d + ‖d‖ ^ 2)| ≤ t * m -/ exact z0 _ (sq_nonneg _) d2
  have b : |exp z - (1 + z + z^2 / 2)| ≤ |z|^3 * exp |z| := by
    have := Complex.norm_exp_sub_sum_le_norm_mul_exp z 3; norm_cast at this; /-> this : ‖rexp z - ∑ i ∈ range 3, z ^ i / ↑i.factorial‖ ≤ ‖z‖ ^ 3 * rexp ‖z‖ -/ simpa [sum_range_succ] using this
  have m1 : m^3 ≤ 162 * exp (m / 3) := by have := pow_div_factorial_le_exp (m / 3) (by positivity) 3; norm_num [Nat.factorial] at this; /-> this : (m / 3) ^ 3 / 6 ≤ rexp (m / 3) -/ linarith only [this]
  have m2 : m ≤ exp (m / 3) * exp m := by rw [← exp_add]; /-> ⊢ m ≤ rexp (m / 3 + m) -/ linarith only [add_one_le_exp (m / 3 + m), m0]
  have m3 : ga t R * (exp (m / 3) * exp m) ≤ 1e65 * ga (t / 2) R := by
    unfold ga; grw [← E]; simp only [← exp_add, exp_le_exp]; /-> ⊢ -(t ^ 2 * ‖R‖ ^ 2) + (m / 3 + m) ≤ 134 + -((t / 2) ^ 2 * ‖R‖ ^ 2) -/ linarith only [hm, sq_nonneg (t * ‖R‖ - 32 / 3)]
  have gp := ga_pos t R
  --> gp : 0 < ga t R
  trans |ga t R * ((exp z - (1 + z + z^2 / 2)) + t^2 * ‖d‖^2 * (t^2 * (2 * dot R d + ‖d‖^2 / 2)))|
  --> ⊢ … ≤ |ga t R * (rexp z - (1 + z + z ^ 2 / 2) + t ^ 2 * ‖d‖ ^ 2 * (t ^ 2 * (2 * dot R d + ‖d‖ ^ 2 / 2)))|
  · rw [show ga t (R + d) = ga t R * exp z by simp only [ga, ← exp_add, norm_add_sq_real, hz, dot]; ring_nf, hz]; apply le_of_eq; congr 1; /-> ⊢ ga t R * rexp (-(t ^ 2 * (2 * dot R d + ‖d‖ ^ 2))) - … = ga t R * (rexp (-(t ^ 2 * (2 * dot R d + ‖d‖ ^ 2))) - (1 + -(t ^ 2 * (2 * dot R d + ‖d‖ ^ 2)) + (-(t ^ 2 * (2 * dot R d + ‖d‖ ^ 2))) ^ 2 / 2) + …) -/ ring
  --> ⊢ |ga t R * (rexp z - (1 + z + z ^ 2 / 2) + t ^ 2 * ‖d‖ ^ 2 * (t ^ 2 * (2 * dot R d + ‖d‖ ^ 2 / 2)))| ≤ …
  grw [abs_mul, abs_add_le, b, z1, abs_mul (_ * _), z0 _ (by positivity) (by linarith), abs_of_pos gp, abs_of_nonneg (show 0 ≤ t^2 * ‖d‖^2 by positivity), d2, min_eq_left k, mul_pow, m1, z1, exp_le_exp.2 (mul_le_of_le_one_left m0.le k)]
  --> ⊢ ga t R * (t ^ 3 * (162 * rexp (m / 3)) * rexp m + t ^ 2 * 36 * (t * m)) ≤ 1e70 * (t ^ 3 * ga (t / 2) R)
  have p := pow_pos tp 3
  --> p : 0 < t ^ 3
  linarith only [mul_le_mul_of_nonneg_left m3 p.le, mul_le_mul_of_nonneg_left m2 (mul_pos p gp).le, mul_pos p (ga_pos (t / 2) R)]
lemma tay2 {s} (p : 0 < s) (h : s ≤ 1) (D : Finset Z3) : ∑ m ∈ D, s^3 * ga (s / 2) ((0.3 : ℝ) • vec m) ≤ 1e6 := by
  have l : (0 : ℝ) < 0.3 := by norm_num
  refine le_trans (by simp) ((sum_le_hasSum D (fun _ _ => by unfold ga; positivity) ((Th_real l (half_pos p) 0).mul_left (s^3))).trans (hasSum_le_of_sum_le ((Th_four l (half_pos p) 0).mul_left _) fun D => ?_))
  --> ⊢ ∑ i ∈ D, s ^ 3 * (gh (s / 2) (2 * π / 0.3 * ‖vec i‖) / 0.3 ^ 3 * cos (2 * π / 0.3 * dot (vec i) 0)) ≤ 1e6
  trans 3000 * ∑ m ∈ D, exp (-‖vec m‖^2)
  --> ⊢ … ≤ 3000 * ∑ m ∈ D, rexp (-‖vec m‖ ^ 2)
  · rw [mul_sum]; refine sum_le_sum fun m _ => ?_
    --> m : Z3;  x✝ : m ∈ D
    --> ⊢ s ^ 3 * (gh (s / 2) (2 * π / 0.3 * ‖vec m‖) / 0.3 ^ 3 * cos (2 * π / 0.3 * dot (vec m) 0)) ≤ 3000 * rexp (-‖vec m‖ ^ 2)
    simp only [dot, inner_zero_right, mul_zero, cos_zero, mul_one, gh, ← mul_assoc, abs_of_pos (half_pos p)]; rw [mul_div_right_comm _ (exp _), ← mul_assoc]; gcongr ?_ * exp (-?_)
    --> ⊢ s ^ 3 * ((√π / (s / 2)) ^ 3 / 0.3 ^ 3) ≤ 3000
    · grw [show √π ≤ 2 by norm_num [sqrt_le_iff, pi_le_four]]; field_simp; /-> ⊢ 2 ^ 6 ≤ 0.3 ^ 3 * 3000 -/ norm_num
    --> ⊢ ‖vec m‖ ^ 2 ≤ (2 * π / 0.3 * ‖vec m‖) ^ 2 / (4 * (s / 2) ^ 2)
    · grw [h, ← pi_gt_three.le]; norm_num; /-> ⊢ ‖vec m‖ ^ 2 ≤ (20 * ‖vec m‖) ^ 2 -/ linarith [sq_nonneg ‖vec m‖]
  --> ⊢ 3000 * ∑ m ∈ D, rexp (-‖vec m‖ ^ 2) ≤ 1e6
  grw [tail_le one_pos zero_le_two (fun _ => (exp_pos _).le) (fun m k => ?_) D, sum_le_card_nsmul _ _ 1 (by simp), bx_card]; /-> ⊢ 3000 * ((2 * 1 + 1) ^ 3 • 1 + 2 * (24 / ↑1)) ≤ 1e6 -/ norm_num
  --> m : Z3;  k : m ∉ bx 1  ⊢ rexp (-‖vec m‖ ^ 2) ≤ 2 * (1 / ‖vec m‖ ^ 4)
  have : 0 < ‖vec m‖ := lt_of_lt_of_le (by simp) (nbx k)
  grw [exp_neg, ← pow_div_factorial_le_exp _ (sq_nonneg _) 2]; apply le_of_eq; simp; /-> ⊢ 2 / (‖vec m‖ ^ 2) ^ 2 = 2 * (‖vec m‖ ^ 4)⁻¹ -/ ring
def er (R : Space) : ℝ := ∫ t, (gw 0 t - gw k0 t) * (min t 1^3 * ga (min t 1 / 2) R) ∂mt
lemma gwb {f : ℝ → ℝ} (m : Measurable f) (h : ∀ t, 0 < t → |f t| ≤ 1) : Integrable (fun t => (gw 0 t - gw k0 t) * f t) mt := (gw_int0 k0p.le).1.mul_bdd m.aestronglyMeasurable (aet h)
lemma pga {t : ℝ} (p : 0 < t) (h : t ≤ 1) (n : ℕ) (s R) : |t^n * ga s R| ≤ 1 := by
  have := ga_pos s R; grw [abs_of_pos (by positivity), ga_le, h]; /-> this : 0 < ga s R  ⊢ 1 ^ n * 1 ≤ 1 -/ simp
lemma er_hi (R) : HI mt (fun t => (gw 0 t - gw k0 t) * (min t 1^3 * ga (min t 1 / 2) R)) (er R) :=
  hi (gwb (by unfold ga; fun_prop) fun t p => pga (by positivity) (min_le_right _ _) _ _ _)
lemma er_sum {n} (R : Fin 3 → Fin n) : ∑ S : Fin 3 → Fin n, er (lat R - lat S) ≤ 1e6 * k0 := by
  refine (HI.sum _ fun _ _ => er_hi _).le_ae ((gw_int0 k0p.le).mul _) (aet fun t p => ?_)
  --> t : ℝ;  p : 0 < t
  --> ⊢ ∑ i, (gw 0 t - gw k0 t) * (min t 1 ^ 3 * ga (min t 1 / 2) (lat R - lat i)) ≤ 1e6 * (gw 0 t - gw k0 t)
  rw [← mul_sum, mul_comm]; refine mul_le_mul_of_nonneg_right ?_ (gw_sub le_rfl k0p.le t)
  --> ⊢ ∑ i, min t 1 ^ 3 * ga (min t 1 / 2) (lat R - lat i) ≤ 1e6
  simpa [vec_sub, smul_sub, lat] using tay2 (by positivity) (min_le_right t 1) (univ.map ⟨fun S => zi R - @zi n S, sub_right_injective.comp zi_inj⟩)
lemma tay (R : Space) : ∃ a b c, ∀ d : Space, ‖d‖ ≤ 6 → |Bp 0 k0 (R + d) - (a - (2 * dot R d + ‖d‖^2) * b + 2 * dot R d^2 * c)| ≤ 1e70 * er R := by
  have (n : ℕ) : ∃ a, HI mt (fun t => (gw 0 t - gw k0 t) * (t^n * if t ≤ 1 then ga t R else 0)) a :=
    ⟨_, hi (gwb (.mul (by fun_prop) (.ite measurableSet_Iic (by unfold ga; fun_prop) measurable_const)) fun t p => by split_ifs with k; exact pga p k _ _ _; /-> n : ℕ;  t : ℝ;  p : 0 < t;  k : ¬t ≤ 1  ⊢ |t ^ n * 0| ≤ 1 -/ simp)⟩
  choose a h using this
  --> a : ℕ → ℝ
  --> h : ∀ (n : ℕ), HI mt (fun t => (gw 0 t - gw k0 t) * (t ^ n * if t ≤ 1 then ga t R else 0)) (a n)
  refine ⟨a 0, a 2, a 4, fun d k => ?_⟩
  --> d : Space;  k : ‖d‖ ≤ 6
  --> ⊢ |Bp 0 k0 (R + d) - (a 0 - (2 * dot R d + ‖d‖ ^ 2) * a 2 + 2 * dot R d ^ 2 * a 4)| ≤ 1e70 * er R
  rw [← ((Bp_hi le_rfl k0p.le _).sub (((h 0).sub ((h 2).mul _)).add ((h 4).mul _))).2, ← ((er_hi R).mul _).2, ← norm_eq_abs]
  --> ⊢ ‖∫ (x : ℝ), (gw 0 x - gw k0 x) * ga x (R + d) - ((gw 0 x - gw k0 x) * (x ^ 0 * if x ≤ 1 then ga x R else 0) - (2 * dot R d + ‖d‖ ^ 2) * ((gw 0 x - gw k0 x) * (x ^ 2 * if x ≤ 1 then ga x R else 0)) + 2 * dot R d ^ 2 * ((gw 0 x - gw k0 x) * (x ^ 4 * if x ≤ 1 then ga x R else 0))) ∂mt‖ ≤ ∫ (x : ℝ), 1e70 * ((gw 0 x - gw k0 x) * (min x 1 ^ 3 * ga (min x 1 / 2) R)) ∂mt
  refine norm_integral_le_of_norm_le ((er_hi R).mul _).1 (aet fun t p => ?_)
  --> t : ℝ;  p : 0 < t
  --> ⊢ ‖(gw 0 t - gw k0 t) * ga t (R + d) - ((gw 0 t - gw k0 t) * (t ^ 0 * if t ≤ 1 then ga t R else 0) - (2 * dot R d + ‖d‖ ^ 2) * ((gw 0 t - gw k0 t) * (t ^ 2 * if t ≤ 1 then ga t R else 0)) + 2 * dot R d ^ 2 * ((gw 0 t - gw k0 t) * (t ^ 4 * if t ≤ 1 then ga t R else 0)))‖ ≤ 1e70 * ((gw 0 t - gw k0 t) * (min t 1 ^ 3 * ga (min t 1 / 2) R))
  have g := gw_sub le_rfl k0p.le t
  --> g : 0 ≤ gw 0 t - gw k0 t
  rw [mul_left_comm 1e70]; grw [← tay1 p R d k]; conv_rhs => rw [← abs_of_nonneg g, ← abs_mul]
  --> ⊢ … ≤ |(gw 0 t - gw k0 t) * (ga t (R + d) - (if t ≤ 1 then ga t R else 0) * (1 - t ^ 2 * (2 * dot R d + ‖d‖ ^ 2) + 2 * t ^ 4 * dot R d ^ 2))|
  apply le_of_eq; rw [norm_eq_abs]; congr 1; /-> ⊢ (gw 0 t - gw k0 t) * ga t (R + d) - ((gw 0 t - gw k0 t) * (t ^ 0 * if t ≤ 1 then ga t R else 0) - (2 * dot R d + ‖d‖ ^ 2) * ((gw 0 t - gw k0 t) * (t ^ 2 * if t ≤ 1 then ga t R else 0)) + 2 * dot R d ^ 2 * ((gw 0 t - gw k0 t) * (t ^ 4 * if t ≤ 1 then ga t R else 0))) = (gw 0 t - gw k0 t) * (ga t (R + d) - (if t ≤ 1 then ga t R else 0) * (1 - t ^ 2 * (2 * dot R d + ‖d‖ ^ 2) + 2 * t ^ 4 * dot R d ^ 2)) -/ ring
def ell (σ : Space → ℝ) (τ : Space) (f : Space → ℝ) : ℝ := 2 * (∫ x, σ x * f x) - 8 * f 0 - 6 * f τ
@[fun_prop] lemma B0_c : Continuous (Bp 0 k0) := Bp_cont le_rfl k0p.le
lemma CC.conv {σ} (h : CC σ) (R) : Continuous fun x => ∫ y, σ y * Bp 0 k0 (R + (x - y)) :=
  continuousOn_univ.1 (continuousOn_integral_of_compact_support h.2 (Continuous.continuousOn (by have := h.1; fun_prop)) fun _ x _ k => by simp [image_eq_zero_of_notMem_tsupport k])
lemma Neut.le {σ τ} (h : Neut σ τ) {f g : Space → ℝ} (cf : Continuous f) (cg : Continuous g) (a e : ℝ) (v : Space) (k : ∀ x, ‖x‖ ≤ 3 → |f x - g x - (a + dot v x)| ≤ e) : |ell σ τ f - ell σ τ g| ≤ 28 * e := by
  have i := (((hi (h.cc.mul cf).int).sub (hi (h.cc.mul cg).int)).sub ((h.z.mul a).add (HI.sum univ fun i _ => HI.mul ⟨(h.cc.mul (by fun_prop)).int, h.d i⟩ (v i)))).cg
    (g := fun x => (f x - g x - (a + dot v x)) * σ x) (fun x => by simp only [dot_eq, Fin.sum_univ_three]; ring) rfl
  --> i : HI volume (fun x => (f x - g x - (a + dot v x)) * σ x) (((∫ (x : Space), σ x * f x) - ∫ (x : Space), σ x * g x) - (a * 7 + ∑ i, v.ofLp i * (3 * τ.ofLp i)))
  have b := norm_integral_le_of_norm_le (f := fun x => (f x - g x - (a + dot v x)) * σ x) (h.z.mul e).1 (.of_forall fun x => by
    --> x : Space  ⊢ ‖(f x - g x - (a + dot v x)) * σ x‖ ≤ e * σ x
    by_cases z : σ x = 0; /-> z : σ x = 0 -/ simp [z]
    --> z : ¬σ x = 0
    rw [norm_mul, norm_of_nonneg (h.p x)]; /-> ⊢ ‖f x - g x - (a + dot v x)‖ * σ x ≤ e * σ x -/ exact mul_le_mul_of_nonneg_right (k x (h.s x z)) (h.p x))
  --> b : ‖∫ (x : Space), (f x - g x - (a + dot v x)) * σ x‖ ≤ ∫ (x : Space), e * σ x
  rw [i.2, (h.z.mul e).2] at b
  --> b : ‖((∫ (x : Space), σ x * f x) - ∫ (x : Space), σ x * g x) - (a * 7 + ∑ i, v.ofLp i * (3 * τ.ofLp i))‖ ≤ e * 7
  have c := k 0 (by simp); have d := k τ h.t
  --> c : |f 0 - g 0 - (a + dot v 0)| ≤ e;  d : |f τ - g τ - (a + dot v τ)| ≤ e
  simp only [ell, norm_eq_abs, abs_le, dot_eq, Fin.sum_univ_three, PiLp.zero_apply] at b c d ⊢
  --> b : -(e * 7) ≤ … - (a * 7 + (v.ofLp 0 * (3 * τ.ofLp 0) + v.ofLp 1 * (3 * τ.ofLp 1) + v.ofLp 2 * (3 * τ.ofLp 2))) ∧ ((∫ (x : Space), σ x * f x) - ∫ (x : Space), σ x * g x) - (a * 7 + (v.ofLp 0 * (3 * τ.ofLp 0) + v.ofLp 1 * (3 * τ.ofLp 1) + v.ofLp 2 * (3 * τ.ofLp 2))) ≤ e * 7
  --> c : -e ≤ f 0 - g 0 - (a + (v.ofLp 0 * 0 + v.ofLp 1 * 0 + v.ofLp 2 * 0)) ∧ f 0 - g 0 - (a + (v.ofLp 0 * 0 + v.ofLp 1 * 0 + v.ofLp 2 * 0)) ≤ e
  --> d : -e ≤ f τ - g τ - (a + (v.ofLp 0 * τ.ofLp 0 + v.ofLp 1 * τ.ofLp 1 + v.ofLp 2 * τ.ofLp 2)) ∧ f τ - g τ - (a + (v.ofLp 0 * τ.ofLp 0 + v.ofLp 1 * τ.ofLp 1 + v.ofLp 2 * τ.ofLp 2)) ≤ e
  --> ⊢ -(28 * e) ≤ (2 * ∫ (x : Space), σ x * f x) - 8 * f 0 - 6 * f τ - ((2 * ∫ (x : Space), σ x * g x) - 8 * g 0 - 6 * g τ) ∧ (2 * ∫ (x : Space), σ x * f x) - 8 * f 0 - 6 * f τ - ((2 * ∫ (x : Space), σ x * g x) - 8 * g 0 - 6 * g τ) ≤ 28 * e
  constructor <;> linarith only [b.1, b.2, c.1, c.2, d.1, d.2]
lemma Neut.two {σ τ} (h : Neut σ τ) (R) : ell σ τ (fun x => ell σ τ fun y => Bp 0 k0 (R + (x - y))) ≤ 784e70 * er R := by
  obtain ⟨a, b, c, t⟩ := tay R
  --> a b c : ℝ
  --> t : ∀ (d : Space), ‖d‖ ≤ 6 → |Bp 0 k0 (R + d) - (a - (2 * dot R d + ‖d‖ ^ 2) * b + 2 * dot R d ^ 2 * c)| ≤ 1e70 * er R
  let Q := fun y : Space => 2 * dot R y^2 * c - ‖y‖^2 * b
  have := h.le (f := fun x => ell σ τ fun y => Bp 0 k0 (R + (x - y))) (g := fun _ => 0) ((((h.cc.conv R).const_mul 2).sub (by fun_prop)).sub (by fun_prop)) continuous_const (ell σ τ Q) (28 * (1e70 * er R)) 0 fun x hx => by
    --> x : Space;  hx : ‖x‖ ≤ 3
    --> ⊢ |(ell σ τ fun y => Bp 0 k0 (R + (x - y))) - 0 - (ell σ τ Q + dot 0 x)| ≤ 28 * (1e70 * er R)
    simp only [dot, inner_zero_left, add_zero, sub_zero]
    --> ⊢ |(ell σ τ fun y => Bp 0 k0 (R + (x - y))) - ell σ τ Q| ≤ 28 * (1e70 * er R)
    refine h.le (by fun_prop) (by unfold Q dot; fun_prop) (a - 2 * dot R x * b + Q x) _ ((2 * b) • (R + x) - (4 * c * dot R x) • R) fun y hy => le_trans (le_of_eq ?_) (t (x - y) (by linarith [norm_sub_le x y]))
    --> y : Space;  hy : ‖y‖ ≤ 3
    --> ⊢ |Bp 0 k0 (R + (x - y)) - Q y - (a - 2 * dot R x * b + Q x + dot ((2 * b) • (R + x) - (4 * c * dot R x) • R) y)| = |Bp 0 k0 (R + (x - y)) - (a - (2 * dot R (x - y) + ‖x - y‖ ^ 2) * b + 2 * dot R (x - y) ^ 2 * c)|
    congr 1; simp only [Q, dot_eq, nsq]; simp; ring
  --> this : |(ell σ τ fun x => ell σ τ fun y => Bp 0 k0 (R + (x - y))) - ell σ τ fun x => 0| ≤ 28 * (28 * (1e70 * er R))
  rw [show ell σ τ (fun _ => 0) = 0 by simp [ell]] at this; /-> this : |(ell σ τ fun x => ell σ τ fun y => Bp 0 k0 (R + (x - y))) - 0| ≤ 28 * (28 * (1e70 * er R)) -/ linarith [(abs_le.1 this).2]
lemma CC.p2 {f g} (h : CC f) (k : CC g) {F : Space × Space → ℝ} (c : Continuous F) : HI volume (fun p : Space × Space => f p.1 * (g p.2 * F p)) (∫ x, f x * ∫ y, g y * F (x, y)) := by
  have : Integrable fun p : Space × Space => f p.1 * (g p.2 * F p) := Continuous.integrable_of_hasCompactSupport (by have := h.1; have := k.1; /-> this✝ : Continuous f;  this : Continuous g  ⊢ Continuous fun p => f p.1 * (g p.2 * F p) -/ fun_prop)
    (.intro (IsCompact.prod h.2 k.2) fun p e => by contrapose! e; simp only [mul_ne_zero_iff] at e; /-> p : Space × Space;  e : f p.1 ≠ 0 ∧ g p.2 ≠ 0 ∧ F p ≠ 0  ⊢ p ∈ tsupport f ×ˢ tsupport g -/ exact ⟨subset_tsupport _ e.1, subset_tsupport _ e.2.1⟩)
  exact ⟨this, (integral_prod _ this).trans (by simp only [integral_const_mul])⟩
lemma Neut.long {σ u} (h : Neut σ (tau u)) (n : ℕ) (ρ : Space → ℝ) (e : ∀ x, ρ x = ∑ R : Fin 3 → Fin n, σ (x - lat R)) : ∃ A B,
    HI volume (fun x => pot (Bp 0 k0) (crystal u n) x * ρ x) A ∧ HI volume (fun p : Space × Space => Bp 0 k0 (p.1 - p.2) * (ρ p.1 * ρ p.2)) B ∧
    2 * B - 2 * A + ds (Bp 0 k0) (crystal u n) / 2 ≤ 1e-6 * n^3 := by
  have c := fun R y => hi (h.cc.mul (g := fun x => Bp 0 k0 (R + (x - y))) (by fun_prop)).int
  --> c : ∀ (R y : Space), HI volume (fun x => σ x * Bp 0 k0 (R + (x - y))) (∫ (x : Space), σ x * Bp 0 k0 (R + (x - y)))
  have d := fun R => h.cc.p2 h.cc (F := fun p => Bp 0 k0 (R + (p.1 - p.2))) (by fun_prop)
  --> d : ∀ (R : Space), HI volume (fun p => σ p.1 * (σ p.2 * Bp 0 k0 (R + (p.1 - p.2)))) (∫ (x : Space), σ x * ∫ (y : Space), σ y * Bp 0 k0 (R + ((x, y).1 - (x, y).2)))
  have sh {f : Space × Space → ℝ} {I} (h : HI volume f I) (a) : HI volume (fun x => f (x - a)) I := by
    rw [Measure.volume_eq_prod] at h ⊢; /-> h : HI (volume.prod volume) f I  ⊢ HI (volume.prod volume) (fun x => f (x - a)) I -/ exact ⟨h.1.comp_sub_right a, by rw [integral_sub_right_eq_self, h.2]⟩
  refine ⟨_, _, (HI.sum univ fun (R : Fin 3 → Fin n) _ => HI.sum univ fun (S : Fin 3 → Fin n) _ => (((c (lat R - lat S) 0).mul 8).add ((c (lat R - lat S) (tau u)).mul 6)).shift (lat R)).cg (fun x => ?_) rfl,
    (HI.sum univ fun (R : Fin 3 → Fin n) _ => HI.sum univ fun (S : Fin 3 → Fin n) _ => sh (d (lat R - lat S)) (lat R, lat S)).cg (fun x => ?_) rfl, ?_⟩
  --> x : Space
  --> ⊢ ∑ i, ∑ i_1, (8 * (σ (x - lat i) * Bp 0 k0 (lat i - lat i_1 + (x - lat i - 0))) + 6 * (σ (x - lat i) * Bp 0 k0 (lat i - lat i_1 + (x - lat i - tau u)))) = pot (Bp 0 k0) (crystal u n) x * ρ x
  · rw [e, mul_sum]; sc R; rw [pot, Fintype.sum_prod_type, sum_mul]; sc S; simp; abel_nf; /-> R : Fin 3 → Fin n;  x✝¹ : R ∈ univ;  S : Fin 3 → Fin n;  x✝ : S ∈ univ  ⊢ 8 * (σ (x + -1 • lat R) * Bp 0 k0 (x + -1 • lat S)) + 6 * (σ (x + -1 • lat R) * Bp 0 k0 (x + (-1 • lat S + -1 • tau u))) = (8 * Bp 0 k0 (x + -1 • lat S) + 6 * Bp 0 k0 (x + (-1 • lat S + -1 • tau u))) * σ (x + -1 • lat R) -/ ring
  --> x : Space × Space
  --> ⊢ ∑ i, ∑ i_1, σ (x - (lat i, lat i_1)).1 * (σ (x - (lat i, lat i_1)).2 * Bp 0 k0 (lat i - lat i_1 + ((x - (lat i, lat i_1)).1 - (x - (lat i, lat i_1)).2))) = Bp 0 k0 (x.1 - x.2) * (ρ x.1 * ρ x.2)
  · simp only [e, sum_mul_sum]; sin1; sc R; sc S; simp; abel_nf; /-> R : Fin 3 → Fin n;  x✝¹ : R ∈ univ;  S : Fin 3 → Fin n;  x✝ : S ∈ univ  ⊢ σ (x.1 + -1 • lat R) * (σ (x.2 + -1 • lat S) * Bp 0 k0 (x.1 + -1 • x.2)) = Bp 0 k0 (x.1 + -1 • x.2) * (σ (x.1 + -1 • lat R) * σ (x.2 + -1 • lat S)) -/ ring
  --> ⊢ (2 * ∑ i, ∑ i_1, ∫ (x : Space), σ x * ∫ (y : Space), σ y * Bp 0 k0 (lat i - lat i_1 + ((x, y).1 - (x, y).2))) - 2 * ∑ i, ∑ i_1, ((8 * ∫ (x : Space), σ x * Bp 0 k0 (lat i - lat i_1 + (x - 0))) + 6 * ∫ (x : Space), σ x * Bp 0 k0 (lat i - lat i_1 + (x - tau u))) + ds (Bp 0 k0) (crystal u n) / 2 ≤ 1e-6 * ↑n ^ 3
  have s := sum_le_sum (s := univ) fun (R : Fin 3 → Fin n) _ => (sum_le_sum (s := univ) fun (S : Fin 3 → Fin n) _ => h.two (lat R - lat S)).trans (c := 1e-6) (by grw [← mul_sum, er_sum]; /-> R : Fin 3 → Fin n;  x✝ : R ∈ univ  ⊢ 784e70 * (1e6 * k0) ≤ 1e-6 -/ norm_num [k0])
  --> s : (∑ i, ∑ i_1, ell σ (tau u) fun x => ell σ (tau u) fun y => Bp 0 k0 (lat i - lat i_1 + (x - y))) ≤ ∑ i, 1e-6
  have x (R) : ∫ x, σ x * ell σ (tau u) (fun y => Bp 0 k0 (R + (x - y))) = _ :=
    (((((hi (h.cc.mul (h.cc.conv R)).int).mul 2).sub ((c R 0).mul 8)).sub ((c R (tau u)).mul 6)).cg (fun x => by rw [ell]; ring) rfl).2
  --> x : ∀ (R : Space), (∫ (x : Space), σ x * ell σ (tau u) fun y => Bp 0 k0 (R + (x - y))) = ((2 * ∫ (x : Space), σ x * ∫ (y : Space), σ y * Bp 0 k0 (R + (x - y))) - 8 * ∫ (x : Space), σ x * Bp 0 k0 (R + (x - 0))) - 6 * ∫ (x : Space), σ x * Bp 0 k0 (R + (x - tau u))
  have y (a) : ∑ R : Fin 3 → Fin n, ∑ S : Fin 3 → Fin n, ∫ x, σ x * Bp 0 k0 (lat R - lat S + (a - x)) = ∑ R : Fin 3 → Fin n, ∑ S : Fin 3 → Fin n, ∫ x, σ x * Bp 0 k0 (lat R - lat S + (x - a)) := by
    rw [sum_comm]; sc R; sc S; congr 1; ext x; /-> R : Fin 3 → Fin n;  x✝¹ : R ∈ univ;  S : Fin 3 → Fin n;  x✝ : S ∈ univ;  x : Space  ⊢ σ x * Bp 0 k0 (lat S - lat R + (a - x)) = σ x * Bp 0 k0 (lat R - lat S + (x - a)) -/ rw [sub_add_sub_comm, Bp_rev, sub_add_sub_comm]
  conv at s => enter [1, 2, R, 2, S]; rw [ell, x]; simp only [ell]
  simp only [sum_sub_distrib, ← mul_sum, y] at s
  simp only [ds, Fintype.sum_prod_type, Fin.sum_univ_two, cr0, cr1, sum_add_distrib, ← mul_sum]
  --> ⊢ (2 * ∑ x, ∑ x_1, ∫ (x_2 : Space), σ x_2 * ∫ (y : Space), σ y * Bp 0 k0 (lat x - lat x_1 + (x_2 - y))) - 2 * ((8 * ∑ i, ∑ i_1, …) + 6 * ∑ i, ∑ i_1, …) + (8 * 8 * ∑ i, ∑ x, Bp 0 k0 (lat i - lat x) + 6 * 8 * ∑ i, ∑ x, Bp 0 k0 (tau u + lat i - lat x) + (8 * 6 * ∑ i, ∑ x, Bp 0 k0 (lat i - (tau u + lat x)) + 6 * 6 * ∑ i, ∑ x, Bp 0 k0 (tau u + lat i - (tau u + lat x)))) / 2 ≤ 1e-6 * ↑n ^ 3
  have z1 (a b : Space) : a - (tau u + b) = a - b + (0 - tau u) := by abel
  have z2 (a b : Space) : tau u + a - b = a - b + (tau u - 0) := by abel
  simp only [add_sub_add_left_eq_sub]; simp only [z1, z2]; simp at s ⊢
  --> ⊢ … - 2 * ((8 * ∑ x, ∑ x_1, ∫ (x_2 : Space), σ x_2 * Bp 0 k0 (lat x - lat x_1 + x_2)) + …) + (… + 6 * 8 * ∑ x, ∑ x_1, Bp 0 k0 (lat x - lat x_1 + tau u) + (8 * 6 * ∑ x, ∑ x_1, Bp 0 k0 (lat x - lat x_1 + -tau u) + 6 * 6 * ∑ i, ∑ x, Bp 0 k0 (lat i - lat x))) / 2 ≤ 1e-6 * ↑n ^ 3
  linarith only [s, show (0 : ℝ) ≤ n^3 by positivity]
end W
end
-- Part U3
noncomputable section
open Finset Function Filter Topology MeasureTheory Real
set_option maxHeartbeats 500000
set_option exponentiation.threshold 5000
namespace W
lemma Ycos (K x : Space) (θ : ℝ) : HI volume (fun y => Y k0 (x - y) * cos (θ - dot K y)) (Yh k0 ‖K‖ * cos (θ - dot K x)) :=
  ((Y_ft k0p K (θ - dot K x)).refl x).cg (fun y => by congr 2; simp only [dot, inner_sub_right]; ring) rfl
lemma ngg (x : Space) : ‖gg • x‖ = gg * ‖x‖ := norm_smul_of_nonneg ggp.le _
lemma Yrf (r a x) : HI volume (fun y => Y k0 (x - y) * rf r (y + a)) (rf (fun G => r G * Yh k0 (gg * ‖vec G‖)) (x + a)) := by
  refine ((HI.sum (bx 9) fun G _ => (Ycos (gg • vec G) (x + a) 0).mul (r G)).shift (-a)).cg (fun y => ?_) ?_ <;> simp only [rf, mul_sum, zero_sub, cos_neg, dot, real_inner_smul_left, ngg, sub_neg_eq_add, add_sub_add_right_eq_sub] <;> sring
lemma Kprod {K X f : Space → ℝ} {F : Space → Space → ℝ} {I k C : ℝ} (hK : HI volume K k) (mK : Measurable K) (p : ∀ x, 0 ≤ K x) (cX : CC X) (c : Continuous fun p : Space × Space => F p.1 p.2) (b : ∀ x y, |F x y| ≤ C)
    (h : ∀ x, HI volume (fun y => K (x - y) * F x y) (f x)) (h2 : HI volume (fun x => X x * f x) I) : HI volume (fun p : Space × Space => X p.1 * (K (p.1 - p.2) * F p.1 p.2)) I :=
  h2.prod (cX.int.abs.mul_const _) (.of_forall fun x => (h x).mul (X x)) (.of_forall fun x => ((hK.refl x).mul C).mul |X x|) (by have := cX.1; /-> this : Continuous X  ⊢ Measurable fun p => X p.1 * (K (p.1 - p.2) * F p.1 p.2) -/ fun_prop)
    (.of_forall fun x y => by grw [abs_mul, abs_mul, b, abs_of_nonneg (p _), mul_comm C])
structure Wave {ι : Type} [Fintype ι] (w : ι → Space → ℝ) (b : Space → Space → ℝ) (r : Z3 → ℝ) (a : Space) (L C T Xc : ℝ) : Prop where
  s : ∀ i, ContDiff ℝ (⊤ : ℕ∞) (w i)
  b1 : ∀ x y, |km w x y| ≤ C
  b2 : ∀ x, ∑ k, km (fun i => pd k (w i)) x x ≤ C
  d : ∀ x, km w x x = rf r (x + a)
  t : ∀ X v, Cell X gg v → HI volume (fun x => X x * ∑ k, km (fun i => pd k (w i)) x x) (v * T)
  g : ∀ X, (∀ x, 0 ≤ X x) → Cell X (gg / L) ((0.3 * L)^3) → ∀ a : ι → ℝ, ∃ f I, HI volume f I ∧ I ≤ ∑ i, a i^2 ∧ ∀ x, X x * (∑ i, a i * w i x)^2 ≤ f x
  x : ∀ X v, CC X → Cell X gg v → ∃ I ≤ Xc, HI volume (fun p : Space × Space => X p.1 * (Y k0 (p.1 - p.2) * ((b p.1 p.2 - 2 * km w p.1 p.2) * b p.1 p.2))) (v * I)
open Classical in
def lay (n D : ℕ) (x : Space) : ℝ := (if inC (0.15 * n) 2 x then 1 else 0) - if inC (0.15 * n) (-2 - D) x then 1 else 0
lemma lay_ev (D : ℕ) (C : ℝ) : ∀ᶠ n : ℕ in atTop, ∃ I, HI volume (lay n D) I ∧ C * I ≤ 1e-6 * n^3 := by
  have := ((by fun_prop : Continuous fun x : ℝ => C * ((2 * (0.15 + 2 * x))^3 - (2 * (0.15 + (-2 - D) * x))^3)).tendsto' 0 0 (by simp)).comp tendsto_inv_atTop_nhds_zero_nat
  --> this : Tendsto ((fun x => C * ((2 * (0.15 + 2 * x)) ^ 3 - (2 * (0.15 + (-2 - ↑D) * x)) ^ 3)) ∘ fun n => (↑n)⁻¹) atTop (𝓝 0)
  filter_upwards [this.eventually_le_const (u := 1e-6) (by norm_num), eventually_ge_atTop (7 * D + 14)] with n a b
  --> n : ℕ
  --> a : ((fun x => C * ((2 * (0.15 + 2 * x)) ^ 3 - (2 * (0.15 + (-2 - ↑D) * x)) ^ 3)) ∘ fun n => (↑n)⁻¹) n ≤ 1e-6
  --> b : 7 * D + 14 ≤ n
  have : 0 < n := by omega
  rify at b
  --> b : 7 * ↑D + 14 ≤ ↑n
  refine ⟨_, (inC_hi (by positivity)).sub (inC_hi (by linarith)), ?_⟩
  --> ⊢ C * ((2 * (0.15 * ↑n + 2)) ^ 3 - (2 * (0.15 * ↑n + (-2 - ↑D))) ^ 3) ≤ 1e-6 * ↑n ^ 3
  grw [← a]; apply le_of_eq; simp only [comp]; /-> ⊢ … = C * ((2 * (0.15 + 2 * (↑n)⁻¹)) ^ 3 - (2 * (0.15 + (-2 - ↑D) * (↑n)⁻¹)) ^ 3) * ↑n ^ 3 -/ field_simp
lemma lay_c {n : ℕ} (h : (0.3 : ℝ) ≤ 0.3 * n) {s : Space} (hs : ∀ i, |s i| ≤ 1) (D : ℕ) (x) : lay n D x = 1 ∨ lay n D x = 0 ∧ (ch (0.3 * n) s x = 0 ∨ inC (0.15 * n) (-2 - D) x) := by
  unfold lay; split_ifs with a b b
  --> a : inC (0.15 * ↑n) 2 x;  b : inC (0.15 * ↑n) (-2 - ↑D) x
  --> ⊢ 1 - 1 = 1 ∨ 1 - 1 = 0 ∧ (ch (0.3 * ↑n) s x = 0 ∨ inC (0.15 * ↑n) (-2 - ↑D) x)
  · simp [b]
  --> a : inC (0.15 * ↑n) 2 x;  b : ¬inC (0.15 * ↑n) (-2 - ↑D) x
  --> ⊢ 1 - 0 = 1 ∨ 1 - 0 = 0 ∧ (ch (0.3 * ↑n) s x = 0 ∨ inC (0.15 * ↑n) (-2 - ↑D) x)
  · simp
  --> a : ¬inC (0.15 * ↑n) 2 x;  b : inC (0.15 * ↑n) (-2 - ↑D) x
  --> ⊢ 0 - 1 = 1 ∨ 0 - 1 = 0 ∧ (ch (0.3 * ↑n) s x = 0 ∨ inC (0.15 * ↑n) (-2 - ↑D) x)
  · exact (a fun i => by linarith [b i, D.cast_nonneg (α := ℝ)]).elim
  --> a : ¬inC (0.15 * ↑n) 2 x;  b : ¬inC (0.15 * ↑n) (-2 - ↑D) x
  --> ⊢ 0 - 0 = 1 ∨ 0 - 0 = 0 ∧ (ch (0.3 * ↑n) s x = 0 ∨ inC (0.15 * ↑n) (-2 - ↑D) x)
  · refine .inr ⟨by simp, .inl ?_⟩; contrapose! a; intro i; rw [abs_le]; /-> a : ch (0.3 * ↑n) s x ≠ 0;  i : Fin 3  ⊢ -(0.15 * ↑n + 2) ≤ x.ofLp i - 0.15 * ↑n ∧ x.ofLp i - 0.15 * ↑n ≤ 0.15 * ↑n + 2 -/ constructor <;> linarith [ch_s h a i, abs_le.1 (hs i)]
lemma ch_in {n D : ℕ} {s x y : Space} (hs : ∀ i, |s i| ≤ 1) (h : inC (0.15 * n) (-2 - D) x) (k : ‖x - y‖ ≤ D) : ch (0.3 * n) s y = 1 := by
  refine prod_eq_one fun i _ => ?_
  --> i : Fin 3;  x✝ : i ∈ univ  ⊢ c1 (0.3 * ↑n) (y.ofLp i - s.ofLp i) = 1
  have a := abs_le.1 (hs i); have b := abs_le.1 (h i); have c := abs_le.1 ((co_le _ i).trans k); rw [PiLp.sub_apply] at c
  --> a : -1 ≤ s.ofLp i ∧ s.ofLp i ≤ 1
  --> b : -(0.15 * ↑n + (-2 - ↑D)) ≤ x.ofLp i - 0.15 * ↑n ∧ x.ofLp i - 0.15 * ↑n ≤ 0.15 * ↑n + (-2 - ↑D)
  --> c : -↑D ≤ x.ofLp i - y.ofLp i ∧ x.ofLp i - y.ofLp i ≤ ↑D
  rw [c1, Sm1 (by linarith), Sm0 (by linarith)]; /-> ⊢ sin (π / 2 - 0) = 1 -/ simp
def Yt (D : ℕ) (x : Space) : ℝ := if ‖x‖ ≤ D then 0 else Y k0 x
lemma Yt_m (D) : Measurable (Yt D) := .ite (measurableSet_le measurable_norm measurable_const) measurable_const (Y_meas _)
lemma Yt_nn (D x) : 0 ≤ Yt D x := by unfold Yt; /-> ⊢ 0 ≤ if ‖x‖ ≤ ↑D then 0 else Y k0 x -/ split_ifs <;> simp [Y_nn]
lemma Yt_ev (C : ℝ) : ∀ᶠ D in atTop, ∃ I, HI volume (Yt D) I ∧ C * I ≤ 1e-6 := by
  have b (D : ℕ) : ∀ᵐ x, ‖Yt D x‖ ≤ Y k0 x := .of_forall fun x => by unfold Yt; /-> D : ℕ;  x : Space  ⊢ ‖if ‖x‖ ≤ ↑D then 0 else Y k0 x‖ ≤ Y k0 x -/ split_ifs <;> simp [Y_nn, abs_of_nonneg]
  have := tendsto_integral_of_dominated_convergence (f := fun _ => 0) _ (fun D => (Yt_m D).aestronglyMeasurable) (Y_int k0p).1 b
    (.of_forall fun x => tendsto_nhds_of_eventually_eq ((tendsto_natCast_atTop_atTop.eventually_ge_atTop ‖x‖).mono fun D h => if_pos h))
  --> this : Tendsto (fun n => ∫ (a : Space), Yt n a ∂volume) atTop (𝓝 (∫ (a : Space), 0 ∂volume))
  exact ((this.const_mul C).eventually_le_const (by norm_num)).mono fun D h => ⟨_, hi ((Y_int k0p).1.mono' (Yt_m D).aestronglyMeasurable (b D)), h⟩
lemma en_err {C : ℝ} (p : 0 ≤ C) : ∀ᶠ n : ℕ in atTop, ∀ s τ : Space, (∀ i, |s i| ≤ 1) → (∀ i, |τ i| ≤ 0.5) → ∃ f I, HI volume f I ∧ I ≤ 2e-6 * n^3 ∧
    ∀ y, C * ((1 - ch (0.3 * n) s y^2) * ∑ R : Fin 3 → Fin n, Y k0 (τ + lat R - y)) ≤ f y := by
  obtain ⟨D, I, a, b⟩ := (Yt_ev C).exists
  --> D : ℕ;  I : ℝ;  a : HI volume (Yt D) I;  b : C * I ≤ 1e-6
  have yp := Yh_nn k0 0
  --> yp : 0 ≤ Yh k0 0
  filter_upwards [inner3_card (4 * D + 10) (e := 1 - 1e-6 / (C * Yh k0 0 + 1)) (sub_lt_self _ (by positivity))] with n h s τ hs ht
  --> n : ℕ;  h : (1 - 1e-6 / (C * Yh k0 0 + 1)) * ↑n ^ 3 ≤ ↑(#(inner3 n (4 * D + 10)));  s τ : Space
  --> hs : ∀ (i : Fin 3), |s.ofLp i| ≤ 1;  ht : ∀ (i : Fin 3), |τ.ofLp i| ≤ 0.5
  refine ⟨_, _, ((HI.sum univ fun R _ => a.refl (τ + @lat n R)).add (HI.sum (inner3 n (4 * D + 10))ᶜ fun R _ => (Y_int k0p).refl (τ + lat R))).mul C, ?_, fun y => mul_le_mul_of_nonneg_left ?_ p⟩
  --> ⊢ C * (∑ i, I + ∑ i ∈ (inner3 n (4 * D + 10))ᶜ, Yh k0 0) ≤ 2e-6 * ↑n ^ 3
  · simp only [compl_eq_univ_sdiff, sum_sdiff_eq_sub (subset_univ _)]; simp; grw [← h]
    --> ⊢ C * (↑n ^ 3 * I + (↑n ^ 3 * Yh k0 0 - (1 - 1e-6 / (C * Yh k0 0 + 1)) * ↑n ^ 3 * Yh k0 0)) ≤ 2e-6 * ↑n ^ 3
    have : C * Yh k0 0 * (1e-6 / (C * Yh k0 0 + 1)) ≤ 1e-6 := by field_simp; /-> ⊢ C * Yh k0 0 ≤ C * Yh k0 0 + 1 -/ simp
    linarith only [mul_le_mul_of_nonneg_left (add_le_add b this) (show (0 : ℝ) ≤ n^3 by positivity)]
  --> y : Space
  --> ⊢ (1 - ch (0.3 * ↑n) s y ^ 2) * ∑ R, Y k0 (τ + lat R - y) ≤ ∑ i, Yt D (τ + lat i - y) + ∑ i ∈ (inner3 n (4 * D + 10))ᶜ, Y k0 (τ + lat i - y)
  rw [← Fintype.sum_ite_mem _ᶜ]; sin1; refine sum_le_sum fun R _ => ?_
  --> R : Fin 3 → Fin n;  x✝ : R ∈ univ
  --> ⊢ (1 - ch (0.3 * ↑n) s y ^ 2) * Y k0 (τ + lat R - y) ≤ Yt D (τ + lat R - y) + if R ∈ (inner3 n (4 * D + 10))ᶜ then Y k0 (τ + lat R - y) else 0
  have c := mul_le_of_le_one_left (Y_nn k0 (τ + lat R - y)) (sub_le_self 1 (sq_nonneg (ch (0.3 * n) s y)))
  --> c : (1 - ch (0.3 * ↑n) s y ^ 2) * Y k0 (τ + lat R - y) ≤ Y k0 (τ + lat R - y)
  split_ifs with k; /-> k : R ∈ (inner3 n (4 * D + 10))ᶜ  ⊢ (1 - ch (0.3 * ↑n) s y ^ 2) * Y k0 (τ + lat R - y) ≤ Yt D (τ + lat R - y) + Y k0 (τ + lat R - y) -/ linarith only [c, Yt_nn D (τ + lat R - y)]
  --> k : R ∉ (inner3 n (4 * D + 10))ᶜ
  --> ⊢ (1 - ch (0.3 * ↑n) s y ^ 2) * Y k0 (τ + lat R - y) ≤ Yt D (τ + lat R - y) + 0
  unfold Yt; split_ifs with e; swap; /-> e : ¬‖τ + lat R - y‖ ≤ ↑D  ⊢ (1 - ch (0.3 * ↑n) s y ^ 2) * Y k0 (τ + lat R - y) ≤ Y k0 (τ + lat R - y) + 0 -/ linarith only [c]
  --> e : ‖τ + lat R - y‖ ≤ ↑D  ⊢ (1 - ch (0.3 * ↑n) s y ^ 2) * Y k0 (τ + lat R - y) ≤ 0 + 0
  rw [ch_in hs (fun i => ?_) e]; /-> ⊢ (1 - 1 ^ 2) * Y k0 (τ + lat R - y) ≤ 0 + 0 -/ simp
  --> i : Fin 3  ⊢ |(τ + lat R).ofLp i - 0.15 * ↑n| ≤ 0.15 * ↑n + (-2 - ↑D)
  simp [inner3] at k; have k := k i; rify at k
  --> k✝ : ∀ (x : Fin 3), 4 * D + 10 ≤ ↑(R x) ∧ ↑(R x) + (4 * D + 10) < n
  --> k : 4 * ↑D + 10 ≤ ↑↑(R i) ∧ ↑↑(R i) + (4 * ↑D + 10) < ↑n
  simp only [PiLp.add_apply, lat_ap, abs_le]; /-> ⊢ -(0.15 * ↑n + (-2 - ↑D)) ≤ τ.ofLp i + 0.3 * ↑↑(R i) - 0.15 * ↑n ∧ τ.ofLp i + 0.3 * ↑↑(R i) - 0.15 * ↑n ≤ 0.15 * ↑n + (-2 - ↑D) -/ constructor <;> linarith only [k, abs_le.1 (ht i), D.cast_nonneg (α := ℝ)]
def EU2 (r : Z3 → ℝ) (a τ : Space) : ℝ := ∑ G ∈ bx 9, r G * Yh k0 (gg * ‖vec G‖) * (0.054 * r G - 16 * cos (gg * dot (vec G) a) - 12 * cos (gg * dot (vec G) (τ + a)))
theorem upper {C : ℝ} (Cp : 0 ≤ C) {r} (d : Dens r) (a : Space) {u} (ou : Off u) (hu : ∀ i, |tau u i| ≤ 0.5) : ∀ᶠ n : ℕ in atTop, ∀ (ι : Type) [Fintype ι] (w : ι → Space → ℝ) b L T Xc,
    Wave w b r a L C T Xc → n ≤ L → ∃ E ∈ energies (14 * n^3) (crystal u n), E ≤ NN (Y k0) (crystal u n) + n^3 * (0.027 * (T + Xc) + EU2 r a (tau u) + 1e-4) := by
  obtain ⟨s, hs, ne⟩ := d.neut a hu
  --> s : Space;  hs : ∀ (i : Fin 3), |s.ofLp i| ≤ 1
  --> ne : Neut (fun x => ch 0.3 s x ^ 2 * rf r (x + a)) (tau u)
  obtain ⟨C0, C0p, hC⟩ := ch_pd
  --> C0 : ℝ;  C0p : 0 ≤ C0;  hC : ∀ (l : ℝ) (s : Space) (k : Fin 3) (x : Space), |pd k (ch l s) x| ≤ C0
  obtain ⟨D, I0, y1, y2⟩ := (Yt_ev (C^2)).exists
  --> D : ℕ;  I0 : ℝ;  y1 : HI volume (Yt D) I0;  y2 : C ^ 2 * I0 ≤ 1e-6
  filter_upwards [eventually_ge_atTop 1, en_err Cp, lay_ev 0 (3 * ((2 * C0 + C0^2) * C)), lay_ev D (C^2 * Yh k0 0)] with n n1 en ⟨I1, l1, l2⟩ ⟨I2, l3, l4⟩ ι _ w b L T Xc W nL
  --> n : ℕ;  n1 : 1 ≤ n
  --> en : ∀ (s τ : Space), (∀ (i : Fin 3), |s.ofLp i| ≤ 1) → (∀ (i : Fin 3), |τ.ofLp i| ≤ 0.5) → ∃ f I, HI volume f I ∧ I ≤ 2e-6 * ↑n ^ 3 ∧ ∀ (y : Space), C * ((1 - ch (0.3 * ↑n) s y ^ 2) * ∑ R, Y k0 (τ + lat R - y)) ≤ f y
  --> I1 : ℝ;  l1 : HI volume (lay n 0) I1;  l2 : 3 * ((2 * C0 + C0 ^ 2) * C) * I1 ≤ 1e-6 * ↑n ^ 3;  I2 : ℝ
  --> l3 : HI volume (lay n D) I2;  l4 : C ^ 2 * Yh k0 0 * I2 ≤ 1e-6 * ↑n ^ 3;  ι : Type;  w : ι → Space → ℝ
  --> b : Space → Space → ℝ;  L T Xc : ℝ;  W : Wave w b r a L C T Xc;  nL : ↑n ≤ L
  have h : (0.3 : ℝ) ≤ 0.3 * n := by rify at n1; /-> n1 : 1 ≤ ↑n -/ linarith only [n1]
  have ce : Cell (ch (0.3 * n) s ·^2) gg ((0.3 * n)^3) := Cell.div (n := n) (by rw [gg, div_div]; exact ch_cell h s) (by omega)
  obtain ⟨LA, LB, lo1, lo2, lo3⟩ := ne.long n (fun x => ch (0.3 * n) s x^2 * rf r (x + a)) fun x => by
    --> x : Space
    --> ⊢ ch (0.3 * ↑n) s x ^ 2 * rf r (x + a) = ∑ R, ch 0.3 s (x - lat R) ^ 2 * rf r (x - lat R + a)
    rw [ch_sum h, sum_mul]; sc R; rw [← rf_per r (_ - _ + a) R]; congr 2; /-> R : Fin 3 → Fin n;  x✝ : R ∈ univ  ⊢ x + a = x - lat R + a + lat R -/ abel
  --> LA LB : ℝ
  --> lo1 : HI volume (fun x => pot (Bp 0 k0) (crystal u n) x * (ch (0.3 * ↑n) s x ^ 2 * rf r (x + a))) LA
  --> lo2 : HI volume (fun p => Bp 0 k0 (p.1 - p.2) * (ch (0.3 * ↑n) s p.1 ^ 2 * rf r (p.1 + a) * (ch (0.3 * ↑n) s p.2 ^ 2 * rf r (p.2 + a)))) LB
  --> lo3 : 2 * LB - 2 * LA + ds (Bp 0 k0) (crystal u n) / 2 ≤ 1e-6 * ↑n ^ 3
  obtain ⟨f1, J1, e1, e2, e3⟩ := en s 0 hs (by norm_num)
  --> f1 : Space → ℝ;  J1 : ℝ;  e1 : HI volume f1 J1;  e2 : J1 ≤ 2e-6 * ↑n ^ 3
  --> e3 : ∀ (y : Space), C * ((1 - ch (0.3 * ↑n) s y ^ 2) * ∑ R, Y k0 (0 + lat R - y)) ≤ f1 y
  obtain ⟨f2, J2, e4, e5, e6⟩ := en s _ hs hu
  --> f2 : Space → ℝ;  J2 : ℝ;  e4 : HI volume f2 J2;  e5 : J2 ≤ 2e-6 * ↑n ^ 3
  --> e6 : ∀ (y : Space), C * ((1 - ch (0.3 * ↑n) s y ^ 2) * ∑ R, Y k0 (tau u + lat R - y)) ≤ f2 y
  have nc := ch_nice h s; have c01 := ch_01 h s; have lc := lay_c h hs; have ci := fun D x y => @ch_in n D s x y hs
  --> nc : Nice (ch (0.3 * ↑n) s);  c01 : ∀ (x : Space), 0 ≤ ch (0.3 * ↑n) s x ∧ ch (0.3 * ↑n) s x ≤ 1
  --> lc : ∀ (D : ℕ) (x : Space), lay n D x = 1 ∨ lay n D x = 0 ∧ (ch (0.3 * ↑n) s x = 0 ∨ inC (0.15 * ↑n) (-2 - ↑D) x)
  --> ci : ∀ (D : ℕ) (x y : Space), inC (0.15 * ↑n) (-2 - ↑D) x → ‖x - y‖ ≤ ↑D → ch (0.3 * ↑n) s y = 1
  have hL : 0.3 ≤ 0.3 * L := by linarith only [h, nL]
  have cm (x) : ch (0.3 * n) s x^2 ≤ ch (0.3 * L) s x^2 := by
    simp only [ch, ← prod_pow]; refine prod_le_prod (fun _ _ => sq_nonneg _) fun i _ => ?_
    --> i : Fin 3;  x✝ : i ∈ univ
    --> ⊢ c1 (0.3 * ↑n) (x.ofLp i - s.ofLp i) ^ 2 ≤ c1 (0.3 * L) (x.ofLp i - s.ofLp i) ^ 2
    refine pow_le_pow_left₀ (c1_nn h _) (sin_le_sin_of_le_of_le_pi_div_two ?_ ?_ ?_) 2 <;> unfold Sm
    --> ⊢ -(π / 2) ≤ π / 2 * ((x.ofLp i - s.ofLp i) / 0.3).smoothTransition - π / 2 * ((x.ofLp i - s.ofLp i - 0.3 * ↑n) / 0.3).smoothTransition
    · grw [smoothTransition.le_one ((_ - 0.3 * n) / _), ← smoothTransition.nonneg]; /-> ⊢ -(π / 2) ≤ π / 2 * 0 - π / 2 * 1 -/ simp
    --> ⊢ π / 2 * ((x.ofLp i - s.ofLp i) / 0.3).smoothTransition - π / 2 * ((x.ofLp i - s.ofLp i - 0.3 * L) / 0.3).smoothTransition ≤ π / 2
    · grw [smoothTransition.le_one ((x i - s i) / _), ← smoothTransition.nonneg]; /-> ⊢ π / 2 * 1 - π / 2 * 0 ≤ π / 2 -/ simp
    --> ⊢ π / 2 * ((x.ofLp i - s.ofLp i) / 0.3).smoothTransition - π / 2 * ((x.ofLp i - s.ofLp i - 0.3 * ↑n) / 0.3).smoothTransition ≤ π / 2 * ((x.ofLp i - s.ofLp i) / 0.3).smoothTransition - π / 2 * ((x.ofLp i - s.ofLp i - 0.3 * L) / 0.3).smoothTransition
    · gcongr _ - _ * ?_; apply smoothTransition.monotone; /-> ⊢ (x.ofLp i - s.ofLp i - 0.3 * L) / 0.3 ≤ (x.ofLp i - s.ofLp i - 0.3 * ↑n) / 0.3 -/ gcongr
  clear en; have hC := hC (0.3 * n) s
  --> hC : ∀ (k : Fin 3) (x : Space), |pd k (ch (0.3 * ↑n) s) x| ≤ C0
  generalize ch (0.3 * n) s = χ at *
  --> χ : Space → ℝ;  ce : Cell (fun x => χ x ^ 2) gg ((0.3 * ↑n) ^ 3)
  --> lo1 : HI volume (fun x => pot (Bp 0 k0) (crystal u n) x * (χ x ^ 2 * rf r (x + a))) LA
  --> lo2 : HI volume (fun p => Bp 0 k0 (p.1 - p.2) * (χ p.1 ^ 2 * rf r (p.1 + a) * (χ p.2 ^ 2 * rf r (p.2 + a)))) LB
  --> e3 : ∀ (y : Space), C * ((1 - χ y ^ 2) * ∑ R, Y k0 (0 + lat R - y)) ≤ f1 y
  --> e6 : ∀ (y : Space), C * ((1 - χ y ^ 2) * ∑ R, Y k0 (tau u + lat R - y)) ≤ f2 y;  nc : Nice χ
  --> c01 : ∀ (x : Space), 0 ≤ χ x ∧ χ x ≤ 1
  --> lc : ∀ (D : ℕ) (x : Space), lay n D x = 1 ∨ lay n D x = 0 ∧ (χ x = 0 ∨ inC (0.15 * ↑n) (-2 - ↑D) x)
  --> ci : ∀ (D : ℕ) (x y : Space), inC (0.15 * ↑n) (-2 - ↑D) x → ‖x - y‖ ≤ ↑D → χ y = 1
  --> cm : ∀ (x : Space), χ x ^ 2 ≤ ch (0.3 * L) s x ^ 2;  hC : ∀ (k : Fin 3) (x : Space), |pd k χ x| ≤ C0
  have ek (x : Space) (y : Space) : km (fun i x => χ x * w i x) x y = χ x * χ y * km w x y := by unfold km; sin1; /-> ⊢ ∑ x_1, χ x * w x_1 x * (χ y * w x_1 y) = ∑ i, χ x * χ y * (w i x * w i y) -/ sring
  obtain ⟨E, mE, A, B, hE, hA, hB⟩ := HF (crystal u n) (fun i x => χ x * w i x) (fun i => ⟨nc.1.mul (W.s i), nc.2.mul_right⟩) (fun a => by
      --> ne : Neut (fun x => ch 0.3 s x ^ 2 * rf r (x + a✝)) (tau u);  W : Wave w b r a✝ L C T Xc
      --> lo1 : HI volume (fun x => pot (Bp 0 k0) (crystal u n) x * (χ x ^ 2 * rf r (x + a✝))) LA
      --> lo2 : HI volume (fun p => Bp 0 k0 (p.1 - p.2) * (χ p.1 ^ 2 * rf r (p.1 + a✝) * (χ p.2 ^ 2 * rf r (p.2 + a✝)))) LB
      --> a : ι → ℝ  ⊢ ∫ (x : Space), (∑ i, a i * (χ x * w i x)) ^ 2 ≤ ∑ i, a i ^ 2
      obtain ⟨f, I, a, b, c⟩ := W.g (ch (0.3 * L) s ·^2) (fun _ => sq_nonneg _) (by rw [gg, div_div]; exact ch_cell hL s) a
      --> ne : Neut (fun x => ch 0.3 s x ^ 2 * rf r (x + a✝¹)) (tau u);  W : Wave w b✝ r a✝¹ L C T Xc
      --> lo1 : HI volume (fun x => pot (Bp 0 k0) (crystal u n) x * (χ x ^ 2 * rf r (x + a✝¹))) LA
      --> lo2 : HI volume (fun p => Bp 0 k0 (p.1 - p.2) * (χ p.1 ^ 2 * rf r (p.1 + a✝¹) * (χ p.2 ^ 2 * rf r (p.2 + a✝¹)))) LB
      --> f : Space → ℝ;  I : ℝ;  a : HI volume f I;  b : I ≤ ∑ i, a✝ i ^ 2
      --> c : ∀ (x : Space), ch (0.3 * L) s x ^ 2 * (∑ i, a✝ i * w i x) ^ 2 ≤ f x
      --> ⊢ ∫ (x : Space), (∑ i, a✝ i * (χ x * w i x)) ^ 2 ≤ ∑ i, a✝ i ^ 2
      refine (integral_mono_of_nonneg (.of_forall fun _ => sq_nonneg _) a.1 (.of_forall fun x => ?_)).trans (a.2.trans_le b)
      --> x : Space  ⊢ (∑ i, a✝ i * (χ x * w i x)) ^ 2 ≤ f x
      grw [← c, ← cm]; /-> ⊢ (∑ i, a✝ i * (χ x * w i x)) ^ 2 ≤ χ x ^ 2 * (∑ i, a✝ i * w i x) ^ 2 -/ simp only [mul_left_comm _ (χ x), ← mul_sum, mul_pow, le_rfl])
    (N := 7 * n^3) ((d.hi a ce).cg (fun x => by rw [ek, W.d, sq]) (by push_cast; ring)).2
  --> E : ℝ;  mE : E ∈ energies (7 * n ^ 3 + 7 * n ^ 3) (crystal u n);  A B : ℝ
  --> hE : E ≤ A + B + NN Cb (crystal u n)
  --> hA : HI volume (fun x => ∑ k, km (fun i => pd k fun x => χ x * w i x) x x - 2 * pot Cb (crystal u n) x * km (fun i x => χ x * w i x) x x) A
  --> hB : HI volume (fun p => Cb (p.1 - p.2) * (2 * (km (fun i x => χ x * w i x) p.1 p.1 * km (fun i x => χ x * w i x) p.2 p.2) - km (fun i x => χ x * w i x) p.1 p.2 ^ 2)) B
  refine ⟨E, by rwa [← add_mul] at mE, ?_⟩
  --> ⊢ E ≤ NN (Y k0) (crystal u n) + ↑n ^ 3 * (27e-3 * (T + Xc) + EU2 r a (tau u) + 1e-4)
  have cX : CC (χ ·^2) := by simpa only [sq] using nc.cc.mul nc.cc.1
  have x1 (x) : χ x^2 ≤ 1 := pow_le_one₀ (c01 x).1 (c01 x).2
  have yr := fun τ => HI.sum univ fun R _ => Yrf r a (τ + @lat n R)
  --> yr : ∀ (τ : Space), HI volume (fun x => ∑ i, Y k0 (τ + lat i - x) * rf r (x + a)) (∑ i, rf (fun G => r G * Yh k0 (gg * ‖vec G‖)) (τ + lat i + a))
  simp only [add_right_comm _ (lat _) a, rf_per] at yr
  --> yr : ∀ (τ : Space), HI volume … (∑ x, rf … (τ + a))
  have A1 := hA.le_ae ((((W.t _ _ ce).add (l1.mul (3 * ((2 * C0 + C0^2) * C)))).sub (lo1.mul 2)).sub ((((yr 0).sub e1).mul 16).add (((yr (tau u)).sub e4).mul 12))) (by
    --> ⊢ ∀ᵐ (x : Space), ∑ k, km (fun i => pd k fun x => χ x * w i x) x x - 2 * pot Cb (crystal u n) x * km (fun i x => χ x * w i x) x x ≤ χ x ^ 2 * ∑ k, km (fun i => pd k (w i)) x x + 3 * ((2 * C0 + C0 ^ 2) * C) * lay n 0 x - 2 * (pot (Bp 0 k0) (crystal u n) x * (χ x ^ 2 * rf r (x + a))) - (16 * (∑ i, Y k0 (0 + lat i - x) * rf r (x + a) - f1 x) + 12 * (∑ i, Y k0 (tau u + lat i - x) * rf r (x + a) - f2 x))
    filter_upwards [ae_all_iff.2 fun a => ae_ne (crystal u n a).2] with x hx
    --> x : Space;  hx : ∀ (i : (Fin 3 → Fin n) × Fin 2), x - (crystal u n i).2 ≠ 0
    have k (k : Fin 3) : km (fun i => pd k fun x => χ x * w i x) x x ≤ χ x^2 * km (fun i => pd k (w i)) x x + (2 * C0 + C0^2) * C * lay n 0 x := by
      have e (i) : pd k (fun x => χ x * w i x) x = χ x * pd k (w i) x + w i x * pd k χ x := by
        simp [pd, fderiv_fun_mul (nc.d x).differentiableAt ((W.s i).differentiable (by simp) x)]
      rcases lc 0 x with l | ⟨l, z⟩ <;> rw [l]
      --> l : lay n 0 x = 1  ⊢ … ≤ … + (2 * C0 + C0 ^ 2) * C * 1
      · have a := (single_le_sum (fun k _ => sum_nonneg fun i _ => mul_self_nonneg (pd k (w i) x)) (mem_univ k)).trans (W.b2 x)
        --> ne : Neut (fun x => ch 0.3 s x ^ 2 * rf r (x + a✝)) (tau u);  W : Wave w b r a✝ L C T Xc
        --> lo1 : HI volume (fun x => pot (Bp 0 k0) (crystal u n) x * (χ x ^ 2 * rf r (x + a✝))) LA
        --> lo2 : HI volume (fun p => Bp 0 k0 (p.1 - p.2) * (χ p.1 ^ 2 * rf r (p.1 + a✝) * (χ p.2 ^ 2 * rf r (p.2 + a✝)))) LB
        --> yr : ∀ (τ : Space), HI volume (fun x => ∑ i, Y k0 (τ + lat i - x) * rf r (x + a✝)) (∑ x, rf … (τ + a✝))
        --> a : ∑ i, pd k (w i) x * pd k (w i) x ≤ C
        trans χ x^2 * km (fun i => pd k (w i)) x x + C0 * ∑ i, pd k (w i) x * pd k (w i) x + (C0 + C0^2) * km w x x
        swap; grw [a, (abs_le.1 (W.b1 x x)).2]; /-> ⊢ … + C0 * C + (C0 + C0 ^ 2) * C ≤ χ x ^ 2 * km (fun i => pd k (w i)) x x + (2 * C0 + C0 ^ 2) * C * 1 -/ linarith only []
        --> ⊢ … ≤ … + C0 * ∑ i, pd k (w i) x * pd k (w i) x + (C0 + C0 ^ 2) * km w x x
        simp only [km, e]; sin1; refine sum_le_sum fun i _ => ?_
        --> i : ι;  x✝ : i ∈ univ
        --> ⊢ (χ x * pd k (w i) x + w i x * pd k χ x) * (χ x * pd k (w i) x + w i x * pd k χ x) ≤ χ x ^ 2 * (pd k (w i) x * pd k (w i) x) + C0 * (pd k (w i) x * pd k (w i) x) + (C0 + C0 ^ 2) * (w i x * w i x)
        have p : |χ x * pd k χ x| ≤ C0 := by grw [abs_mul, hC, abs_of_nonneg (c01 x).1, (c01 x).2, one_mul]
        linarith only [mul_le_mul_of_nonneg_right (abs_le.1 p).1 (sq_nonneg (w i x - pd k (w i) x)), mul_le_mul_of_nonneg_right (abs_le.1 p).2 (sq_nonneg (w i x + pd k (w i) x)),
          mul_le_mul_of_nonneg_right (sq_le_sq' (abs_le.1 (hC k x)).1 (abs_le.1 (hC k x)).2) (sq_nonneg (w i x))]
      --> l : lay n 0 x = 0;  z : χ x = 0 ∨ inC (0.15 * ↑n) (-2 - ↑0) x  ⊢ … ≤ … + (2 * C0 + C0 ^ 2) * C * 0
      have : fderiv ℝ χ x = 0 := z.elim (fun z => IsLocalMin.fderiv_eq_zero (.of_forall fun y => z.trans_le (c01 y).1)) fun z => IsLocalMax.fderiv_eq_zero (.of_forall fun y => (c01 y).2.trans (ci _ _ x z (by simp)).ge)
      simp only [km, e, show pd k χ x = 0 by simp [pd, this], mul_zero, add_zero, mul_sum]; apply le_of_eq; /-> ⊢ ∑ x_1, χ x * pd k (w x_1) x * (χ x * pd k (w x_1) x) = ∑ i, χ x ^ 2 * (pd k (w i) x * pd k (w i) x) -/ sring
    have p : pot Cb (crystal u n) x = pot (Bp 0 k0) (crystal u n) x + (8 * ∑ R : Fin 3 → Fin n, Y k0 (0 + lat R - x) + 6 * ∑ R : Fin 3 → Fin n, Y k0 (tau u + lat R - x)) := by
      simp only [pot, Cb, C_split k0p.le (hx _), mul_add, sum_add_distrib, Y_rev k0 x]; congr 1; /-> ⊢ ∑ x_1, (crystal u n x_1).1 * Y k0 ((crystal u n x_1).2 - x) = 8 * ∑ R, Y k0 (0 + lat R - x) + 6 * ∑ R, Y k0 (tau u + lat R - x) -/ simp [Fintype.sum_prod_type, sum_add_distrib, mul_sum]
    have q (τ : Space) := mul_le_mul_of_nonneg_right (abs_le.1 (W.b1 x x)).2 (mul_nonneg (sub_nonneg.2 (x1 x)) (sum_nonneg (s := univ) fun R _ => Y_nn k0 (τ + @lat n R - x)))
    --> q : ∀ (τ : Space), km w x x * ((1 - χ x ^ 2) * ∑ i, Y k0 (τ + lat i - x)) ≤ C * ((1 - χ x ^ 2) * ∑ i, Y k0 (τ + lat i - x))
    simp only [ek, W.d, p, Fin.sum_univ_three, ← sum_mul] at q ⊢
    --> q : ∀ (τ : Space), rf r (x + a) * … ≤ …  ⊢ (long)
    linarith only [k 0, k 1, k 2, q 0, q (tau u), e3 x, e6 x])
  --> A1 : A ≤ (0.3 * ↑n) ^ 3 * T + 3 * ((2 * C0 + C0 ^ 2) * C) * I1 - 2 * LA - (16 * (∑ x, rf (fun G => r G * Yh k0 (gg * ‖vec G‖)) (0 + a) - J1) + 12 * (∑ x, rf (fun G => r G * Yh k0 (gg * ‖vec G‖)) (tau u + a) - J2))
  obtain ⟨I3, w1, w2⟩ := W.x _ _ cX ce
  --> I3 : ℝ;  w1 : I3 ≤ Xc
  --> w2 : HI volume (fun p => χ p.1 ^ 2 * (Y k0 (p.1 - p.2) * ((b p.1 p.2 - 2 * km w p.1 p.2) * b p.1 p.2))) ((0.3 * ↑n) ^ 3 * I3)
  have w3 := Kprod (F := fun _ y => rf r (y + a)) (Y_int k0p) (Y_meas _) (Y_nn _) (cX.mul (g := fun x => rf r (x + a)) (by fun_prop)) (by fun_prop) (fun _ y => W.d y ▸ W.b1 y y) (Yrf r a)
    ((HI.sum (bx 9) fun G k => (d.co a ce k).mul (r G * Yh k0 (gg * ‖vec G‖))).cg (fun x => by rw [rf.eq_1 fun G => _ * _, mul_sum]; sring) rfl)
  --> w3 : HI volume (fun p => χ p.1 ^ 2 * rf r (p.1 + a) * (Y k0 (p.1 - p.2) * rf r (p.2 + a))) (∑ i ∈ bx 9, r i * Yh k0 (gg * ‖vec i‖) * ((0.3 * ↑n) ^ 3 * r i))
  have cv {f g : Space → ℝ} {I J} (h : HI volume f I) (k : HI volume g J) : HI volume (fun p : Space × Space => f p.1 * g (p.1 - p.2)) (I * J) := by
    have i : Integrable (fun p : Space × Space => f p.1 * g (p.1 - p.2)) (volume.prod volume) := (h.1.convolution_integrand (.mul ℝ ℝ) (k.refl 0).1).swap.congr (.of_forall fun _ => by simp)
    exact ⟨i, (integral_prod _ i).trans (by simp only [integral_const_mul, (k.refl _).2, integral_mul_const, h.2])⟩
  have B1 := hB.le_ae ((((lo2.add w3).mul 2).add w2).add (((cv l3 (Y_int k0p)).add (cv ce.hi y1)).mul (C^2))) (by
    have : ∀ᵐ p : Space × Space, p.2 - p.1 ≠ 0 := (Measure.ae_prod_iff_ae_ae ((measurable_snd.sub measurable_fst) (measurableSet_singleton 0)).compl).2 (.of_forall ae_ne)
    filter_upwards [this] with ⟨x, y⟩ e
    --> x y : Space;  e : (x, y).2 - (x, y).1 ≠ 0  ⊢ (long)
    simp only [Cb, C_split k0p.le (sub_ne_zero.2 (sub_ne_zero.1 e).symm), ek, W.d]
    --> ⊢ (Bp 0 k0 (x - y) + Y k0 (x - y)) * (2 * (χ x * χ x * rf r (x + a) * (χ y * χ y * rf r (y + a))) - (χ x * χ y * km w x y) ^ 2) ≤ 2 * (Bp 0 k0 (x - y) * (χ x ^ 2 * rf r (x + a) * (χ y ^ 2 * rf r (y + a))) + χ x ^ 2 * rf r (x + a) * (Y k0 (x - y) * rf r (y + a))) + χ x ^ 2 * (Y k0 (x - y) * ((b x y - 2 * km w x y) * b x y)) + C ^ 2 * (lay n D x * Y k0 (x - y) + χ x ^ 2 * Yt D (x - y))
    have p1 := d.p (x + a); have p2 := d.p (y + a); have p3 := Y_nn k0 (x - y); have p4 := Bp_nn le_rfl k0p.le (x - y); have p5 := sub_nonneg.2 (x1 y); have p6 := Yt_nn D (x - y)
    --> p1 : 0 ≤ rf r (x + a);  p2 : 0 ≤ rf r (y + a);  p3 : 0 ≤ Y k0 (x - y);  p4 : 0 ≤ Bp 0 k0 (x - y)
    --> p5 : 0 ≤ 1 - χ y ^ 2;  p6 : 0 ≤ Yt D (x - y)
    have k : χ x^2 * (1 - χ y^2) * Y k0 (x - y) ≤ lay n D x * Y k0 (x - y) + χ x^2 * Yt D (x - y) := by
      rcases lc D x with l | ⟨l, z | z⟩ <;> rw [l]
      --> l : lay n D x = 1
      --> ⊢ χ x ^ 2 * (1 - χ y ^ 2) * Y k0 (x - y) ≤ 1 * Y k0 (x - y) + χ x ^ 2 * Yt D (x - y)
      · grw [← p6, mul_zero, x1 x, ← sq_nonneg (χ y)]; /-> ⊢ 1 * (1 - 0) * Y k0 (x - y) ≤ 1 * Y k0 (x - y) + 0 -/ simp
      --> l : lay n D x = 0;  z : χ x = 0
      --> ⊢ χ x ^ 2 * (1 - χ y ^ 2) * Y k0 (x - y) ≤ 0 * Y k0 (x - y) + χ x ^ 2 * Yt D (x - y)
      · simp [z]
      --> l : lay n D x = 0;  z : inC (0.15 * ↑n) (-2 - ↑D) x
      --> ⊢ χ x ^ 2 * (1 - χ y ^ 2) * Y k0 (x - y) ≤ 0 * Y k0 (x - y) + χ x ^ 2 * Yt D (x - y)
      unfold Yt; split_ifs with k; simp [ci _ _ _ z k]; grw [← sq_nonneg (χ y)]; /-> k : ¬‖x - y‖ ≤ ↑D  ⊢ χ x ^ 2 * (1 - 0) * Y k0 (x - y) ≤ 0 * Y k0 (x - y) + χ x ^ 2 * Y k0 (x - y) -/ simp
    linarith only [mul_le_mul_of_nonneg_left k (sq_nonneg C), mul_le_mul_of_nonneg_left (sq_le_sq' (abs_le.1 (W.b1 x y)).1 (abs_le.1 (W.b1 x y)).2) (show 0 ≤ χ x^2 * (1 - χ y^2) * Y k0 (x - y) by positivity),
      show 0 ≤ Bp 0 k0 (x - y) * (χ x * χ y * km w x y)^2 + χ x^2 * Y k0 (x - y) * ((b x y - km w x y)^2 + 2 * (1 - χ y^2) * rf r (x + a) * rf r (y + a)) by positivity])
  --> B1 : B ≤ 2 * (LB + ∑ i ∈ bx 9, r i * Yh k0 (gg * ‖vec i‖) * ((0.3 * ↑n) ^ 3 * r i)) + (0.3 * ↑n) ^ 3 * I3 + C ^ 2 * (I2 * Yh k0 0 + (0.3 * ↑n) ^ 3 * I0)
  have n3 : (0 : ℝ) ≤ n^3 := by positivity
  have eu : n^3 * EU2 r a (tau u) = 2 * ∑ G ∈ bx 9, r G * Yh k0 (gg * ‖vec G‖) * ((0.3 * n)^3 * r G) - 16 * n^3 * rf (fun G => r G * Yh k0 (gg * ‖vec G‖)) a - 12 * n^3 * rf (fun G => r G * Yh k0 (gg * ‖vec G‖)) (tau u + a) := by
    simp only [EU2, rf]; sin1; /-> ⊢ ∑ i ∈ bx 9, ↑n ^ 3 * (r i * Yh k0 (gg * ‖vec i‖) * (54e-3 * r i - 16 * cos (gg * dot (vec i) a) - 12 * cos (gg * dot (vec i) (tau u + a)))) = ∑ x ∈ bx 9, (2 * (r x * Yh k0 (gg * ‖vec x‖) * ((0.3 * ↑n) ^ 3 * r x)) - 16 * ↑n ^ 3 * (r x * Yh k0 (gg * ‖vec x‖) * cos (gg * dot (vec x) a)) - 12 * ↑n ^ 3 * (r x * Yh k0 (gg * ‖vec x‖) * cos (gg * dot (vec x) (tau u + a)))) -/ sring
  rw [NN_split (cr_ne ou), NN_eq (Bp 0 k0)] at hE
  --> hE : E ≤ A + B + (ds (Bp 0 k0) (crystal u n) / 2 - (∑ a, (crystal u n a).1 ^ 2) * Bp 0 k0 0 / 2 + NN (Y k0) (crystal u n))
  simp only [sum_const, card_univ, Fintype.card_fun, Fintype.card_fin, nsmul_eq_mul, Nat.cast_pow, zero_add] at A1
  --> A1 : A ≤ … - (16 * (↑n ^ 3 * rf … a - J1) + 12 * (↑n ^ 3 * … - J2))
  linarith only [hE, A1, B1, eu, lo3, e2, e5, l2, l4, n3, mul_le_mul_of_nonneg_left w1 n3, mul_le_mul_of_nonneg_left y2 n3, mul_nonneg (show 0 ≤ ∑ a, (crystal u n a).1^2 by positivity) (Bp_nn le_rfl k0p.le 0)]
end W
end
-- Part U4
noncomputable section
open Finset Function Filter Topology MeasureTheory Real
set_option maxHeartbeats 500000
set_option exponentiation.threshold 5000
namespace W
def Sg (D : Finset Z3) (K : Space) : ℝ := ∑ m ∈ D, Yh k0 ‖d0 • vec m - K‖ * vv d0
def S2 (D : Finset Z3) (K : Space) : ℝ := (Sg D K + Sg D (-K)) / 2
def bb (D : Finset Z3) (x y : Space) : ℝ := ∑ m ∈ D, vv d0 * cos (dot (d0 • vec m) x - dot (d0 • vec m) y)
lemma Yb (D) (K x : Space) (θ : ℝ) : HI volume (fun y => Y k0 (x - y) * cos (θ - dot K y) * bb D x y) (S2 D K * cos (θ - dot K x)) := by
  refine (HI.sum D fun m _ => ((Ycos (d0 • vec m - K) x (dot (d0 • vec m) x - θ)).add (Ycos (d0 • vec m - -K) x (dot (d0 • vec m) x + θ))).mul (vv d0 / 2)).cg (fun y => ?_) ?_
  --> y : Space
  --> ⊢ ∑ i ∈ D, vv d0 / 2 * (Y k0 (x - y) * cos (dot (d0 • vec i) x - θ - dot (d0 • vec i - K) y) + Y k0 (x - y) * cos (dot (d0 • vec i) x + θ - dot (d0 • vec i - -K) y)) = …
  all_goals simp only [bb, S2, Sg]; sin1; sc m; simp only [dot, sub_neg_eq_add, inner_add_left, inner_sub_left]; rw [sub_sub_sub_comm, add_sub_add_comm]
  --> m : Z3;  x✝ : m ∈ D
  --> ⊢ vv d0 / 2 * (Y k0 (x - y) * cos (inner ℝ (d0 • vec m) x - inner ℝ (d0 • vec m) y - (θ - inner ℝ K y)) + Y k0 (x - y) * cos (inner ℝ (d0 • vec m) x - inner ℝ (d0 • vec m) y + (θ - inner ℝ K y))) = Y k0 (x - y) * cos (θ - inner ℝ K y) * (vv d0 * cos (inner ℝ (d0 • vec m) x - inner ℝ (d0 • vec m) y))
  · rw [cos_sub (_ - _), cos_add]; /-> ⊢ vv d0 / 2 * (Y k0 (x - y) * (… * cos (θ - inner ℝ K y) + sin (inner ℝ (d0 • vec m) x - inner ℝ (d0 • vec m) y) * sin (θ - inner ℝ K y)) + Y k0 (x - y) * (cos (inner ℝ (d0 • vec m) x - inner ℝ (d0 • vec m) y) * cos (θ - inner ℝ K y) - sin (inner ℝ (d0 • vec m) x - inner ℝ (d0 • vec m) y) * sin (θ - inner ℝ K y))) = Y k0 (x - y) * cos (θ - inner ℝ K y) * (vv d0 * cos (inner ℝ (d0 • vec m) x - inner ℝ (d0 • vec m) y)) -/ ring
  --> m : Z3;  x✝ : m ∈ D
  --> ⊢ vv d0 / 2 * (Yh k0 ‖d0 • vec m - K‖ * cos (inner ℝ (d0 • vec m) x - inner ℝ (d0 • vec m) x - (θ - inner ℝ K x)) + Yh k0 ‖d0 • vec m + K‖ * cos (inner ℝ (d0 • vec m) x - inner ℝ (d0 • vec m) x + (θ - inner ℝ K x))) = (Yh k0 ‖d0 • vec m - K‖ * vv d0 + Yh k0 ‖d0 • vec m + K‖ * vv d0) / 2 * cos (θ - inner ℝ K x)
  · simp only [sub_self, zero_sub, zero_add, cos_neg]; /-> ⊢ vv d0 / 2 * (Yh k0 ‖d0 • vec m - K‖ * cos (θ - inner ℝ K x) + Yh k0 ‖d0 • vec m + K‖ * cos (θ - inner ℝ K x)) = … -/ ring
lemma abs_sc {ι : Type} (s : Finset ι) (a b : ι → ℝ) : |∑ i ∈ s, a i * cos (b i)| ≤ ∑ i ∈ s, |a i| := by grw [abs_sum_le_sum_abs]; gcongr ∑ _ ∈ s, ?_; /-> x✝ : ι;  a✝ : x✝ ∈ s  ⊢ |a x✝ * cos (b x✝)| ≤ |a x✝| -/ grw [abs_mul, abs_cos_le_one, mul_one]
section
variable {Kk Bd Pw : Type} [Fintype Kk] [Fintype Bd] [Fintype Pw] (K : Kk → Pw → Space) (a : Space) (c : Kk × Bd → Pw → ℝ)
def wv (θ : ℝ) (i : (Kk × Bd) × Bool) (x : Space) : ℝ := ∑ p, c i.1 p * cos (dot (K i.1.1 p) (x + a) + θ + if i.2 then π / 2 else 0)
lemma wv_km (θ x y) : km (wv K a c θ) x y = ∑ i, ∑ p, ∑ q, c i p * c i q * cos (dot (K i.1 p) (x + a) - dot (K i.1 q) (y + a)) := by
  rw [km, Fintype.sum_prod_type]; sc i; simp only [Fintype.sum_bool, wv, sum_mul_sum]; sin1; sc p; sc q
  --> i : Kk × Bd;  x✝² : i ∈ univ;  p : Pw;  x✝¹ : p ∈ univ;  q : Pw;  x✝ : q ∈ univ
  --> ⊢ c i p * cos (dot (K i.1 p) (x + a) + θ + if True then π / 2 else 0) * (c i q * cos (dot (K i.1 q) (y + a) + θ + if True then π / 2 else 0)) + c i p * cos (dot (K i.1 p) (x + a) + θ + if false = true then π / 2 else 0) * (c i q * cos (dot (K i.1 q) (y + a) + θ + if false = true then π / 2 else 0)) = …
  rw [← add_sub_add_right_eq_sub _ _ θ, cos_sub]; simp [cos_add_pi_div_two]; /-> ⊢ c i p * sin (dot (K i.1 p) (x + a) + θ) * (c i q * sin (dot (K i.1 q) (y + a) + θ)) + c i p * cos (dot (K i.1 p) (x + a) + θ) * (c i q * cos (dot (K i.1 q) (y + a) + θ)) = c i p * c i q * (cos (dot (K i.1 p) (x + a) + θ) * cos (dot (K i.1 q) (y + a) + θ) + sin (dot (K i.1 p) (x + a) + θ) * sin (dot (K i.1 q) (y + a) + θ)) -/ ring
lemma wv_pd (θ k) : (fun i => pd k (wv K a c θ i)) = wv K a (fun i p => c i p * K i.1 p k) (θ + π / 2) := by
  ext i x
  --> i : (Kk × Bd) × Bool;  x : Space
  --> ⊢ pd k (wv K a c θ i) x = wv K a (fun i p => c i p * (K i.1 p).ofLp k) (θ + π / 2) i x
  have : HasFDerivAt (wv K a c θ i) _ x := HasFDerivAt.fun_sum fun p _ => ((((innerSL ℝ (K i.1.1 p)).hasFDerivAt.comp x ((hasFDerivAt_id x).add_const a)).add_const θ).add_const _).cos.const_mul _
  --> this : HasFDerivAt (wv K a c θ i) (∑ i_1, c i.1 i_1 • -sin ((⇑((innerSL ℝ) (K i.1.1 i_1)) ∘ fun x => id x + a) x + θ + if i.2 = true then π / 2 else 0) • (innerSL ℝ) (K i.1.1 i_1) ∘SL ContinuousLinearMap.id ℝ Space) x
  rw [pd, this.fderiv, ContinuousLinearMap.sum_apply]; sc p; rw [← add_assoc, add_right_comm _ (π / 2), cos_add_pi_div_two]
  --> p : Pw;  x✝ : p ∈ univ
  --> ⊢ (c i.1 p • -sin ((⇑((innerSL ℝ) (K i.1.1 p)) ∘ fun x => id x + a) x + θ + if i.2 = true then π / 2 else 0) • (innerSL ℝ) (K i.1.1 p) ∘SL ContinuousLinearMap.id ℝ Space) (EuclideanSpace.single k 1) = … i.1 p * -sin (dot (K i.1.1 p) (x + a) + θ + if i.2 = true then π / 2 else 0)
  simp [EuclideanSpace.inner_single_right, dot, inner_add_right]; /-> ⊢ c i.1 p * (sin (inner ℝ (K i.1.1 p) x + inner ℝ (K i.1.1 p) a + θ + if i.2 = true then π / 2 else 0) * (K i.1.1 p).ofLp k) = c i.1 p * (K i.1.1 p).ofLp k * sin (inner ℝ (K i.1.1 p) x + inner ℝ (K i.1.1 p) a + θ + if i.2 = true then π / 2 else 0) -/ ring
lemma wv_b (θ x y) : |km (wv K a c θ) x y| ≤ Fintype.card Pw * ∑ i, ∑ p, c i p^2 := by
  grw [wv_km, abs_sum_le_sum_abs, mul_sum]; refine sum_le_sum fun i _ => ?_
  --> i : Kk × Bd;  x✝ : i ∈ univ
  --> ⊢ |∑ p, ∑ q, c i p * c i q * cos (dot (K i.1 p) (x + a) - dot (K i.1 q) (y + a))| ≤ ↑(Fintype.card Pw) * ∑ p, c i p ^ 2
  grw [abs_sum_le_sum_abs, abs_sc]; /-> ⊢ ∑ i_1, ∑ i_2, |c i i_1 * c i i_2| ≤ ↑(Fintype.card Pw) * ∑ p, c i p ^ 2 -/ simpa [← sum_mul_sum, ← sq] using sq_sum_le_card_mul_sum_sq (s := univ) (f := fun p => |c i p|)
lemma wave (D : Finset Z3) (G Z : Kk → Pw → Z3) (L : ℝ) (r : Z3 → ℝ) (cP : Fintype.card Pw = 1000) (hG : ∀ k p q, K k p - K k q = gg • vec (G k p - G k q) ∧ G k p - G k q ∈ bx 9)
    (iG : ∀ k, Injective (G k)) (hZ : ∀ k p l q, K k p - K l q = (gg / L) • vec (Z k p - Z l q)) (iZ : Injective2 Z) (bK : ∀ k p i, K k p i^2 ≤ 1e6)
    (tr : ∑ i, ∑ p, c i p^2 = 7 / 0.027) (gr : ∀ k (a : Bd → ℝ), (0.3 * L)^3 * ∑ p, (∑ b, a b * c (k, b) p)^2 ≤ ∑ b, a b^2)
    (hr : ∀ z, r z = ∑ i, ∑ p, ∑ q, if G i.1 p - G i.1 q = z then c i p * c i q else 0) :
    Dens r ∧ Wave (wv K a c 0) (bb D) r a L 1e12 (∑ i, ∑ p, c i p^2 * ‖K i.1 p‖^2) (∑ m ∈ D, vv d0 * S2 D (d0 • vec m) - 2 * ∑ i, ∑ p, c i p^2 * S2 D (K i.1 p)) := by
  classical
  have e (k p q x) : dot (K k p) x - dot (K k q) x = gg * dot (vec (G k p - G k q)) x := by simp only [dot, ← inner_sub_left, hG, real_inner_smul_left]
  have d (x) : km (wv K a c 0) x x = rf r (x + a) := by
    simp only [wv_km, rf, hr, sum_mul, e]; symm; rw [sum3]; sc i; sc p; rw [sum_comm]; /-> i : Kk × Bd;  x✝¹ : i ∈ univ;  p : Pw;  x✝ : p ∈ univ  ⊢ ∑ y, ∑ x_1 ∈ bx 9, (if G i.1 p - G i.1 y = x_1 then c i p * c i y else 0) * cos (gg * dot (vec x_1) (x + a)) = ∑ x_1, c i p * c i x_1 * cos (gg * dot (vec (G i.1 p - G i.1 x_1)) (x + a)) -/ simp only [ite_mul, zero_mul, sum_ite_eq, hG, if_true]
  have I {X v} (h : Cell X gg v) (f : Kk × Bd → Pw → Pw → ℝ) : HI volume (fun x => X x * ∑ i, ∑ p, ∑ q, f i p q * cos (dot (K i.1 p) (x + a) - dot (K i.1 q) (x + a))) (v * ∑ i, ∑ p, f i p p) := by
    refine (HI.sum univ fun i _ => HI.sum univ fun p _ => HI.sum univ fun q _ => (h.sh a (G i.1 p - G i.1 q) 0).mul (f i p q)).cg (fun x => ?_) ?_
    --> x : Space
    --> ⊢ ∑ i, ∑ i_1, ∑ i_2, f i i_1 i_2 * (X x * cos (gg * dot (vec (G i.1 i_1 - G i.1 i_2)) (x + a) + 0)) = …
    · simp only [e, add_zero]; sin1; /-> ⊢ ∑ x_1, ∑ x_2, ∑ x_3, f x_1 x_2 x_3 * (X x * cos (gg * dot (vec (G x_1.1 x_2 - G x_1.1 x_3)) (x + a))) = ∑ x_1, ∑ x_2, ∑ i, X x * (f x_1 x_2 i * cos (gg * dot (vec (G x_1.1 x_2 - G x_1.1 i)) (x + a))) -/ sring
    --> ⊢ ∑ i, ∑ i_1, ∑ i_2, f i i_1 i_2 * ((v * if G i.1 i_1 - G i.1 i_2 = 0 then 1 else 0) * cos 0) = v * ∑ i, ∑ p, f i p p
    · simp [sub_eq_zero, (iG _).eq_iff, mul_sum, mul_comm]
  have b1 (x y : Space) : |km (wv K a c 0) x y| ≤ 1e12 := by grw [wv_b, tr, cP]; /-> ⊢ ↑1000 * (7 / 27e-3) ≤ 1e12 -/ norm_num
  refine ⟨⟨by simp [hr, sub_eq_zero, (iG _).eq_iff, ← sq, tr], fun z => ?_, fun x => ?_⟩, fun i => ?_, b1, fun x => ?_, d, fun X v h => ?_, fun X Xp h s => ?_, fun X v cX h => ⟨_, le_rfl, ?_⟩⟩
  --> z : Z3  ⊢ r (-z) = r z
  · rw [hr, hr]; sc i; rw [sum_comm]; /-> i : Kk × Bd;  x✝ : i ∈ univ  ⊢ (∑ y, ∑ x, if G i.1 x - G i.1 y = -z then c i x * c i y else 0) = ∑ p, ∑ q, if G i.1 p - G i.1 q = z then c i p * c i q else 0 -/ simp only [← neg_eq_iff_eq_neg, neg_sub, mul_comm]
  --> x : Space  ⊢ 0 ≤ rf r x
  · rw [← sub_add_cancel x a, ← d]; /-> ⊢ 0 ≤ km (wv K a c 0) (x - a) (x - a) -/ exact sum_nonneg fun _ _ => mul_self_nonneg _
  --> i : (Kk × Bd) × Bool  ⊢ ContDiff ℝ (↑⊤) (wv K a c 0 i)
  · unfold wv; simp only [dot_eq]; /-> ⊢ ContDiff ℝ ↑⊤ fun x => ∑ x_1, c i.1 x_1 * cos ((K i.1.1 x_1).ofLp 0 * (x + a).ofLp 0 + (K i.1.1 x_1).ofLp 1 * (x + a).ofLp 1 + (K i.1.1 x_1).ofLp 2 * (x + a).ofLp 2 + 0 + if i.2 = true then π / 2 else 0) -/ fun_prop
  --> x : Space  ⊢ ∑ k, km (fun i => pd k (wv K a c 0 i)) x x ≤ 1e12
  · refine (sum_le_sum (g := fun _ => 1000 * (7 / 0.027 * 1e6)) fun k _ => (le_abs_self _).trans ?_).trans (by norm_num)
    --> k : Fin 3;  x✝ : k ∈ univ  ⊢ |km (fun i => pd k (wv K a c 0 i)) x x| ≤ 1000 * (7 / 27e-3 * 1e6)
    grw [wv_pd, wv_b, cP, ← tr]; simp only [mul_pow]; grw [bK]; /-> ⊢ ↑1000 * ∑ x, ∑ x_1, c x x_1 ^ 2 * 1e6 ≤ 1000 * ((∑ i, ∑ p, c i p ^ 2) * 1e6) -/ simp [sum_mul]
  --> X : Space → ℝ;  v : ℝ;  h : Cell X gg v
  --> ⊢ HI volume (fun x => X x * ∑ k, km (fun i => pd k (wv K a c 0 i)) x x) (v * ∑ i, ∑ p, c i p ^ 2 * ‖K i.1 p‖ ^ 2)
  · refine (HI.sum univ fun k _ => I h fun i p q => c i p * K i.1 p k * (c i q * K i.1 q k)).cg (fun x => by simp only [wv_pd, wv_km, mul_sum]) ?_
    --> ⊢ ∑ i, v * ∑ i_1, ∑ p, c i_1 p * (K i_1.1 p).ofLp i * (c i_1 p * (K i_1.1 p).ofLp i) = v * ∑ i, ∑ p, c i p ^ 2 * ‖K i.1 p‖ ^ 2
    simp only [Fin.sum_univ_three, nsq]; sin1; /-> ⊢ ∑ x, ∑ x_1, (v * (c x x_1 * (K x.1 x_1).ofLp 0 * (c x x_1 * (K x.1 x_1).ofLp 0)) + v * (c x x_1 * (K x.1 x_1).ofLp 1 * (c x x_1 * (K x.1 x_1).ofLp 1)) + v * (c x x_1 * (K x.1 x_1).ofLp 2 * (c x x_1 * (K x.1 x_1).ofLp 2))) = ∑ x, ∑ i, v * (c x i ^ 2 * ((K x.1 i).ofLp 0 ^ 2 + (K x.1 i).ofLp 1 ^ 2 + (K x.1 i).ofLp 2 ^ 2)) -/ sring
  --> X : Space → ℝ;  Xp : ∀ (x : Space), 0 ≤ X x;  h : Cell X (gg / L) ((0.3 * L) ^ 3)
  --> s : (Kk × Bd) × Bool → ℝ
  --> ⊢ ∃ f I, HI volume f I ∧ I ≤ ∑ i, s i ^ 2 ∧ ∀ (x : Space), X x * (∑ i, s i * wv K a c 0 i x) ^ 2 ≤ f x
  · refine ⟨fun x => X x * ((∑ i, s i * wv K a c 0 i x)^2 + (∑ i, s i * wv K a c (π / 2) i x)^2), _, (HI.sum univ fun i _ => HI.sum univ fun j _ => HI.sum univ fun p _ => HI.sum univ fun q _ =>
      (h.sh a (Z i.1.1 p - Z j.1.1 q) ((if i.2 then π / 2 else 0) - if j.2 then π / 2 else 0)).mul (s i * c i.1 p * (s j * c j.1 q))).cg (fun x => ?_) rfl, ?_, fun x => mul_le_mul_of_nonneg_left (le_add_of_nonneg_right (sq_nonneg _)) (Xp x)⟩
    --> x : Space
    --> ⊢ ∑ i, ∑ i_1, ∑ i_2, ∑ i_3, s i * c i.1 i_2 * (s i_1 * c i_1.1 i_3) * (X x * cos (gg / L * dot (vec (Z i.1.1 i_2 - Z i_1.1.1 i_3)) (x + a) + ((if i.2 = true then π / 2 else 0) - if i_1.2 = true then π / 2 else 0))) = X x * ((∑ i, s i * wv K a c 0 i x) ^ 2 + (∑ i, s i * wv K a c (π / 2) i x) ^ 2)
    · simp only [wv, mul_sum]; simp only [sq, sum_mul_sum]; sin1; sc i; sc j; sc p; sc q
      --> i : (Kk × Bd) × Bool;  x✝³ : i ∈ univ;  j : (Kk × Bd) × Bool;  x✝² : j ∈ univ;  p : Pw
      --> x✝¹ : p ∈ univ;  q : Pw;  x✝ : q ∈ univ  ⊢ (long)
      rw [dot, ← real_inner_smul_left, ← hZ, inner_sub_left, sub_add_sub_comm, cos_sub]; simp only [add_right_comm _ (π / 2), cos_add_pi_div_two, add_zero, dot]; ring
    --> ⊢ ∑ i, ∑ i_1, ∑ i_2, ∑ i_3, s i * c i.1 i_2 * (s i_1 * c i_1.1 i_3) * (((0.3 * L) ^ 3 * if Z i.1.1 i_2 - Z i_1.1.1 i_3 = 0 then 1 else 0) * cos ((if i.2 = true then π / 2 else 0) - if i_1.2 = true then π / 2 else 0)) ≤ ∑ i, s i ^ 2
    · refine le_trans (le_of_eq ?_) ((sum_le_sum (s := univ) fun k _ => add_le_add (gr k fun b => s ((k, b), true)) (gr k fun b => s ((k, b), false))).trans_eq (by simp [Fintype.sum_prod_type, sum_add_distrib]))
      --> ⊢ … = ∑ i, ((0.3 * L) ^ 3 * ∑ p, (∑ b, s ((i, b), true) * c (i, b) p) ^ 2 + (0.3 * L) ^ 3 * ∑ p, (∑ b, s ((i, b), false) * c (i, b) p) ^ 2)
      conv_lhs => simp [sub_eq_zero, iZ.eq_iff, ite_and, Fintype.sum_prod_type]
      --> ⊢ ∑ x, ∑ x_1, (∑ x_2, ∑ x_3, s ((x, x_1), true) * c (x, x_1) x_3 * (s ((x, x_2), true) * c (x, x_2) x_3) * (0.3 * L) ^ 3 + ∑ x_2, ∑ x_3, s ((x, x_1), false) * c (x, x_1) x_3 * (s ((x, x_2), false) * c (x, x_2) x_3) * (0.3 * L) ^ 3) = …
      sc k; simp only [sq, sum_mul_sum]; sin1; rw [← sum3]; sring
  --> X : Space → ℝ;  v : ℝ;  cX : CC X;  h : Cell X gg v
  --> ⊢ HI volume (fun p => X p.1 * (Y k0 (p.1 - p.2) * ((bb D p.1 p.2 - 2 * km (wv K a c 0) p.1 p.2) * bb D p.1 p.2))) (v * …)
  refine Kprod (F := fun x y => (bb D x y - 2 * km (wv K a c 0) x y) * bb D x y) (C := (∑ m ∈ D, |vv d0| + |2| * 1e12) * ∑ m ∈ D, |vv d0|) (Y_int k0p) (Y_meas _) (Y_nn _) cX (by simp only [wv_km, bb, dot]; /-> ⊢ Continuous fun p => (∑ x ∈ D, vv d0 * cos (inner ℝ (d0 • vec x) p.1 - inner ℝ (d0 • vec x) p.2) - 2 * ∑ x, ∑ x_1, ∑ x_2, c x x_1 * c x x_2 * cos (inner ℝ (K x.1 x_1) (p.1 + a) - inner ℝ (K x.1 x_2) (p.2 + a))) * ∑ x ∈ D, vv d0 * cos (inner ℝ (d0 • vec x) p.1 - inner ℝ (d0 • vec x) p.2) -/ fun_prop)
    (fun x y => by have : |bb D x y| ≤ _ := abs_sc _ _ _; /-> x y : Space;  this : |bb D x y| ≤ ∑ i ∈ D, |vv d0|  ⊢ |(bb D x y - 2 * km (wv K a c 0) x y) * bb D x y| ≤ (∑ m ∈ D, |vv d0| + |2| * 1e12) * ∑ m ∈ D, |vv d0| -/ grw [abs_mul, abs_sub, abs_mul, b1, this, this])
    (fun x => ((HI.sum D fun m _ => (Yb D (d0 • vec m) x (dot (d0 • vec m) x)).mul (vv d0)).sub ((HI.sum univ fun i _ => HI.sum univ fun p _ => HI.sum univ fun q _ =>
      (Yb D (K i.1 q) x (dot (K i.1 p) (x + a) - dot (K i.1 q) a)).mul (c i p * c i q)).mul 2)).cg (fun y => ?_) rfl)
    (((h.hi.mul (∑ m ∈ D, vv d0 * S2 D (d0 • vec m))).sub ((I h fun i p q => c i p * c i q * S2 D (K i.1 q)).mul 2)).cg (fun x => ?_) (by simp only [sq]; /-> ⊢ (∑ m ∈ D, vv d0 * S2 D (d0 • vec m)) * v - 2 * (v * ∑ i, ∑ p, c i p * c i p * S2 D (K i.1 p)) = v * (∑ m ∈ D, vv d0 * S2 D (d0 • vec m) - 2 * ∑ x, ∑ x_1, c x x_1 * c x x_1 * S2 D (K x.1 x_1)) -/ ring))
  --> x y : Space
  --> ⊢ ∑ i ∈ D, vv d0 * (Y k0 (x - y) * cos (dot (d0 • vec i) x - dot (d0 • vec i) y) * bb D x y) - 2 * ∑ i, ∑ i_1, ∑ i_2, c i i_1 * c i i_2 * (Y k0 (x - y) * cos (dot (K i.1 i_1) (x + a) - dot (K i.1 i_2) a - dot (K i.1 i_2) y) * bb D x y) = Y k0 (x - y) * ((bb D x y - 2 * km (wv K a c 0) x y) * bb D x y)
  all_goals simp only [show ∀ (θ : ℝ) (K y), θ - dot K a - dot K y = θ - dot K (y + a) by intros; simp only [dot, inner_add_right]; ring]
  --> ⊢ … - 2 * ∑ x_1, ∑ x_2, ∑ x_3, c x_1 x_2 * c x_1 x_3 * (Y k0 (x - y) * cos (dot (K x_1.1 x_2) (x + a) - dot (K x_1.1 x_3) (y + a)) * bb D x y) = …
  · rw [sub_mul, mul_sub, wv_km]; conv_rhs => enter [1, 2, 1]; rw [bb]
    --> ⊢ … = Y k0 (x - y) * ((∑ m ∈ D, vv d0 * cos (dot (d0 • vec m) x - dot (d0 • vec m) y)) * bb D x y) - Y k0 (x - y) * ((2 * ∑ i, ∑ p, ∑ q, c i p * c i q * cos (dot (K i.1 p) (x + a) - dot (K i.1 q) (y + a))) * bb D x y)
    congr 1 <;> sin1 <;> sring
  --> ⊢ (∑ m ∈ D, vv d0 * S2 D (d0 • vec m)) * X x - 2 * (X x * ∑ i, ∑ p, ∑ q, c i p * c i q * S2 D (K i.1 q) * cos (dot (K i.1 p) (x + a) - dot (K i.1 q) (x + a))) = X x * (∑ i ∈ D, vv d0 * (S2 D (d0 • vec i) * cos (dot (d0 • vec i) x - dot (d0 • vec i) x)) - 2 * ∑ x_1, ∑ x_2, ∑ x_3, c x_1 x_2 * c x_1 x_3 * (S2 D (K x_1.1 x_3) * cos (dot (K x_1.1 x_2) (x + a) - dot (K x_1.1 x_3) (x + a))))
  · simp only [sub_self, cos_zero, mul_one, mul_assoc]; /-> ⊢ … - 2 * (X x * ∑ x_1, ∑ x_2, ∑ x_3, c x_1 x_2 * (c x_1 x_3 * …)) = X x * (∑ m ∈ D, vv d0 * S2 D (d0 • vec m) - 2 * ∑ x_1, ∑ x_2, ∑ x_3, c x_1 x_2 * (c x_1 x_3 * (S2 D (K x_1.1 x_3) * cos (dot (K x_1.1 x_2) (x + a) - dot (K x_1.1 x_3) (x + a))))) -/ ring
end
def dig (H x : ℕ) : Z3 := fun i => (x / H^i.val % H : ℕ)
lemma dig_b {H} (h : 0 < H) (x i) : 0 ≤ dig H x i ∧ dig H x i + 1 ≤ H := by unfold dig; /-> ⊢ 0 ≤ ↑(x / H ^ ↑i % H) ∧ ↑(x / H ^ ↑i % H) + 1 ≤ ↑H -/ exact_mod_cast And.intro (Nat.zero_le _) (Nat.mod_lt _ h)
lemma dig_inj {H} {x y : Fin (H^3)} (h : dig H x = dig H y) : x = y := finFunctionFinEquiv.symm.injective (funext fun i => Fin.ext (Int.ofNat_inj.1 (congrFun h i)))
def fp (σ : Fin 3 → Bool) (m : Z3) : Z3 := fun i => if σ i then -m i else m i
def zc (H c p : ℕ) : Z3 := fun i => 2 * (dig H c i + 2 * H * (dig 10 p i - 5)) + 1
def Rad (D : Finset Z3) (Δ : ℝ) (z : ℕ) (w : ℝ) : Prop := ∃ β ≥ 0, ∀ K : Space, |‖K‖ - Δ / 2 * √z| ≤ 0.87 * Δ → ‖K‖^2 - 2 * Sg D K ≤ w + β * (‖K‖^2 - Δ^2 * (z + 1) / 4)
def r0 (Γ : ℕ → ℕ → ℝ) (z : Z3) : ℝ := ∑ p ∈ range (10^3), ∑ q ∈ range (10^3), if dig 10 p - dig 10 q = z then Γ p q else 0
def UB (r : Z3 → ℝ) (e : ℝ) : Prop := ∀ a u, Off u → (∀ i, |tau u i| ≤ 0.5) → ∀ᶠ n : ℕ in atTop, ∃ E ∈ energies (14 * n^3) (crystal u n), E ≤ NN (Y k0) (crystal u n) + n^3 * (e + EU2 r a (tau u) + 1e-4)
lemma mean2 {n} (h : 0 < n) (x : Fin 3 → ℝ) : ∑ R : Fin 3 → Fin n, ∑ i, (x i + (2 * (R i : ℕ) + 1) / n - 1)^2 ≤ n^3 * (∑ i, x i^2 + 1) := by
  have a (m : ℕ) (x : ℝ) : ∑ r ∈ range m, (x + (2 * r + 1) / n - 1)^2 = m * (x - 1)^2 + 2 * (x - 1) * m^2 / n + (4 * m^3 - m) / 3 / n^2 := by
    induction m <;> simp [sum_range_succ, *]; /-> a✝ : ∑ r ∈ range n✝, (x + (2 * ↑r + 1) / ↑n - 1) ^ 2 = ↑n✝ * (x - 1) ^ 2 + 2 * (x - 1) * ↑n✝ ^ 2 / ↑n + (4 * ↑n✝ ^ 3 - ↑n✝) / 3 / ↑n ^ 2  ⊢ ↑n✝ * (x - 1) ^ 2 + 2 * (x - 1) * ↑n✝ ^ 2 / ↑n + (4 * ↑n✝ ^ 3 - ↑n✝) / 3 / ↑n ^ 2 + (x + (2 * ↑n✝ + 1) / ↑n - 1) ^ 2 = (↑n✝ + 1) * (x - 1) ^ 2 + 2 * (x - 1) * (↑n✝ + 1) ^ 2 / ↑n + (4 * (↑n✝ + 1) ^ 3 - (↑n✝ + 1)) / 3 / ↑n ^ 2 -/ ring
  simp only [sum_range] at a
  --> a : ∀ (m : ℕ) (x : ℝ), ∑ i, (x + (2 * ↑↑i + 1) / ↑n - 1) ^ 2 = …
  rw [← Fintype.piFinset_univ, sum_pi3]; simp [Fin.sum_univ_three, sum_add_distrib, ← mul_sum, a]; field_simp; /-> ⊢ ↑n ^ 2 * (x 0 - 1) * (x 0 - 1 + 2) * 3 + (↑n ^ 2 * 4 - 1) + (↑n ^ 2 * 3 * (x 1 - 1) * (x 1 - 1 + 2) + (↑n ^ 2 * 4 - 1)) + (↑n ^ 2 * 3 * (x 2 - 1) * (x 2 - 1 + 2) + (↑n ^ 2 * 4 - 1)) ≤ ↑n ^ 2 * 3 * (x 0 ^ 2 + x 1 ^ 2 + x 2 ^ 2 + 1) -/ linarith
set_option maxRecDepth 20000 in
theorem UB.mk {H nb : ℕ} (Hp : 0 < H) (D) (cf : ℕ → ℕ → ℕ → ℝ) (Γ wt : ℕ → ℕ → ℝ) {t X : ℝ} (hΓ : ∀ p q, Γ p q = ∑ c ∈ range (H^3), ∑ b ∈ range nb, cf c b p * cf c b q)
    (ht : t = ∑ p ∈ range (10^3), Γ p p) (t7 : 7 * H^3 ≤ t) (gr : ∀ c < H^3, ∀ a : ℕ → ℝ, ∑ p ∈ range (10^3), (∑ b ∈ range nb, a b * cf c b p)^2 ≤ ∑ b ∈ range nb, a b^2)
    (hX : ∑ m ∈ D, vv d0 * S2 D (d0 • vec m) ≤ X) (rad : ∀ c p, Rad D (gg / (2 * H)) (n2 (zc H c p)) (wt c p)) :
    UB (fun z => 7 / 0.216 / t * ∑ σ, r0 Γ (fp σ z)) (0.027 * X + 7 / t * ∑ c ∈ range (H^3), ∑ b ∈ range nb, ∑ p ∈ range (10^3), cf c b p^2 * wt c p) := by
  intro a u ou hu
  --> a : Space;  u : Fin 3 → ℝ;  ou : Off u;  hu : ∀ (i : Fin 3), |(tau u).ofLp i| ≤ 0.5
  --> ⊢ ∀ᶠ (n : ℕ) in atTop, ∃ E ∈ energies (14 * n ^ 3) (crystal u n), E ≤ NN (Y k0) (crystal u n) + ↑n ^ 3 * (27e-3 * X + … + EU2 (fun z => 7 / 0.216 / t * ∑ σ, r0 Γ (fp σ z)) a (tau u) + 1e-4)
  have tp : 0 < t := lt_of_lt_of_le (by positivity) t7
  have gp := ggp
  --> gp : 0 < gg
  suffices h : ∀ n : ℕ, 0 < n → ∃ (ι : Type) (_ : Fintype ι) (w : ι → Space → ℝ) (T Xc : ℝ), (Dens (fun z => 7 / 0.216 / t * ∑ σ, r0 Γ (fp σ z)) ∧ Wave w (bb D) (fun z => 7 / 0.216 / t * ∑ σ, r0 Γ (fp σ z)) a (2 * H * n) 1e12 T Xc) ∧
      0.027 * (T + Xc) ≤ 0.027 * X + 7 / t * ∑ c ∈ range (H^3), ∑ b ∈ range nb, ∑ p ∈ range (10^3), cf c b p^2 * wt c p by
    --> h : ∀ (n : ℕ), 0 < n → ∃ ι x w T Xc, ((Dens fun z => 7 / 0.216 / t * ∑ σ, r0 Γ (fp σ z)) ∧ Wave w (bb D) (fun z => 7 / 0.216 / t * ∑ σ, r0 Γ (fp σ z)) a (2 * ↑H * ↑n) 1e12 T Xc) ∧ 27e-3 * (T + Xc) ≤ 27e-3 * X + 7 / t * ∑ c ∈ range (H ^ 3), ∑ b ∈ range nb, ∑ p ∈ range (10 ^ 3), cf c b p ^ 2 * wt c p
    obtain ⟨_, _, _, _, _, ⟨d, -⟩, -⟩ := h 1 one_pos
    --> w✝⁴ : Type;  w✝³ : Fintype w✝⁴;  w✝² : w✝⁴ → Space → ℝ
    --> d : Dens fun z => 7 / 0.216 / t * ∑ σ, r0 Γ (fp σ z)
    filter_upwards [upper (C := 1e12) (by norm_num) d a ou hu, eventually_gt_atTop 0] with n k np
    --> n : ℕ
    --> k : ∀ (ι : Type) [inst : Fintype ι] (w : ι → Space → ℝ) (b : Space → Space → ℝ) (L T Xc : ℝ), Wave w b (fun z => 7 / 0.216 / t * ∑ σ, r0 Γ (fp σ z)) a L 1e12 T Xc → ↑n ≤ L → ∃ E ∈ energies (14 * n ^ 3) (crystal u n), E ≤ NN (Y k0) (crystal u n) + ↑n ^ 3 * (27e-3 * (T + Xc) + EU2 (fun z => 7 / 0.216 / t * ∑ σ, r0 Γ (fp σ z)) a (tau u) + 1e-4)
    --> np : 0 < n
    obtain ⟨_, _, _, _, _, ⟨-, W⟩, e⟩ := h n np
    --> w✝⁸ : Fintype w✝⁹;  w✝⁷ : w✝⁹ → Space → ℝ
    --> e : 27e-3 * (w✝¹ + w✝) ≤ 27e-3 * X + 7 / t * ∑ c ∈ range (H ^ 3), ∑ b ∈ range nb, ∑ p ∈ range (10 ^ 3), cf c b p ^ 2 * wt c p
    --> W : Wave w✝² (bb D) (fun z => 7 / 0.216 / t * ∑ σ, r0 Γ (fp σ z)) a (2 * ↑H * ↑n) 1e12 w✝¹ w✝
    obtain ⟨E, m, l⟩ := k _ _ _ _ _ _ W (by norm_cast; /-> ⊢ n ≤ 2 * H * n -/ nlinarith only [Hp])
    --> E : ℝ;  m : E ∈ energies (14 * n ^ 3) (crystal u n)
    --> l : E ≤ NN (Y k0) (crystal u n) + ↑n ^ 3 * (27e-3 * (w✝¹ + w✝) + EU2 (fun z => 7 / 0.216 / t * ∑ σ, r0 Γ (fp σ z)) a (tau u) + 1e-4)
    exact ⟨E, m, by grw [l, e]⟩
  --> ⊢ ∀ (n : ℕ), 0 < n → ∃ ι x w T Xc, ((Dens fun z => 7 / 0.216 / t * ∑ σ, r0 Γ (fp σ z)) ∧ Wave w (bb D) … a (2 * ↑H * ↑n) 1e12 T Xc) ∧ 27e-3 * (T + Xc) ≤ 27e-3 * X + 7 / t * ∑ c ∈ range (H ^ 3), ∑ b ∈ range nb, ∑ p ∈ range (10 ^ 3), cf c b p ^ 2 * wt c p
  intro n np
  --> n : ℕ;  np : 0 < n
  obtain ⟨z, hz⟩ : ∃ z : ℝ, z^2 = 7 / 0.216 / t / n^3 := ⟨_, sq_sqrt (div_nonneg (div_nonneg (by norm_num) tp.le) (by positivity))⟩
  let y := fun (k : (Fin 3 → Bool) × (Fin 3 → Fin n) × Fin (H^3)) (p : Fin (10^3)) i => (k.2.1 i : ℕ) + n * (dig H k.2.2 i + 2 * H * (dig 10 p i - 5))
  let Z := fun k p i => if k.1 i then -1 - y k p i else y k p i
  obtain ⟨K, hK⟩ : ∃ K : (Fin 3 → Bool) × (Fin 3 → Fin n) × Fin (H^3) → Fin (10^3) → Space, ∀ k p i, K k p i = (if k.1 i then -1 else 1) * (gg / (2 * H) / 2 * (zc H k.2.2 p i + (2 * (k.2.1 i : ℕ) + 1) / n - 1)) := ⟨fun k p => .toLp 2 fun i => _, fun _ _ _ => rfl⟩
  have K2 (k p i) : K k p i^2 = (gg / (2 * H) / 2)^2 * (zc H k.2.2 p i + (2 * (k.2.1 i : ℕ) + 1) / n - 1)^2 := by rw [hK]; /-> ⊢ ((if k.1 i = true then -1 else 1) * (gg / (2 * ↑H) / 2 * …)) ^ 2 = (gg / (2 * ↑H) / 2) ^ 2 * (↑(zc H (↑k.2.2) (↑p) i) + (2 * ↑↑(k.2.1 i) + 1) / ↑n - 1) ^ 2 -/ split_ifs <;> ring
  have rb (r : Fin n) : |(2 * (r : ℕ) + 1 : ℝ) / n - 1| ≤ (1 : ℝ) := by
    have : (r : ℕ) + 1 ≤ n := r.2; rify at this; rw [abs_le]; /-> this : ↑↑r + 1 ≤ ↑n  ⊢ -1 ≤ (2 * ↑↑r + 1) / ↑n - 1 ∧ (2 * ↑↑r + 1) / ↑n - 1 ≤ 1 -/ constructor <;> field_simp <;> linarith only [this, r.1.cast_nonneg (α := ℝ)]
  simp only [sum_range] at hΓ ht gr ⊢
  --> hΓ : ∀ (p q : ℕ), Γ p q = ∑ i, ∑ i_1, cf (↑i) (↑i_1) p * cf (↑i) (↑i_1) q;  ht : t = ∑ i, Γ ↑i ↑i
  --> gr : ∀ c < H ^ 3, ∀ (a : ℕ → ℝ), ∑ i, (∑ i_1, a ↑i_1 * cf c ↑i_1 ↑i) ^ 2 ≤ ∑ i, a ↑i ^ 2
  --> ⊢ ∃ ι x w T Xc, … ∧ 27e-3 * (T + Xc) ≤ 27e-3 * X + 7 / t * ∑ i, ∑ i_1, ∑ i_2, cf ↑i ↑i_1 ↑i_2 ^ 2 * wt ↑i ↑i_2
  refine ⟨_, _, _, _, _, wave K a (fun (i : _ × Fin nb) p => z * cf i.1.2.2 i.2 p) D (fun k p => fp k.1 (dig 10 p)) Z _ _ (by simp) (fun k p q => ⟨?_, mem_bx.2 fun i => ?_⟩) (fun k p q e => dig_inj (funext fun i => ?_))
    (fun k p l q => ?_) (fun k l p q e => ?_) (fun k p i => ?_) ?_ (fun k s => ?_) (fun G => ?_), ?_⟩
  --> k : (Fin 3 → Bool) × (Fin 3 → Fin n) × Fin (H ^ 3);  p q : Fin (10 ^ 3)
  --> ⊢ K k p - K k q = gg • vec (fp k.1 (dig 10 ↑p) - fp k.1 (dig 10 ↑q))
  · ext i; simp [hK, fp, zc]; /-> i : Fin 3  ⊢ (long) -/ split_ifs <;> field_simp <;> ring
  --> k : (Fin 3 → Bool) × (Fin 3 → Fin n) × Fin (H ^ 3);  p q : Fin (10 ^ 3);  i : Fin 3
  --> ⊢ |(fp k.1 (dig 10 ↑p) - fp k.1 (dig 10 ↑q)) i| ≤ ↑9
  · have a := dig_b (H := 10) (by simp) p i; have b := dig_b (H := 10) (by simp) q i; simp only [Pi.sub_apply, fp, abs_le]; clear * - a b; /-> a : 0 ≤ dig 10 (↑p) i ∧ dig 10 (↑p) i + 1 ≤ ↑10;  b : 0 ≤ dig 10 (↑q) i ∧ dig 10 (↑q) i + 1 ≤ ↑10  ⊢ (-↑9 ≤ (if k.1 i = true then -dig 10 (↑p) i else dig 10 (↑p) i) - if k.1 i = true then -dig 10 (↑q) i else dig 10 (↑q) i) ∧ ((if k.1 i = true then -dig 10 (↑p) i else dig 10 (↑p) i) - if k.1 i = true then -dig 10 (↑q) i else dig 10 (↑q) i) ≤ ↑9 -/ split_ifs <;> omega
  --> k : (Fin 3 → Bool) × (Fin 3 → Fin n) × Fin (H ^ 3);  p q : Fin (10 ^ 3)
  --> e : (fun p => fp k.1 (dig 10 ↑p)) p = (fun p => fp k.1 (dig 10 ↑p)) q;  i : Fin 3
  --> ⊢ dig 10 (↑p) i = dig 10 (↑q) i
  · have := congrFun e i; simp only [fp] at this; /-> this : (if k.1 i = true then -dig 10 (↑p) i else dig 10 (↑p) i) = if k.1 i = true then -dig 10 (↑q) i else dig 10 (↑q) i -/ split_ifs at this <;> simpa using this
  --> k : (Fin 3 → Bool) × (Fin 3 → Fin n) × Fin (H ^ 3);  p : Fin (10 ^ 3)
  --> l : (Fin 3 → Bool) × (Fin 3 → Fin n) × Fin (H ^ 3);  q : Fin (10 ^ 3)
  --> ⊢ K k p - K l q = (gg / (2 * ↑H * ↑n)) • vec (Z k p - Z l q)
  · ext i; simp [hK, Z, y, zc]; split_ifs <;> field_simp <;> ring
  --> k l : (Fin 3 → Bool) × (Fin 3 → Fin n) × Fin (H ^ 3);  p q : Fin (10 ^ 3);  e : Z k p = Z l q
  --> ⊢ k = l ∧ p = q
  · have (i : Fin 3) : k.1 i = l.1 i ∧ k.2.1 i = l.2.1 i ∧ dig H k.2.2 i = dig H l.2.2 i ∧ dig 10 p i = dig 10 q i := by
      have e := congrFun e i; simp only [Z, y] at e
      --> e : (if k.1 i = true then -1 - (↑↑(k.2.1 i) + ↑n * (dig H (↑k.2.2) i + 2 * ↑H * (dig 10 (↑p) i - 5))) else ↑↑(k.2.1 i) + ↑n * (dig H (↑k.2.2) i + 2 * ↑H * (dig 10 (↑p) i - 5))) = if l.1 i = true then -1 - (↑↑(l.2.1 i) + ↑n * (dig H (↑l.2.2) i + 2 * ↑H * (dig 10 (↑q) i - 5))) else ↑↑(l.2.1 i) + ↑n * (dig H (↑l.2.2) i + 2 * ↑H * (dig 10 (↑q) i - 5))
      have a := dig_b Hp k.2.2 i; have b := dig_b Hp l.2.2 i; clear * - a b e
      --> a : 0 ≤ dig H (↑k.2.2) i ∧ dig H (↑k.2.2) i + 1 ≤ ↑H
      --> b : 0 ≤ dig H (↑l.2.2) i ∧ dig H (↑l.2.2) i + 1 ≤ ↑H
      have un (m x y r s : ℤ) (a : r - s < m ∧ s - r < m) (e : r + m * x = s + m * y) : x = y ∧ r = s := by
        obtain rfl : x = y := by apply le_antisymm <;> apply Int.le_of_lt_add_one <;> nlinarith only [a.1, a.2, e]
        --> ⊢ x = x ∧ r = s
        omega
      simp only [show ∀ r c m : ℤ, -1 - (r + n * (c + 2 * H * m)) = n - 1 - r + n * (-1 - c + 2 * H * -m) by intros; ring] at e
      --> e : (if k.1 i = true then ↑n - 1 - ↑↑(k.2.1 i) + ↑n * (-1 - dig H (↑k.2.2) i + 2 * ↑H * -(dig 10 (↑p) i - 5)) else …) = if l.1 i = true then ↑n - 1 - ↑↑(l.2.1 i) + ↑n * (-1 - dig H (↑l.2.2) i + 2 * ↑H * -(dig 10 (↑q) i - 5)) else …
      split_ifs at e with s t t <;> obtain ⟨f, g⟩ := un _ _ _ _ _ (by omega) e <;> have := un _ _ _ _ _ (by omega) f <;> first | (exfalso; omega) | exact ⟨by simp [s, t], by omega⟩
    exact ⟨Prod.ext (funext fun i => (this i).1) (Prod.ext (funext fun i => (this i).2.1) (dig_inj (funext fun i => (this i).2.2.1))), dig_inj (funext fun i => (this i).2.2.2)⟩
  --> k : (Fin 3 → Bool) × (Fin 3 → Fin n) × Fin (H ^ 3);  p : Fin (10 ^ 3);  i : Fin 3
  --> ⊢ (K k p).ofLp i ^ 2 ≤ 1e6
  · have : |zc H k.2.2 p i| + 1 ≤ 40 * H := by
      have a := dig_b (H := 10) (by simp) p i; have b := dig_b Hp k.2.2 i; push_cast at a
      --> a : 0 ≤ dig 10 (↑p) i ∧ dig 10 (↑p) i + 1 ≤ 10;  b : 0 ≤ dig H (↑k.2.2) i ∧ dig H (↑k.2.2) i + 1 ≤ ↑H
      rw [← le_sub_iff_add_le, abs_le, zc]; /-> ⊢ -(40 * ↑H - 1) ≤ 2 * (dig H (↑k.2.2) i + 2 * ↑H * (dig 10 (↑p) i - 5)) + 1 ∧ 2 * (dig H (↑k.2.2) i + 2 * ↑H * (dig 10 (↑p) i - 5)) + 1 ≤ 40 * ↑H - 1 -/ constructor <;> nlinarith only [a.1, a.2, b.1, b.2]
    rify at this; grw [K2, add_sub_assoc, ← sq_abs (_ + _), abs_add_le, rb, this]; unfold gg; grw [pi_le_four]; field_simp; /-> this : |↑(zc H (↑k.2.2) (↑p) i)| + 1 ≤ 40 * ↑H  ⊢ 4 ^ 2 * 40 ^ 2 ≤ 2 ^ 2 * 0.3 ^ 2 * 1e6 -/ norm_num
  --> ⊢ ∑ i, ∑ p, (z * cf ↑i.1.2.2 ↑i.2 ↑p) ^ 2 = 7 / 27e-3
  · simp only [hΓ, ← sq] at ht; rw [sum3] at ht
    --> ht : t = ∑ b, ∑ c, ∑ a, cf ↑b ↑c ↑a ^ 2
    simp only [Fintype.sum_prod_type, mul_pow, ← mul_sum, ← ht, hz]; simp; field_simp; /-> ⊢ 8 * 27e-3 = 0.216 -/ norm_num
  --> k : (Fin 3 → Bool) × (Fin 3 → Fin n) × Fin (H ^ 3);  s : Fin nb → ℝ
  --> ⊢ (0.3 * (2 * ↑H * ↑n)) ^ 3 * ∑ p, (∑ b, s b * (z * cf ↑(k, b).1.2.2 ↑(k, b).2 ↑p)) ^ 2 ≤ ∑ b, s b ^ 2
  · have := gr _ k.2.2.2 fun b => if h : b < nb then s ⟨b, h⟩ else 0
    --> this : ∑ i, (∑ i_1, (if h : ↑i_1 < nb then s ⟨↑i_1, h⟩ else 0) * cf ↑k.2.2 ↑i_1 ↑i) ^ 2 ≤ ∑ i, (if h : ↑i < nb then s ⟨↑i, h⟩ else 0) ^ 2
    simp only [Fin.is_lt, dite_true, Fin.eta] at this
    --> this : ∑ x, (∑ x_1, s x_1 * cf ↑k.2.2 ↑x_1 ↑x) ^ 2 ≤ ∑ x, s x ^ 2
    simp only [mul_left_comm _ z, ← mul_sum, mul_pow z, ← mul_assoc _ (z^2)]
    --> ⊢ (0.3 * (2 * ↑H * ↑n)) ^ 3 * z ^ 2 * ∑ i, (∑ i_1, s i_1 * cf ↑k.2.2 ↑i_1 ↑i) ^ 2 ≤ ∑ b, s b ^ 2
    refine (mul_le_of_le_one_left (by positivity) ?_).trans this
    --> ⊢ (0.3 * (2 * ↑H * ↑n)) ^ 3 * z ^ 2 ≤ 1
    grw [hz, ← t7]; field_simp; /-> ⊢ 0.3 ^ 3 * 2 ^ 3 ≤ 0.216 -/ norm_num
  --> G : Z3
  --> ⊢ 7 / 0.216 / t * ∑ σ, r0 Γ (fp σ G) = ∑ i, ∑ p, ∑ q, if fp i.1.1 (dig 10 ↑p) - fp i.1.1 (dig 10 ↑q) = G then z * cf ↑i.1.2.2 ↑i.2 ↑p * (z * cf ↑i.1.2.2 ↑i.2 ↑q) else 0
  · have e (σ) (x y : Z3) : fp σ x - fp σ y = G ↔ x - y = fp σ G := by simp only [funext_iff, fp, Pi.sub_apply]; /-> ⊢ (∀ (x_1 : Fin 3), ((if σ x_1 = true then -x x_1 else x x_1) - if σ x_1 = true then -y x_1 else y x_1) = G x_1) ↔ ∀ (x_1 : Fin 3), x x_1 - y x_1 = if σ x_1 = true then -G x_1 else G x_1 -/ exact forall_congr' fun i => by clear * -; /-> i : Fin 3  ⊢ ((if σ i = true then -x i else x i) - if σ i = true then -y i else y i) = G i ↔ x i - y i = if σ i = true then -G i else G i -/ split_ifs <;> omega
    simp only [Fintype.sum_prod_type, e, sum_const, r0, sum_range, hΓ]; rw [mul_sum]; sc σ; rw [sum4, nsmul_eq_mul]; sin1; sc p; sc q
    --> σ : Fin 3 → Bool;  x✝² : σ ∈ univ;  p : Fin (10 ^ 3);  x✝¹ : p ∈ univ;  q : Fin (10 ^ 3)
    --> x✝ : q ∈ univ
    --> ⊢ (7 / 0.216 / t * if dig 10 ↑p - dig 10 ↑q = fp σ G then ∑ i, ∑ i_1, cf ↑i ↑i_1 ↑p * cf ↑i ↑i_1 ↑q else 0) = ∑ x, ∑ i, ↑(#univ) * if dig 10 ↑p - dig 10 ↑q = fp σ G then z * cf ↑x ↑i ↑p * (z * cf ↑x ↑i ↑q) else 0
    split_ifs; swap; /-> h✝ : ¬dig 10 ↑p - dig 10 ↑q = fp σ G  ⊢ 7 / 0.216 / t * 0 = ∑ x, ∑ x, ↑(#univ) * 0 -/ simp
    --> h✝ : dig 10 ↑p - dig 10 ↑q = fp σ G
    --> ⊢ 7 / 0.216 / t * … = ∑ x, ∑ x_1, ↑(#univ) * (z * cf ↑x ↑x_1 ↑p * (z * cf ↑x ↑x_1 ↑q))
    sin1; sc c; sc b; rw [mul_mul_mul_comm z, ← sq, hz]; simp; /-> c : Fin (H ^ 3);  x✝¹ : c ∈ univ;  b : Fin nb;  x✝ : b ∈ univ  ⊢ 7 / 0.216 / t * (cf ↑c ↑b ↑p * cf ↑c ↑b ↑q) = ↑n ^ 3 * (7 / 0.216 / t / ↑n ^ 3 * (cf ↑c ↑b ↑p * cf ↑c ↑b ↑q)) -/ field_simp
  --> ⊢ 27e-3 * (∑ i, ∑ p, (z * cf ↑i.1.2.2 ↑i.2 ↑p) ^ 2 * ‖K i.1 p‖ ^ 2 + (∑ m ∈ D, vv d0 * S2 D (d0 • vec m) - 2 * ∑ i, ∑ p, (z * cf ↑i.1.2.2 ↑i.2 ↑p) ^ 2 * S2 D (K i.1 p))) ≤ …
  grw [← hX]
  --> ⊢ … ≤ 27e-3 * ∑ m ∈ D, vv d0 * S2 D (d0 • vec m) + …
  suffices ∑ i : _ × Fin nb, ∑ p : Fin (10^3), (z * cf i.1.2.2 i.2 p)^2 * (‖K i.1 p‖^2 - 2 * S2 D (K i.1 p)) ≤ ∑ σ : Fin 3 → Bool, ∑ c : Fin (H^3), ∑ b : Fin nb, ∑ p : Fin (10^3), z^2 * n^3 * (cf c b p^2 * wt c p) by
    --> this : ∑ i, ∑ p, (z * cf ↑i.1.2.2 ↑i.2 ↑p) ^ 2 * (‖K i.1 p‖ ^ 2 - 2 * S2 D (K i.1 p)) ≤ ∑ σ, ∑ c, ∑ b, ∑ p, z ^ 2 * ↑n ^ 3 * (cf ↑c ↑b ↑p ^ 2 * wt ↑c ↑p)
    simp only [mul_sub, sum_sub_distrib, mul_left_comm _ (2 : ℝ), ← mul_sum, sum_const, show z^2 * n^3 = 7 / t * (1 / 0.216) by rw [hz]; field_simp, show #(univ : Finset (Fin 3 → Bool)) = 8 by simp, nsmul_eq_mul] at this
    --> this : ∑ x, ∑ x_1, (z * cf ↑x.1.2.2 ↑x.2 ↑x_1) ^ 2 * ‖K x.1 x_1‖ ^ 2 - 2 * ∑ i, ∑ i_1, (z * cf ↑i.1.2.2 ↑i.2 ↑i_1) ^ 2 * S2 D (K i.1 i_1) ≤ 7 / t * (1 / 0.216) * (↑8 * ∑ i, ∑ i_1, ∑ i_2, cf ↑i ↑i_1 ↑i_2 ^ 2 * wt ↑i ↑i_2)
    norm_num1 at this; /-> this : … ≤ 7 / t * (125 / 27) * (8 * …) -/ linarith only [this]
  --> ⊢ ∑ i, ∑ p, (z * cf ↑i.1.2.2 ↑i.2 ↑p) ^ 2 * (‖K i.1 p‖ ^ 2 - 2 * S2 D (K i.1 p)) ≤ ∑ σ, ∑ c, ∑ b, ∑ p, z ^ 2 * ↑n ^ 3 * (cf ↑c ↑b ↑p ^ 2 * wt ↑c ↑p)
  simp only [Fintype.sum_prod_type]; refine sum_le_sum fun σ _ => ?_
  --> σ : Fin 3 → Bool;  x✝ : σ ∈ univ
  --> ⊢ ∑ x, ∑ x_1, ∑ x_2, ∑ x_3, (z * cf ↑x_1 ↑x_2 ↑x_3) ^ 2 * (‖K (σ, x, x_1) x_3‖ ^ 2 - 2 * S2 D (K (σ, x, x_1) x_3)) ≤ …
  rw [sum3]; refine sum_le_sum fun c _ => sum_le_sum fun b _ => ?_
  --> c : Fin (H ^ 3);  x✝¹ : c ∈ univ;  b : Fin nb;  x✝ : b ∈ univ
  --> ⊢ ∑ a, ∑ x, (z * cf ↑c ↑b ↑x) ^ 2 * (‖K (σ, a, c) x‖ ^ 2 - 2 * S2 D (K (σ, a, c) x)) ≤ …
  rw [sum_comm]; refine sum_le_sum fun p _ => ?_
  --> p : Fin (10 ^ 3);  x✝ : p ∈ univ
  --> ⊢ ∑ x, (z * cf ↑c ↑b ↑p) ^ 2 * (‖K (σ, x, c) p‖ ^ 2 - 2 * S2 D (K (σ, x, c) p)) ≤ …
  rw [← mul_sum, mul_mul_mul_comm, ← mul_pow]; refine mul_le_mul_of_nonneg_left ?_ (sq_nonneg _)
  --> ⊢ ∑ i, (‖K (σ, i, c) p‖ ^ 2 - 2 * S2 D (K (σ, i, c) p)) ≤ ↑n ^ 3 * wt ↑c ↑p
  obtain ⟨β, bp, h⟩ := rad c p
  --> β : ℝ;  bp : β ≥ 0
  --> h : ∀ (K : Space), |‖K‖ - gg / (2 * ↑H) / 2 * √↑(n2 (zc H ↑c ↑p))| ≤ 0.87 * (gg / (2 * ↑H)) → ‖K‖ ^ 2 - 2 * Sg D K ≤ wt ↑c ↑p + β * (‖K‖ ^ 2 - (gg / (2 * ↑H)) ^ 2 * (↑(n2 (zc H ↑c ↑p)) + 1) / 4)
  trans ∑ R, (wt c p + β * (‖K (σ, R, c) p‖^2 - (gg / (2 * H))^2 * (n2 (zc H c p) + 1) / 4))
  --> ⊢ … ≤ ∑ R, (wt ↑c ↑p + β * (‖K (σ, R, c) p‖ ^ 2 - (gg / (2 * ↑H)) ^ 2 * (↑(n2 (zc H ↑c ↑p)) + 1) / 4))
  · refine sum_le_sum fun R _ => ?_
    --> R : Fin 3 → Fin n;  x✝ : R ∈ univ  ⊢ ‖K (σ, R, c) p‖ ^ 2 - 2 * S2 D (K (σ, R, c) p) ≤ wt ↑c ↑p + …
    suffices e : |‖K (σ, R, c) p‖ - gg / (2 * H) / 2 * √(n2 (zc H c p))| ≤ 0.87 * (gg / (2 * H)) by
      --> e : |‖K (σ, R, c) p‖ - gg / (2 * ↑H) / 2 * √↑(n2 (zc H ↑c ↑p))| ≤ 0.87 * (gg / (2 * ↑H))
      have := h (-K (σ, R, c) p); rw [norm_neg] at this; rw [S2]; /-> this : |‖K (σ, R, c) p‖ - gg / (2 * ↑H) / 2 * √↑(n2 (zc H ↑c ↑p))| ≤ 0.87 * (gg / (2 * ↑H)) → ‖K (σ, R, c) p‖ ^ 2 - 2 * Sg D (-K (σ, R, c) p) ≤ wt ↑c ↑p + β * (‖K (σ, R, c) p‖ ^ 2 - (gg / (2 * ↑H)) ^ 2 * (↑(n2 (zc H ↑c ↑p)) + 1) / 4)  ⊢ ‖K (σ, R, c) p‖ ^ 2 - 2 * ((Sg D (K (σ, R, c) p) + Sg D (-K (σ, R, c) p)) / 2) ≤ … -/ linarith only [h _ e, this e]
    rw [show ‖K (σ, R, c) p‖ = ‖(gg / (2 * H) / 2) • (.toLp 2 fun i => zc H c p i + (2 * (R i : ℕ) + 1) / n - 1 : Space)‖ by
      rw [← sq_eq_sq₀ (norm_nonneg _) (norm_nonneg _)]; simp [nsq, K2, mul_pow], norm_smul_of_nonneg (by positivity), n2_sqrt, ← mul_sub, abs_mul, abs_of_pos (by positivity)]
    --> ⊢ gg / (2 * ↑H) / 2 * |‖WithLp.toLp 2 fun i => ↑(zc H (↑c) (↑p) i) + (2 * ↑↑(R i) + 1) / ↑n - 1‖ - ‖vec (zc H ↑c ↑p)‖| ≤ 0.87 * (gg / (2 * ↑H))
    grw [abs_norm_sub_norm_le, nle (r := 1) fun i => by simpa [add_sub_assoc] using rb (R i)]; /-> ⊢ gg / (2 * ↑H) / 2 * (1.74 * 1) ≤ 0.87 * (gg / (2 * ↑H)) -/ linarith only []
  --> ⊢ ∑ R, (wt ↑c ↑p + β * (‖K (σ, R, c) p‖ ^ 2 - (gg / (2 * ↑H)) ^ 2 * (↑(n2 (zc H ↑c ↑p)) + 1) / 4)) ≤ ↑n ^ 3 * wt ↑c ↑p
  have := mean2 np fun i => zc H c p i
  --> this : ∑ R, ∑ i, (↑(zc H (↑c) (↑p) i) + (2 * ↑↑(R i) + 1) / ↑n - 1) ^ 2 ≤ ↑n ^ 3 * (∑ i, ↑(zc H (↑c) (↑p) i) ^ 2 + 1)
  simp only [sum_add_distrib, sum_sub_distrib, n2_eq, EuclideanSpace.real_norm_sq_eq, K2, ← mul_sum]; grw [this]; simp; /-> ⊢ β * ((gg / (2 * ↑H) / 2) ^ 2 * (↑n ^ 3 * (∑ x, ↑(zc H (↑c) (↑p) x) ^ 2 + 1)) - ↑n ^ 3 * ((gg / (2 * ↑H)) ^ 2 * (∑ x, ↑(zc H (↑c) (↑p) x) ^ 2 + 1) / 4)) ≤ 0 -/ linarith only []
end W
end
-- Part B1
noncomputable section
open Finset Function Filter Topology MeasureTheory Real
set_option maxHeartbeats 500000
set_option exponentiation.threshold 5000
namespace W
def bn (r : ℝ) : ℕ := min ⌊250 * r⌋₊ 14500
lemma bn_lt (r) : bn r < 14501 := by unfold bn; /-> ⊢ min ⌊250 * r⌋₊ 14500 < 14501 -/ omega
lemma bn_iff {r : ℝ} {b} (p : 0 ≤ r) (h : b ≤ 14500) : bn r < b ↔ 250 * r < b := by rw [← Nat.floor_lt (by positivity), bn]; /-> ⊢ min ⌊250 * r⌋₊ 14500 < b ↔ ⌊250 * r⌋₊ < b -/ omega
lemma bn_b {r : ℝ} (p : 0 ≤ r) : bn r ≤ 250 * r ∧ (bn r ≠ 14500 → 250 * r < bn r + 1) := by
  have := bn_lt r
  --> this : bn r < 14501
  refine ⟨?_, fun h => ?_⟩
  --> ⊢ ↑(bn r) ≤ 250 * r
  · rw [← not_lt, ← bn_iff p (by omega)]; /-> ⊢ ¬bn r < bn r -/ simp
  --> h : bn r ≠ 14500  ⊢ 250 * r < ↑(bn r) + 1
  · rw [← Nat.cast_succ, ← bn_iff p (by omega)]; /-> ⊢ bn r < (bn r).succ -/ simp
section
variable {K : ℕ} [NeZero K] {h : ℝ} (hp : 0 < h)
include hp
lemma nr_eq (q : Gm K) : nr h q = ‖h • vec (rp q)‖ := (norm_smul_of_nonneg hp.le _).symm
lemma nr_nn (q : Gm K) : 0 ≤ nr h q := by unfold nr; /-> ⊢ 0 ≤ h * ‖vec (rp q)‖ -/ positivity
lemma rp_sm (hK : 1000 ≤ h * K) {m} (e : ‖h • vec m‖ < 500) : rp (cz K m) = m := rp_cz fun i => by
  --> ⊢ |m i| * 2 < ↑K
  have := (co_le _ i).trans_lt e; simp [abs_of_pos hp] at this; rify; /-> this : h * |↑(m i)| < 500  ⊢ |↑(m i)| * 2 < ↑K -/ nlinarith
lemma rp_sub (hK : 1000 ≤ h * K) {k l : Gm K} (e : nr h k + nr h l < 500) : h • vec (rp (k - l)) = h • vec (rp k) - h • vec (rp l) := by
  rw [← smul_sub, ← vec_sub, ← rp_sm hp hK (m := rp k - rp l), cz_sub, cz_rp, cz_rp]
  --> ⊢ ‖h • vec (rp k - rp l)‖ < 500
  grw [vec_sub, smul_sub, norm_sub_le, ← nr_eq hp, ← nr_eq hp]; /-> ⊢ nr h k + nr h l < 500 -/ exact e
lemma ballG (hd : h ≤ d0) (hK : 1000 ≤ h * K) {f} (s : Slow f) {r η R : ℝ} (hr : 0 ≤ r) (k : Space) (hk : |‖k‖ - r| + 1e-9 ≤ η) (hR : R ≤ 58) :
    BI f r (R - η) / 1.000000001 ≤ ∑ l : Gm K with nr h l < R, f ‖h • vec (rp l) - k‖ * vv h ∧ ∑ l : Gm K with nr h l < R, f ‖h • vec (rp l) - k‖ * vv h ≤ 1.000000001 * BI f r (R + η) := by
  have := s.ball (η := η) hp hd hr (k := k) (by unfold d0; linarith) (image (@rp K) {l | nr h l < R}) R
  --> this : ((∀ m ∈ image rp {l | nr h l < R}, ‖h • vec m‖ ≤ R) → ∑ m ∈ image rp {l | nr h l < R}, f ‖h • vec m - k‖ * (h / (2 * π)) ^ 3 ≤ 1.000000001 * BI f r (R + η)) ∧ ((∀ (m : Z3), ‖h • vec m‖ < R → m ∈ image rp {l | nr h l < R}) → BI f r (R - η) / 1.000000001 ≤ ∑ m ∈ image rp {l | nr h l < R}, f ‖h • vec m - k‖ * (h / (2 * π)) ^ 3)
  rw [sum_image rp_inj.injOn] at this
  --> this : (… → ∑ x with nr h x < R, f ‖h • vec (rp x) - k‖ * (h / (2 * π)) ^ 3 ≤ 1.000000001 * BI f r (R + η)) ∧ (… → BI f r (R - η) / 1.000000001 ≤ ∑ x with nr h x < R, f ‖h • vec (rp x) - k‖ * (h / (2 * π)) ^ 3)
  refine ⟨this.2 fun m e => ?_, this.1 (forall_mem_image.2 fun l e => by rw [← nr_eq hp]; /-> l : Gm K;  e : l ∈ {l | nr h l < R}  ⊢ nr h l ≤ R -/ exact (mem_filter.1 e).2.le)⟩
  --> m : Z3;  e : ‖h • vec m‖ < R  ⊢ m ∈ image rp {l | nr h l < R}
  have := rp_sm hp hK (m := m) (by linarith)
  --> this : rp (cz K m) = m
  exact mem_image.2 ⟨_, by rwa [mem_filter_univ, nr_eq hp, this], this⟩
end
lemma CB.mk {f T} (s : Slow f) (g F lo up : ℕ → ℕ → ℝ) (sh ed : ℕ → ℕ) (hs : (∀ c < 14501, sh c ≤ 400) ∧ ∀ j < 400, 1 ≤ ed j ∧ ed j ≤ 14500 ∧ ∀ c < 14501, if c < ed j then sh c ≤ j else j < sh c) (hg : ∀ b < 14501, ∀ c < 14501, g b c ≤ F b (sh c))
    (hl : ∀ b, ∀ j < 400, lo b j = if b = 14500 then 0 else BI f ((b + 0.5) / 250) (ed j / 250 - 0.0021) / 1.000000001)
    (hu : ∀ b j, up b j = 1.000000001 * BI f ((b + 0.5) / 250) (ed j / 250 + 0.0021)) :
    CB f T (fun r s => g (bn r) (bn s)) fun r => abelB 400 (F (bn r)) (lo (bn r)) (up (bn r)) T := by
  intro h hp hd K _ hK hT k
  --> h : ℝ;  hp : h > 0;  hd : h ≤ d0;  K : ℕ;  hK : 1000 ≤ h * ↑K;  hT : ∑ q, f (nr h q) * vv h ≤ T
  --> k : Gm K
  --> ⊢ ∑ l, f (nr h (k - l)) * vv h * (fun r s => g (bn r) (bn s)) (nr h k) (nr h l) ≤ (fun r => …) (nr h k)
  have vp : 0 ≤ vv h := by unfold vv; /-> ⊢ 0 ≤ (h / (2 * π)) ^ 3 -/ positivity
  refine abel_le _ _ _ (fun l => sh (bn (nr h l))) _ _ _ _ _ (fun _ => mul_nonneg (s.nn _) vp) (fun l => hs.1 _ (bn_lt _)) (fun l _ => hg _ (bn_lt _) _ (bn_lt _)) (fun j hj => ?_)
    ((Equiv.sum_comp (Equiv.subLeft k) fun q => f (nr h q) * vv h).trans_le hT)
  --> j : ℕ;  hj : j < 400
  --> ⊢ lo (bn (nr h k)) j ≤ ∑ i with sh (bn (nr h i)) ≤ j, f (nr h (k - i)) * vv h ∧ ∑ i with sh (bn (nr h i)) ≤ j, f (nr h (k - i)) * vv h ≤ up (bn (nr h k)) j
  obtain ⟨-, s1, s2⟩ := hs.2 j hj
  --> s1 : ed j ≤ 14500;  s2 : ∀ c < 14501, if c < ed j then sh c ≤ j else j < sh c
  have e (l : Gm K) : sh (bn (nr h l)) ≤ j ↔ nr h l < ed j / 250 := by
    rw [lt_div_iff₀' (by simp), ← bn_iff (nr_nn hp l) s1]
    --> ⊢ sh (bn (nr h l)) ≤ j ↔ bn (nr h l) < ed j
    have := s2 _ (bn_lt (nr h l)); /-> this : if bn (nr h l) < ed j then sh (bn (nr h l)) ≤ j else j < sh (bn (nr h l)) -/ split_ifs at this <;> omega
  have hR : ed j / 250 ≤ (58 : ℝ) := by rify at s1; /-> s1 : ↑(ed j) ≤ 14500 -/ linarith
  simp only [e, hl _ j hj, hu]
  --> ⊢ (if bn (nr h k) = 14500 then 0 else BI f ((↑(bn (nr h k)) + 0.5) / 250) (↑(ed j) / 250 - 21e-4) / 1.000000001) ≤ ∑ x with nr h x < ↑(ed j) / 250, f (nr h (k - x)) * vv h ∧ ∑ x with nr h x < ↑(ed j) / 250, f (nr h (k - x)) * vv h ≤ 1.000000001 * BI f ((↑(bn (nr h k)) + 0.5) / 250) (↑(ed j) / 250 + 21e-4)
  obtain ⟨b1, b2⟩ := bn_b (nr_nn hp k)
  --> b1 : ↑(bn (nr h k)) ≤ 250 * nr h k;  b2 : bn (nr h k) ≠ 14500 → 250 * nr h k < ↑(bn (nr h k)) + 1
  have ex (l : Gm K) (e : nr h k + nr h l < 500) : nr h (k - l) = ‖h • vec (rp l) - h • vec (rp k)‖ := by rw [nr_eq hp, rp_sub hp hK e, norm_sub_rev]
  split_ifs with c
  swap
  --> c : ¬bn (nr h k) = 14500
  --> ⊢ BI f ((↑(bn (nr h k)) + 0.5) / 250) (↑(ed j) / 250 - 21e-4) / 1.000000001 ≤ ∑ x with nr h x < ↑(ed j) / 250, f (nr h (k - x)) * vv h ∧ ∑ x with nr h x < ↑(ed j) / 250, f (nr h (k - x)) * vv h ≤ 1.000000001 * BI f ((↑(bn (nr h k)) + 0.5) / 250) (↑(ed j) / 250 + 21e-4)
  · have b3 := bn_lt (nr h k); rify at b3; specialize b2 c
    --> b2 : 250 * nr h k < ↑(bn (nr h k)) + 1;  b3 : ↑(bn (nr h k)) < 14501
    rw [sum_congr rfl fun l m => by rw [ex l (by linarith [(mem_filter.1 m).2])]]
    --> ⊢ … ≤ ∑ l with nr h l < ↑(ed j) / 250, f ‖h • vec (rp l) - h • vec (rp k)‖ * vv h ∧ ∑ l with nr h l < ↑(ed j) / 250, f ‖h • vec (rp l) - h • vec (rp k)‖ * vv h ≤ …
    exact ballG hp hd hK s (by positivity) _ (by rw [← nr_eq hp, ← le_sub_iff_add_le, abs_le]; constructor <;> linarith) hR
  --> c : bn (nr h k) = 14500
  --> ⊢ 0 ≤ ∑ x with nr h x < ↑(ed j) / 250, f (nr h (k - x)) * vv h ∧ ∑ x with nr h x < ↑(ed j) / 250, f (nr h (k - x)) * vv h ≤ 1.000000001 * BI f ((↑(bn (nr h k)) + 0.5) / 250) (↑(ed j) / 250 + 21e-4)
  rw [c] at b1 ⊢; push_cast at b1
  --> b1 : 14500 ≤ 250 * nr h k
  --> ⊢ … ∧ … ≤ 1.000000001 * BI f ((↑14500 + 0.5) / 250) (↑(ed j) / 250 + 21e-4)
  have kp : 0 < nr h k := by linarith
  have n : ‖(58 / nr h k) • h • vec (rp k)‖ = 58 := by rw [norm_smul_of_nonneg (by positivity), ← nr_eq hp]; /-> ⊢ 58 / nr h k * nr h k = 58 -/ field_simp
  refine ⟨sum_nonneg fun _ _ => mul_nonneg (s.nn _) vp, le_trans (sum_le_sum fun l m => mul_le_mul_of_nonneg_right (s.a _ _ (norm_nonneg _) ?_) vp) (ballG hp hd hK s (by positivity) ((58 / nr h k) • h • vec (rp k)) (by rw [n]; norm_num) hR).2⟩
  --> l : Gm K;  m : l ∈ {x | nr h x < ↑(ed j) / 250}
  --> ⊢ ‖h • vec (rp l) - (58 / nr h k) • h • vec (rp k)‖ ≤ nr h (k - l)
  have m := (mem_filter.1 m).2.trans_le hR
  --> m : nr h l < 58
  rcases le_total 116 (nr h (k - l)) with d | d
  --> d : 116 ≤ nr h (k - l)
  · grw [norm_sub_le, n, ← nr_eq hp]; /-> ⊢ nr h l + 58 ≤ nr h (k - l) -/ linarith
  --> d : nr h (k - l) ≤ 116
  have t : nr h k ≤ nr h (k - l) + nr h (-l) := by
    simp only [nr_eq hp]; grw [← norm_sub_le, ← rp_sub hp hK (by rw [nr_neg]; linarith)]; /-> ⊢ ‖h • vec (rp k)‖ ≤ ‖h • vec (rp (k - l - -l))‖ -/ simp
  rw [nr_neg] at t; rw [ex l (by linarith)]; refine le_of_sq_le_sq ?_ (norm_nonneg _)
  --> t : nr h k ≤ nr h (k - l) + nr h l
  --> ⊢ ‖h • vec (rp l) - (58 / nr h k) • h • vec (rp k)‖ ^ 2 ≤ ‖h • vec (rp l) - h • vec (rp k)‖ ^ 2
  have i := real_inner_le_norm (h • vec (rp l)) (h • vec (rp k))
  --> i : inner ℝ (h • vec (rp l)) (h • vec (rp k)) ≤ ‖h • vec (rp l)‖ * ‖h • vec (rp k)‖
  rw [norm_sub_sq_real, norm_sub_sq_real, n, inner_smul_right]; simp only [← nr_eq hp] at i ⊢; grw [m.le] at i
  --> i : inner ℝ (h • vec (rp l)) (h • vec (rp k)) ≤ 58 * nr h k
  --> ⊢ nr h l ^ 2 - 2 * (58 / nr h k * inner ℝ (h • vec (rp l)) (h • vec (rp k))) + 58 ^ 2 ≤ nr h l ^ 2 - 2 * inner ℝ (h • vec (rp l)) (h • vec (rp k)) + nr h k ^ 2
  field_simp; /-> ⊢ nr h l ^ 2 * nr h k - 2 * 58 * … + 58 ^ 2 * nr h k ≤ nr h k * (… + nr h k ^ 2) -/ linarith only [mul_le_mul_of_nonneg_right i (show 0 ≤ nr h k - 58 by linarith), mul_nonneg kp.le (sq_nonneg (nr h k - 58))]
def vl (x : ℝ) : ℝ := (x - 1e-9)^3 / (6 * π^2) / 1.000000001
def vu (x : ℝ) : ℝ := 1.000000001 * ((x + 1e-9)^3 / (6 * π^2))
def sb (J : ℕ) (F : ℕ → ℝ) : ℝ := ∑ j ∈ range J, max ((F j - F (j + 1)) * vl ((j + 1) / 250)) ((F j - F (j + 1)) * vu ((j + 1) / 250))
lemma sb_eq {J F} (h : F J ≤ 0) (T) : sb J F = abelB J F (fun j => vl ((j + 1) / 250)) (fun j => vu ((j + 1) / 250)) T := by simp [sb, abelB, h]
lemma SB.mk (F : ℕ → ℝ) (z : F 14500 ≤ 0) : SB (fun r => F (bn r)) (sb 14500 F) := by
  intro h hp hd K _ hK
  --> h : ℝ;  hp : h > 0;  hd : h ≤ d0;  K : ℕ;  hK : 1000 ≤ h * ↑K
  --> ⊢ ∑ l, vv h * (fun r => F (bn r)) (nr h l) ≤ sb 14500 F
  refine le_trans (abel_le _ _ _ (fun l => bn (nr h l)) _ _ _ _ _ (fun _ => by unfold vv; positivity) (fun l => min_le_right _ _) (fun l _ => le_rfl) (fun j hj => ?_) le_rfl) (sb_eq z _).ge
  --> j : ℕ;  hj : j < 14500
  --> ⊢ vl ((↑j + 1) / 250) ≤ ∑ i with bn (nr h i) ≤ j, vv h ∧ ∑ i with bn (nr h i) ≤ j, vv h ≤ vu ((↑j + 1) / 250)
  have e (l : Gm K) : bn (nr h l) ≤ j ↔ nr h l < (j + 1) / 250 := by rw [← Nat.lt_succ_iff, bn_iff (nr_nn hp l) hj, lt_div_iff₀' (by simp)]; /-> ⊢ 250 * nr h l < ↑j.succ ↔ 250 * nr h l < ↑j + 1 -/ simp
  have := ballG hp hd hK slow1 (η := 1e-9) (R := (j + 1) / 250) le_rfl 0 (by simp) (by have : j + 1 ≤ 14500 := hj; rify at this; /-> this : ↑j + 1 ≤ 14500  ⊢ (↑j + 1) / 250 ≤ 58 -/ linarith)
  --> this : BI (fun x => 1) 0 ((↑j + 1) / 250 - 1e-9) / 1.000000001 ≤ ∑ l with nr h l < (↑j + 1) / 250, 1 * vv h ∧ ∑ l with nr h l < (↑j + 1) / 250, 1 * vv h ≤ 1.000000001 * BI (fun x => 1) 0 ((↑j + 1) / 250 + 1e-9)
  rw [BI_one (by linarith [j.cast_nonneg (α := ℝ)]), BI_one (by positivity)] at this
  --> this : ((↑j + 1) / 250 - 1e-9) ^ 3 / (6 * π ^ 2) / 1.000000001 ≤ … ∧ … ≤ 1.000000001 * (((↑j + 1) / 250 + 1e-9) ^ 3 / (6 * π ^ 2))
  simpa only [e, one_mul, vl, vu] using this
lemma Minor.mk {Δ : ℝ} (p : 0 < Δ) {zm : ℕ} (g c L μ : ℕ → ℝ) (hz : 59 + 1.74 * Δ ≤ Δ * √zm) (l0 : L 14500 = 0 ∧ μ 14500 = 0)
    (h : ∀ b < 14501, ∀ z < zm + 1, Δ * √(z : ℕ) < (b : ℕ) / 250 - 1.74 * Δ ∨ (b < 14500 ∧ (b + 1) / 250 + 1.74 * Δ < Δ * √z) ∨
      g z ≤ c b - |μ b| * (Δ * √z - b / 250) + L b * (Δ^2 * z - (b / 250)^2) - max 0 (L b) * (0.75 * Δ^2 + 1 / 62500) - max 0 (L b * b / 125 - |μ b|) / 250) : Minor Δ (fun z => g (min z zm)) fun r => c (bn r) := by
  refine fun r rp => ⟨L (bn r), μ (bn r), fun z e x x1 x2 => ?_⟩
  --> r : ℝ;  rp : r ≥ 0;  z : ℕ;  e : |Δ * √↑z - r| ≤ 1.74 * Δ;  x : ℝ;  x1 : r ^ 2 ≤ x
  --> x2 : x ≤ r ^ 2 + 0.75 * Δ ^ 2
  --> ⊢ (fun z => g (min z zm)) z ≤ (fun r => c (bn r)) r - |μ (bn r)| * (Δ * √↑z - r) + L (bn r) * (Δ ^ 2 * ↑z - x)
  obtain ⟨e1, e2⟩ := abs_le.1 e
  --> e1 : -(1.74 * Δ) ≤ Δ * √↑z - r;  e2 : Δ * √↑z - r ≤ 1.74 * Δ
  obtain ⟨b1, b2⟩ := bn_b rp
  --> b1 : ↑(bn r) ≤ 250 * r;  b2 : bn r ≠ 14500 → 250 * r < ↑(bn r) + 1
  have h := h _ (bn_lt r) (min z zm) (by omega)
  --> h : Δ * √↑(min z zm) < ↑(bn r) / 250 - 1.74 * Δ ∨ bn r < 14500 ∧ (↑(bn r) + 1) / 250 + 1.74 * Δ < Δ * √↑(min z zm) ∨ g (min z zm) ≤ c (bn r) - |μ (bn r)| * (Δ * √↑(min z zm) - ↑(bn r) / 250) + L (bn r) * (Δ ^ 2 * ↑(min z zm) - (↑(bn r) / 250) ^ 2) - max 0 (L (bn r)) * (0.75 * Δ ^ 2 + 1 / 62500) - max 0 (L (bn r) * ↑(bn r) / 125 - |μ (bn r)|) / 250
  dsimp only
  --> ⊢ g (min z zm) ≤ c (bn r) - |μ (bn r)| * (Δ * √↑z - r) + L (bn r) * (Δ ^ 2 * ↑z - x)
  by_cases k : bn r = 14500
  --> k : bn r = 14500
  · simp only [k, l0, abs_zero, zero_div, sub_zero, max_self, zero_mul, lt_irrefl, false_and, false_or, and_self] at h b1 ⊢
    --> h : Δ * √↑(min z zm) < ↑14500 / 250 - 1.74 * Δ ∨ g (min z zm) ≤ c 14500 + 0;  b1 : ↑14500 ≤ 250 * r
    --> ⊢ g (min z zm) ≤ c 14500 + 0
    refine h.resolve_left ?_; push_cast at b1
    --> b1 : 14500 ≤ 250 * r  ⊢ ¬Δ * √↑(min z zm) < ↑14500 / 250 - 1.74 * Δ
    rcases min_choice z zm with m | m <;> rw [m] <;> push_cast <;> linarith
  --> k : ¬bn r = 14500
  specialize b2 k
  --> b2 : 250 * r < ↑(bn r) + 1
  have b3 := bn_lt r; rify at b3
  --> b3 : ↑(bn r) < 14501
  rw [min_eq_left (by by_contra! m; grw [m.le] at hz; linarith)] at h ⊢
  --> h : Δ * √↑z < ↑(bn r) / 250 - 1.74 * Δ ∨ bn r < 14500 ∧ (↑(bn r) + 1) / 250 + 1.74 * Δ < Δ * √↑z ∨ g z ≤ c (bn r) - |μ (bn r)| * (Δ * √↑z - ↑(bn r) / 250) + L (bn r) * (Δ ^ 2 * ↑z - (↑(bn r) / 250) ^ 2) - … - …
  --> ⊢ g z ≤ c (bn r) - |μ (bn r)| * (Δ * √↑z - r) + L (bn r) * (Δ ^ 2 * ↑z - x)
  rcases h with h | ⟨-, h⟩ | h; linarith; /-> h : (↑(bn r) + 1) / 250 + 1.74 * Δ < Δ * √↑z -/ linarith
  --> h : g z ≤ c (bn r) - |μ (bn r)| * (Δ * √↑z - ↑(bn r) / 250) + L (bn r) * (Δ ^ 2 * ↑z - (↑(bn r) / 250) ^ 2) - max 0 (L (bn r)) * (0.75 * Δ ^ 2 + 1 / 62500) - max 0 (L (bn r) * ↑(bn r) / 125 - |μ (bn r)|) / 250
  generalize bn r = b at *
  --> b : ℕ;  b1 : ↑b ≤ 250 * r;  b2 : 250 * r < ↑b + 1;  k : ¬b = 14500;  b3 : ↑b < 14501
  --> h : g z ≤ c b - |μ b| * (Δ * √↑z - ↑b / 250) + L b * (Δ ^ 2 * ↑z - (↑b / 250) ^ 2) - max 0 (L b) * (0.75 * Δ ^ 2 + 1 / 62500) - max 0 (L b * ↑b / 125 - |μ b|) / 250
  --> ⊢ g z ≤ c b - |μ b| * (Δ * √↑z - r) + L b * (Δ ^ 2 * ↑z - x)
  have a (l d e : ℝ) (p : 0 ≤ d) (q : d ≤ e) : l * d ≤ max 0 l * e := mul_le_mul (le_max_right _ _) q p (le_max_left _ _)
  linarith only [h, a (L b) (x - r^2 + (r - b / 250)^2) (0.75 * Δ^2 + 1 / 62500) (by linarith only [x1, sq_nonneg (r - b / 250)]) (by nlinarith only [x2, b1, b2]),
    a (L b * b / 125 - |μ b|) (r - b / 250) (1 / 250) (by linarith only [b1]) (by linarith only [b2])]
def cnd (B : ℝ) (n : ℕ) (u d lo up : ℕ → ℝ) : ℝ := ∑ i ∈ range n, min (d i * lo i) (d i * up i) - B * (∑ i ∈ range n, |u i| * up i)^2 / 2
lemma Kap.cond (κ : Kap) {B} (Bp : 0 ≤ B) (u d : ℕ → ℝ)
    (h : ∀ j < 1000000, 0 ≤ cnd B κ.n u d (fun i => Bh (κ.k i) (κ.k (i + 1)) ((((j : ℕ) + 1) / 2000)^2)) fun i => Bh (κ.k i) (κ.k (i + 1)) ((j / 2000)^2))
    (h2 : 0 ≤ cnd B κ.n u d (fun i => Bh (κ.k i) (κ.k (i + 1)) 250000) fun i => 4 * π * (κ.k (i + 1)^2 - κ.k i^2) / 250000^4) {q} (qp : 0 ≤ q) : B * κ.H u q^2 / 2 ≤ κ.H d q := by
  have key {lo up : ℕ → ℝ} (t : ℝ) (t1 : 1 ≤ t) (h : 0 ≤ cnd B κ.n u d lo up) (e : ∀ i, lo i ≤ t * Bh (κ.k i) (κ.k (i + 1)) q ∧ t * Bh (κ.k i) (κ.k (i + 1)) q ≤ up i) : B * κ.H u q^2 / 2 ≤ κ.H d q := by
    have tp : 0 < t := by linarith
    have a : ∑ i ∈ range κ.n, min (d i * lo i) (d i * up i) ≤ t * κ.H d q := by
      rw [H, mx, mul_sum]; /-> ⊢ ∑ i ∈ range κ.n, min (d i * lo i) (d i * up i) ≤ ∑ i ∈ range κ.n, t * (d i * Bh (κ.k i) (κ.k (i + 1)) q) -/ refine sum_le_sum fun i _ => min_le_iff.2 ((le_total 0 (d i)).imp ?_ ?_) <;> intro s <;> nlinarith only [s, e i]
    have b : |t * κ.H u q| ≤ ∑ i ∈ range κ.n, |u i| * up i := by
      grw [H, mx, mul_sum, abs_sum_le_sum_abs]; refine sum_le_sum fun i _ => ?_
      --> i : ℕ;  x✝ : i ∈ range κ.n  ⊢ |t * (u i * Bh (κ.k i) (κ.k (i + 1)) q)| ≤ |u i| * up i
      grw [mul_left_comm, abs_mul, abs_of_nonneg (mul_nonneg tp.le (Bh_nn (κ.p i) (κ.s i) q)), (e i).2]
    grw [cnd, a, ← b, sq_abs] at h; refine le_of_mul_le_mul_left ?_ tp
    --> h : 0 ≤ t * κ.H d q - B * (t * κ.H u q) ^ 2 / 2  ⊢ t * (B * κ.H u q ^ 2 / 2) ≤ t * κ.H d q
    linarith only [h, mul_le_mul_of_nonneg_left t1 (show 0 ≤ B * t * κ.H u q^2 by positivity)]
  rcases lt_or_ge q 250000 with k | k
  --> k : q < 250000
  · have s : √q < 500 := by rw [sqrt_lt' (by simp)]; /-> ⊢ q < 500 ^ 2 -/ linarith
    refine key 1 le_rfl (h ⌊2000 * √q⌋₊ (by rw [Nat.floor_lt (by positivity)]; push_cast; linarith)) fun i => ?_
    --> i : ℕ
    --> ⊢ Bh (κ.k i) (κ.k (i + 1)) (((↑⌊2000 * √q⌋₊ + 1) / 2000) ^ 2) ≤ 1 * Bh (κ.k i) (κ.k (i + 1)) q ∧ 1 * Bh (κ.k i) (κ.k (i + 1)) q ≤ Bh (κ.k i) (κ.k (i + 1)) ((↑⌊2000 * √q⌋₊ / 2000) ^ 2)
    rw [one_mul]; constructor <;> refine (slowB (κ.ge i) (κ.s i)).a _ _ (by positivity) ?_
    --> ⊢ q ≤ ((↑⌊2000 * √q⌋₊ + 1) / 2000) ^ 2
    · grw [← (Nat.lt_floor_add_one _).le]; /-> ⊢ q ≤ (2000 * √q / 2000) ^ 2 -/ simp [qp]
    --> ⊢ (↑⌊2000 * √q⌋₊ / 2000) ^ 2 ≤ q
    · grw [Nat.floor_le (by positivity)]; /-> ⊢ (2000 * √q / 2000) ^ 2 ≤ q -/ simp [qp]
  --> k : 250000 ≤ q
  refine key (q^4 / 250000^4) (by grw [← k]; simp) h2 fun i => ?_
  --> i : ℕ
  --> ⊢ Bh (κ.k i) (κ.k (i + 1)) 250000 ≤ q ^ 4 / 250000 ^ 4 * Bh (κ.k i) (κ.k (i + 1)) q ∧ q ^ 4 / 250000 ^ 4 * Bh (κ.k i) (κ.k (i + 1)) q ≤ 4 * π * (κ.k (i + 1) ^ 2 - κ.k i ^ 2) / 250000 ^ 4
  have a := κ.p i; have b := κ.p (i + 1); have c : 0 ≤ κ.k (i + 1)^2 - κ.k i^2 := by nlinarith [κ.s i]
  --> a : 0 < κ.k i;  b : 0 < κ.k (i + 1)
  have e {q} (p : 250000 ≤ q) : q^4 / 250000^4 * Bh (κ.k i) (κ.k (i + 1)) q = 4 * π * (κ.k (i + 1)^2 - κ.k i^2) / 250000^4 / ((1 + (κ.k i / q)^2) * (1 + (κ.k (i + 1) / q)^2)) := by rw [Bh_eq a (κ.s i)]; /-> ⊢ q ^ 4 / 250000 ^ 4 * (… / ((q ^ 2 + κ.k i ^ 2) * (q ^ 2 + κ.k (i + 1) ^ 2))) = 4 * π * (κ.k (i + 1) ^ 2 - κ.k i ^ 2) / 250000 ^ 4 / … -/ field_simp
  rw [e k]; constructor
  --> ⊢ Bh (κ.k i) (κ.k (i + 1)) 250000 ≤ … / ((1 + (κ.k i / q) ^ 2) * (1 + (κ.k (i + 1) / q) ^ 2))
  · refine le_trans (by simp) ((e le_rfl).trans_le ?_); /-> ⊢ … / ((1 + (κ.k i / 250000) ^ 2) * (1 + (κ.k (i + 1) / 250000) ^ 2)) ≤ 4 * π * (κ.k (i + 1) ^ 2 - κ.k i ^ 2) / 250000 ^ 4 / … -/ gcongr
  --> ⊢ … / ((1 + (κ.k i / q) ^ 2) * (1 + (κ.k (i + 1) / q) ^ 2)) ≤ 4 * π * (κ.k (i + 1) ^ 2 - κ.k i ^ 2) / 250000 ^ 4
  · exact div_le_self (by positivity) (one_le_mul_of_one_le_of_one_le (by simp [sq_nonneg]) (by simp [sq_nonneg]))
lemma Kap.tail (κ : Kap) {u} (o : κ.OK u) (s : Finset Z3) : ∑ G ∈ s, κ.H u (gg * ‖vec G‖) ≤ ∑ G ∈ bx 200, κ.H u (gg * √(n2 G)) + (κ.mx u fun _ l => 4 * π * l^2 / gg^4) * (24 / 200) := by
  have := ggp
  --> this : 0 < gg
  simp only [n2_sqrt]
  --> ⊢ ∑ G ∈ s, κ.H u (gg * ‖vec G‖) ≤ ∑ G ∈ bx 200, κ.H u (gg * ‖vec G‖) + …
  refine tail_le (R := 200) (by simp) (sum_nonneg fun i k => mul_nonneg (o.1 i k) (by positivity)) (fun _ => (κ.slow o).nn _) (fun m k => ?_) s
  --> m : Z3;  k : m ∉ bx 200
  --> ⊢ κ.H u (gg * ‖vec m‖) ≤ (∑ i ∈ range κ.n, u i * (fun x l => 4 * π * l ^ 2 / gg ^ 4) (κ.k i) (κ.k (i + 1))) * (1 / ‖vec m‖ ^ 4)
  have : 0 < ‖vec m‖ := lt_of_lt_of_le (by positivity) (nbx k)
  simp only [H, mx, sum_mul]; refine sum_le_sum fun i k => ?_
  --> i : ℕ;  k : i ∈ range κ.n
  --> ⊢ u i * Bh (κ.k i) (κ.k (i + 1)) (gg * ‖vec m‖) ≤ u i * (4 * π * κ.k (i + 1) ^ 2 / gg ^ 4) * (1 / ‖vec m‖ ^ 4)
  rw [mul_assoc]; refine mul_le_mul_of_nonneg_left ?_ (o.1 i k)
  --> ⊢ Bh (κ.k i) (κ.k (i + 1)) (gg * ‖vec m‖) ≤ 4 * π * κ.k (i + 1) ^ 2 / gg ^ 4 * (1 / ‖vec m‖ ^ 4)
  trans 4 * π * (κ.k (i + 1)^2 - 0) / (((gg * ‖vec m‖)^2 + 0) * ((gg * ‖vec m‖)^2 + 0))
  --> ⊢ … ≤ 4 * π * (κ.k (i + 1) ^ 2 - 0) / (((gg * ‖vec m‖) ^ 2 + 0) * ((gg * ‖vec m‖) ^ 2 + 0))
  · rw [Bh_eq (κ.p i) (κ.s i)]; /-> ⊢ 4 * π * (κ.k (i + 1) ^ 2 - κ.k i ^ 2) / (((gg * ‖vec m‖) ^ 2 + κ.k i ^ 2) * ((gg * ‖vec m‖) ^ 2 + κ.k (i + 1) ^ 2)) ≤ … -/ gcongr <;> first | positivity | (rw [sub_zero]; positivity)
  --> ⊢ 4 * π * (κ.k (i + 1) ^ 2 - 0) / (((gg * ‖vec m‖) ^ 2 + 0) * ((gg * ‖vec m‖) ^ 2 + 0)) ≤ …
  · apply le_of_eq; /-> ⊢ 4 * π * (κ.k (i + 1) ^ 2 - 0) / (((gg * ‖vec m‖) ^ 2 + 0) * ((gg * ‖vec m‖) ^ 2 + 0)) = 4 * π * κ.k (i + 1) ^ 2 / gg ^ 4 * (1 / ‖vec m‖ ^ 4) -/ ring
def qq (t : ℝ) : ℝ := exp (-(gg^2 / (4 * t^2)))
def pp (t : ℝ) : ℝ := exp (-(0.0225 * t^2))
lemma qq_b {t} (h : 0 < t) : 0 < qq t ∧ qq t^3 < 1 := ⟨exp_pos _, pow_lt_one₀ (exp_pos _).le (by have := ggp; simp [qq]; positivity) (by simp)⟩
lemma pp_b {t} (h : 0 < t) : 0 < pp t ∧ pp t^8 < 1 := ⟨exp_pos _, pow_lt_one₀ (exp_pos _).le (by simp [pp]; positivity) (by simp)⟩
lemma th_half {t} (h : 0 < t) : th 0.3 t 0.15 ≤ 2 * pp t / (1 - pp t^8) := by
  obtain ⟨a, b⟩ := pp_b h
  --> a : 0 < pp t;  b : pp t ^ 8 < 1
  refine hasSum_le (fun n => ?_) (th_real (by norm_num) h _).nat_add_neg_add_one ((hasSum_geometric_of_lt_one (by positivity) b).mul_left (2 * pp t))
  --> n : ℕ
  --> ⊢ rexp (-(t ^ 2 * (0.15 + 0.3 * ↑↑n) ^ 2)) + rexp (-(t ^ 2 * (0.15 + 0.3 * ↑(-(↑n + 1))) ^ 2)) ≤ 2 * pp t * (pp t ^ 8) ^ n
  have : (n : ℝ) ≤ n^2 := by norm_cast; /-> ⊢ n ≤ n ^ 2 -/ nlinarith
  rw [mul_assoc, two_mul]; simp only [pp, ← exp_nat_mul, ← exp_add]; push_cast
  --> ⊢ rexp (-(t ^ 2 * (0.15 + 0.3 * ↑n) ^ 2)) + rexp (-(t ^ 2 * (0.15 + 0.3 * -(↑n + 1)) ^ 2)) ≤ rexp (-(225e-4 * t ^ 2) + ↑n * (8 * -(225e-4 * t ^ 2))) + rexp (-(225e-4 * t ^ 2) + ↑n * (8 * -(225e-4 * t ^ 2)))
  gcongr exp ?_ + exp ?_ <;> linarith [mul_le_mul_of_nonneg_left this (sq_nonneg t)]
lemma th_diff {t} (h : 0 < t) (x) : th 0.3 t x - th 0.3 t 0.15 ≤ √π / t / 0.3 * (2 * qq t * (1 + cos (gg * x)) + 4 * qq t^9 / (1 - qq t^3)) := by
  obtain ⟨a, b⟩ := qq_b h
  --> a : 0 < qq t;  b : qq t ^ 3 < 1
  have f (x : ℝ) : HasSum (fun n : ℤ => √π / t / 0.3 * qq t^(n.natAbs^2) * cos (n * (gg * x))) (th 0.3 t x) := by
    refine (Complex.hasSum_re (th_four (l := 0.3) (by norm_num) h x)).congr_fun fun n => ?_
    --> n : ℤ
    --> ⊢ … = (↑√π / ↑t / ↑0.3 * ↑(rexp (-((2 * π / 0.3 * ↑n) ^ 2 / (4 * t ^ 2)))) * Complex.exp (↑(2 * π / 0.3 * ↑n * x) * Complex.I)).re
    simp only [← Complex.ofReal_div, ← Complex.ofReal_mul, Complex.re_ofReal_mul, Complex.exp_ofReal_mul_I_re, qq, ← exp_nat_mul, gg]; simp; /-> ⊢ √π / t / 0.3 * rexp (-(↑n ^ 2 * ((2 * π / 0.3) ^ 2 / (4 * t ^ 2)))) * cos (↑n * (2 * π / 0.3 * x)) = √π / t / 0.3 * rexp … * cos (2 * π / 0.3 * ↑n * x) -/ ring_nf
  have Ap : 0 < √π / t / 0.3 := by positivity
  generalize √π / t / 0.3 = A at *
  --> A : ℝ;  f : ∀ (x : ℝ), HasSum (fun n => A * qq t ^ n.natAbs ^ 2 * cos (↑n * (gg * x))) (th 0.3 t x)
  --> Ap : 0 < A
  --> ⊢ th 0.3 t x - th 0.3 t 0.15 ≤ A * (2 * qq t * (1 + cos (gg * x)) + 4 * qq t ^ 9 / (1 - qq t ^ 3))
  have := hasSum_le (fun n => ?_) ((hasSum_nat_add_iff' 3).2 ((f x).sub (f 0.15)).nat_add_neg) ((hasSum_geometric_of_lt_one (by positivity) b).mul_left (4 * A * qq t^9))
  --> this : th 0.3 t x - th 0.3 t 0.15 + (A * qq t ^ Int.natAbs 0 ^ 2 * cos (↑0 * (gg * x)) - A * qq t ^ Int.natAbs 0 ^ 2 * cos (↑0 * (gg * 0.15))) - ∑ i ∈ range 3, (A * qq t ^ (↑i).natAbs ^ 2 * cos (↑↑i * (gg * x)) - A * qq t ^ (↑i).natAbs ^ 2 * cos (↑↑i * (gg * 0.15)) + (A * qq t ^ (-↑i).natAbs ^ 2 * cos (↑(-↑i) * (gg * x)) - A * qq t ^ (-↑i).natAbs ^ 2 * cos (↑(-↑i) * (gg * 0.15)))) ≤ 4 * A * qq t ^ 9 * (1 - qq t ^ 3)⁻¹
  · simp [show gg * 0.15 = π by unfold gg; ring, sum_range_succ] at this
    --> this : th 0.3 t x ≤ 4 * A * qq t ^ 9 * (1 - qq t ^ 3)⁻¹ + (A * qq t * cos (gg * x) + A * qq t + (A * qq t * cos (gg * x) + A * qq t) + (A * qq t ^ 4 * cos (2 * (gg * x)) - A * qq t ^ 4 + (A * qq t ^ 4 * cos (2 * (gg * x)) - A * qq t ^ 4))) + th 0.3 t 0.15
    rw [div_eq_mul_inv]; /-> ⊢ th 0.3 t x - th 0.3 t 0.15 ≤ A * (2 * qq t * (1 + cos (gg * x)) + 4 * qq t ^ 9 * (1 - qq t ^ 3)⁻¹) -/ linarith only [this, mul_le_mul_of_nonneg_left (cos_le_one (2 * (gg * x))) (show 0 ≤ A * qq t^4 by positivity)]
  --> n : ℕ
  --> ⊢ A * qq t ^ (↑(n + 3)).natAbs ^ 2 * cos (↑↑(n + 3) * (gg * x)) - A * qq t ^ (↑(n + 3)).natAbs ^ 2 * cos (↑↑(n + 3) * (gg * 0.15)) + (A * qq t ^ (-↑(n + 3)).natAbs ^ 2 * cos (↑(-↑(n + 3)) * (gg * x)) - A * qq t ^ (-↑(n + 3)).natAbs ^ 2 * cos (↑(-↑(n + 3)) * (gg * 0.15))) ≤ 4 * A * qq t ^ 9 * (qq t ^ 3) ^ n
  simp only [Int.natAbs_neg, Int.natAbs_natCast, Int.cast_neg, neg_mul, cos_neg, ← mul_sub, ← two_mul]
  --> ⊢ 2 * (A * qq t ^ (n + 3) ^ 2 * (cos (↑↑(n + 3) * (gg * x)) - cos (↑↑(n + 3) * (gg * 0.15)))) ≤ 4 * A * qq t ^ 9 * (qq t ^ 3) ^ n
  trans 2 * (A * qq t^((n + 3)^2) * (1 - -1))
  --> ⊢ … ≤ 2 * (A * qq t ^ (n + 3) ^ 2 * (1 - -1))
  · gcongr; exact cos_le_one _; /-> ⊢ -1 ≤ cos (↑↑(n + 3) * (gg * 0.15)) -/ exact neg_one_le_cos _
  --> ⊢ 2 * (A * qq t ^ (n + 3) ^ 2 * (1 - -1)) ≤ 4 * A * qq t ^ 9 * (qq t ^ 3) ^ n
  norm_num1; grw [pow_le_pow_of_le_one a.le ((pow_le_one_iff_of_nonneg a.le (by simp)).1 b.le) (show 9 + 3 * n ≤ (n + 3)^2 by nlinarith only [])]; apply le_of_eq; /-> ⊢ 2 * (A * qq t ^ (9 + 3 * n) * 2) = 4 * A * qq t ^ 9 * (qq t ^ 3) ^ n -/ ring
def f1 (a b : ℝ) : ℝ := 160 / 3 / a * qq b * (pp a / (1 - pp a^8))^2
def f2 (b : ℝ) : ℝ := 2 * qq b^8 / (1 - qq b^3)
lemma ex6 {x : ℝ} (h : 0 < x) : exp (-x) ≤ 720 / x^6 := by grw [exp_neg, ← pow_div_factorial_le_exp x h.le 6]; /-> ⊢ (x ^ 6 / ↑(Nat.factorial 6))⁻¹ ≤ 720 / x ^ 6 -/ simp [Nat.factorial]
lemma ex1 {x : ℝ} (h : 0 ≤ x) (k : x ≤ 0.25) : exp (-x) ≤ 1 - 0.8 * x := by grw [exp_neg, ← add_one_le_exp]; field_simp; /-> ⊢ 1 ≤ (x + 1) * (1 - x * 0.8) -/ nlinarith
lemma f_out {t} (h : 0 < t) (k : t ≤ 1 ∨ 41 ≤ t) : f1 t t * (2 + f2 t) ≤ 1e-5 * exp (-0.1^2 * t^2) := by
  obtain ⟨a, b⟩ := qq_b h; obtain ⟨c, d⟩ := pp_b h
  --> a : 0 < qq t;  b : qq t ^ 3 < 1;  c : 0 < pp t;  d : pp t ^ 8 < 1
  rw [← sub_pos] at b d
  --> b : 0 < 1 - qq t ^ 3;  d : 0 < 1 - pp t ^ 8
  have q : qq t ≤ exp (-(100 / t^2)) := by unfold qq gg; grw [← pi_gt_three.le]; apply le_of_eq; congr 2; /-> ⊢ (2 * 3 / 0.3) ^ 2 / (4 * t ^ 2) = 100 / t ^ 2 -/ ring
  have p1 : pp t ≤ 1 := by simp [pp]; /-> ⊢ 0 ≤ 225e-4 * t ^ 2 -/ positivity
  unfold f1 f2
  --> ⊢ 160 / 3 / t * qq t * (pp t / (1 - pp t ^ 8)) ^ 2 * (2 + 2 * qq t ^ 8 / (1 - qq t ^ 3)) ≤ 1e-5 * rexp (-0.1 ^ 2 * t ^ 2)
  rcases k with k | k
  --> k : t ≤ 1
  · grw [ex6 (by positivity)] at q
    --> q : qq t ≤ 720 / (100 / t ^ 2) ^ 6
    have e : 0.144 * t^2 ≤ 1 - pp t^8 := by rw [pp, ← exp_nat_mul, mul_neg]; grw [ex1 (by positivity) (by push_cast; nlinarith)]; push_cast; /-> ⊢ 0.144 * t ^ 2 ≤ 1 - (1 - 0.8 * (8 * (225e-4 * t ^ 2))) -/ linarith
    have q2 : qq t ≤ 1 / 2 := by grw [q, k]; /-> ⊢ 720 / (100 / 1 ^ 2) ^ 6 ≤ 1 / 2 -/ norm_num
    have f : 2 * qq t^8 / (1 - qq t^3) ≤ 1 := by rw [div_le_one b, le_sub_iff_add_le]; grw [q2]; /-> ⊢ 2 * (1 / 2) ^ 8 + (1 / 2) ^ 3 ≤ 1 -/ norm_num
    have g : 0.99 ≤ exp (-0.1^2 * t^2) := by grw [← add_one_le_exp]; /-> ⊢ 0.99 ≤ -0.1 ^ 2 * t ^ 2 + 1 -/ nlinarith only [h, k]
    grw [f, ← e, ← g, p1, q]; field_simp; grw [k]; /-> ⊢ 160 * 1 ^ 7 * 720 * (2 + 1) ≤ 3 * 100 ^ 6 * 0.144 ^ 2 * 1e-5 * 0.99 -/ norm_num
  --> k : 41 ≤ t
  have e : 0.9 ≤ 1 - pp t^8 := by unfold pp; grw [← k, ex6 (by norm_num)]; /-> ⊢ 0.9 ≤ 1 - (720 / (225e-4 * 41 ^ 2) ^ 6) ^ 8 -/ norm_num
  have f : 240 / t^2 ≤ 1 - qq t^3 := by grw [q, ← exp_nat_mul, mul_neg, ex1 (by positivity) (by grw [← k]; norm_num)]; apply le_of_eq; push_cast; /-> ⊢ 240 / t ^ 2 = 1 - (1 - 0.8 * (3 * (100 / t ^ 2))) -/ ring
  have q1 : qq t ≤ 1 := by simp [qq]; /-> ⊢ 0 ≤ gg ^ 2 / (4 * t ^ 2) -/ positivity
  have g : 2 + 2 * qq t^8 / (1 - qq t^3) ≤ t^2 / 100 := by grw [← f, q1]; field_simp; /-> ⊢ 2 * (240 + t ^ 2) * 100 ≤ 240 * t ^ 2 -/ nlinarith only [k]
  grw [g, ← e, q1, div_pow, show pp t^2 = exp (-(0.035 * t^2)) * exp (-0.1^2 * t^2) by rw [sq, pp, ← exp_add, ← exp_add]; congr 1; ring, ex6 (x := 0.035 * t^2) (by positivity)]
  --> ⊢ 160 / 3 / t * 1 * (720 / (35e-3 * t ^ 2) ^ 6 * rexp (-0.1 ^ 2 * t ^ 2) / 0.9 ^ 2) * (t ^ 2 / 100) ≤ 1e-5 * rexp (-0.1 ^ 2 * t ^ 2)
  field_simp; grw [← k]; /-> ⊢ 160 * 720 ≤ 3 * 41 ^ 11 * 35e-3 ^ 6 * 0.9 ^ 2 * 100 * 1e-5 -/ norm_num
def tg1 (j : ℕ) : ℝ := 1 + j / 10000
lemma mad_diff {u} (h1 : u 1 = 0) (h2 : u 2 = 0) : Mad (tau u) - Mad (tau 0) ≤
    ((1 + cos (gg * (0.15 + u 0))) * ∑ j ∈ range 400000, f1 (tg1 j) (tg1 (j + 1)) + ∑ j ∈ range 400000, f1 (tg1 j) (tg1 (j + 1)) * f2 (tg1 (j + 1))) / 10000 + 1e-4 := by
  have c0 : 0 ≤ 1 + cos (gg * (0.15 + u 0)) := by linarith [neg_one_le_cos (gg * (0.15 + u 0))]
  have c2 : 1 + cos (gg * (0.15 + u 0)) ≤ 2 := by linarith [cos_le_one (gg * (0.15 + u 0))]
  have tp (j : ℕ) : 0 < tg1 j := by unfold tg1; /-> ⊢ 0 < 1 + ↑j / 10000 -/ positivity
  have i (j : ℕ) : HI mt ((Set.Icc (tg1 j) (tg1 (j + 1))).indicator 1) (1 / 10000) := HI.ind measurableSet_Icc (by simp) (by
    --> j : ℕ  ⊢ mt (Set.Icc (tg1 j) (tg1 (j + 1))) = ENNReal.ofReal (1 / 10000)
    rw [Measure.restrict_eq_self, volume_Icc]; congr 1; simp [tg1]; /-> ⊢ (↑j + 1) / 10000 - ↑j / 10000 = 10000⁻¹ -/ ring
    --> ⊢ Set.Icc (tg1 j) (tg1 (j + 1)) ⊆ Set.Ioi 0
    exact fun t k => (tp j).trans_le k.1)
  obtain ⟨J, hJ⟩ : ∃ J, J = 400000 := ⟨_, rfl⟩
  rw [← hJ]
  --> ⊢ Mad (tau u) - Mad (tau 0) ≤ ((1 + cos (gg * (0.15 + u 0))) * ∑ j ∈ range J, f1 (tg1 j) (tg1 (j + 1)) + ∑ j ∈ range J, …) / 10000 + 1e-4
  refine (((Mad_hi (off h1)).sub (Mad_hi (off (u := 0) rfl))).le_ae ((HI.sum (range J) fun j _ => (i j).mul (f1 (tg1 j) (tg1 (j + 1)) * (1 + cos (gg * (0.15 + u 0)) + f2 (tg1 (j + 1))))).add ((gauss1 (r := 0.1) (by norm_num)).mul 1e-5)) (aet fun t h => ?_)).trans
    (add_le_add (le_of_eq (by sin1; sring)) (by grw [show √π ≤ 2 by norm_num [sqrt_le_iff, pi_le_four]]; /-> ⊢ 1e-5 * (2 / 0.1 / 2) ≤ 1e-4 -/ norm_num))
  --> t : ℝ;  h : 0 < t
  --> ⊢ gw k0 t * Th 0.3 t (tau u) - gw k0 t * Th 0.3 t (tau 0) ≤ ∑ i ∈ range J, f1 (tg1 i) (tg1 (i + 1)) * (1 + cos (gg * (0.15 + u 0)) + f2 (tg1 (i + 1))) * (Set.Icc (tg1 i) (tg1 (i + 1))).indicator 1 t + 1e-5 * rexp (-0.1 ^ 2 * t ^ 2)
  have p1 {a : ℝ} (h : 0 < a) (b : ℝ) : 0 ≤ f1 a b := by unfold f1 qq; /-> ⊢ 0 ≤ 160 / 3 / a * rexp (-(gg ^ 2 / (4 * b ^ 2))) * (pp a / (1 - pp a ^ 8)) ^ 2 -/ positivity
  have p2 {a : ℝ} (h : 0 < a) : 0 ≤ f2 a := by have := sub_pos.2 (qq_b h).2; unfold f2; /-> this : 0 < 1 - qq a ^ 3  ⊢ 0 ≤ 2 * qq a ^ 8 / (1 - qq a ^ 3) -/ positivity
  have a := (qq_b h).1; have b := sub_pos.2 (qq_b h).2; have c := (pp_b h).1; have d := sub_pos.2 (pp_b h).2
  --> a : 0 < qq t;  b : 0 < 1 - qq t ^ 3;  c : 0 < pp t;  d : 0 < 1 - pp t ^ 8
  trans f1 t t * (1 + cos (gg * (0.15 + u 0)) + f2 t)
  --> ⊢ gw k0 t * Th 0.3 t (tau u) - gw k0 t * Th 0.3 t (tau 0) ≤ f1 t t * (1 + cos (gg * (0.15 + u 0)) + f2 t)
  · have : 0 ≤ th 0.3 t 0.15 := tsum_nonneg fun _ => (exp_pos _).le
    have := gw_pos k0 t
    --> this : 0 < gw k0 t
    simp only [Th, tau_ap, h1, h2, Pi.zero_apply, add_zero, ← mul_sub, ← sub_mul]
    --> ⊢ gw k0 t * ((th 0.3 t (0.15 + u 0) - th 0.3 t 0.15) * th 0.3 t 0.15 * th 0.3 t 0.15) ≤ …
    grw [th_diff h, th_half h, th_half h, show gw k0 t ≤ gw 0 t by linarith [gw_sub le_rfl k0p.le t], show gw 0 t = 2 / √π by simp [gw], f1, f2]
    --> ⊢ 2 / √π * (√π / t / 0.3 * (2 * qq t * (1 + cos (gg * (0.15 + u 0))) + 4 * qq t ^ 9 / (1 - qq t ^ 3)) * (2 * pp t / (1 - pp t ^ 8)) * (2 * pp t / (1 - pp t ^ 8))) ≤ 160 / 3 / t * qq t * (pp t / (1 - pp t ^ 8)) ^ 2 * (1 + cos (gg * (0.15 + u 0)) + 2 * qq t ^ 8 / (1 - qq t ^ 3))
    apply le_of_eq; field_simp; /-> ⊢ 2 ^ 3 * (2 * (1 + cos (gg * (0.15 + u 0))) * (1 - qq t ^ 3) + qq t ^ 8 * 4) * 3 = 0.3 * 160 * ((1 + cos (gg * (0.15 + u 0))) * (1 - qq t ^ 3) + 2 * qq t ^ 8) -/ ring
  --> ⊢ f1 t t * (1 + cos (gg * (0.15 + u 0)) + f2 t) ≤ …
  generalize 1 + cos _ = x at *
  --> x : ℝ;  c0 : 0 ≤ x;  c2 : x ≤ 2
  --> ⊢ f1 t t * (x + f2 t) ≤ ∑ i ∈ range J, f1 (tg1 i) (tg1 (i + 1)) * (x + f2 (tg1 (i + 1))) * … + 1e-5 * rexp (-0.1 ^ 2 * t ^ 2)
  have nn (j : ℕ) (_ : j ∈ range J) : 0 ≤ f1 (tg1 j) (tg1 (j + 1)) * (x + f2 (tg1 (j + 1))) * (Set.Icc (tg1 j) (tg1 (j + 1))).indicator 1 t :=
    mul_nonneg (mul_nonneg (p1 (tp _) _) (add_nonneg c0 (p2 (tp _)))) (Set.indicator_nonneg (by simp) _)
  by_cases! k : t ≤ 1 ∨ 41 ≤ t
  --> k : t ≤ 1 ∨ 41 ≤ t
  · have := p1 h t; /-> this : 0 ≤ f1 t t -/ grw [← sum_nonneg nn, c2, f_out h k, zero_add]
  --> k : 1 < t ∧ t < 41
  have z : 0 ≤ 10000 * (t - 1) := by linarith
  obtain ⟨j, m, l, r⟩ : ∃ j ∈ range J, tg1 j ≤ t ∧ t ≤ tg1 (j + 1) := by
    refine ⟨⌊10000 * (t - 1)⌋₊, ?_⟩; simp only [mem_range, Nat.floor_lt z, tg1, hJ]; push_cast
    --> ⊢ 10000 * (t - 1) < 400000 ∧ 1 + ↑⌊10000 * (t - 1)⌋₊ / 10000 ≤ t ∧ t ≤ 1 + (↑⌊10000 * (t - 1)⌋₊ + 1) / 10000
    refine ⟨?_, ?_, ?_⟩ <;> linarith only [k, Nat.floor_le z, Nat.lt_floor_add_one (10000 * (t - 1))]
  refine le_add_of_le_of_nonneg (le_trans ?_ (single_le_sum nn m)) (by positivity)
  --> ⊢ f1 t t * (x + f2 t) ≤ f1 (tg1 j) (tg1 (j + 1)) * (x + f2 (tg1 (j + 1))) * (Set.Icc (tg1 j) (tg1 (j + 1))).indicator 1 t
  rw [Set.indicator_of_mem (Set.mem_Icc.2 ⟨l, r⟩), Pi.one_apply, mul_one]
  --> ⊢ f1 t t * (x + f2 t) ≤ f1 (tg1 j) (tg1 (j + 1)) * (x + f2 (tg1 (j + 1)))
  have := tp j; have := (qq_b (tp (j + 1))).1; have := sub_pos.2 (qq_b (tp (j + 1))).2; have := (pp_b (tp j)).1; have := sub_pos.2 (pp_b (tp j)).2
  --> this✝³ : 0 < tg1 j;  this✝² : 0 < qq (tg1 (j + 1));  this✝¹ : 0 < 1 - qq (tg1 (j + 1)) ^ 3
  --> this✝ : 0 < pp (tg1 j);  this : 0 < 1 - pp (tg1 j) ^ 8
  have : qq t ≤ qq (tg1 (j + 1)) := by unfold qq; /-> ⊢ rexp (-(gg ^ 2 / (4 * t ^ 2))) ≤ rexp (-(gg ^ 2 / (4 * tg1 (j + 1) ^ 2))) -/ gcongr
  have : pp t ≤ pp (tg1 j) := by unfold pp; /-> ⊢ rexp (-(225e-4 * t ^ 2)) ≤ rexp (-(225e-4 * tg1 j ^ 2)) -/ gcongr
  unfold f1 f2; /-> ⊢ 160 / 3 / t * qq t * (pp t / (1 - pp t ^ 8)) ^ 2 * (x + 2 * qq t ^ 8 / (1 - qq t ^ 3)) ≤ 160 / 3 / tg1 j * qq (tg1 (j + 1)) * (pp (tg1 j) / (1 - pp (tg1 j) ^ 8)) ^ 2 * (x + 2 * qq (tg1 (j + 1)) ^ 8 / (1 - qq (tg1 (j + 1)) ^ 3)) -/ gcongr
def oz (R a b c : ℕ) : Z3 := ![a - R, b - R, c - R]
def dd (a b : ℕ) : ℕ := (a - b + (b - a)) * (a - b + (b - a))
lemma dd_eq (a b) : (dd a b : ℤ) = (a - b)^2 := by rcases le_total a b with h | h <;> simp [dd, h] <;> ring
lemma n2_z (m) : (n2 m : ℤ) = m 0^2 + m 1^2 + m 2^2 := by simp [n2, Fin.sum_univ_three]
lemma n2_oz (R a b c) : n2 (oz R a b c) = dd a R + dd b R + dd c R := by zify; /-> ⊢ ↑(n2 (oz R a b c)) = ↑(dd a R) + ↑(dd b R) + ↑(dd c R) -/ simp [n2_z, dd_eq, oz]
lemma n2_oz2 (R a b c S d e f) : n2 (oz R a b c - oz S d e f) = dd (a + S) (d + R) + dd (b + S) (e + R) + dd (c + S) (f + R) := by zify; simp [n2_z, dd_eq, oz]; /-> ⊢ (↑a - ↑R - (↑d - ↑S)) ^ 2 + (↑b - ↑R - (↑e - ↑S)) ^ 2 + (↑c - ↑R - (↑f - ↑S)) ^ 2 = (↑a + ↑S - (↑d + ↑R)) ^ 2 + (↑b + ↑S - (↑e + ↑R)) ^ 2 + (↑c + ↑S - (↑f + ↑R)) ^ 2 -/ ring
lemma n2_0 (m) : n2 m = 0 ↔ m = 0 := by simp [n2, funext_iff]
lemma sum_bx (R) (f : Z3 → ℝ) : ∑ t ∈ bx R, f t = ∑ a ∈ range (2 * R + 1), ∑ b ∈ range (2 * R + 1), ∑ c ∈ range (2 * R + 1), f (oz R a b c) := by
  rw [bx_def, sum_pi3, Int.Icc_eq_finset_map, show ((R : ℤ) + 1 - -R).toNat = 2 * R + 1 by omega]; /-> ⊢ ∑ a ∈ Finset.map (Nat.castEmbedding.trans (addLeftEmbedding (-↑R))) (range (2 * R + 1)), ∑ b ∈ Finset.map (Nat.castEmbedding.trans (addLeftEmbedding (-↑R))) (range (2 * R + 1)), ∑ c ∈ Finset.map (Nat.castEmbedding.trans (addLeftEmbedding (-↑R))) (range (2 * R + 1)), f ![a, b, c] = … -/ simp [oz, neg_add_eq_sub]
lemma ex_bx {R t} (h : t ∈ bx R) : ∃ a < 2 * R + 1, ∃ b < 2 * R + 1, ∃ c < 2 * R + 1, t = oz R a b c := by
  simp only [mem_bx, abs_le] at h; have := h 0; have := h 1; have := h 2
  --> h : ∀ (i : Fin 3), -↑R ≤ t i ∧ t i ≤ ↑R;  this✝¹ : -↑R ≤ t 0 ∧ t 0 ≤ ↑R;  this✝ : -↑R ≤ t 1 ∧ t 1 ≤ ↑R
  --> this : -↑R ≤ t 2 ∧ t 2 ≤ ↑R
  refine ⟨(t 0 + R).toNat, by omega, (t 1 + R).toNat, by omega, (t 2 + R).toNat, by omega, ?_⟩
  --> ⊢ t = oz R (t 0 + ↑R).toNat (t 1 + ↑R).toNat (t 2 + ↑R).toNat
  ext i; /-> i : Fin 3  ⊢ t i = oz R (t 0 + ↑R).toNat (t 1 + ↑R).toNat (t 2 + ↑R).toNat i -/ fin_cases i <;> simp [oz] <;> omega
def ad (a b : ℕ) : ℕ := a - b + (b - a)
def vsum (H : ℕ) (f : ℕ → ℕ → ℕ → ℝ) : ℝ := ∑ a ∈ range (2 * H), ∑ b ∈ range (2 * H), ∑ c ∈ range (2 * H), ∑ d ∈ range 2, ∑ e ∈ range 2, ∑ g ∈ range 2, srt f (ad (a + d) H) (ad (b + e) H) (ad (c + g) H)
lemma vsum_eq (H : ℕ) (f) : ∑ c ∈ cb (-H) H, ∑ e ∈ cb 0 2, srt f ((c + e) 0).natAbs ((c + e) 1).natAbs ((c + e) 2).natAbs = vsum H f := by
  simp only [cb, sum_pi3]; rw [Int.Ico_eq_finset_map, Int.Ico_eq_finset_map, show ((H : ℤ) - -H).toNat = 2 * H by omega]; simp only [sum_map]
  sc a; sc b; sc c; sc d; sc e; sc g; /-> a : ℕ;  x✝⁵ : a ∈ range (2 * H);  b : ℕ;  x✝⁴ : b ∈ range (2 * H);  c : ℕ;  x✝³ : c ∈ range (2 * H);  d : ℕ;  x✝² : d ∈ range 2;  e : ℕ;  x✝¹ : e ∈ range 2;  g : ℕ;  x✝ : g ∈ range 2  ⊢ (long) -/ congr 1 <;> simp [ad] <;> omega
lemma psd_tri {n} {A : ℕ → ℕ → ℝ} (s : ∀ i j, A i j = A j i) (h : ∀ x : ℕ → ℝ, 0 ≤ ∑ i ∈ range n, ∑ j ∈ range n, x i * (if i < j then 0 else if i = j then A i j / 2 else A i j) * x j) (f) : 0 ≤ qf (range n) A f := by
  refine (add_nonneg (h f) (h f)).trans_eq ?_; nth_rw 1 [sum_comm]; sin1; sc i; sc j; rw [s j i]
  --> i : ℕ;  x✝¹ : i ∈ range n;  j : ℕ;  x✝ : j ∈ range n
  --> ⊢ (f j * if j < i then 0 else if j = i then A i j / 2 else A i j) * f i + (f i * if i < j then 0 else if i = j then A i j / 2 else A i j) * f j = A i j * (f i * f j)
  split_ifs <;> first | omega | ring
lemma La_le {H : ℕ} (Hp : 0 < H) (v t : Z3) (h : ∀ i, 0 ≤ v i ∧ v i ≤ H) (c) : La c t ≤ kz (gg / (2 * H)) (n2 (v + (2 * H) • t)) + ((gg / (2 * H))^2 - c) := by
  have e (i : Fin 3) : min ((t i : ℝ)^2) ((t i + 0.5)^2) ≤ (t i + v i / (2 * H))^2 := by
    obtain ⟨a, b⟩ := h i; rify at a b
    --> a : 0 ≤ ↑(v i);  b : ↑(v i) ≤ ↑H
    have a : (0 : ℝ) ≤ v i / (2 * H) := by positivity
    have b : v i / (2 * H) ≤ (0.5 : ℝ) := by field_simp; /-> ⊢ ↑(v i) ≤ 2 * ↑H * 0.5 -/ linarith
    refine min_le_iff.2 ((show 0 ≤ t i ∨ t i ≤ -1 by omega).imp ?_ ?_) <;> intro k <;> rify at k <;> nlinarith only [a, b, k]
  have : 219 ≤ 0.4999995 * gg^2 := by unfold gg; grw [← pi_gt_d2.le]; /-> ⊢ 219 ≤ 0.4999995 * (2 * 3.14 / 0.3) ^ 2 -/ norm_num
  unfold La; grw [e, this]; simp [kz, n2_eq, nsq, Fin.sum_univ_three, add_assoc]; have := ggp; field_simp; /-> this : 0 < gg  ⊢ 0.4999995 * ((↑(t 0) * 2 * ↑H + ↑(v 0)) ^ 2 + ((2 * ↑H * ↑(t 1) + ↑(v 1)) ^ 2 + (2 * ↑H * ↑(t 2) + ↑(v 2)) ^ 2)) ≤ 0.4999995 * ((↑(v 0) + ↑(t 0) * 2 * ↑H) ^ 2 + ((↑(v 1) + 2 * ↑H * ↑(t 1)) ^ 2 + (↑(v 2) + 2 * ↑H * ↑(t 2)) ^ 2) - 0.75) + 1 -/ linarith only []
end W
end
-- Part B2
noncomputable section
open Finset Function Filter Topology MeasureTheory Real
set_option maxHeartbeats 500000
set_option exponentiation.threshold 5000
namespace W
def DB : Finset Z3 := (bx ⌈25 / d0⌉₊).filter fun m => ‖d0 • vec m‖ < 24.8
lemma mem_DB (m) : m ∈ DB ↔ ‖d0 • vec m‖ < 24.8 := by
  rw [DB, mem_filter, and_iff_right_iff_imp, norm_smul_of_nonneg d0p.le]
  --> ⊢ d0 * ‖vec m‖ < 24.8 → m ∈ bx ⌈25 / d0⌉₊
  exact fun h => bx_of (((le_div_iff₀' d0p).2 (by linarith)).trans (Nat.le_ceil _))
lemma Sg_lo (K : Space) (i : ℕ) (a : i ≤ 500 * ‖K‖) (b : 500 * ‖K‖ < i + 1) : bY k0 ((i + 0.5) / 500) (24.8 - 0.0011) / 1.000000001 ≤ Sg DB K := by
  rw [← BI_Y le_rfl (by positivity) (by norm_num)]
  --> ⊢ BI (Yh k0) ((↑i + 0.5) / 500) (24.8 - 11e-4) / 1.000000001 ≤ Sg DB K
  exact ((slowY le_rfl).ball d0p le_rfl (by positivity) (by rw [← le_sub_iff_add_le, abs_le, d0]; constructor <;> linarith) DB _).2 fun m => (mem_DB m).2
lemma Sg_up (K : Space) (i : ℕ) (a : i ≤ 250 * ‖K‖) (b : 250 * ‖K‖ < i + 1) : Sg DB K ≤ 1.000000001 * bY k0 ((i + 0.5) / 250) (24.8 + 0.0021) := by
  rw [← BI_Y le_rfl (by positivity) (by norm_num)]
  --> ⊢ Sg DB K ≤ 1.000000001 * BI (Yh k0) ((↑i + 0.5) / 250) (24.8 + 21e-4)
  exact ((slowY le_rfl).ball d0p le_rfl (by positivity) (by rw [← le_sub_iff_add_le, abs_le, d0]; constructor <;> linarith) DB _).1 fun m h => ((mem_DB m).1 h).le
lemma XX (F : ℕ → ℝ) (h : ∀ i, F i = if i < 6200 then 1.000000001 * bY k0 ((i + 0.5) / 250) (24.8 + 0.0021) else 0) : ∑ m ∈ DB, vv d0 * S2 DB (d0 • vec m) ≤ sb 6200 F := by
  have := d0p
  --> this : 0 < d0
  refine le_trans (abel_le _ _ _ (fun m => min (bn ‖d0 • vec m‖) 6200) _ _ _ _ _ (fun _ => by unfold vv; positivity) (fun l => min_le_right _ _) (fun m k => ?_) (fun j hj => ?_) le_rfl) (sb_eq (by simp [h]) _).ge
  --> m : Z3;  k : m ∈ DB  ⊢ S2 DB (d0 • vec m) ≤ F (min (bn ‖d0 • vec m‖) 6200)
  · have l : bn ‖d0 • vec m‖ < 6200 := (bn_iff (norm_nonneg _) (by simp)).2 (by push_cast; /-> ⊢ 250 * ‖d0 • vec m‖ < 6200 -/ linarith [(mem_DB m).1 k])
    obtain ⟨a, b⟩ := bn_b (norm_nonneg (d0 • vec m)); specialize b (by omega)
    --> a : ↑(bn ‖d0 • vec m‖) ≤ 250 * ‖d0 • vec m‖;  b : 250 * ‖d0 • vec m‖ < ↑(bn ‖d0 • vec m‖) + 1
    have := Sg_up (-(d0 • vec m)); rw [norm_neg] at this
    --> this : ∀ (i : ℕ), ↑i ≤ 250 * ‖d0 • vec m‖ → 250 * ‖d0 • vec m‖ < ↑i + 1 → Sg DB (-(d0 • vec m)) ≤ 1.000000001 * bY k0 ((↑i + 0.5) / 250) (24.8 + 21e-4)
    rw [min_eq_left l.le, h, if_pos l, S2]; /-> ⊢ (Sg DB (d0 • vec m) + Sg DB (-(d0 • vec m))) / 2 ≤ 1.000000001 * bY k0 ((↑(bn ‖d0 • vec m‖) + 0.5) / 250) (24.8 + 21e-4) -/ linarith [Sg_up _ _ a b, this _ a b]
  --> j : ℕ;  hj : j < 6200
  --> ⊢ vl ((↑j + 1) / 250) ≤ ∑ i ∈ DB with min (bn ‖d0 • vec i‖) 6200 ≤ j, vv d0 ∧ ∑ i ∈ DB with min (bn ‖d0 • vec i‖) 6200 ≤ j, vv d0 ≤ vu ((↑j + 1) / 250)
  have e (m) : m ∈ DB.filter (fun m => min (bn ‖d0 • vec m‖) 6200 ≤ j) ↔ ‖d0 • vec m‖ < (j + 1) / 250 := by
    rw [mem_filter, mem_DB, show (24.8 : ℝ) = (6200 : ℕ) / 250 by norm_num, ← Nat.cast_succ, lt_div_iff₀' (by simp), lt_div_iff₀' (by simp), ← bn_iff (norm_nonneg _) (by simp), ← bn_iff (norm_nonneg _) (by omega)]; /-> ⊢ bn ‖d0 • vec m‖ < 6200 ∧ min (bn ‖d0 • vec m‖) 6200 ≤ j ↔ bn ‖d0 • vec m‖ < j.succ -/ omega
  have := slow1.ball (η := 1e-9) (k := 0) d0p le_rfl le_rfl (by norm_num [d0]) (DB.filter fun m => min (bn ‖d0 • vec m‖) 6200 ≤ j) ((j + 1) / 250)
  rw [BI_one (by positivity), BI_one (by linarith [j.cast_nonneg (α := ℝ)])] at this
  simp only [e, one_mul] at this; /-> this : ((∀ (m : Z3), ‖d0 • vec m‖ < (↑j + 1) / 250 → ‖d0 • vec m‖ ≤ (↑j + 1) / 250) → ∑ x ∈ DB with min (bn ‖d0 • vec x‖) 6200 ≤ j, (d0 / (2 * π)) ^ 3 ≤ 1.000000001 * (((↑j + 1) / 250 + 1e-9) ^ 3 / (6 * π ^ 2))) ∧ ((∀ (m : Z3), ‖d0 • vec m‖ < (↑j + 1) / 250 → ‖d0 • vec m‖ < (↑j + 1) / 250) → ((↑j + 1) / 250 - 1e-9) ^ 3 / (6 * π ^ 2) / 1.000000001 ≤ ∑ x ∈ DB with min (bn ‖d0 • vec x‖) 6200 ≤ j, (d0 / (2 * π)) ^ 3) -/ exact ⟨this.2 fun _ => id, this.1 fun _ => le_of_lt⟩
lemma Rad.mk {Δ w : ℝ} {z il W be : ℕ} (h1 : il = 0 ∨ il ≤ 500 * (Δ / 2 * √z - 0.87 * Δ)) (h2 : 500 * (Δ / 2 * √z + 0.87 * Δ) < il + W)
    (h3 : ∀ i < W, 0 ≤ 2 * (bY k0 (((il + i : ℕ) + 0.5) / 500) (24.8 - 0.0011) / 1.000000001) + (w + be / 16384 * (((il + i + (if be ≤ 16384 then 1 else 0) : ℕ) / 500)^2 - Δ^2 * (z + 1) / 4) - ((il + i + (if be ≤ 16384 then 1 else 0) : ℕ) / 500)^2)) : Rad DB Δ z w := by
  refine ⟨be / 16384, by positivity, fun K e => ?_⟩
  --> K : Space;  e : |‖K‖ - Δ / 2 * √↑z| ≤ 0.87 * Δ
  --> ⊢ ‖K‖ ^ 2 - 2 * Sg DB K ≤ w + ↑be / 16384 * (‖K‖ ^ 2 - Δ ^ 2 * (↑z + 1) / 4)
  obtain ⟨e1, e2⟩ := abs_le.1 e
  --> e1 : -(0.87 * Δ) ≤ ‖K‖ - Δ / 2 * √↑z;  e2 : ‖K‖ - Δ / 2 * √↑z ≤ 0.87 * Δ
  obtain ⟨j, a, b⟩ : ∃ j : ℕ, j ≤ 500 * ‖K‖ ∧ 500 * ‖K‖ < j + 1 := ⟨_, Nat.floor_le (by positivity), Nat.lt_floor_add_one _⟩
  have c : il < j + 1 := by rcases h1 with h | h; omega; rify; /-> h : ↑il ≤ 500 * (Δ / 2 * √↑z - 0.87 * Δ)  ⊢ ↑il < ↑j + 1 -/ linarith
  have d : j < il + W := by rify; /-> ⊢ ↑j < ↑il + ↑W -/ linarith
  have h := h3 (j - il) (by omega); rw [show il + (j - il) = j by omega] at h
  --> h : 0 ≤ 2 * (bY k0 ((↑j + 0.5) / 500) (24.8 - 11e-4) / 1.000000001) + (w + ↑be / 16384 * ((↑(j + if be ≤ 16384 then 1 else 0) / 500) ^ 2 - Δ ^ 2 * (↑z + 1) / 4) - (↑(j + if be ≤ 16384 then 1 else 0) / 500) ^ 2)
  have s := Sg_lo K j a b
  --> s : bY k0 ((↑j + 0.5) / 500) (24.8 - 11e-4) / 1.000000001 ≤ Sg DB K
  have a := pow_le_pow_left₀ (by positivity) a 2; have b := pow_le_pow_left₀ (by positivity) b.le 2
  --> a : ↑j ^ 2 ≤ (500 * ‖K‖) ^ 2;  b : (500 * ‖K‖) ^ 2 ≤ (↑j + 1) ^ 2
  split_ifs at h with k <;> rify at k <;> push_cast at h
  --> k : ↑be ≤ 16384
  --> h : 0 ≤ … + (w + ↑be / 16384 * (((↑j + 1) / 500) ^ 2 - Δ ^ 2 * (↑z + 1) / 4) - ((↑j + 1) / 500) ^ 2)
  · linarith only [h, s, mul_le_mul_of_nonneg_left b (sub_nonneg.2 k)]
  --> k : ¬↑be ≤ 16384
  --> h : 0 ≤ … + (w + ↑be / 16384 * (((↑j + 0) / 500) ^ 2 - Δ ^ 2 * (↑z + 1) / 4) - ((↑j + 0) / 500) ^ 2)
  · linarith only [h, s, mul_le_mul_of_nonneg_left a (sub_nonneg.2 (le_of_not_ge k))]
def y1 (H c p i : ℕ) : ℕ := ad (c / H^i % H + 2 * H * (p / 10^i % 10)) (10 * H) * ad (c / H^i % H + 2 * H * (p / 10^i % 10) + 1) (10 * H)
lemma y1_eq {H} (h : 0 < H) (c p) : n2 (zc H c p) = 4 * (y1 H c p 0 + y1 H c p 1 + y1 H c p 2) + 3 ∧ y1 H c p 0 + y1 H c p 1 + y1 H c p 2 < 300 * H^2 + 1 := by
  have a (a b : ℕ) : (ad a b * ad (a + 1) b : ℕ) = (a - b : ℤ) * (a + 1 - b) := by
    rcases le_or_gt b a with h | h
    --> h : b ≤ a
    · rw [Nat.cast_mul]; /-> ⊢ ↑(ad a b) * ↑(ad (a + 1) b) = (↑a - ↑b) * (↑a + 1 - ↑b) -/ congr 1 <;> unfold ad <;> omega
    --> h : a < b
    · rw [Nat.cast_mul, ← neg_mul_neg]; /-> ⊢ -↑(ad a b) * -↑(ad (a + 1) b) = (↑a - ↑b) * (↑a + 1 - ↑b) -/ congr 1 <;> unfold ad <;> omega
  have b (i : Fin 3) : zc H c p i^2 = 4 * y1 H c p i + 1 := by rw [y1, a]; simp [zc, dig]; /-> ⊢ (2 * (↑c / ↑H ^ ↑i % ↑H + 2 * ↑H * (↑p / 10 ^ ↑i % 10 - 5)) + 1) ^ 2 = 4 * ((↑c / ↑H ^ ↑i % ↑H + 2 * ↑H * (↑p / 10 ^ ↑i % 10) - 10 * ↑H) * (↑c / ↑H ^ ↑i % ↑H + 2 * ↑H * (↑p / 10 ^ ↑i % 10) + 1 - 10 * ↑H)) + 1 -/ ring
  have d (i : ℕ) : y1 H c p i ≤ 10 * H * (10 * H) := by
    have := Nat.mod_lt (c / H^i) h
    --> this : c / H ^ i % H < H
    have := Nat.mul_le_mul_left (2 * H) (show p / 10^i % 10 ≤ 9 by omega)
    --> this : 2 * H * (p / 10 ^ i % 10) ≤ 2 * H * 9
    apply Nat.mul_le_mul <;> unfold ad <;> omega
  exact ⟨by zify; simp [n2_z, b]; ring, by linarith [d 0, d 1, d 2]⟩
lemma dig10 (p q : ℕ) (z : Z3) : dig 10 p - dig 10 q = z ↔ (p % 10 - q % 10 : ℤ) = z 0 ∧ (p / 10 % 10 - q / 10 % 10 : ℤ) = z 1 ∧ (p / 100 % 10 - q / 100 % 10 : ℤ) = z 2 := by simp [funext_iff, Fin.forall_fin_succ, dig]
lemma r0_zero (Γ) : r0 Γ 0 = ∑ p ∈ range (10^3), Γ p p := by
  refine sum_congr rfl fun p h => ?_
  --> p : ℕ;  h : p ∈ range (10 ^ 3)
  --> ⊢ (∑ q ∈ range (10 ^ 3), if dig 10 p - dig 10 q = 0 then Γ p q else 0) = Γ p p
  rw [sum_eq_single_of_mem p h fun q k e => if_neg (by simp only [dig10, mem_range, Pi.zero_apply] at *; omega)]; /-> ⊢ (if dig 10 p - dig 10 p = 0 then Γ p p else 0) = Γ p p -/ simp
lemma r0_oz (Γ) {a b c} (x : a < 19) (y : b < 19) (z : c < 19) (f : ℕ → ℕ → ℕ → ℕ → ℝ) (h : ∀ p x y z, f p x y z = if x / 10 = 1 ∧ y / 10 = 1 ∧ z / 10 = 1 then Γ p (x - 10 + 10 * (y - 10) + 100 * (z - 10)) else 0) :
    r0 Γ (oz 9 a b c) = ∑ p ∈ range (10^3), f p (p % 10 + 19 - a) (p / 10 % 10 + 19 - b) (p / 100 % 10 + 19 - c) := by
  sc p
  --> p : ℕ;  x✝ : p ∈ range (10 ^ 3)
  --> ⊢ (∑ q ∈ range (10 ^ 3), if dig 10 p - dig 10 q = oz 9 a b c then Γ p q else 0) = …
  have e (q : ℕ) : dig 10 p - dig 10 q = oz 9 a b c ↔ p % 10 + 19 - a = q % 10 + 10 ∧ p / 10 % 10 + 19 - b = q / 10 % 10 + 10 ∧ p / 100 % 10 + 19 - c = q / 100 % 10 + 10 := by
    rw [dig10]; /-> ⊢ ↑p % 10 - ↑q % 10 = oz 9 a b c 0 ∧ ↑p / 10 % 10 - ↑q / 10 % 10 = oz 9 a b c 1 ∧ ↑p / 100 % 10 - ↑q / 100 % 10 = oz 9 a b c 2 ↔ … -/ refine and_congr ?_ (and_congr ?_ ?_) <;> simp [oz] <;> omega
  simp only [e]; rw [h]; clear e h x y z
  --> ⊢ (∑ x ∈ range (10 ^ 3), if p % 10 + 19 - a = x % 10 + 10 ∧ p / 10 % 10 + 19 - b = x / 10 % 10 + 10 ∧ p / 100 % 10 + 19 - c = x / 100 % 10 + 10 then Γ p x else 0) = if (p % 10 + 19 - a) / 10 = 1 ∧ (p / 10 % 10 + 19 - b) / 10 = 1 ∧ (p / 100 % 10 + 19 - c) / 10 = 1 then Γ p (p % 10 + 19 - a - 10 + 10 * (p / 10 % 10 + 19 - b - 10) + 100 * (p / 100 % 10 + 19 - c - 10)) else 0
  generalize p % 10 + 19 - a = x; generalize p / 10 % 10 + 19 - b = y; generalize p / 100 % 10 + 19 - c = z
  --> x y z : ℕ
  --> ⊢ (∑ x_1 ∈ range (10 ^ 3), if x = x_1 % 10 + 10 ∧ y = x_1 / 10 % 10 + 10 ∧ z = x_1 / 100 % 10 + 10 then Γ p x_1 else 0) = if x / 10 = 1 ∧ y / 10 = 1 ∧ z / 10 = 1 then Γ p (x - 10 + 10 * (y - 10) + 100 * (z - 10)) else 0
  split_ifs with k
  --> k : x / 10 = 1 ∧ y / 10 = 1 ∧ z / 10 = 1
  --> ⊢ (∑ x_1 ∈ range (10 ^ 3), if x = x_1 % 10 + 10 ∧ y = x_1 / 10 % 10 + 10 ∧ z = x_1 / 100 % 10 + 10 then Γ p x_1 else 0) = Γ p (x - 10 + 10 * (y - 10) + 100 * (z - 10))
  · rw [sum_eq_single_of_mem (x - 10 + 10 * (y - 10) + 100 * (z - 10)) (mem_range.2 (by omega)) fun q k e => if_neg (by rw [mem_range] at k; omega), if_pos (by omega)]
  --> k : ¬(x / 10 = 1 ∧ y / 10 = 1 ∧ z / 10 = 1)
  --> ⊢ (∑ x_1 ∈ range (10 ^ 3), if x = x_1 % 10 + 10 ∧ y = x_1 / 10 % 10 + 10 ∧ z = x_1 / 100 % 10 + 10 then Γ p x_1 else 0) = 0
  · exact sum_eq_zero fun q _ => if_neg (by omega)
lemma fp_sum (f : Z3 → ℝ) {a b c} (x : a < 19) (y : b < 19) (z : c < 19) : ∑ σ, f (fp σ (oz 9 a b c)) =
    ∑ x ∈ range 2, ∑ y ∈ range 2, ∑ z ∈ range 2, f (oz 9 (if x = 0 then a else 18 - a) (if y = 0 then b else 18 - b) (if z = 0 then c else 18 - c)) := by
  have (g : ℕ → ℝ) : ∑ x ∈ range 2, g x = ∑ s : Bool, g s.toNat := by simp [sum_range_succ, add_comm]
  rw [← Fintype.piFinset_univ, sum_pi3]; simp only [this]; sc r; sc s; sc t; congr 1; ext i; clear this
  --> r : Bool;  x✝² : r ∈ univ;  s : Bool;  x✝¹ : s ∈ univ;  t : Bool;  x✝ : t ∈ univ;  i : Fin 3
  --> ⊢ fp ![r, s, t] (oz 9 a b c) i = oz 9 (if r.toNat = 0 then a else 18 - a) (if s.toNat = 0 then b else 18 - b) (if t.toNat = 0 then c else 18 - c) i
  fin_cases i; cases r; rotate_left 2; cases s; rotate_left 2; cases t
  --> x✝ : false ∈ univ
  --> ⊢ fp ![r, s, false] (oz 9 a b c) ((fun i => i) ⟨2, ⋯⟩) = oz 9 (if r.toNat = 0 then a else 18 - a) (if s.toNat = 0 then b else 18 - b) (if false.toNat = 0 then c else 18 - c) ((fun i => i) ⟨2, ⋯⟩)
  all_goals simp [fp, oz] <;> omega
lemma gram {n m : ℕ} (U : ℕ → ℕ → ℝ) (h : ∀ x : ℕ → ℝ, 0 ≤ ∑ i ∈ range n, ∑ j ∈ range n, x i * ((if i = j then 1 else 0) - ∑ p ∈ range m, U i p * U j p) * x j) (x : ℕ → ℝ) :
    ∑ p ∈ range m, (∑ i ∈ range n, x i * U i p)^2 ≤ ∑ i ∈ range n, x i^2 := by
  refine sub_nonneg.1 ((h x).trans_eq ?_); simp only [mul_sub, sub_mul, sum_sub_distrib, sq, sum_mul_sum]; congr 1
  --> ⊢ ∑ x_1 ∈ range n, ∑ x_2 ∈ range n, (x x_1 * if x_1 = x_2 then 1 else 0) * x x_2 = ∑ x_1 ∈ range n, x x_1 * x x_1
  · exact sum_congr rfl fun i k => by simp [mem_range.1 k]
  --> ⊢ ∑ x_1 ∈ range n, ∑ x_2 ∈ range n, (x x_1 * ∑ p ∈ range m, U x_1 p * U x_2 p) * x x_2 = ∑ x_1 ∈ range m, ∑ i ∈ range n, ∑ j ∈ range n, x i * U i x_1 * (x j * U j x_1)
  · symm; rw [sum3]; sin1; /-> ⊢ ∑ b ∈ range n, ∑ c ∈ range n, ∑ a ∈ range m, x b * U b a * (x c * U c a) = ∑ x_1 ∈ range n, ∑ x_2 ∈ range n, ∑ i ∈ range m, x x_1 * (U x_1 i * U x_2 i) * x x_2 -/ sring
lemma cos_b (q k x y s : ℝ) (h : |x - y| ≤ 1e-6) : q * cos (k * (y + s)) - 1e-6 * |q * k| ≤ q * cos (k * (x + s)) := by
  rw [sub_le_comm, ← mul_sub]; refine (le_abs_self _).trans ?_
  --> ⊢ |q * (cos (k * (y + s)) - cos (k * (x + s)))| ≤ 1e-6 * |q * k|
  grw [abs_mul, abs_cos_sub_cos_le, ← mul_sub, add_sub_add_right_eq_sub, abs_mul, abs_sub_comm, h, abs_mul]; /-> ⊢ |q| * (|k| * 1e-6) ≤ 1e-6 * (|q| * |k|) -/ linarith
lemma EU2_eq (κ : Kap) {r : Z3 → ℝ} (z : r 0 = 7 / 0.027) (s : ℝ) {u} (h1 : u 1 = 0) (h2 : u 2 = 0) : EU2 r !₂[s, 0, 0] (tau u) = ∑ a ∈ range 19, ∑ b ∈ range 19, ∑ c ∈ range 19,
    r (oz 9 a b c) * Yi κ.k 0 (dd a 9 + dd b 9 + dd c 9) * (0.054 * r (oz 9 a b c) - 16 * cos (gg * (a - 9) * s) - 12 * ((-1)^(b + c) * cos (gg * (a - 9) * (0.15 + u 0 + s)))) - 98 / 0.027 * Yh k0 0 := by
  have := fun G => κ.Yi 0 (n2 G); simp only [κ.z, n2_sqrt, if_true, n2_0] at this
  --> this : ∀ (G : Z3), Yh k0 (gg * ‖vec G‖) = Yi κ.k 0 (n2 G) + if G = 0 then Yh k0 0 else 0
  simp only [EU2, this, mul_add (r _), add_mul (r _ * _), sum_add_distrib]; rw [sub_eq_add_neg (∑ _ ∈ _, _)]; refine congrArg₂ _ ?_ ?_
  --> ⊢ ∑ x ∈ bx 9, r x * Yi κ.k 0 (n2 x) * (54e-3 * r x - 16 * cos (gg * dot (vec x) !₂[s, 0, 0]) - 12 * cos (gg * dot (vec x) (tau u + !₂[s, 0, 0]))) = ∑ x ∈ range 19, ∑ b ∈ range 19, ∑ c ∈ range 19, r (oz 9 x b c) * Yi κ.k 0 (dd x 9 + dd b 9 + dd c 9) * (54e-3 * r (oz 9 x b c) - 16 * cos (gg * (↑x - 9) * s) - 12 * ((-1) ^ (b + c) * cos (gg * (↑x - 9) * (0.15 + u 0 + s))))
  · rw [sum_bx]; sc a; sc b; sc c; rw [n2_oz, ← cos_add_nat_mul_pi, ← cos_sub_nat_mul_two_pi (_ + _) 9]
    --> a : ℕ;  x✝² : a ∈ range 19;  b : ℕ;  x✝¹ : b ∈ range 19;  c : ℕ;  x✝ : c ∈ range 19
    --> ⊢ r (oz 9 a b c) * Yi κ.k 0 (dd a 9 + dd b 9 + dd c 9) * (54e-3 * r (oz 9 a b c) - 16 * cos (gg * dot (vec (oz 9 a b c)) !₂[s, 0, 0]) - 12 * cos (gg * dot (vec (oz 9 a b c)) (tau u + !₂[s, 0, 0]))) = r (oz 9 a b c) * Yi κ.k 0 (dd a 9 + dd b 9 + dd c 9) * (54e-3 * r (oz 9 a b c) - 16 * cos (gg * (↑a - 9) * s) - 12 * cos (gg * (↑a - 9) * (0.15 + u 0 + s) + ↑(b + c) * π - ↑9 * (2 * π)))
    congr 2; congr 2; simp [dot_eq, oz, mul_assoc]; congr 2; simp only [dot_eq]; simp [oz, h1, h2, gg]; /-> ⊢ 2 * π / 0.3 * ((↑a - 9) * (0.15 + u 0 + s) + (↑b - 9) * 0.15 + (↑c - 9) * 0.15) = 2 * π / 0.3 * (↑a - 9) * (0.15 + u 0 + s) + (↑b + ↑c) * π - 9 * (2 * π) -/ ring
  --> ⊢ ∑ x ∈ bx 9, (r x * if x = 0 then Yh k0 0 else 0) * (54e-3 * r x - 16 * cos (gg * dot (vec x) !₂[s, 0, 0]) - 12 * cos (gg * dot (vec x) (tau u + !₂[s, 0, 0]))) = -(98 / 27e-3 * Yh k0 0)
  · simp [mem_bx, z]; /-> ⊢ 7 / 27e-3 * Yh k0 0 * (54e-3 * (7 / 27e-3) - 16 - 12) = -(98 / 27e-3 * Yh k0 0) -/ ring
lemma claim0 : Claim 0 := fun γ => ⟨0, .of_forall fun n E h => ⟨E, by simpa using h, by simp⟩⟩
lemma noclaim {lo up b : ℝ} {M : ℕ} (Mp : 0 < M) (hb : up - lo < b)
    (hl : ∀ j n : ℕ, M ∣ j → 10^1100 ≤ (j : ℝ) → (n : ℝ) = 10^220 * j → ∀ E ∈ energies (14 * n^3) (crystal 0 n), NN (Y k0) (crystal 0 n) + n^3 * (lo - 98 / 0.027 * Yh k0 0) ≤ E)
    (hu : ∀ u : Fin 3 → ℝ, 0 ≤ u 0 → u 0 ≤ 0.3 → u 1 = 0 → u 2 = 0 → ∃ r e a, UB r e ∧ e + EU2 r a (tau u) + 98 / 0.027 * Yh k0 0 + 48 * (Mad (tau u) - Mad (tau 0)) + 2e-4 ≤ up) : ¬Claim b := by
  intro c
  --> c : Claim b  ⊢ False
  obtain ⟨t, h⟩ := c ⟨⟨fun t => ![0.3 * t, 0, 0], by fun_prop⟩, by simp, by simp⟩
  --> t : ↑unitInterval
  --> h : ∀ᶠ (n : ℕ) in atTop, ∀ E ∈ energies (14 * n ^ 3) (crystal ({ toFun := fun t => ![0.3 * ↑t, 0, 0], continuous_toFun := ⋯, source' := ⋯, target' := ⋯ } t) n), ∃ F ∈ energies (14 * n ^ 3) (crystal 0 n), ↑n ^ 3 * b ≤ E - F
  obtain ⟨t0, t1⟩ := t.2
  --> t0 : 0 ≤ ↑t;  t1 : ↑t ≤ 1
  obtain ⟨r, e, a, U, l⟩ := hu ![0.3 * t, 0, 0] (by change 0 ≤ 0.3 * t.1; linarith) (by change 0.3 * t.1 ≤ _; linarith) rfl rfl
  --> r : Z3 → ℝ;  e : ℝ;  a : Space;  U : UB r e
  --> l : e + EU2 r a (tau ![0.3 * ↑t, 0, 0]) + 98 / 27e-3 * Yh k0 0 + 48 * (Mad (tau ![0.3 * ↑t, 0, 0]) - Mad (tau 0)) + 2e-4 ≤ up
  have U := U a ![0.3 * t, 0, 0] (off rfl) fun i => by fin_cases i <;> simp [abs_le] <;> constructor <;> linarith
  --> U : ∀ᶠ (n : ℕ) in atTop, ∃ E ∈ energies (14 * n ^ 3) (crystal ![0.3 * ↑t, 0, 0] n), E ≤ NN (Y k0) (crystal ![0.3 * ↑t, 0, 0] n) + ↑n ^ 3 * (e + EU2 r a (tau ![0.3 * ↑t, 0, 0]) + 1e-4)
  obtain ⟨m, h⟩ := eventually_atTop.1 (h.and (U.and mad_ge))
  --> m : ℕ
  --> h : ∀ (b_1 : ℕ), m ≤ b_1 → (∀ E ∈ energies (14 * b_1 ^ 3) (crystal … b_1), ∃ F ∈ energies (14 * b_1 ^ 3) (crystal 0 b_1), ↑b_1 ^ 3 * b ≤ E - F) ∧ (∃ E ∈ energies (14 * b_1 ^ 3) (crystal ![0.3 * ↑t, 0, 0] b_1), E ≤ NN (Y k0) (crystal ![0.3 * ↑t, 0, 0] b_1) + ↑b_1 ^ 3 * (e + EU2 r a (tau ![0.3 * ↑t, 0, 0]) + 1e-4)) ∧ ↑b_1 ^ 3 * (Mad (tau 0) - 1e-6) ≤ ∑ R, ∑ S, Y k0 (tau 0 + lat R - lat S)
  obtain ⟨j, d, j1⟩ : ∃ j, M ∣ j ∧ m + 10^1100 ≤ j := ⟨_, dvd_mul_right _ _, Nat.le_mul_of_pos_left _ Mp⟩
  rify at j1
  --> j1 : ↑m + 10 ^ 1100 ≤ ↑j
  have m0 := m.cast_nonneg (α := ℝ)
  --> m0 : 0 ≤ ↑m
  obtain ⟨n, hn⟩ : ∃ n : ℕ, (n : ℝ) = 10^220 * j := ⟨10^220 * j, by push_cast; ring⟩
  obtain ⟨h1, ⟨E, mE, h2⟩, h3⟩ := h n (by rify; /-> ⊢ ↑m ≤ ↑n -/ linarith)
  --> h1 : ∀ E ∈ energies (14 * n ^ 3) (crystal ({ toFun := fun t => ![0.3 * ↑t, 0, 0], continuous_toFun := ⋯, source' := ⋯, target' := ⋯ } t) n), ∃ F ∈ energies (14 * n ^ 3) (crystal 0 n), ↑n ^ 3 * b ≤ E - F
  --> h3 : ↑n ^ 3 * (Mad (tau 0) - 1e-6) ≤ ∑ R, ∑ S, Y k0 (tau 0 + lat R - lat S);  E : ℝ
  --> mE : E ∈ energies (14 * n ^ 3) (crystal ![0.3 * ↑t, 0, 0] n)
  --> h2 : E ≤ NN (Y k0) (crystal ![0.3 * ↑t, 0, 0] n) + ↑n ^ 3 * (e + EU2 r a (tau ![0.3 * ↑t, 0, 0]) + 1e-4)
  obtain ⟨F, mF, h4⟩ := h1 E mE
  --> F : ℝ;  mF : F ∈ energies (14 * n ^ 3) (crystal 0 n);  h4 : ↑n ^ 3 * b ≤ E - F
  have h5 := hl j n d (by linarith) hn F mF
  --> h5 : NN (Y k0) (crystal 0 n) + ↑n ^ 3 * (lo - 98 / 27e-3 * Yh k0 0) ≤ F
  obtain ⟨S, hS⟩ := NN_cr n
  --> S : ℝ
  --> hS : ∀ (u : Fin 3 → ℝ), NN (Y k0) (crystal u n) = S + 48 * ∑ R, ∑ S, Y k0 (tau u + lat R - lat S)
  rw [hS] at h2 h5
  --> h5 : S + 48 * ∑ R, ∑ S, Y k0 (tau 0 + lat R - lat S) + ↑n ^ 3 * (lo - 98 / 27e-3 * Yh k0 0) ≤ F
  --> h2 : E ≤ S + 48 * ∑ R, ∑ S, Y k0 (tau ![0.3 * ↑t, 0, 0] + lat R - lat S) + …
  have np : (0 : ℝ) < n^3 := pow_pos (by linarith only [hn, j1, m0]) 3
  linarith only [h2, h3, h4, h5, np, mad_le n ![0.3 * t, 0, 0], mul_le_mul_of_nonneg_left l np.le, mul_lt_mul_of_pos_left hb np]
end W
end
-- Part F1
noncomputable section
open Finset Function Filter Topology MeasureTheory Real
set_option maxHeartbeats 500000
set_option exponentiation.threshold 5000
namespace W
open Numerics hiding gg k0 dd ad bY Bh vl vu qq pp f1 f2 tg1
lemma h_uw (h : Facts) : type_of% (h.1) := h.1
lemma h_G (h : Facts) : type_of% (h.2.1) := h.2.1
lemma h_F (h : Facts) : type_of% (h.2.2.1) := h.2.2.1
lemma h_cp (h : Facts) : type_of% (h.2.2.2.1) := h.2.2.2.1
lemma h_cm (h : Facts) : type_of% (h.2.2.2.2.1) := h.2.2.2.2.1
lemma h_sh (h : Facts) : type_of% (h.2.2.2.2.2.1) := h.2.2.2.2.2.1
lemma h_ck (h : Facts) : type_of% (h.2.2.2.2.2.2.1) := h.2.2.2.2.2.2.1
lemma h_z (h : Facts) : type_of% (h.2.2.2.2.2.2.2.1) := h.2.2.2.2.2.2.2.1

-- Left out here: 34 repetitive declarations (h_Vt, h_zlB, h_mXB, …, h_path).
lemma edd : Numerics.dd = dd := rfl
lemma ead : Numerics.ad = ad := rfl
lemma egg : Numerics.gg = gg := rfl
lemma ek0 : Numerics.k0 = k0 := rfl
lemma eBh : Numerics.Bh = Bh := rfl
lemma ebY : Numerics.bY = bY := rfl
lemma evl : Numerics.vl = vl := rfl
lemma evu : Numerics.vu = vu := rfl
lemma oz_bx (R a b c) : oz 200 a b c ∈ bx R ↔ Numerics.ad a 200 ≤ R ∧ Numerics.ad b 200 ≤ R ∧ Numerics.ad c 200 ≤ R := by
  simp [mem_bx, oz, Fin.forall_fin_succ, Numerics.ad, abs_le]; /-> ⊢ (200 ≤ ↑a + ↑R ∧ ↑a ≤ ↑R + 200) ∧ (200 ≤ ↑b + ↑R ∧ ↑b ≤ ↑R + 200) ∧ 200 ≤ ↑c + ↑R ∧ ↑c ≤ ↑R + 200 ↔ a - 200 + (200 - a) ≤ R ∧ b - 200 + (200 - b) ≤ R ∧ c - 200 + (200 - c) ≤ R -/ omega
lemma sym2 (s : Finset ℕ) (B : ℕ → ℕ → ℝ) : ∑ k ∈ s, ∑ l ∈ s, B k l = ∑ k ∈ s, ∑ l ∈ s, (B k l + B l k) / 2 := by simp only [← sum_div, sum_add_distrib]; rw [sum_comm (f := B)]; /-> ⊢ ∑ y ∈ s, ∑ x ∈ s, B x y = (∑ y ∈ s, ∑ x ∈ s, B x y + ∑ x ∈ s, ∑ x_1 ∈ s, B x_1 x) / 2 -/ ring
def KK : Kap := ⟨6, Nk, by simp [Nk, ek0], fun a b h => by unfold Nk; /-> ⊢ Numerics.k0 + ∑ j ∈ range a, |Nkd j| ≤ Numerics.k0 + ∑ j ∈ range b, |Nkd j| -/ gcongr⟩
lemma Kn : KK.n = 6 := rfl
lemma Kk : KK.k = Nk := rfl
lemma eYi : Yi Nk = NYi := rfl
lemma eBI {k R} (a : 0 < k) (b : 0 ≤ R) : BI (KK.H (Nu 1)) k R = NBI k R := by simp only [KK.BI _ a b, Kap.mx, Kn, Kk, NBI, ebY]
lemma oku (h : Facts) (s : Bool) : KK.OK (Nu s.toNat) := have a := h_uw h _ s.toNat_lt; ⟨fun i k => (a.1 i (mem_range.1 k)).1, a.2.1⟩
lemma cbk (h : Facts) (k) (l : k < 4) : CB (KK.H (Nu 1)) (NZu + 1e-6) (fun r s => Ng2 k (bn r) (bn s)) fun r => NU k (bn r) := by
  have := CB.mk (T := NZu + 1e-6) (f := KK.H (Nu 1)) (Kap.slow (oku h true)) (Ng2 k) (NFb · k) Nlo Nup Nshl Ned (h_sh h) (fun b x c y => by
    --> b : ℕ;  x : b < 14501;  c : ℕ;  y : c < 14501  ⊢ Ng2 k b c ≤ NFb b k (Nshl c)
    by_contra e; /-> e : ¬Ng2 k b c ≤ NFb b k (Nshl c)  ⊢ False -/ exact one_ne_zero ((if_neg e).symm.trans (sum_eq_zero_iff.1 (h_ck h b x c y) k (mem_range.2 l))))
    (fun b j x => by have := ((h_sh h).2 j x).1; rify at this; rw [eBI (by positivity) (by linarith), Nlo]) (fun b j => by rw [eBI (by positivity) (by positivity), Nup])
  --> this : CB (KK.H (Nu 1)) (NZu + 1e-6) (fun r s => Ng2 k (bn r) (bn s)) fun r => abelB 400 (NFb (bn r) k) (Nlo (bn r)) (Nup (bn r)) (NZu + 1e-6)
  simpa only [abelB, NU] using this
def ZZ (h : Facts) : Lw where
  κ := KK; u s := Nu s.toNat; w s := Nw s.toNat; nd := 6; a d r := Na (bn r) d; b d r := Nb (bn r) d; F r s := NF (bn r) (bn s); n r := Nn (bn r); f r := Nf (bn r)
  U1 r := NU 0 (bn r); U2 r := NU 1 (bn r); U3 r := NU 2 (bn r); U4 r := NU 3 (bn r); B := NBB; X0 := NX0; C4 := NC4; pen := Npen; h0 := Nh0; c := Nc; V0 := NV
  kn := by simp [Kn]
  ou s := ⟨oku h s, (h_uw h _ s.toNat_lt).2.2.2.1⟩
  ow s := have a := h_uw h _ s.toNat_lt; ⟨⟨fun i k => (a.1 i (mem_range.1 k)).2.1, a.2.2.1⟩, a.2.2.2.2, fun i k => (a.1 i (mem_range.1 k)).2.2⟩
  hF r s := by rw [NF, sum_range]
  hG := by
    --> ⊢ ∃ E G, ∀ (r s : ℝ), NF (bn r) (bn s) + NF (bn s) (bn r) + ∑ e, G e r * G e s = 1
    obtain ⟨G, e⟩ := factor (range 7) NG (fun i j => by simp only [NG, add_comm]) fun f => (h_G h f).trans_eq (by unfold qf; /-> f : ℕ → ℝ  ⊢ ∑ i ∈ range 7, ∑ j ∈ range 7, f i * (fun i j => NG i j) i j * f j = ∑ i ∈ range 7, ∑ j ∈ range 7, NG i j * (f i * f j) -/ sring)
    --> G : ↥(range 7) → ℕ → ℝ;  e : ∀ i ∈ range 7, ∀ j ∈ range 7, NG i j = ∑ e, G e i * G e j
    refine ⟨range 7, fun e r => ∑ i ∈ range 7, G e i * Nbs (bn r) i, fun r s => ?_⟩
    --> r s : ℝ
    --> ⊢ NF (bn r) (bn s) + NF (bn s) (bn r) + ∑ e, (fun e r => ∑ i ∈ range 7, G e i * Nbs (bn r) i) e r * (fun e r => ∑ i ∈ range 7, G e i * Nbs (bn r) i) e s = 1
    trans ∑ i ∈ range 7, ∑ j ∈ range 7, (∑ d ∈ range 6, NA d i * NB d j + ∑ d ∈ range 6, NA d j * NB d i + NG i j) * (Nbs (bn r) i * Nbs (bn s) j)
    --> ⊢ … = ∑ i ∈ range 7, ∑ j ∈ range 7, (∑ d ∈ range 6, NA d i * NB d j + ∑ d ∈ range 6, NA d j * NB d i + NG i j) * (Nbs (bn r) i * Nbs (bn s) j)
    · simp +contextual only [e, NF, Na, Nb, sum_mul_sum, add_mul, sum_add_distrib]; simp only [sum_mul]
      refine congrArg₂ _ (congrArg₂ _ ?_ ?_) ?_ <;> rw [sum3]
      --> ⊢ ∑ b ∈ range 7, ∑ c ∈ range 7, ∑ a ∈ range 6, NA a b * Nbs (bn r) b * (NB a c * Nbs (bn s) c) = ∑ x ∈ range 7, ∑ x_1 ∈ range 7, ∑ i ∈ range 6, NA i x * NB i x_1 * (Nbs (bn r) x * Nbs (bn s) x_1)
      sring; rw [sum_comm]; sring; /-> ⊢ ∑ b ∈ range 7, ∑ c ∈ range 7, ∑ a, G a b * Nbs (bn r) b * (G a c * Nbs (bn s) c) = ∑ x ∈ range 7, ∑ x_1 ∈ range 7, ∑ i, G i x * G i x_1 * (Nbs (bn r) x * Nbs (bn s) x_1) -/ sring
    --> ⊢ ∑ i ∈ range 7, ∑ j ∈ range 7, (∑ d ∈ range 6, NA d i * NB d j + ∑ d ∈ range 6, NA d j * NB d i + NG i j) * (Nbs (bn r) i * Nbs (bn s) j) = 1
    · simp only [NG, sum_add_distrib, add_sub_cancel]; /-> ⊢ ∑ x ∈ range 7, ∑ x_1 ∈ range 7, (if x + x_1 = 0 then 1 else 0) * (Nbs (bn r) x * Nbs (bn s) x_1) = 1 -/ simp [ite_and, show ∀ b, Nbs b 0 = 1 from fun _ => rfl]
  nf r := ⟨abs_nonneg _, exp_pos _⟩
  h1 := cbk h 0 (by simp)
  h2 := cbk h 1 (by simp)
  h3 := cbk h 2 (by simp)
  h4 := cbk h 3 (by simp)
  hB := by
    --> ⊢ SB (fun r => ∑ d, Nb (bn r) ↑d ^ 2) NBB
    rw [show NBB = sb 14500 Nb2 by simp only [NBB, sb, evl, evu]]
    --> ⊢ SB (fun r => ∑ d, Nb (bn r) ↑d ^ 2) (sb 14500 Nb2)
    simpa only [Nb2, sum_range] using SB.mk Nb2 (h_z h).1
  hX := by rw [show NX0 = sb 14500 Nx by simp only [NX0, sb, evl, evu]]; /-> ⊢ SB (fun r => NU 3 (bn r) / 2 / Nf (bn r) * Nn (bn r) ^ 2 + Nn (bn r) * NU 2 (bn r) / 2) (sb 14500 Nx) -/ exact SB.mk Nx (h_z h).2.1
  Bp := (h_z h).2.2
  cond q p := by
    --> ⊢ Cond NBB (KK.H (Nw true.toNat) q) (KK.H (Nw false.toNat) q) (KK.H (Nu true.toNat) q) (KK.H (Nu false.toNat) q)
    have a := KK.cond (h_z h).2.2 (fun i => Nu 1 i + Nu 0 i) (fun i => Nw 1 i - Nu 1 i + (Nw 0 i - Nu 0 i)) (h_cp h).1 (h_cp h).2 p
    --> a : NBB * KK.H (fun i => Nu 1 i + Nu 0 i) q ^ 2 / 2 ≤ KK.H (fun i => Nw 1 i - Nu 1 i + (Nw 0 i - Nu 0 i)) q
    have b := KK.cond (h_z h).2.2 (fun i => Nu 1 i - Nu 0 i) (fun i => Nw 1 i - Nu 1 i - (Nw 0 i - Nu 0 i)) (h_cm h).1 (h_cm h).2 p
    --> b : NBB * KK.H (fun i => Nu 1 i - Nu 0 i) q ^ 2 / 2 ≤ KK.H (fun i => Nw 1 i - Nu 1 i - (Nw 0 i - Nu 0 i)) q
    simp only [Kap.H, Kap.mx, add_mul, sub_mul, sum_add_distrib, sum_sub_distrib] at a b; exact ⟨a, b⟩
  c0 := ⟨by simp [Nc], fun n k => if_pos k⟩
  hC s := by
    --> ⊢ ∑ G ∈ s, (KK.H (Nu true.toNat) (gg * ‖vec G‖) + KK.H (Nu false.toNat) (gg * ‖vec G‖)) / 27e-3 ≤ 4 * NC4
    have : 4 * NC4 = ((∑ G ∈ bx 200, NHu (n2 G)) + (Ntl 1 + Ntl 0)) / 0.027 := by simp only [NC4, sum_bx, n2_oz, edd, mul_div_cancel₀ _ (four_ne_zero (α := ℝ))]
    rw [this, ← sum_div, sum_add_distrib]; grw [KK.tail (oku h true) s, KK.tail (oku h false) s]
    --> ⊢ (∑ G ∈ bx 200, KK.H (Nu true.toNat) (gg * √↑(n2 G)) + (KK.mx (Nu true.toNat) fun x l => 4 * π * l ^ 2 / gg ^ 4) * (24 / 200) + (∑ G ∈ bx 200, KK.H (Nu false.toNat) (gg * √↑(n2 G)) + (KK.mx (Nu false.toNat) fun x l => 4 * π * l ^ 2 / gg ^ 4) * (24 / 200))) / 27e-3 ≤ (∑ G ∈ bx 200, NHu (n2 G) + (Ntl 1 + Ntl 0)) / 27e-3
    simp only [NHu, Ntl, Kap.H, Kap.mx, Kn, Kk, eBh, egg, sum_add_distrib, Bool.toNat_true, Bool.toNat_false]; rw [add_add_add_comm]
  hp := by simp only [Npen, sum_bx, n2_oz, edd, Nru, Kap.Hr, Kn, Kk, eYi, Bool.toNat_true, Bool.toNat_false, mul_div_cancel₀ _ (two_ne_zero (α := ℝ))]
  hh := by simp only [Nh0, sum_bx, n2_oz, edd, Nrw, Kap.Hr, Kn, Kk, eYi, Bool.toNat_true, Bool.toNat_false]
  hV n := by simp only [NV, Nrw, Kap.Hr, Kn, Kk, eYi, Bool.toNat_true, Bool.toNat_false]
def fx (n : ℕ) : ℝ := (n - 134217728) / 67108864
lemma fxd (s : Finset ℕ) (a b : ℕ → ℕ) : (((∑ i ∈ s, (a i * b i + 18014398509481984) : ℕ) : ℝ) - (134217728 * ∑ i ∈ s, (a i + b i) : ℕ)) * Nep = ∑ i ∈ s, fx (a i) * fx (b i) := by
  unfold fx Nep; push_cast; sin1; /-> ⊢ ∑ i ∈ s, (↑(a i) * ↑(b i) + 18014398509481984 - 134217728 * (↑(a i) + ↑(b i))) * (1 / 4503599627370496) = ∑ i ∈ s, (↑(a i) - 134217728) / 67108864 * ((↑(b i) - 134217728) / 67108864) -/ sring
lemma fxe (s : Finset ℕ) (a b : ℕ → ℕ) : (∑ i ∈ s, ((a i * b i + 18014398509481984 : ℕ) : ℝ) - 134217728 * (∑ i ∈ s, (a i + b i) : ℕ)) * Nep = ∑ i ∈ s, fx (a i) * fx (b i) := by
  unfold fx Nep; push_cast; sin1; sring
lemma m4 (R a : ℕ) : (Nm4 R a : ℝ) = 4 * min ((a - R : ℝ)^2) ((a - R + 0.5)^2) := by
  have (a b : ℕ) : (dd a b : ℝ) = (a - b)^2 := by have := dd_eq a b; rify at this; /-> this : ↑(dd a b) = (↑a - ↑b) ^ 2 -/ exact this
  rw [Nm4, edd, mul_min_of_nonneg _ _ (by simp)]; push_cast [this]; congr 1; /-> ⊢ (2 * ↑a + 1 - 2 * ↑R) ^ 2 = 4 * (↑a - ↑R + 0.5) ^ 2 -/ ring
def ccA (i : ℕ) : Z3 := oz 5 (NcoA i 0) (NcoA i 1) (NcoA i 2)
lemma dstA (R a b c i) : n2 (oz R a b c - ccA i) = NdsA R a b c i := n2_oz2 ..
lemma dcA (i j) : n2 (ccA i - ccA j) = NdcA i j := n2_oz2 ..
lemma isA (h : Facts) (R a b c) : oz R a b c ∈ (range NnA).image ccA ↔ NisA R a b c = 0 := by
  simp only [NisA, ← dstA, edd, ← n2_oz]; split_ifs with k
  --> k : n2 (oz R a b c) ≤ 25
  --> ⊢ oz R a b c ∈ image ccA (range NnA) ↔ ∏ x ∈ range NnA, min 1 (n2 (oz R a b c - ccA x)) = 0
  · simp [prod_eq_zero_iff, n2_0, sub_eq_zero, eq_comm (a := ccA _)]
  --> k : ¬n2 (oz R a b c) ≤ 25  ⊢ oz R a b c ∈ image ccA (range NnA) ↔ False
  · simp; intro i l e; /-> i : ℕ;  l : i < NnA;  e : ccA i = oz R a b c  ⊢ False -/ exact k (by rw [← e, ccA, n2_oz]; /-> ⊢ dd (NcoA i 0) 5 + dd (NcoA i 1) 5 + dd (NcoA i 2) 5 ≤ 25 -/ exact (h_coA h i l).1)
def iLA (t : Z3) : ℝ := if t ∈ (range NnA).image ccA then 0 else 1 / La (NrpA 1) t
lemma laA (R a b c) : La (NrpA 1) (oz R a b c) = NLaA R a b c := by simp [La, NLaA, NLtA, m4, oz, Fin.sum_univ_three]; /-> ⊢ min ((↑a - ↑R) ^ 2) ((↑a - ↑R + 0.5) ^ 2) + min ((↑b - ↑R) ^ 2) ((↑b - ↑R + 0.5) ^ 2) + min ((↑c - ↑R) ^ 2) ((↑c - ↑R + 0.5) ^ 2) = (4 * min ((↑a - ↑R) ^ 2) ((↑a - ↑R + 0.5) ^ 2) + 4 * min ((↑b - ↑R) ^ 2) ((↑b - ↑R + 0.5) ^ 2) + 4 * min ((↑c - ↑R) ^ 2) ((↑c - ↑R + 0.5) ^ 2)) / 4 -/ ring
lemma ilA (h : Facts) (R a b c) : iLA (oz R a b c) = NiLA R a b c := by simp only [iLA, NiLA, isA h, laA, NLiA, NLaA]
def iUA (t : Z3) : ℝ := NiUA (t 0 + NRA).toNat (t 1 + NRA).toNat (t 2 + NRA).toNat / 1073741824
lemma iuA (a b c) : iUA (oz NRA a b c) = NiUA a b c / 1073741824 := by simp [iUA, oz]
def vtA (n : ℕ) : ℝ := NVt n / 65536
def SSA (i j : ℕ) : ℝ := (∑ t ∈ bx NRA, iUA t * vtA (n2 (t - ccA i)) * vtA (n2 (t - ccA j)) + if i = j then NtaA / NwtA i else 0) / (1 - NetA)
lemma syA (i j) : SSA i j = SSA j i := by
  by_cases e : i = j; /-> e : i = j -/ rw [e]
  --> e : ¬i = j
  simp only [SSA, e, Ne.symm e, if_false, mul_right_comm (iUA _) (vtA (n2 (_ - ccA i)))]
lemma mA (h : Facts) (i j) : NMA i j = NV (n2 (ccA i - ccA j)) - SSA i j := by
  have : SSA i j = SSA (max i j) (min i j) := by rcases le_total i j with e | e <;> simp [e, syA i j]
  rw [this]; simp only [NMA, dcA, NS0A, NLVA, not_lt.2 (min_le_max (a := i) (b := j)), if_false, SSA, sum_bx, iuA, dstA, vtA]
  congr 3; push_cast; sin1; sring
def TA (h : Facts) : Tl where
  V := NV; n := NnA; c := ccA; R := NRA; cT := NrpA 1; η := NetA; τ := NtaA; iL := iLA; w := NwtA; S := SSA; iU := iUA; Vt := vtA
  hV n k := h_Vt h n (by omega)
  hU t k := by
    --> ⊢ 1.001 * iLA t ≤ iUA t
    obtain ⟨a, x, b, y, c, z, rfl⟩ := ex_bx k
    --> a : ℕ;  x : a < 2 * NRA + 1;  b : ℕ;  y : b < 2 * NRA + 1;  c : ℕ;  z : c < 2 * NRA + 1
    --> k : oz NRA a b c ∈ bx NRA  ⊢ 1.001 * iLA (oz NRA a b c) ≤ iUA (oz NRA a b c)
    rw [ilA h, iuA]; /-> ⊢ 1.001 * NiLA NRA a b c ≤ ↑(NiUA a b c) / 1073741824 -/ exact h_iUA h a x b y c z
  inj i a j b e := ((h_coA h i (mem_range.1 a)).2.2 j (mem_range.1 b)).resolve_left (by simp [← dcA, n2_0, e])
  c5 i a := by rw [ccA, n2_oz]; exact (h_coA h i (mem_range.1 a)).1
  hR := (h_pA h).2.2.1
  hc := (h_pA h).2.2.2.1
  hi _ := rfl
  hp t k l := by
    --> ⊢ 0 < La (NrpA 1) t
    obtain ⟨a, x, b, y, c, z, rfl⟩ := ex_bx k
    --> a : ℕ;  x : a < 2 * 200 + 1;  b : ℕ;  y : b < 2 * 200 + 1;  c : ℕ;  z : c < 2 * 200 + 1
    --> k : oz 200 a b c ∈ bx 200;  l : oz 200 a b c ∉ image ccA (range NnA)
    --> ⊢ 0 < La (NrpA 1) (oz 200 a b c)
    rw [isA h] at l; rw [laA]; /-> l : ¬NisA 200 a b c = 0  ⊢ 0 < NLaA 200 a b c -/ exact (h_LaA h a x b y c z).resolve_left l
  hη := ⟨by simp only [NetA, sum_bx, ilA h, n2_oz, edd, le_refl], h_etA h⟩
  hw i a := (h_coA h i (mem_range.1 a)).2.1
  hτ := by simp only [NtaA, NfrA, sum_bx, ilA h, ← n2_sqrt, n2_oz, edd, oz_bx, le_refl]
  hS f := by
    --> ⊢ (1 - NetA) * qf (range NnA) SSA f = qf (range NnA) (fun i j => ∑ t ∈ bx NRA, iUA t * vtA (n2 (t - ccA i)) * vtA (n2 (t - ccA j)) + if i = j then NtaA / NwtA i else 0) f
    have := (sub_pos.2 (h_etA h)).ne'
    --> this : 1 - NetA ≠ 0
    simp only [qf, mul_sum]; sc i; sc j; /-> i : ℕ;  x✝¹ : i ∈ range NnA;  j : ℕ;  x✝ : j ∈ range NnA  ⊢ (1 - NetA) * (SSA i j * (f i * f j)) = (… + if i = j then NtaA / NwtA i else 0) * (f i * f j) -/ rw [SSA, ← mul_assoc, mul_div_cancel₀ _ this]
lemma nyA (k x i j) : NYA k x i j = ∑ s ∈ range (NcnA x), fx (NvA k x i s) * fx (NvA k x j s) := by rw [NYA, NvSA, NvSA, ← sum_add_distrib, fxd]
lemma gdA (h : Facts) {P : ℕ → ℕ → Prop} (k : ∀ b < 14501, ∀ z < NzmA + 1, z < NzlA b ∨ (b < 14500 ∧ NzuA b ≤ z) ∨ P b z) :
    ∀ b < 14501, ∀ z < NzmA + 1, NrzA z < NrlA b ∨ (b < 14500 ∧ NruA b < NrzA z) ∨ P b z := by
  have m {a b : ℕ} (l : a ≤ b) : NrzA a ≤ NrzA b := by unfold NrzA NDA Numerics.gg; /-> ⊢ 2 * π / 0.3 / (2 * ↑NHA) * √↑a ≤ 2 * π / 0.3 / (2 * ↑NHA) * √↑b -/ gcongr
  exact fun b x z y => (k b x z y).imp (fun e => (m (by omega)).trans_lt ((h_zlA h b x).1.resolve_left (by omega))) (Or.imp_left (And.imp_right fun e => (h_zlA h b x).2.trans_le (m e)))
lemma goodA (h : Facts) : ∀ a ≤ NHA, ∀ b ≤ a, ∀ c ≤ b, GoodV NV NdA NWA (2 * NHA) ![(a : ℕ), (b : ℕ), (c : ℕ)] (Nv1A a b c) := by
  intro a x b y c z
  --> a : ℕ;  x : a ≤ NHA;  b : ℕ;  y : b ≤ a;  c : ℕ;  z : c ≤ b
  have l := (h_psdA h).2
  --> l : NHA < 64
  have p := (h_psdA h).1 (64 * a + b) (by omega)
  --> p : ∀ c < (64 * a + b) % 64 + 1, (64 * a + b) / 64 < (64 * a + b) % 64 ∨ psd NnA fun i j => if i < j then 0 else if i = j then NEA ((64 * a + b) / 64) ((64 * a + b) % 64) c i j / 2 else NEA ((64 * a + b) / 64) ((64 * a + b) % 64) c i j
  rw [show (64 * a + b) / 64 = a by omega, show (64 * a + b) % 64 = b by omega] at p
  --> p : ∀ c < b + 1, a < b ∨ psd NnA fun i j => if i < j then 0 else if i = j then NEA a b c i j / 2 else NEA a b c i j
  have p := psd_tri (A := NEA a b c) (fun i j => by
    --> i j : ℕ  ⊢ NEA a b c i j = NEA a b c j i
    by_cases e : i = j; rw [e]
    --> e : ¬i = j
    simp only [NEA, mA h, e, Ne.symm e, if_false, syA i j, n2_rev (ccA i), NZA, nyA, fxd, mul_comm (fx (NvA _ _ i _)), add_comm (NWA (NzA a b c i))]) ((p c (by omega)).resolve_left (by omega))
  --> p : ∀ (f : ℕ → ℝ), 0 ≤ qf (range NnA) (NEA a b c) f
  have e (i : ℕ) : n2 (![(a : ℤ), b, c] + (2 * NHA) • ccA i) = NzA a b c i := by
    apply Nat.cast_injective (R := ℤ); simp [NzA, n2_z, edd, dd_eq, ccA, oz]; /-> ⊢ (↑a + 2 * ↑NHA * (↑(NcoA i 0) - 5)) ^ 2 + (↑b + 2 * ↑NHA * (↑(NcoA i 1) - 5)) ^ 2 + (↑c + 2 * ↑NHA * (↑(NcoA i 2) - 5)) ^ 2 = (↑a + 2 * ↑NHA * ↑(NcoA i 0) - 10 * ↑NHA) ^ 2 + (↑b + 2 * ↑NHA * ↑(NcoA i 1) - 10 * ↑NHA) ^ 2 + (↑c + 2 * ↑NHA * ↑(NcoA i 2) - 10 * ↑NHA) ^ 2 -/ ring
  have g := fun z => h_gA h (min z NzmA) (by omega)
  --> g : ∀ (z : ℕ), NgXA (min z NzmA) ≤ NgSA (min z NzmA) ∧ NDA ^ 2 - NrpA 1 ≤ NgXA (min z NzmA)
  refine (congrArg _ ?_).mp ((TA h).cert (fun m => NdA (n2 (![(a : ℤ), b, c] + (2 * NHA) • m))) (fun m => NWA (n2 (![(a : ℤ), b, c] + (2 * NHA) • m)))
    (fun t => (La_le (h_pA h).1 ![(a : ℤ), b, c] t (fun i => by fin_cases i <;> simp <;> omega) _).trans (add_le_add le_rfl (g _).2)) (fun t => sub_nonneg.2 (g _).1)
    (range (NcnA (Nix a b c))) (fun s i => fx (NvA 0 (Nix a b c) i s)) (NYA 1 (Nix a b c)) (fun _ => 256) (by simp) fun f => (p f).trans_eq ?_)
  --> ⊢ ∑ b_1 ∈ range (NcnA (Nix a b c)), 256 * ∑ i ∈ range (TA h).n, fx (NvA 0 (Nix a b c) i b_1) ^ 2 + ∑ i ∈ range (TA h).n, NWA (n2 (![↑a, ↑b, ↑c] + (2 * NHA) • (TA h).c i)) * ∑ j ∈ range (TA h).n, NYA 1 (Nix a b c) i j ^ 2 = Nv1A a b c
  · simp only [TA, e, Nv1A, y, z, and_self, if_true, Nv0A, nyA, fxd, ← fx.eq_1]; refine congrArg₂ _ (by rw [← mul_sum, sum_comm]; simp only [sq]) ?_
    --> ⊢ ∑ i ∈ range NnA, NWA (NzA a b c i) * ∑ j ∈ range NnA, (∑ s ∈ range (NcnA (Nix a b c)), fx (NvA 1 (Nix a b c) i s) * fx (NvA 1 (Nix a b c) j s)) ^ 2 = ∑ x ∈ range NnA, NWA (NzA a b c x) * ∑ x_1 ∈ range (NcnA (Nix a b c)), fx (NvA 1 (Nix a b c) x x_1) * ∑ x_2 ∈ range (NcnA (Nix a b c)), fx (NvA 1 (Nix a b c) x x_2) * ∑ i ∈ range NnA, fx (NvA 1 (Nix a b c) i x_1) * fx (NvA 1 (Nix a b c) i x_2)
    sc i; congr 1
    --> i : ℕ;  x✝ : i ∈ range NnA
    --> ⊢ … = ∑ x ∈ range (NcnA (Nix a b c)), fx (NvA 1 (Nix a b c) i x) * ∑ x_1 ∈ range (NcnA (Nix a b c)), fx (NvA 1 (Nix a b c) i x_1) * ∑ i ∈ range NnA, fx (NvA 1 (Nix a b c) i x) * fx (NvA 1 (Nix a b c) i x_1)
    simp only [sq, sum_mul_sum]; sin1; rw [sum3]; sring
  --> f : ℕ → ℝ
  --> ⊢ qf (range NnA) (NEA a b c) f = qf (range (TA h).n) (fun i j => (if i = j then NdA (n2 (![↑a, ↑b, ↑c] + (2 * NHA) • (TA h).c i)) else 0) + (TA h).V (n2 ((TA h).c i - (TA h).c j)) - (TA h).S i j) f + qf (range (TA h).n) (fun i j => ∑ b_1 ∈ range (NcnA (Nix a b c)), 256 * fx (NvA 0 (Nix a b c) i b_1) * fx (NvA 0 (Nix a b c) j b_1) + 2 * NWA (n2 (![↑a, ↑b, ↑c] + (2 * NHA) • (TA h).c i)) * NYA 1 (Nix a b c) i j) f
  · simp only [TA, e, qf, ← sum_add_distrib]; rw [sym2]; symm; rw [sym2]; sc i; sc j
    --> i : ℕ;  x✝¹ : i ∈ range NnA;  j : ℕ;  x✝ : j ∈ range NnA  ⊢ (long)
    simp only [NEA, mA h, NZA, nyA, fxd, mul_assoc (256 : ℝ), ← mul_sum, mul_comm (fx (NvA _ _ j _)) (fx (NvA _ _ i _))]; ring
lemma finA (h : Facts) : (ZZ h).Fin (2 * NHA) (NrpA 0) NpA NeA 2459.8147 := by
  have e1 : (ZZ h).cX (NrpA 0) NpA = fun r => NcXA (bn r) := by ext r; rw [NcXA, sum_range]; /-> r : ℝ  ⊢ (ZZ h).cX (NrpA 0) NpA r = NbaA (bn r) - ∑ i, Na (bn r) ↑i ^ 2 - NU 0 (bn r) -/ simp only [Lw.cX, Lw.base, ZZ, NbaA] <;> rfl
  have e2 : (ZZ h).cS (NrpA 0) NpA = fun r => NcSA (bn r) := by ext r; /-> r : ℝ  ⊢ (ZZ h).cS (NrpA 0) NpA r = NcSA (bn r) -/ simp only [Lw.cS, Lw.base, ZZ, NbaA, NcSA]
  have p : 0 < gg / (2 * NHA) := by have := ggp; have := (h_pA h).1; /-> this✝ : 0 < gg;  this : 0 < NHA -/ positivity
  refine ⟨(h_pA h).2.2.2.2, ?_⟩
  --> ⊢ OB (ZZ h).V0 ((ZZ h).cX (NrpA 0) NpA) ((ZZ h).cS (NrpA 0) NpA) ((14 * NrpA 0 - 7 * ((ZZ h).κ.Z ((ZZ h).w true) - (ZZ h).κ.Z ((ZZ h).u true)) - (ZZ h).h0 - 54e-3 * (ZZ h).X0 + NeA - 2459.8147 - 1e-3) / 2) (2 * NHA)
  rw [e1, e2]; simp only [ZZ]
  --> ⊢ OB NV (fun r => NcXA (bn r)) (fun r => NcSA (bn r)) ((14 * NrpA 0 - 7 * (KK.Z (Nw true.toNat) - KK.Z (Nu true.toNat)) - Nh0 - 54e-3 * NX0 + NeA - 2459.8147 - 1e-3) / 2) (2 * NHA)
  refine OB.mk (V0 := NV) (cX := fun r => NcXA (bn r)) (cS := fun r => NcSA (bn r)) (val := (14 * NrpA 0 - 7 * (NZw - NZu) - Nh0 - 0.054 * NX0 + NeA - 2459.8147 - 0.001) / 2) (h_pA h).1 (fun r => h_bdA h _ (bn_lt r))
    (Minor.mk p NgXA NcXA NLXA NmXA (h_pA h).2.1 (h_mXA h).1 (gdA h (h_mXA h).2)) (Minor.mk p NgSA NcSA NLSA NmSA (h_pA h).2.1 (h_mSA h).1 (gdA h (h_mSA h).2))
    (fun z => (h_gA h _ (by omega)).1) (GoodV.all (goodA h)) ?_
  --> ⊢ (1.000000001 * ∑ c ∈ cb (-↑NHA) ↑NHA, ∑ e ∈ cb 0 2, srt Nv1A ((c + e) 0).natAbs ((c + e) 1).natAbs ((c + e) 2).natAbs) / (4 * ↑NHA) ^ 3 ≤ (14 * NrpA 0 - 7 * (NZw - NZu) - Nh0 - 54e-3 * NX0 + NeA - 2459.8147 - 1e-3) / 2
  · rw [vsum_eq, show vsum NHA Nv1A = NvsA by simp only [vsum, NvsA, srt, NsrA, ead]]; /-> ⊢ 1.000000001 * NvsA / (4 * ↑NHA) ^ 3 ≤ … -/ linarith only [h_loA h]
end W
end
-- Part F2
noncomputable section
open Finset Function Filter Topology MeasureTheory Real
set_option maxHeartbeats 500000
set_option exponentiation.threshold 5000
namespace W
open Numerics hiding gg k0 dd ad bY Bh vl vu qq pp f1 f2 tg1
def ccB (i : ℕ) : Z3 := oz 5 (NcoB i 0) (NcoB i 1) (NcoB i 2)
lemma dstB (R a b c i) : n2 (oz R a b c - ccB i) = NdsB R a b c i := n2_oz2 ..
lemma dcB (i j) : n2 (ccB i - ccB j) = NdcB i j := n2_oz2 ..
lemma isB (h : Facts) (R a b c) : oz R a b c ∈ (range NnB).image ccB ↔ NisB R a b c = 0 := by
  simp only [NisB, ← dstB, edd, ← n2_oz]; split_ifs with k
  --> k : n2 (oz R a b c) ≤ 25
  --> ⊢ oz R a b c ∈ image ccB (range NnB) ↔ ∏ x ∈ range NnB, min 1 (n2 (oz R a b c - ccB x)) = 0
  · simp [prod_eq_zero_iff, n2_0, sub_eq_zero, eq_comm (a := ccB _)]
  --> k : ¬n2 (oz R a b c) ≤ 25  ⊢ oz R a b c ∈ image ccB (range NnB) ↔ False
  · simp; intro i l e; /-> i : ℕ;  l : i < NnB;  e : ccB i = oz R a b c  ⊢ False -/ exact k (by rw [← e, ccB, n2_oz]; /-> ⊢ dd (NcoB i 0) 5 + dd (NcoB i 1) 5 + dd (NcoB i 2) 5 ≤ 25 -/ exact (h_coB h i l).1)
def iLB (t : Z3) : ℝ := if t ∈ (range NnB).image ccB then 0 else 1 / La (NrpB 1) t
lemma laB (R a b c) : La (NrpB 1) (oz R a b c) = NLaB R a b c := by simp [La, NLaB, NLtB, m4, oz, Fin.sum_univ_three]; ring
lemma ilB (h : Facts) (R a b c) : iLB (oz R a b c) = NiLB R a b c := by simp only [iLB, NiLB, isB h, laB, NLiB, NLaB]
def iUB (t : Z3) : ℝ := NiUB (t 0 + NRB).toNat (t 1 + NRB).toNat (t 2 + NRB).toNat / 1073741824
lemma iuB (a b c) : iUB (oz NRB a b c) = NiUB a b c / 1073741824 := by simp [iUB, oz]
def vtB (n : ℕ) : ℝ := NVt n / 65536
def SSB (i j : ℕ) : ℝ := (∑ t ∈ bx NRB, iUB t * vtB (n2 (t - ccB i)) * vtB (n2 (t - ccB j)) + if i = j then NtaB / NwtB i else 0) / (1 - NetB)
lemma syB (i j) : SSB i j = SSB j i := by
  by_cases e : i = j; rw [e]
  --> e : ¬i = j
  simp only [SSB, e, Ne.symm e, if_false, mul_right_comm (iUB _) (vtB (n2 (_ - ccB i)))]
lemma mB (h : Facts) (i j) : NMB i j = NV (n2 (ccB i - ccB j)) - SSB i j := by
  have : SSB i j = SSB (max i j) (min i j) := by rcases le_total i j with e | e <;> simp [e, syB i j]
  rw [this]; simp only [NMB, dcB, NS0B, NLVB, not_lt.2 (min_le_max (a := i) (b := j)), if_false, SSB, sum_bx, iuB, dstB, vtB]
  congr 3; push_cast; sin1; sring
def TB (h : Facts) : Tl where
  V := NV; n := NnB; c := ccB; R := NRB; cT := NrpB 1; η := NetB; τ := NtaB; iL := iLB; w := NwtB; S := SSB; iU := iUB; Vt := vtB
  hV n k := h_Vt h n (by omega)
  hU t k := by
    --> ⊢ 1.001 * iLB t ≤ iUB t
    obtain ⟨a, x, b, y, c, z, rfl⟩ := ex_bx k
    --> a : ℕ;  x : a < 2 * NRB + 1;  b : ℕ;  y : b < 2 * NRB + 1;  c : ℕ;  z : c < 2 * NRB + 1
    --> k : oz NRB a b c ∈ bx NRB  ⊢ 1.001 * iLB (oz NRB a b c) ≤ iUB (oz NRB a b c)
    rw [ilB h, iuB]; /-> ⊢ 1.001 * NiLB NRB a b c ≤ ↑(NiUB a b c) / 1073741824 -/ exact h_iUB h a x b y c z
  inj i a j b e := ((h_coB h i (mem_range.1 a)).2.2 j (mem_range.1 b)).resolve_left (by simp [← dcB, n2_0, e])
  c5 i a := by rw [ccB, n2_oz]; exact (h_coB h i (mem_range.1 a)).1
  hR := (h_pB h).2.2.1
  hc := (h_pB h).2.2.2.1
  hi _ := rfl
  hp t k l := by
    --> ⊢ 0 < La (NrpB 1) t
    obtain ⟨a, x, b, y, c, z, rfl⟩ := ex_bx k
    --> a : ℕ;  x : a < 2 * 200 + 1;  b : ℕ;  y : b < 2 * 200 + 1;  c : ℕ;  z : c < 2 * 200 + 1
    --> k : oz 200 a b c ∈ bx 200;  l : oz 200 a b c ∉ image ccB (range NnB)
    --> ⊢ 0 < La (NrpB 1) (oz 200 a b c)
    rw [isB h] at l; rw [laB]; /-> l : ¬NisB 200 a b c = 0  ⊢ 0 < NLaB 200 a b c -/ exact (h_LaB h a x b y c z).resolve_left l
  hη := ⟨by simp only [NetB, sum_bx, ilB h, n2_oz, edd, le_refl], h_etB h⟩
  hw i a := (h_coB h i (mem_range.1 a)).2.1
  hτ := by simp only [NtaB, NfrB, sum_bx, ilB h, ← n2_sqrt, n2_oz, edd, oz_bx, le_refl]
  hS f := by
    --> ⊢ (1 - NetB) * qf (range NnB) SSB f = qf (range NnB) (fun i j => ∑ t ∈ bx NRB, iUB t * vtB (n2 (t - ccB i)) * vtB (n2 (t - ccB j)) + if i = j then NtaB / NwtB i else 0) f
    have := (sub_pos.2 (h_etB h)).ne'
    --> this : 1 - NetB ≠ 0
    simp only [qf, mul_sum]; sc i; sc j; /-> i : ℕ;  x✝¹ : i ∈ range NnB;  j : ℕ;  x✝ : j ∈ range NnB  ⊢ (1 - NetB) * (SSB i j * (f i * f j)) = (… + if i = j then NtaB / NwtB i else 0) * (f i * f j) -/ rw [SSB, ← mul_assoc, mul_div_cancel₀ _ this]
lemma nyB (k x i j) : NYB k x i j = ∑ s ∈ range (NcnB x), fx (NvB k x i s) * fx (NvB k x j s) := by rw [NYB, NvSB, NvSB, ← sum_add_distrib, fxd]
lemma gdB (h : Facts) {P : ℕ → ℕ → Prop} (k : ∀ b < 14501, ∀ z < NzmB + 1, z < NzlB b ∨ (b < 14500 ∧ NzuB b ≤ z) ∨ P b z) :
    ∀ b < 14501, ∀ z < NzmB + 1, NrzB z < NrlB b ∨ (b < 14500 ∧ NruB b < NrzB z) ∨ P b z := by
  have m {a b : ℕ} (l : a ≤ b) : NrzB a ≤ NrzB b := by unfold NrzB NDB Numerics.gg; /-> ⊢ 2 * π / 0.3 / (2 * ↑NHB) * √↑a ≤ 2 * π / 0.3 / (2 * ↑NHB) * √↑b -/ gcongr
  exact fun b x z y => (k b x z y).imp (fun e => (m (by omega)).trans_lt ((h_zlB h b x).1.resolve_left (by omega))) (Or.imp_left (And.imp_right fun e => (h_zlB h b x).2.trans_le (m e)))
lemma goodB (h : Facts) : ∀ a ≤ NHB, ∀ b ≤ a, ∀ c ≤ b, GoodV NV NdB NWB (2 * NHB) ![(a : ℕ), (b : ℕ), (c : ℕ)] (Nv1B a b c) := by
  intro a x b y c z
  --> a : ℕ;  x : a ≤ NHB;  b : ℕ;  y : b ≤ a;  c : ℕ;  z : c ≤ b
  have l := (h_psdB h).2
  --> l : NHB < 64
  have p := (h_psdB h).1 (64 * a + b) (by omega)
  --> p : ∀ c < (64 * a + b) % 64 + 1, (64 * a + b) / 64 < (64 * a + b) % 64 ∨ psd NnB fun i j => if i < j then 0 else if i = j then NEB ((64 * a + b) / 64) ((64 * a + b) % 64) c i j / 2 else NEB ((64 * a + b) / 64) ((64 * a + b) % 64) c i j
  rw [show (64 * a + b) / 64 = a by omega, show (64 * a + b) % 64 = b by omega] at p
  --> p : ∀ c < b + 1, a < b ∨ psd NnB fun i j => if i < j then 0 else if i = j then NEB a b c i j / 2 else NEB a b c i j
  have p := psd_tri (A := NEB a b c) (fun i j => by
    --> i j : ℕ  ⊢ NEB a b c i j = NEB a b c j i
    by_cases e : i = j; rw [e]
    --> e : ¬i = j
    simp only [NEB, mB h, e, Ne.symm e, if_false, syB i j, n2_rev (ccB i), NZB, nyB, fxd, mul_comm (fx (NvB _ _ i _)), add_comm (NWB (NzB a b c i))]) ((p c (by omega)).resolve_left (by omega))
  --> p : ∀ (f : ℕ → ℝ), 0 ≤ qf (range NnB) (NEB a b c) f
  have e (i : ℕ) : n2 (![(a : ℤ), b, c] + (2 * NHB) • ccB i) = NzB a b c i := by
    apply Nat.cast_injective (R := ℤ); simp [NzB, n2_z, edd, dd_eq, ccB, oz]; /-> ⊢ (↑a + 2 * ↑NHB * (↑(NcoB i 0) - 5)) ^ 2 + (↑b + 2 * ↑NHB * (↑(NcoB i 1) - 5)) ^ 2 + (↑c + 2 * ↑NHB * (↑(NcoB i 2) - 5)) ^ 2 = (↑a + 2 * ↑NHB * ↑(NcoB i 0) - 10 * ↑NHB) ^ 2 + (↑b + 2 * ↑NHB * ↑(NcoB i 1) - 10 * ↑NHB) ^ 2 + (↑c + 2 * ↑NHB * ↑(NcoB i 2) - 10 * ↑NHB) ^ 2 -/ ring
  have g := fun z => h_gB h (min z NzmB) (by omega)
  --> g : ∀ (z : ℕ), NgXB (min z NzmB) ≤ NgSB (min z NzmB) ∧ NDB ^ 2 - NrpB 1 ≤ NgXB (min z NzmB)
  refine (congrArg _ ?_).mp ((TB h).cert (fun m => NdB (n2 (![(a : ℤ), b, c] + (2 * NHB) • m))) (fun m => NWB (n2 (![(a : ℤ), b, c] + (2 * NHB) • m)))
    (fun t => (La_le (h_pB h).1 ![(a : ℤ), b, c] t (fun i => by fin_cases i <;> simp <;> omega) _).trans (add_le_add le_rfl (g _).2)) (fun t => sub_nonneg.2 (g _).1)
    (range (NcnB (Nix a b c))) (fun s i => fx (NvB 0 (Nix a b c) i s)) (NYB 1 (Nix a b c)) (fun _ => 256) (by simp) fun f => (p f).trans_eq ?_)
  --> ⊢ ∑ b_1 ∈ range (NcnB (Nix a b c)), 256 * ∑ i ∈ range (TB h).n, fx (NvB 0 (Nix a b c) i b_1) ^ 2 + ∑ i ∈ range (TB h).n, NWB (n2 (![↑a, ↑b, ↑c] + (2 * NHB) • (TB h).c i)) * ∑ j ∈ range (TB h).n, NYB 1 (Nix a b c) i j ^ 2 = Nv1B a b c
  · simp only [TB, e, Nv1B, y, z, and_self, if_true, Nv0B, nyB, fxd, ← fx.eq_1]; refine congrArg₂ _ (by rw [← mul_sum, sum_comm]; simp only [sq]) ?_
    --> ⊢ ∑ i ∈ range NnB, NWB (NzB a b c i) * ∑ j ∈ range NnB, (∑ s ∈ range (NcnB (Nix a b c)), fx (NvB 1 (Nix a b c) i s) * fx (NvB 1 (Nix a b c) j s)) ^ 2 = ∑ x ∈ range NnB, NWB (NzB a b c x) * ∑ x_1 ∈ range (NcnB (Nix a b c)), fx (NvB 1 (Nix a b c) x x_1) * ∑ x_2 ∈ range (NcnB (Nix a b c)), fx (NvB 1 (Nix a b c) x x_2) * ∑ i ∈ range NnB, fx (NvB 1 (Nix a b c) i x_1) * fx (NvB 1 (Nix a b c) i x_2)
    sc i; congr 1
    --> i : ℕ;  x✝ : i ∈ range NnB
    --> ⊢ … = ∑ x ∈ range (NcnB (Nix a b c)), fx (NvB 1 (Nix a b c) i x) * ∑ x_1 ∈ range (NcnB (Nix a b c)), fx (NvB 1 (Nix a b c) i x_1) * ∑ i ∈ range NnB, fx (NvB 1 (Nix a b c) i x) * fx (NvB 1 (Nix a b c) i x_1)
    simp only [sq, sum_mul_sum]; sin1; rw [sum3]; sring
  --> f : ℕ → ℝ
  --> ⊢ qf (range NnB) (NEB a b c) f = qf (range (TB h).n) (fun i j => (if i = j then NdB (n2 (![↑a, ↑b, ↑c] + (2 * NHB) • (TB h).c i)) else 0) + (TB h).V (n2 ((TB h).c i - (TB h).c j)) - (TB h).S i j) f + qf (range (TB h).n) (fun i j => ∑ b_1 ∈ range (NcnB (Nix a b c)), 256 * fx (NvB 0 (Nix a b c) i b_1) * fx (NvB 0 (Nix a b c) j b_1) + 2 * NWB (n2 (![↑a, ↑b, ↑c] + (2 * NHB) • (TB h).c i)) * NYB 1 (Nix a b c) i j) f
  · simp only [TB, e, qf, ← sum_add_distrib]; rw [sym2]; symm; rw [sym2]; sc i; sc j
    --> i : ℕ;  x✝¹ : i ∈ range NnB;  j : ℕ;  x✝ : j ∈ range NnB  ⊢ (long)
    simp only [NEB, mB h, NZB, nyB, fxd, mul_assoc (256 : ℝ), ← mul_sum, mul_comm (fx (NvB _ _ j _)) (fx (NvB _ _ i _))]; ring
lemma finB (h : Facts) : (ZZ h).Fin (2 * NHB) (NrpB 0) NpB NeB 2459.8147 := by
  have e1 : (ZZ h).cX (NrpB 0) NpB = fun r => NcXB (bn r) := by ext r; rw [NcXB, sum_range]; /-> r : ℝ  ⊢ (ZZ h).cX (NrpB 0) NpB r = NbaB (bn r) - ∑ i, Na (bn r) ↑i ^ 2 - NU 0 (bn r) -/ simp only [Lw.cX, Lw.base, ZZ, NbaB] <;> rfl
  have e2 : (ZZ h).cS (NrpB 0) NpB = fun r => NcSB (bn r) := by ext r; /-> r : ℝ  ⊢ (ZZ h).cS (NrpB 0) NpB r = NcSB (bn r) -/ simp only [Lw.cS, Lw.base, ZZ, NbaB, NcSB]
  have p : 0 < gg / (2 * NHB) := by have := ggp; have := (h_pB h).1; /-> this✝ : 0 < gg;  this : 0 < NHB -/ positivity
  refine ⟨(h_pB h).2.2.2.2, ?_⟩
  --> ⊢ OB (ZZ h).V0 ((ZZ h).cX (NrpB 0) NpB) ((ZZ h).cS (NrpB 0) NpB) ((14 * NrpB 0 - 7 * ((ZZ h).κ.Z ((ZZ h).w true) - (ZZ h).κ.Z ((ZZ h).u true)) - (ZZ h).h0 - 54e-3 * (ZZ h).X0 + NeB - 2459.8147 - 1e-3) / 2) (2 * NHB)
  rw [e1, e2]; simp only [ZZ]
  --> ⊢ OB NV (fun r => NcXB (bn r)) (fun r => NcSB (bn r)) ((14 * NrpB 0 - 7 * (KK.Z (Nw true.toNat) - KK.Z (Nu true.toNat)) - Nh0 - 54e-3 * NX0 + NeB - 2459.8147 - 1e-3) / 2) (2 * NHB)
  refine OB.mk (V0 := NV) (cX := fun r => NcXB (bn r)) (cS := fun r => NcSB (bn r)) (val := (14 * NrpB 0 - 7 * (NZw - NZu) - Nh0 - 0.054 * NX0 + NeB - 2459.8147 - 0.001) / 2) (h_pB h).1 (fun r => h_bdB h _ (bn_lt r))
    (Minor.mk p NgXB NcXB NLXB NmXB (h_pB h).2.1 (h_mXB h).1 (gdB h (h_mXB h).2)) (Minor.mk p NgSB NcSB NLSB NmSB (h_pB h).2.1 (h_mSB h).1 (gdB h (h_mSB h).2))
    (fun z => (h_gB h _ (by omega)).1) (GoodV.all (goodB h)) ?_
  --> ⊢ (1.000000001 * ∑ c ∈ cb (-↑NHB) ↑NHB, ∑ e ∈ cb 0 2, srt Nv1B ((c + e) 0).natAbs ((c + e) 1).natAbs ((c + e) 2).natAbs) / (4 * ↑NHB) ^ 3 ≤ (14 * NrpB 0 - 7 * (NZw - NZu) - Nh0 - 54e-3 * NX0 + NeB - 2459.8147 - 1e-3) / 2
  · rw [vsum_eq, show vsum NHB Nv1B = NvsB by simp only [vsum, NvsB, srt, NsrB, ead]]; /-> ⊢ 1.000000001 * NvsB / (4 * ↑NHB) ^ 3 ≤ … -/ linarith only [h_loB h]
lemma ncfP (s c b p) : NcfP s c b p = ∑ e ∈ range NnaP, fx (Nc2P c b e) * fx (NUsP s p e) := by rw [NcfP, NcTP, NUTP, ← sum_add_distrib, fxd]
def rrP (z : Z3) : ℝ := 7 / 0.216 / NtP * ∑ σ, r0 NGaP (fp σ z)
lemma ubP (h : Facts) : UB rrP NeP := by
  rw [NeP, show NXX = sb 6200 NSU by simp only [NXX, sb, evl, evu]]
  --> ⊢ UB rrP (27e-3 * sb 6200 NSU + 7 / NtP * ∑ c ∈ range (NHP ^ 3), ∑ b ∈ range 9, ∑ p ∈ range (10 ^ 3), NcfP (NswP c) c b p ^ 2 * NwtP (Ny1 NHP c p 0 + Ny1 NHP c p 1 + Ny1 NHP c p 2))
  refine UB.mk (nb := 9) (h_tP h).1 DB (fun c => NcfP (NswP c) c) NGaP (fun c p => NwtP (Ny1 NHP c p 0 + Ny1 NHP c p 1 + Ny1 NHP c p 2)) (fun p q => ?_) (by rw [NtP]) (h_tP h).2 (fun c k a => ?_) (XX NSU fun _ => rfl) fun c p => ?_
  --> p q : ℕ  ⊢ NGaP p q = ∑ c ∈ range (NHP ^ 3), ∑ b ∈ range 9, NcfP (NswP c) c b p * NcfP (NswP c) c b q
  · simp only [NGaP, NCUP, NCCP, NUrP, fxd, ← fx.eq_1]; simp only [sum_mul, mul_sum]
    --> ⊢ ∑ x ∈ range 2, ∑ x_1 ∈ range NnaP, ∑ x_2 ∈ range NnaP, ∑ i ∈ range (NHP ^ 3), fx (NUsP x p x_1) * ((if NswP i = x then ∑ i_1 ∈ range 9, fx (Nc2P i i_1 x_1) * fx (Nc2P i i_1 x_2) else 0) * fx (NUsP x q x_2)) = …
    rw [sum_congr rfl fun s _ => (sum3 _ _ _ _).symm, sum_comm]; sc c
    --> c : ℕ;  x✝ : c ∈ range (NHP ^ 3)
    --> ⊢ ∑ x ∈ range 2, ∑ b ∈ range NnaP, ∑ c_1 ∈ range NnaP, fx (NUsP x p b) * ((if NswP c = x then ∑ i ∈ range 9, fx (Nc2P c i b) * fx (Nc2P c i c_1) else 0) * fx (NUsP x q c_1)) = …
    rw [sum_eq_single_of_mem (NswP c) (by simp [NswP]) fun s _ e => by simp [e.symm]]
    --> ⊢ ∑ b ∈ range NnaP, ∑ c_1 ∈ range NnaP, fx (NUsP (NswP c) p b) * ((if NswP c = NswP c then … else 0) * fx (NUsP (NswP c) q c_1)) = …
    simp only [if_true, ncfP, sum_mul_sum]; sin1; symm; rw [sum3]; /-> ⊢ ∑ b ∈ range NnaP, ∑ c_1 ∈ range NnaP, ∑ a ∈ range 9, fx (Nc2P c a b) * fx (NUsP (NswP c) p b) * (fx (Nc2P c a c_1) * fx (NUsP (NswP c) q c_1)) = ∑ x ∈ range NnaP, ∑ x_1 ∈ range NnaP, ∑ i ∈ range 9, fx (NUsP (NswP c) p x) * (fx (Nc2P c i x) * fx (Nc2P c i x_1) * fx (NUsP (NswP c) q x_1)) -/ sring
  --> c : ℕ;  k : c < NHP ^ 3;  a : ℕ → ℝ
  --> ⊢ ∑ p ∈ range (10 ^ 3), (∑ b ∈ range 9, a b * NcfP (NswP c) c b p) ^ 2 ≤ ∑ b ∈ range 9, a b ^ 2
  · refine le_trans (le_of_eq ?_) ((gram (n := NnaP) (m := 10^3) (fun e p => fx (NUsP (NswP c) p e)) (by simpa only [psd, fxe] using h_UP h (NswP c) (by simp [NswP])) _).trans (gram (fun b e => fx (Nc2P c b e)) (by simpa only [psd, NG2P, fxd] using h_CP h c k) a))
    --> ⊢ … = ∑ p ∈ range (10 ^ 3), (∑ i ∈ range NnaP, (∑ i_1 ∈ range 9, a i_1 * fx (Nc2P c i_1 i)) * fx (NUsP (NswP c) p i)) ^ 2
    sc p; congr 1; simp only [ncfP]; sin1; rw [sum_comm]; /-> p : ℕ;  x✝ : p ∈ range (10 ^ 3)  ⊢ ∑ y ∈ range NnaP, ∑ x ∈ range 9, a x * (fx (Nc2P c x y) * fx (NUsP (NswP c) p y)) = ∑ x ∈ range NnaP, ∑ i ∈ range 9, a i * fx (Nc2P c i x) * fx (NUsP (NswP c) p x) -/ sring
  --> c p : ℕ
  --> ⊢ Rad DB (gg / (2 * ↑NHP)) (n2 (zc NHP c p)) (NwtP (Ny1 NHP c p 0 + Ny1 NHP c p 1 + Ny1 NHP c p 2))
  obtain ⟨a, b⟩ := y1_eq (h_tP h).1 c p
  --> a : n2 (zc NHP c p) = 4 * (y1 NHP c p 0 + y1 NHP c p 1 + y1 NHP c p 2) + 3
  --> b : y1 NHP c p 0 + y1 NHP c p 1 + y1 NHP c p 2 < 300 * NHP ^ 2 + 1
  obtain ⟨x, y, z⟩ := h_radP h _ b
  --> x : NilP (y1 NHP c p 0 + y1 NHP c p 1 + y1 NHP c p 2) = 0 ∨ ↑(NilP (y1 NHP c p 0 + y1 NHP c p 1 + y1 NHP c p 2)) ≤ 500 * (NDP / 2 * √↑(4 * (y1 NHP c p 0 + y1 NHP c p 1 + y1 NHP c p 2) + 3) - 0.87 * NDP)
  --> y : 500 * (NDP / 2 * √↑(4 * (y1 NHP c p 0 + y1 NHP c p 1 + y1 NHP c p 2) + 3) + 0.87 * NDP) < ↑(NilP (y1 NHP c p 0 + y1 NHP c p 1 + y1 NHP c p 2)) + ↑(NparP 3)
  --> z : ∀ i < NparP 3, 0 ≤ 2 * NSL (NilP (y1 NHP c p 0 + y1 NHP c p 1 + y1 NHP c p 2) + i) + NrdP (y1 NHP c p 0 + y1 NHP c p 1 + y1 NHP c p 2) ((↑(NilP (y1 NHP c p 0 + y1 NHP c p 1 + y1 NHP c p 2) + i + if NbeP (y1 NHP c p 0 + y1 NHP c p 1 + y1 NHP c p 2) ≤ 16384 then 1 else 0) / 500) ^ 2)
  rw [a]; /-> ⊢ Rad DB (gg / (2 * ↑NHP)) (4 * (y1 NHP c p 0 + y1 NHP c p 1 + y1 NHP c p 2) + 3) … -/ exact Rad.mk x y z
lemma euP (h : Facts) {u : Fin 3 → ℝ} (h1 : u 1 = 0) (h2 : u 2 = 0) {x} (e : |0.15 + u 0 - x| ≤ 1e-6) (s) : NeP + EU2 rrP !₂[s, 0, 0] (tau u) + 98 / 0.027 * Yh k0 0 ≤ NEP x s := by
  have : 0 < NtP := lt_of_lt_of_le (by have := (h_tP h).1; positivity) (h_tP h).2
  rw [EU2_eq KK (by
    --> ⊢ rrP 0 = 7 / 27e-3
    simp only [rrP, show ∀ σ, fp σ 0 = 0 by intro; ext; simp [fp], r0_zero]; rw [← NtP]
    --> ⊢ 7 / 0.216 / NtP * ∑ x, NtP = 7 / 27e-3
    generalize NtP = t at *; simp; field_simp; norm_num) s h1 h2, add_assoc, sub_add_cancel, NEP, add_le_add_iff_left]
  --> ⊢ ∑ a ∈ range 19, ∑ b ∈ range 19, ∑ c ∈ range 19, rrP (oz 9 a b c) * Yi KK.k 0 (dd a 9 + dd b 9 + dd c 9) * (54e-3 * rrP (oz 9 a b c) - 16 * cos (gg * (↑a - 9) * s) - 12 * ((-1) ^ (b + c) * cos (gg * (↑a - 9) * (0.15 + u 0 + s)))) ≤ ∑ a ∈ range 19, (54e-3 * NRP a - 16 * NPP a * cos (Numerics.gg * (↑a - 9) * s) - 12 * NQP a * cos (Numerics.gg * (↑a - 9) * (x + s)) + 12e-6 * |NQP a * (Numerics.gg * (↑a - 9))|)
  refine sum_le_sum fun a ka => ?_
  --> a : ℕ;  ka : a ∈ range 19
  --> ⊢ ∑ b ∈ range 19, ∑ c ∈ range 19, rrP (oz 9 a b c) * Yi KK.k 0 (dd a 9 + dd b 9 + dd c 9) * (54e-3 * rrP (oz 9 a b c) - 16 * cos (gg * (↑a - 9) * s) - 12 * ((-1) ^ (b + c) * cos (gg * (↑a - 9) * (0.15 + u 0 + s)))) ≤ 54e-3 * NRP a - 16 * NPP a * cos (Numerics.gg * (↑a - 9) * s) - 12 * NQP a * cos (Numerics.gg * (↑a - 9) * (x + s)) + 12e-6 * |NQP a * (Numerics.gg * (↑a - 9))|
  trans 0.054 * NRP a - 16 * NPP a * cos (gg * (a - 9) * s) - 12 * NQP a * cos (gg * (a - 9) * (0.15 + u 0 + s))
  swap; rw [egg]; /-> ⊢ 54e-3 * NRP a - 16 * NPP a * cos (gg * (↑a - 9) * s) - 12 * NQP a * … ≤ 54e-3 * NRP a - 16 * NPP a * cos (gg * (↑a - 9) * s) - 12 * NQP a * cos (gg * (↑a - 9) * (x + s)) + 12e-6 * |NQP a * (gg * (↑a - 9))| -/ linarith only [cos_b (NQP a) (gg * (a - 9)) _ _ s e]
  --> ⊢ … ≤ 54e-3 * NRP a - 16 * NPP a * cos (gg * (↑a - 9) * s) - 12 * NQP a * cos (gg * (↑a - 9) * (0.15 + u 0 + s))
  simp only [NRP, NPP, NQP]; sin1; refine le_of_eq (sum_congr rfl fun b kb => sum_congr rfl fun c kc => ?_)
  --> b : ℕ;  kb : b ∈ range 19;  c : ℕ;  kc : c ∈ range 19
  --> ⊢ … = 54e-3 * (NrYP a b c * NrP a b c) - 16 * NrYP a b c * cos (gg * (↑a - 9) * s) - 12 * (NrYP a b c * (-1) ^ (b + c)) * …
  rw [mem_range] at ka kb kc
  --> ka : a < 19;  kb : b < 19;  kc : c < 19
  have : rrP (oz 9 a b c) = NrP a b c := by
    rw [rrP, NrP, fp_sum _ ka kb kc]; refine congrArg _ ?_; sc x; sc y; sc z
    --> e : |0.15 + u 0 - x✝³| ≤ 1e-6;  x : ℕ;  x✝² : x ∈ range 2;  y : ℕ;  x✝¹ : y ∈ range 2;  z : ℕ
    --> x✝ : z ∈ range 2
    --> ⊢ r0 NGaP (oz 9 (if x = 0 then a else 18 - a) (if y = 0 then b else 18 - b) (if z = 0 then c else 18 - c)) = Nr0P (if x = 0 then a else 18 - a) (if y = 0 then b else 18 - b) (if z = 0 then c else 18 - c)
    rw [Nr0P]; /-> ⊢ … = ∑ p ∈ range (10 ^ 3), Nr1P p (p % 10 + 19 - if x = 0 then a else 18 - a) (p / 10 % 10 + 19 - if y = 0 then b else 18 - b) (p / 100 % 10 + 19 - if z = 0 then c else 18 - c) -/ refine r0_oz _ ?_ ?_ ?_ _ (fun _ _ _ _ => by rw [Nr1P]) <;> split_ifs <;> omega
  rw [this, NrYP, Kk, eYi, edd]; /-> ⊢ NrP a b c * NYi 0 (dd a 9 + dd b 9 + dd c 9) * (54e-3 * NrP a b c - 16 * cos (gg * (↑a - 9) * s) - …) = 54e-3 * (NrP a b c * NYi 0 (dd a 9 + dd b 9 + dd c 9) * NrP a b c) - 16 * (NrP a b c * NYi 0 (dd a 9 + dd b 9 + dd c 9)) * cos (gg * (↑a - 9) * s) - 12 * (NrP a b c * NYi 0 (dd a 9 + dd b 9 + dd c 9) * (-1) ^ (b + c)) * … -/ ring
lemma ncfQ (s c b p) : NcfQ s c b p = ∑ e ∈ range NnaQ, fx (Nc2Q c b e) * fx (NUsQ s p e) := by rw [NcfQ, NcTQ, NUTQ, ← sum_add_distrib, fxd]
def rrQ (z : Z3) : ℝ := 7 / 0.216 / NtQ * ∑ σ, r0 NGaQ (fp σ z)
lemma ubQ (h : Facts) : UB rrQ NeQ := by
  rw [NeQ, show NXX = sb 6200 NSU by simp only [NXX, sb, evl, evu]]
  --> ⊢ UB rrQ (27e-3 * sb 6200 NSU + 7 / NtQ * ∑ c ∈ range (NHQ ^ 3), ∑ b ∈ range 9, ∑ p ∈ range (10 ^ 3), NcfQ (NswQ c) c b p ^ 2 * NwtQ (Ny1 NHQ c p 0 + Ny1 NHQ c p 1 + Ny1 NHQ c p 2))
  refine UB.mk (nb := 9) (h_tQ h).1 DB (fun c => NcfQ (NswQ c) c) NGaQ (fun c p => NwtQ (Ny1 NHQ c p 0 + Ny1 NHQ c p 1 + Ny1 NHQ c p 2)) (fun p q => ?_) (by rw [NtQ]) (h_tQ h).2 (fun c k a => ?_) (XX NSU fun _ => rfl) fun c p => ?_
  --> p q : ℕ  ⊢ NGaQ p q = ∑ c ∈ range (NHQ ^ 3), ∑ b ∈ range 9, NcfQ (NswQ c) c b p * NcfQ (NswQ c) c b q
  · simp only [NGaQ, NCUQ, NCCQ, NUrQ, fxd, ← fx.eq_1]; simp only [sum_mul, mul_sum]
    --> ⊢ ∑ x ∈ range 2, ∑ x_1 ∈ range NnaQ, ∑ x_2 ∈ range NnaQ, ∑ i ∈ range (NHQ ^ 3), fx (NUsQ x p x_1) * ((if NswQ i = x then ∑ i_1 ∈ range 9, fx (Nc2Q i i_1 x_1) * fx (Nc2Q i i_1 x_2) else 0) * fx (NUsQ x q x_2)) = …
    rw [sum_congr rfl fun s _ => (sum3 _ _ _ _).symm, sum_comm]; sc c
    --> c : ℕ;  x✝ : c ∈ range (NHQ ^ 3)
    --> ⊢ ∑ x ∈ range 2, ∑ b ∈ range NnaQ, ∑ c_1 ∈ range NnaQ, fx (NUsQ x p b) * ((if NswQ c = x then ∑ i ∈ range 9, fx (Nc2Q c i b) * fx (Nc2Q c i c_1) else 0) * fx (NUsQ x q c_1)) = …
    rw [sum_eq_single_of_mem (NswQ c) (by simp [NswQ]) fun s _ e => by simp [e.symm]]
    --> ⊢ ∑ b ∈ range NnaQ, ∑ c_1 ∈ range NnaQ, fx (NUsQ (NswQ c) p b) * ((if NswQ c = NswQ c then … else 0) * fx (NUsQ (NswQ c) q c_1)) = …
    simp only [if_true, ncfQ, sum_mul_sum]; sin1; symm; rw [sum3]; /-> ⊢ ∑ b ∈ range NnaQ, ∑ c_1 ∈ range NnaQ, ∑ a ∈ range 9, fx (Nc2Q c a b) * fx (NUsQ (NswQ c) p b) * (fx (Nc2Q c a c_1) * fx (NUsQ (NswQ c) q c_1)) = ∑ x ∈ range NnaQ, ∑ x_1 ∈ range NnaQ, ∑ i ∈ range 9, fx (NUsQ (NswQ c) p x) * (fx (Nc2Q c i x) * fx (Nc2Q c i x_1) * fx (NUsQ (NswQ c) q x_1)) -/ sring
  --> c : ℕ;  k : c < NHQ ^ 3;  a : ℕ → ℝ
  --> ⊢ ∑ p ∈ range (10 ^ 3), (∑ b ∈ range 9, a b * NcfQ (NswQ c) c b p) ^ 2 ≤ ∑ b ∈ range 9, a b ^ 2
  · refine le_trans (le_of_eq ?_) ((gram (n := NnaQ) (m := 10^3) (fun e p => fx (NUsQ (NswQ c) p e)) (by simpa only [psd, fxe] using h_UQ h (NswQ c) (by simp [NswQ])) _).trans (gram (fun b e => fx (Nc2Q c b e)) (by simpa only [psd, NG2Q, fxd] using h_CQ h c k) a))
    --> ⊢ … = ∑ p ∈ range (10 ^ 3), (∑ i ∈ range NnaQ, (∑ i_1 ∈ range 9, a i_1 * fx (Nc2Q c i_1 i)) * fx (NUsQ (NswQ c) p i)) ^ 2
    sc p; congr 1; simp only [ncfQ]; sin1; rw [sum_comm]; /-> p : ℕ;  x✝ : p ∈ range (10 ^ 3)  ⊢ ∑ y ∈ range NnaQ, ∑ x ∈ range 9, a x * (fx (Nc2Q c x y) * fx (NUsQ (NswQ c) p y)) = ∑ x ∈ range NnaQ, ∑ i ∈ range 9, a i * fx (Nc2Q c i x) * fx (NUsQ (NswQ c) p x) -/ sring
  --> c p : ℕ
  --> ⊢ Rad DB (gg / (2 * ↑NHQ)) (n2 (zc NHQ c p)) (NwtQ (Ny1 NHQ c p 0 + Ny1 NHQ c p 1 + Ny1 NHQ c p 2))
  obtain ⟨a, b⟩ := y1_eq (h_tQ h).1 c p
  --> a : n2 (zc NHQ c p) = 4 * (y1 NHQ c p 0 + y1 NHQ c p 1 + y1 NHQ c p 2) + 3
  --> b : y1 NHQ c p 0 + y1 NHQ c p 1 + y1 NHQ c p 2 < 300 * NHQ ^ 2 + 1
  obtain ⟨x, y, z⟩ := h_radQ h _ b
  --> x : NilQ (y1 NHQ c p 0 + y1 NHQ c p 1 + y1 NHQ c p 2) = 0 ∨ ↑(NilQ (y1 NHQ c p 0 + y1 NHQ c p 1 + y1 NHQ c p 2)) ≤ 500 * (NDQ / 2 * √↑(4 * (y1 NHQ c p 0 + y1 NHQ c p 1 + y1 NHQ c p 2) + 3) - 0.87 * NDQ)
  --> y : 500 * (NDQ / 2 * √↑(4 * (y1 NHQ c p 0 + y1 NHQ c p 1 + y1 NHQ c p 2) + 3) + 0.87 * NDQ) < ↑(NilQ (y1 NHQ c p 0 + y1 NHQ c p 1 + y1 NHQ c p 2)) + ↑(NparQ 3)
  --> z : ∀ i < NparQ 3, 0 ≤ 2 * NSL (NilQ (y1 NHQ c p 0 + y1 NHQ c p 1 + y1 NHQ c p 2) + i) + NrdQ (y1 NHQ c p 0 + y1 NHQ c p 1 + y1 NHQ c p 2) ((↑(NilQ (y1 NHQ c p 0 + y1 NHQ c p 1 + y1 NHQ c p 2) + i + if NbeQ (y1 NHQ c p 0 + y1 NHQ c p 1 + y1 NHQ c p 2) ≤ 16384 then 1 else 0) / 500) ^ 2)
  rw [a]; /-> ⊢ Rad DB (gg / (2 * ↑NHQ)) (4 * (y1 NHQ c p 0 + y1 NHQ c p 1 + y1 NHQ c p 2) + 3) … -/ exact Rad.mk x y z
lemma euQ (h : Facts) {u : Fin 3 → ℝ} (h1 : u 1 = 0) (h2 : u 2 = 0) {x} (e : |0.15 + u 0 - x| ≤ 1e-6) (s) : NeQ + EU2 rrQ !₂[s, 0, 0] (tau u) + 98 / 0.027 * Yh k0 0 ≤ NEQ x s := by
  have : 0 < NtQ := lt_of_lt_of_le (by have := (h_tQ h).1; positivity) (h_tQ h).2
  rw [EU2_eq KK (by
    --> ⊢ rrQ 0 = 7 / 27e-3
    simp only [rrQ, show ∀ σ, fp σ 0 = 0 by intro; ext; simp [fp], r0_zero]; rw [← NtQ]
    --> ⊢ 7 / 0.216 / NtQ * ∑ x, NtQ = 7 / 27e-3
    generalize NtQ = t at *; simp; field_simp; norm_num) s h1 h2, add_assoc, sub_add_cancel, NEQ, add_le_add_iff_left]
  --> ⊢ ∑ a ∈ range 19, ∑ b ∈ range 19, ∑ c ∈ range 19, rrQ (oz 9 a b c) * Yi KK.k 0 (dd a 9 + dd b 9 + dd c 9) * (54e-3 * rrQ (oz 9 a b c) - 16 * cos (gg * (↑a - 9) * s) - 12 * ((-1) ^ (b + c) * cos (gg * (↑a - 9) * (0.15 + u 0 + s)))) ≤ ∑ a ∈ range 19, (54e-3 * NRQ a - 16 * NPQ a * cos (Numerics.gg * (↑a - 9) * s) - 12 * NQQ a * cos (Numerics.gg * (↑a - 9) * (x + s)) + 12e-6 * |NQQ a * (Numerics.gg * (↑a - 9))|)
  refine sum_le_sum fun a ka => ?_
  --> a : ℕ;  ka : a ∈ range 19
  --> ⊢ ∑ b ∈ range 19, ∑ c ∈ range 19, rrQ (oz 9 a b c) * Yi KK.k 0 (dd a 9 + dd b 9 + dd c 9) * (54e-3 * rrQ (oz 9 a b c) - 16 * cos (gg * (↑a - 9) * s) - 12 * ((-1) ^ (b + c) * cos (gg * (↑a - 9) * (0.15 + u 0 + s)))) ≤ 54e-3 * NRQ a - 16 * NPQ a * cos (Numerics.gg * (↑a - 9) * s) - 12 * NQQ a * cos (Numerics.gg * (↑a - 9) * (x + s)) + 12e-6 * |NQQ a * (Numerics.gg * (↑a - 9))|
  trans 0.054 * NRQ a - 16 * NPQ a * cos (gg * (a - 9) * s) - 12 * NQQ a * cos (gg * (a - 9) * (0.15 + u 0 + s))
  swap; rw [egg]; /-> ⊢ 54e-3 * NRQ a - 16 * NPQ a * cos (gg * (↑a - 9) * s) - 12 * NQQ a * … ≤ 54e-3 * NRQ a - 16 * NPQ a * cos (gg * (↑a - 9) * s) - 12 * NQQ a * cos (gg * (↑a - 9) * (x + s)) + 12e-6 * |NQQ a * (gg * (↑a - 9))| -/ linarith only [cos_b (NQQ a) (gg * (a - 9)) _ _ s e]
  --> ⊢ … ≤ 54e-3 * NRQ a - 16 * NPQ a * cos (gg * (↑a - 9) * s) - 12 * NQQ a * cos (gg * (↑a - 9) * (0.15 + u 0 + s))
  simp only [NRQ, NPQ, NQQ]; sin1; refine le_of_eq (sum_congr rfl fun b kb => sum_congr rfl fun c kc => ?_)
  --> b : ℕ;  kb : b ∈ range 19;  c : ℕ;  kc : c ∈ range 19
  --> ⊢ … = 54e-3 * (NrYQ a b c * NrQ a b c) - 16 * NrYQ a b c * cos (gg * (↑a - 9) * s) - 12 * (NrYQ a b c * (-1) ^ (b + c)) * …
  rw [mem_range] at ka kb kc
  --> ka : a < 19;  kb : b < 19;  kc : c < 19
  have : rrQ (oz 9 a b c) = NrQ a b c := by
    rw [rrQ, NrQ, fp_sum _ ka kb kc]; refine congrArg _ ?_; sc x; sc y; sc z
    --> e : |0.15 + u 0 - x✝³| ≤ 1e-6;  x : ℕ;  x✝² : x ∈ range 2;  y : ℕ;  x✝¹ : y ∈ range 2;  z : ℕ
    --> x✝ : z ∈ range 2
    --> ⊢ r0 NGaQ (oz 9 (if x = 0 then a else 18 - a) (if y = 0 then b else 18 - b) (if z = 0 then c else 18 - c)) = Nr0Q (if x = 0 then a else 18 - a) (if y = 0 then b else 18 - b) (if z = 0 then c else 18 - c)
    rw [Nr0Q]; /-> ⊢ … = ∑ p ∈ range (10 ^ 3), Nr1Q p (p % 10 + 19 - if x = 0 then a else 18 - a) (p / 10 % 10 + 19 - if y = 0 then b else 18 - b) (p / 100 % 10 + 19 - if z = 0 then c else 18 - c) -/ refine r0_oz _ ?_ ?_ ?_ _ (fun _ _ _ _ => by rw [Nr1Q]) <;> split_ifs <;> omega
  rw [this, NrYQ, Kk, eYi, edd]; /-> ⊢ NrQ a b c * NYi 0 (dd a 9 + dd b 9 + dd c 9) * (54e-3 * NrQ a b c - 16 * cos (gg * (↑a - 9) * s) - …) = 54e-3 * (NrQ a b c * NYi 0 (dd a 9 + dd b 9 + dd c 9) * NrQ a b c) - 16 * (NrQ a b c * NYi 0 (dd a 9 + dd b 9 + dd c 9)) * cos (gg * (↑a - 9) * s) - 12 * (NrQ a b c * NYi 0 (dd a 9 + dd b 9 + dd c 9) * (-1) ^ (b + c)) * … -/ ring
lemma pathb (h : Facts) (u : Fin 3 → ℝ) (a : 0 ≤ u 0) (b : u 0 ≤ 0.3) (h1 : u 1 = 0) (h2 : u 2 = 0) : ∃ r e a, UB r e ∧ e + EU2 r a (tau u) + 98 / 0.027 * Yh k0 0 + 48 * (Mad (tau u) - Mad (tau 0)) + 2e-4 ≤ 2512.159 := by
  obtain ⟨j, c, d⟩ : ∃ j : ℕ, j ≤ 1000000 * u 0 ∧ 1000000 * u 0 < j + 1 := ⟨_, Nat.floor_le (by positivity), Nat.lt_floor_add_one _⟩
  have e : |0.15 + u 0 - (0.15 + j / 1000000)| ≤ 1e-6 := by rw [abs_le]; /-> ⊢ -1e-6 ≤ 0.15 + u 0 - (0.15 + ↑j / 1000000) ∧ 0.15 + u 0 - (0.15 + ↑j / 1000000) ≤ 1e-6 -/ constructor <;> linarith
  have p := h_path h j (by rify; /-> ⊢ ↑j < 300001 -/ linarith)
  --> p : NEE (0.15 + ↑j / 1000000) (Nsh (j / 300)) ≤ 2512.159
  have m := mad_diff h1 h2
  --> m : Mad (tau u) - Mad (tau 0) ≤ ((1 + cos (gg * (0.15 + u 0))) * ∑ j ∈ range 400000, f1 (tg1 j) (tg1 (j + 1)) + ∑ j ∈ range 400000, f1 (tg1 j) (tg1 (j + 1)) * f2 (tg1 (j + 1))) / 10000 + 1e-4
  rw [show f1 = Numerics.f1 from rfl, show f2 = Numerics.f2 from rfl, show tg1 = Numerics.tg1 from rfl, ← NM1, ← NM2] at m
  --> m : Mad (tau u) - Mad (tau 0) ≤ ((1 + cos (gg * (0.15 + u 0))) * NM1 + NM2) / 10000 + 1e-4
  have n : 0 ≤ NM1 := by rw [NM1]; /-> ⊢ 0 ≤ ∑ j ∈ range 400000, Numerics.f1 (Numerics.tg1 j) (Numerics.tg1 (j + 1)) -/ exact sum_nonneg fun j _ => by unfold Numerics.f1 Numerics.tg1 Numerics.qq; /-> c : ↑j✝ ≤ 1000000 * u 0;  d : 1000000 * u 0 < ↑j✝ + 1;  e : |0.15 + u 0 - (0.15 + ↑j✝ / 1000000)| ≤ 1e-6;  p : NEE (0.15 + ↑j✝ / 1000000) (Nsh (j✝ / 300)) ≤ 2512.159;  x✝ : j ∈ range 400000  ⊢ 0 ≤ 160 / 3 / (1 + ↑j / 10000) * rexp (-(Numerics.gg ^ 2 / (4 * (1 + ↑(j + 1) / 10000) ^ 2))) * (Numerics.pp (1 + ↑j / 10000) / (1 - Numerics.pp (1 + ↑j / 10000) ^ 8)) ^ 2 -/ positivity
  have k : cos (gg * (0.15 + u 0)) - cos (gg * (0.15 + j / 1000000)) ≤ 1e-4 := by
    refine (le_abs_self _).trans ?_; grw [abs_cos_sub_cos_le, ← mul_sub, abs_mul, e, abs_of_pos ggp, gg, pi_le_four]; /-> ⊢ 2 * 4 / 0.3 * 1e-6 ≤ 1e-4 -/ norm_num
  rw [NEE, egg, min_def] at p; split_ifs at p
  --> h✝ : NEP (0.15 + ↑j / 1000000) (Nsh (j / 300)) ≤ NEQ (0.15 + ↑j / 1000000) (Nsh (j / 300))
  --> p : NEP (0.15 + ↑j / 1000000) (Nsh (j / 300)) + 48 * (((1.0001 + cos (gg * (0.15 + ↑j / 1000000))) * NM1 + NM2) / 10000) + 5e-3 ≤ 2512.159
  · exact ⟨_, _, !₂[Nsh (j / 300), 0, 0], ubP h, by linarith only [p, m, mul_le_mul_of_nonneg_left k n, euP h h1 h2 e (Nsh (j / 300))]⟩
  --> h✝ : ¬NEP (0.15 + ↑j / 1000000) (Nsh (j / 300)) ≤ NEQ (0.15 + ↑j / 1000000) (Nsh (j / 300))
  --> p : NEQ (0.15 + ↑j / 1000000) (Nsh (j / 300)) + 48 * (((1.0001 + cos (gg * (0.15 + ↑j / 1000000))) * NM1 + NM2) / 10000) + 5e-3 ≤ 2512.159
  · exact ⟨_, _, !₂[Nsh (j / 300), 0, 0], ubQ h, by linarith only [p, m, mul_le_mul_of_nonneg_left k n, euQ h h1 h2 e (Nsh (j / 300))]⟩
theorem final (h : Facts) {b : ℝ} (hb : 2512.159 - 2459.8147 < b) : ¬Claim b := by
  have k (a b e : ℕ) (p : 0 < a) (q : 0 < b) : ∃ M, 0 < M ∧ 2 * a * 10^e ∣ M ∧ 2 * b * 10^e ∣ M := ⟨_, by positivity, dvd_mul_right _ _, dvd_mul_left _ _⟩
  obtain ⟨M, p, d1, d2⟩ := k NHA NHB 12 (h_pA h).1 (h_pB h).1
  --> M : ℕ;  p : 0 < M;  d1 : 2 * NHA * 10 ^ 12 ∣ M;  d2 : 2 * NHB * 10 ^ 12 ∣ M
  refine noclaim p hb (fun j n d hj hn E m => ?_) (pathb h)
  --> j n : ℕ;  d : M ∣ j;  hj : 10 ^ 1100 ≤ ↑j;  hn : ↑n = 10 ^ 220 * ↑j;  E : ℝ
  --> m : E ∈ energies (14 * n ^ 3) (crystal 0 n)
  --> ⊢ NN (Y k0) (crystal 0 n) + ↑n ^ 3 * (2459.8147 - 98 / 27e-3 * Yh k0 0) ≤ E
  have e1 : (ZZ h).pen = Npen := by simp only [ZZ]
  have e2 : (ZZ h).C4 = NC4 := by simp only [ZZ]
  have A := finA h; have B := finB h
  --> A : (ZZ h).Fin (2 * NHA) (NrpA 0) NpA NeA 2459.8147
  --> B : (ZZ h).Fin (2 * NHB) (NrpB 0) NpB NeB 2459.8147
  rw [NpA, NeA, ← e1, ← e2] at A; rw [NpB, NeB, ← e1, ← e2] at B
  --> A : (ZZ h).Fin (2 * NHA) (NrpA 0) ((ZZ h).pen + (ZZ h).C4 * 0.15 / 2) 0 2459.8147
  --> B : (ZZ h).Fin (2 * NHB) (NrpB 0) ((ZZ h).pen + (ZZ h).C4 * (7 + 0.15) / 2) (7 * (ZZ h).C4 * 0.15) 2459.8147
  exact (ZZ h).lower A B (fun r => h_F h _ (bn_lt r)) (by norm_num) (d1.trans d) (d2.trans d) hj hn m
end W
end
theorem main : Facts → Claim (0) ∧ ¬Claim (52.3444) :=
  fun h => ⟨W.claim0, W.final h (by norm_num)⟩
```
